# Hydrogen peroxide: a lower bound proved in Lean

## Problem

I want a rigorous lower bound on the ground-state energy of hydrogen peroxide H₂O₂ at its equilibrium geometry, with an O–O bond of 2.745 bohr, O–H bonds of 1.817 bohr and a twist of 112.5 degrees. The Hamiltonian is the nonrelativistic Coulomb one, with fixed point nuclei, and the energy includes their repulsion. The known value is -151.564 hartree.

## Result

The exact value is at least -152.18923. That is below the reference value by 0.41% of that value's size.

## The claim in Lean 4

```lean
import Mathlib

open MeasureTheory

abbrev Space := EuclideanSpace ℝ (Fin 3)

/-- The Coulomb energy of electrons at `x`, among nuclei given as (charge, position). -/
noncomputable def potential {N : ℕ} (nuclei : List (ℝ × Space)) (x : Fin N → Space) : ℝ :=
  ∑ i, ((∑ j ∈ Finset.Iio i, 1 / ‖x i - x j‖) - (nuclei.map fun n => n.1 / ‖x i - n.2‖).sum)

noncomputable def kinetic {N : ℕ} (ψ : (Fin N → Space) → ℝ) (x : Fin N → Space) : ℝ :=
  ∑ i, ∑ k, fderiv ℝ ψ x (Pi.single i (EuclideanSpace.single k 1)) ^ 2 / 2

/-- Every state of `N` electrons, of which the first `up` have spin up, has energy at least `E`. -/
def EnergyAtLeast (N up : ℕ) (nuclei : List (ℝ × Space)) (E : ℝ) : Prop :=
  ∀ ψ : (Fin N → Space) → ℝ, ContDiff ℝ (⊤ : ℕ∞) ψ → HasCompactSupport ψ →
    (∀ i j : Fin N, i ≠ j → (i.val < up ↔ j.val < up) → ∀ x, ψ (x ∘ Equiv.swap i j) = -ψ x) →
    E * ∫ x, ψ x ^ 2 ≤ ∫ x, (kinetic ψ x + potential nuclei x * ψ x ^ 2)

/-- The Coulomb repulsion of the nuclei, with each pair counted once. -/
noncomputable def nuclearRepulsion : List (ℝ × Space) → ℝ
  | [] => 0
  | n :: rest => (rest.map fun m => n.1 * m.1 / ‖n.2 - m.2‖).sum + nuclearRepulsion rest

/-- The electrons' energy plus the nuclei's repulsion is at least `E` in every state. -/
def TotalEnergyAtLeast (N up : ℕ) (nuclei : List (ℝ × Space)) (E : ℝ) : Prop :=
  EnergyAtLeast N up nuclei (E - nuclearRepulsion nuclei)

def Claim (bound : ℝ) : Prop :=
  TotalEnergyAtLeast 18 9
    [(8, !₂[0, 1.3723, 0]), (8, !₂[0, -1.3723, 0]), (1, !₂[1.4882, 1.6879, 0.9944]),
      (1, !₂[-1.4882, -1.6879, 0.9944])] bound
```

## Numerical facts

These assertions were checked in ball arithmetic. The proof assumes them, as the proposition `Facts` about exact real numbers, with their definitions in the namespace `Numerics`. A body of `...` stands for an array in the certificate.

```python
bits = 128
def siz(i: Nat) -> Nat: ...
def par(i: Nat) -> Real: ...
nH = siz(0)
nE = siz(1)
nB = siz(2)
nr = siz(3)
nA = siz(4)
nZ = siz(5)
nC = siz(6)
nK = siz(7)
nBp = siz(8)
nS = siz(9)
nwX = siz(10)
nwA = siz(11)
nw1 = siz(12)
nw3 = siz(13)
nwQ = siz(14)
nwT = siz(15)
nAct = siz(16)
nOc = siz(17)
nM = 2*nH
nF = 2*nE
nP = 2*nF
nR = 2*nr
oB = nH+nF
oZ = oB+nB
npi = -pi
eH = abs(par(0))
cK = abs(par(1))
u0 = abs(par(2))
dlt = abs(par(3))
eta = abs(par(4))
kap = abs(par(5))
kc = abs(par(6))
lamc = abs(par(7))
Lb = abs(par(8))
epsR = abs(par(9))
epsN = abs(par(10))
zeta = abs(par(11))
s0 = abs(par(12))
s1 = abs(par(13))
s2 = abs(par(14))
shf = abs(par(15))
etaG = abs(par(16))
etaT = abs(par(17))
Rm = abs(par(18))
epsY = abs(par(19))
c1 = par(20)
k0 = 1-144*eH
dH = pi*eH**2
rpi = sqrt(pi)
assert 0<eH
assert 0<cK
assert 0<u0
assert 0<dlt
assert 0<eta
assert 0<kap
assert 0<kc
assert 0<lamc
assert 0<Lb
assert 0<epsR
assert 0<epsN
assert 0<zeta
assert 0<s0
assert 0<s1
assert 0<s2
assert 0<shf
assert 0<etaG
assert 0<etaT
assert 0<Rm
assert 0<epsY
assert 0<k0
assert kap+eta+(kc+lamc)<=1 and s0<=1 and nA<=nM
def sgn(k: Nat) -> Real:
    return 1 if k%2==0 else -1
def hkf(t: Real, d: Real) -> Real:
    s = 1/t
    return exp(d*s)*s*sqrt(s)
def rn(f: Nat) -> Nat: ...
def rw(f: Nat, k: Nat) -> Real: ...
def rl(f: Nat, k: Nat) -> Real: ...
def rc(f: Nat) -> Real: ...
@table(10, 64)
def rs(f: Nat, k: Nat) -> Real:
    return exp(rl(f,k))
def hsf(f: Nat, n: Nat, s: Real, d: Real) -> Real:
    return sum(rw(f,k)*hkf(rs(f,k)+s,d) for k in range(n))
def kf(f: Nat, s: Real, d: Real) -> Real:
    return rc(f)+hsf(f,rn(f),s,d)
def cq(t: Nat, j: Nat) -> Real: ...
def cl(t: Nat, j: Nat) -> Real: ...
def flo(t: Nat) -> Real: ...
@table(2, 3)
def ct(t: Nat, j: Nat) -> Real:
    return exp(cl(t,j))
def ZZ(t: Nat) -> Real:
    return 8 if t==0 else 1
def Wf(t: Nat, s: Real, d: Real) -> Real:
    return ZZ(t)*kf(0,s,d)-sum(cq(t,j)*hsf(1,rn(1),ct(t,j)+s,d) for j in range(3))+flo(t)
def gd(a: Nat, k: Nat) -> Real: ...
@table(2*(oZ+nK*nZ))
def gt(i: Nat) -> Real:
    return exp(gd(i//2,3))
@table(2*(oZ+nK*nZ), 3)
def gx(i: Nat, k: Nat) -> Real:
    return gd(i//2,k)*(sgn(i) if k<2 else 1)
@table(4, 3)
def nx(a: Nat, k: Nat) -> Real:
    return ((1.3723 if k==1 else 0) if a//2==0 else 1.4882 if k==0 else 1.6879 if k==1 else 0.9944)*(sgn(a) if k<2 else 1)
def ndf(x: Real, y: Real, z: Real) -> Real:
    return npi*(x*x+y*y+z*z)
def gn(i: Nat, j: Nat) -> Real:
    return ndf(gx(i,0)-gx(j,0),gx(i,1)-gx(j,1),gx(i,2)-gx(j,2))
def nm(i: Nat) -> Real:
    return gd(i//2,4)
def go(i: Nat, j: Nat) -> Real:
    return nm(i)*nm(j)*hkf(gt(i)+gt(j),gn(i,j))
def mt(i: Nat, j: Nat) -> Real:
    return gt(i)*gt(j)/(gt(i)+gt(j))
def mx(i: Nat, j: Nat, k: Nat) -> Real:
    return (gt(j)*gx(i,k)+gt(i)*gx(j,k))/(gt(i)+gt(j))
def pc(i: Nat, j: Nat, k: Nat) -> Real:
    return mx(i,j,k) if k<3 else mt(i,j) if k==3 else go(i,j)
def fG(f: Nat, i: Nat, j: Nat) -> Real:
    return abs(rc(f))*go(i,j)+nm(i)*nm(j)*hsf(f,rn(f),gt(i)+gt(j),gn(i,j))
def sc(k: Nat, m: Nat) -> Real: ...
def ev(k: Nat) -> Real: ...
def bs(x: Real, l: Nat, b: Nat) -> Nat:
    return l if b==0 else bs(x,l+b if l+b<x else l,b//2)
def q50(x: Real) -> Nat:
    return bs((x+8)*70368744177664+0.4375,0,562949953421312)
def fmul(x: Nat, y: Nat) -> Nat:
    return x//33554432*(y//33554432)+(x//33554432*(y%33554432)+x%33554432*(y//33554432))//33554432+1125899906842624-(x+y)//2
i42 = 1/4398046511104
def fdv(x: Nat, n: Nat) -> Real:
    return (real(x)-n*844424930131968)*i42
def u3(x: Nat, k: Nat) -> Nat:
    return (x if k==0 else x//2097152 if k==1 else x//4398046511104)%2097152
def u2(x: Nat, k: Nat) -> Nat:
    return x%2147483648 if k==0 else x//2147483648
def d3(x: Nat, y: Nat) -> Nat:
    a0 = x%2097152
    a1 = x//2097152%2097152
    a2 = x//4398046511104%2097152
    b0 = y%2097152
    b1 = y//2097152%2097152
    b2 = y//4398046511104%2097152
    return a0*b0+a1*b1+a2*b2+6597069766656-1048576*(a0+a1+a2+b0+b1+b2)
def usum(x: Nat, y: Nat) -> Real:
    return real(x-y) if y<=x else -real(y-x)
def tmf(c: Real, g: Real, a: Real, b: Real, e: Nat) -> Real:
    return min(c*exp(-g*a),0) if e==2 else c*exp(-g*(a if e==0 else b)) if c<0 else c*(exp(-g*((a+b)/2))*(1-g*((a if e==0 else b)-(a+b)/2)))
def rtf(c: Real, d: Real, a: Real, b: Real, e: Nat) -> Real:
    return min(c*(1/sqrt(a+d)),0) if e==2 else c*(1/sqrt((a if e==0 else b)+d)) if c<0 else c*(1/sqrt((a+b)/2+d)*(1-1/(2*((a+b)/2+d))*((a if e==0 else b)-(a+b)/2)))
def lhf(f: Nat, c: Real, s: Real, a: Real, b: Real, e: Nat) -> Real:
    return sum(tmf(c*rw(f,k)*(1/(rs(f,k)+s))*sqrt(1/(rs(f,k)+s)),1/(rs(f,k)+s),a,b,e) for k in range(rn(f)))
def lk(f: Nat, c: Real, a: Real, b: Real, e: Nat) -> Real:
    return c*rc(f)+lhf(f,c,0,a,b,e)
def lW(t: Nat, c: Real, a: Real, b: Real, e: Nat) -> Real:
    return lk(0,c*ZZ(t),a,b,e)+sum(lhf(1,-c*cq(t,j),ct(t,j),a,b,e) for j in range(3))+c*flo(t)
def lG(f: Nat, c: Real, a: Real, b: Real, e: Nat) -> Real:
    return c*abs(rc(f))+sum(tmf(c*rw(f,k),rs(f,k),a,b,e) for k in range(rn(f)))
def grid(i: Nat) -> Real: ...
def gro(c: Nat) -> Nat: ...
def grs(c: Nat, j: Nat) -> Real:
    return abs(grid(gro(c)+j//8)+(j%8)*(grid(gro(c)+j//8+1)-grid(gro(c)+j//8))/8)
def grn(c: Nat) -> Nat:
    return 8*(gro(c+1)-gro(c)-1)
def okp(x: Real, y: Real) -> Real:
    return x*y if 0<x else 0
assert all(grs(c,0)==0 for c in range(9))
def ch0(a: Real, b: Real, e: Nat) -> Real:
    return okp(1+lk(0,1,a,b,e)+rtf(-rpi,dH,a,b,e),1)
assert all(1<=ch0(grs(0,i//2),grs(0,i//2+1),2 if i==2*grn(0) else i%2) for i in range(2*grn(0)+1))
def ch1(a: Real, b: Real, e: Nat) -> Real:
    return okp(lk(2,1,a,b,e),rtf(rpi,dH,a,b,e)+lhf(1,-1,0,a,b,e)+u0)
assert all(1<=ch1(grs(1,i//2),grs(1,i//2+1),2 if i==2*grn(1) else i%2) for i in range(2*grn(1)+1))
def ch2(a: Real, b: Real, e: Nat) -> Real:
    return okp(lW(0,1,a,b,e),lk(3,1,a,b,e))
assert all(1<=ch2(grs(2,i//2),grs(2,i//2+1),2 if i==2*grn(2) else i%2) for i in range(2*grn(2)+1))
def ch3(a: Real, b: Real, e: Nat) -> Real:
    return okp(lW(1,1,a,b,e),lk(4,1,a,b,e))
assert all(1<=ch3(grs(3,i//2),grs(3,i//2+1),2 if i==2*grn(3) else i%2) for i in range(2*grn(3)+1))
def ch4(a: Real, b: Real, e: Nat) -> Real:
    return okp(1+lk(5,1,a,b,e)+lW(0,-1,a,b,e),1)
assert all(1<=ch4(grs(4,i//2),grs(4,i//2+1),2 if i==2*grn(4) else i%2) for i in range(2*grn(4)+1))
def ch5(a: Real, b: Real, e: Nat) -> Real:
    return okp(1+lk(6,1,a,b,e)+lW(1,-1,a,b,e),1)
assert all(1<=ch5(grs(5,i//2),grs(5,i//2+1),2 if i==2*grn(5) else i%2) for i in range(2*grn(5)+1))
def ch6(a: Real, b: Real, e: Nat) -> Real:
    return okp(lG(7,1,a,b,e),k0*(2*pi)*(b if e==1 else a)+cK)
assert all(1<=ch6(grs(6,i//2),grs(6,i//2+1),2 if i==2*grn(6) else i%2) for i in range(2*grn(6)+1))
def ch7(a: Real, b: Real, e: Nat) -> Real:
    return okp(lG(9,1,a,b,e),k0*(2*pi)*(b if e==1 else a)+cK)
assert all(1<=ch7(grs(7,i//2),grs(7,i//2+1),2 if i==2*grn(7) else i%2) for i in range(2*grn(7)+1))
def ch8(a: Real, b: Real, e: Nat) -> Real:
    return okp(1+lG(8,1,a,b,e)+lG(7,-1,a,b,e),1)
assert all(1<=ch8(grs(8,i//2),grs(8,i//2+1),2 if i==2*grn(8) else i%2) for i in range(2*grn(8)+1))
assert all(0<=rw(1,k) for k in range(rn(1)))
assert all(0<=rw(5+t,k) for t in range(2) for k in range(rn(5+t)))
def mn(i: Nat, j: Nat, a: Nat) -> Real:
    return ndf(mx(i,j,0)-nx(a,0),mx(i,j,1)-nx(a,1),mx(i,j,2)-nx(a,2))
def fK(i: Nat, j: Nat) -> Real:
    return go(i,j)*(k0*(pi/(gt(i)+gt(j))*(3+2*gn(i,j)/(gt(i)+gt(j))))+cK)
def fW(i: Nat, j: Nat) -> Real:
    return go(i,j)*sum(Wf(a//2,mt(i,j),mn(i,j,a)) for a in range(4))
def fc(t: Nat, k: Nat, i: Nat) -> Real: ...
def lam(k: Nat, l: Nat) -> Real: ...
@table(nR, nB)
def Fc(k: Nat, a: Nat) -> Real:
    return sum(fc(t,k,2*a)+sgn(k)*fc(t,k,2*a+1) for t in range(2))-c1*sc(k,a)
@table(nB, nB, 2)
def AKl(a: Nat, b: Nat, e: Nat) -> Real:
    return fK(2*(oB+a),2*(oB+b)+e) if b<=a else 0
def AKs(t: Nat, a: Nat, b: Nat) -> Real:
    return 2*(AKl(max(a,b),min(a,b),0)+sgn(t)*AKl(max(a,b),min(a,b),1))
@table(2, nB, nB)
def AKp(t: Nat, a: Nat, b: Nat) -> Real:
    return AKs(t,a,b)
@table(nR, nB)
def AKv(k: Nat, a: Nat) -> Real:
    return sum(sc(k,b)*AKp(k%2,a,b) for b in range(nB))
@table(nR, nR)
def AKg(k: Nat, l: Nat) -> Real:
    return (sum(sc(k,a)*AKv(l,a) for a in range(nB)) if k%2==l%2 else 0)
@table(nB, nB, 2)
def ASl(a: Nat, b: Nat, e: Nat) -> Real:
    return go(2*(oB+a),2*(oB+b)+e) if b<=a else 0
def ASs(t: Nat, a: Nat, b: Nat) -> Real:
    return 2*(ASl(max(a,b),min(a,b),0)+sgn(t)*ASl(max(a,b),min(a,b),1))
@table(2, nB, nB)
def ASp(t: Nat, a: Nat, b: Nat) -> Real:
    return ASs(t,a,b)
@table(nR, nB)
def ASv(k: Nat, a: Nat) -> Real:
    return sum(sc(k,b)*ASp(k%2,a,b) for b in range(nB))
@table(nR, nR)
def ASg(k: Nat, l: Nat) -> Real:
    return (sum(sc(k,a)*ASv(l,a) for a in range(nB)) if k%2==l%2 else 0)
@table(nB, nB, 2)
def AWl(a: Nat, b: Nat, e: Nat) -> Real:
    return fW(2*(oB+a),2*(oB+b)+e) if b<=a else 0
def AWs(t: Nat, a: Nat, b: Nat) -> Real:
    return 2*(AWl(max(a,b),min(a,b),0)+sgn(t)*AWl(max(a,b),min(a,b),1))
@table(2, nB, nB)
def AWp(t: Nat, a: Nat, b: Nat) -> Real:
    return AWs(t,a,b)
@table(nR, nB)
def AWv(k: Nat, a: Nat) -> Real:
    return sum(sc(k,b)*AWp(k%2,a,b) for b in range(nB))
@table(nR, nR)
def AWg(k: Nat, l: Nat) -> Real:
    return (sum(sc(k,a)*AWv(l,a) for a in range(nB)) if k%2==l%2 else 0)
@table(nB, nB, 2)
def AGl(a: Nat, b: Nat, e: Nat) -> Real:
    return fG(7,2*(oB+a),2*(oB+b)+e) if b<=a else 0
def AGs(t: Nat, a: Nat, b: Nat) -> Real:
    return 2*(AGl(max(a,b),min(a,b),0)+sgn(t)*AGl(max(a,b),min(a,b),1))
@table(2, nB, nB)
def AGp(t: Nat, a: Nat, b: Nat) -> Real:
    return AGs(t,a,b)
@table(nR, nB)
def AGv(k: Nat, a: Nat) -> Real:
    return sum(Fc(k,b)*AGp(k%2,a,b) for b in range(nB))
@table(nR, nR)
def AGg(k: Nat, l: Nat) -> Real:
    return (sum(Fc(k,a)*AGv(l,a) for a in range(nB)) if k%2==l%2 else 0)
@table(nR, nR)
def SF(k: Nat, l: Nat) -> Real:
    return (sum(Fc(k,a)*ASv(l,a) for a in range(nB)) if k%2==l%2 else 0)
@table(2, 2*nB, 2*nB)
def AUl(t: Nat, i: Nat, j: Nat) -> Real:
    return go(2*oB+i,2*oB+j)*kf(3+t,mt(2*oB+i,2*oB+j),mn(2*oB+i,2*oB+j,2*t)) if j<=i else 0
@table(2, nR, 2*nB)
def AUv(t: Nat, k: Nat, i: Nat) -> Real:
    return sum(fc(t,k,j)*AUl(t,i,j) for j in range(i))+fc(t,k,i)*AUl(t,i,i)/2
@table(nR, nR)
def AUg(k: Nat, l: Nat) -> Real:
    return (sum(fc(t,k,i)*AUv(t,l,i) for t in range(2) for i in range(2*nB)) if k%2==l%2 else 0)
@table(nR, nR)
def Kg(k: Nat, l: Nat) -> Real:
    return sum(lam(l,j)*AKg(k,2*j+l%2) for j in range(nr))
@table(nR, nR)
def AM(k: Nat, l: Nat) -> Real:
    return AKg(k,l)+c1*ASg(k,l)-AWg(k,l)-(AWg(k,l)-2*(SF(k,l)+c1*ASg(k,l))+2*(AUg(k,l)+AUg(l,k)))/dlt-(AGg(k,l)-2*sum(lam(l,j)*SF(k,2*j+l%2) for j in range(nr))+sum(lam(k,j)*Kg(2*j+k%2,l) for j in range(nr)))/eta
assert psd(nR,lambda k,l:(real(1) if k==l else 0)-AKg(k,l))
assert psd(nR,lambda k,l:AM(k,l)-(ev(k) if k==l else 0))
def bx(c: Nat, d: Nat, e: Nat) -> Nat: ...
def bp(d: Nat, i: Nat) -> Real: ...
def bw(c: Nat) -> Real: ...
def bL(c: Nat) -> Real: ...
def blo(c: Nat, d: Nat) -> Real:
    return bp(d,bx(c,d,0))
def bhi(c: Nat, d: Nat) -> Real:
    return bp(d,bx(c,d,1))
assert all(blo(nC,d)==(0 if d==1 else -Lb) and bhi(nC,d)==Lb for d in range(3))
assert all(blo(c,d)<bhi(c,d) for c in range(nC+1) for d in range(3))
@table(8*(nC+1), 3)
def ck(i: Nat, d: Nat) -> Nat:
    return bx(i//8,d,i%8//2**d%2)
def cs(i: Nat) -> Nat:
    return i%8+i%8//2+i%8//4+(1 if i//8==nC else 0)
def cnt(i: Nat, t: Nat) -> Nat:
    return sum(1 if ck(j,0)==ck(i,0) and ck(j,1)==ck(i,1) and ck(j,2)==ck(i,2) and cs(j)%2==t else 0 for j in range(8*(nC+1)))
assert all(cnt(i,0)==cnt(i,1) for i in range(8*(nC+1)))
assert all(all(bhi(c,d)-blo(c,d)<=3.14*bL(c) for d in range(3)) and 0<=bw(c) and bw(c)*bL(c)**2<=kc*k0/2 for c in range(nC))
assert all((1+dlt)*sum(kf(5+a//2,0,ndf(max(max(blo(c,0)-nx(a,0),nx(a,0)-bhi(c,0)),0),max(max(blo(c,1)-nx(a,1),nx(a,1)-bhi(c,1)),0),max(max(blo(c,2)-nx(a,2),nx(a,2)-bhi(c,2)),0))) for a in range(4))-c1<=kc*cK+bw(c) for c in range(nC))
assert 2<=Lb and (1+dlt)*sum(kf(5+a//2,0,npi*(Lb-2)**2) for a in range(4))-c1<=kc*cK
def E1f(k: Real, u: Real) -> Real:
    return erf(k*u)/2
def E2f(k: Real, u: Real) -> Real:
    return u*E1f(k,u)+exp(-(k*u)**2)/(2*sqrt(pi)*k)
def msf(e: Nat, k: Nat) -> Real:
    return -1 if e==1 and k<2 else 1
@table(3, nBp, 2*nB)
def E1t(d: Nat, i: Nat, j: Nat) -> Real:
    return E1f(sqrt(pi/gt(2*oB+j)),bp(d,i)-gx(2*oB+j,d))
def bi(c: Nat, j: Nat) -> Real:
    return nm(2*oB+j)*prod(E1t(d,bx(c,d,1),j)-E1t(d,bx(c,d,0),j) for d in range(3))
@table(nC)
def bn(c: Nat) -> Real:
    return sqrt(bw(c)/prod(bhi(c,d)-blo(c,d) for d in range(3))/2)
@table(2, nC, nB)
def bo(t: Nat, c: Nat, a: Nat) -> Real:
    return 2*(bi(c,2*a)+sgn(t)*bi(c,2*a+1))
@table(2, nC, nr)
def bO(t: Nat, c: Nat, j: Nat) -> Real:
    return bn(c)*sum(sc(2*j+t,a)*bo(t,c,a) for a in range(nB))
@table(2, nC, nr)
def OQ(t: Nat, c: Nat, j: Nat) -> Nat:
    return q50(bO(t,c,j))
assert all(OQ(t,c,j)<1125899906842624 and abs(OQ(t,c,j)-(bO(t,c,j)+8)*70368744177664)<=1 for t in range(2) for c in range(nC) for j in range(nr))
@table(2, 3, nBp, nBp, rn(9))
def E2t(e: Nat, d: Nat, i: Nat, j: Nat, k: Nat) -> Real:
    return msf(e,d)*E2f(sqrt(pi/rs(9,k)),bp(d,i)-msf(e,d)*bp(d,j))
def b1d(e: Nat, a: Nat, b: Nat, k: Nat, d: Nat) -> Real:
    return E2t(e,d,bx(b,d,1),bx(a,d,0),k)-E2t(e,d,bx(b,d,1),bx(a,d,1),k)-E2t(e,d,bx(b,d,0),bx(a,d,0),k)+E2t(e,d,bx(b,d,0),bx(a,d,1),k)
@table(nC, nC, 2)
def bG(a: Nat, b: Nat, e: Nat) -> Real:
    return sum(rw(9,k)*(b1d(e,a,b,k,0)*b1d(e,a,b,k,1)*b1d(e,a,b,k,2)) for k in range(rn(9))) if b<=a else 0
def bov(e: Nat, a: Nat, b: Nat) -> Real:
    return prod(max(min(-blo(a,d) if e==1 and d<2 else bhi(a,d),bhi(b,d))-max(-bhi(a,d) if e==1 and d<2 else blo(a,d),blo(b,d)),0) for d in range(3))
@table(2, nC, nC)
def bM(t: Nat, a: Nat, b: Nat) -> Real:
    return bn(a)*bn(b)*(2*(abs(rc(9))*bov(0,a,b)+bG(a,b,0)+sgn(t)*(abs(rc(9))*bov(1,a,b)+bG(a,b,1))))-fdv(sum(fmul(OQ(t,a,z),OQ(t,b,z)) for z in range(nr)),nr) if b<=a else 0
assert all(psd(nC,lambda a,b:(lamc-nr*0.000000000001*nC if a==b else 0)-bM(t,max(a,b),min(a,b))) for t in range(2))
def x0(t: Nat, p: Nat, a: Nat) -> Real: ...
@table(oB, nH, 2)
def pol(a: Nat, b: Nat, e: Nat) -> Real:
    return go(2*a,2*(0+b)+e)
@table(2, oB, nH)
def pop(t: Nat, a: Nat, b: Nat) -> Real:
    return 2*(pol(a,b,0)+sgn(t)*pol(a,b,1))
@table(2, nH, nH)
def S0(t: Nat, p: Nat, q: Nat) -> Real:
    return sum(x0(t,p,a)*sum(x0(t,q,b)*pop(t,a,b) for b in range(nH)) for a in range(nH))
@table(2, nH, nH)
def YG(t: Nat, p: Nat, j: Nat) -> Real:
    return ((real(1) if j==p else 0)-sum(sum(YG(t,q,i)*S0(t,i,p) for i in range(nH))*YG(t,q,j) for q in range(p)))/sqrt(S0(t,p,p)-sum(sum(YG(t,q,i)*S0(t,i,p) for i in range(nH))**2 for q in range(p)))
assert all(0<S0(t,p,p)-sum(sum(YG(t,q,i)*S0(t,i,p) for i in range(nH))**2 for q in range(p)) for t in range(2) for p in range(nH))
@table(nM, nH)
def XP(p: Nat, a: Nat) -> Real:
    return sum(YG(p%2,p//2,j)*x0(p%2,j,a) for j in range(nH))
@table(2*oB, nM, 5)
def pT(i: Nat, j: Nat, k: Nat) -> Real:
    return pc(i,j,k)
def cd(i: Nat, j: Nat, a: Nat) -> Real: ...
def ox(a: Nat) -> Nat:
    return a+1-2*(a%2)
@table(nA, nA, nF)
def cc(i: Nat, j: Nat, a: Nat) -> Real:
    return cd(i,j,a//2) if a%2==0 else cd(j,i,a//2)
def pr(m: Nat, t: Nat) -> Nat:
    return 2*ox(m//2)+(m+t)%2
def WA(a: Nat, w: Nat) -> Nat: ...
def LAn(a: Nat, b: Nat) -> Nat:
    return sum(d3(WA(a,z),WA(b,z)) for z in range(nwA))
LAo = nwA*3298534883328
def LA(a: Nat, b: Nat) -> Real:
    return real(LAn(a,b))-LAo
def LAv(k: Nat, a: Nat) -> Real:
    return real(u3(WA(a,k//3),k%3))-1048576
sA = 1/1048576
@table(nZ, nM, nM)
def AR(j: Nat, p: Nat, q: Nat) -> Real:
    return (sA*LAv(j//2,p*nM+q) if (p+q)%2==j%2 else 0)
def LR(j: Nat, a: Nat) -> Real: ...
def zi(a: Nat, k: Nat) -> Nat:
    return 2*(oZ+nK*a+k)
assert nK<=rn(1) and nZ==2*(3*nwA)
assert all(AR(j,p,q)==-AR(j,q,p) for j in range(nZ) for p in range(nM) for q in range(nM))
assert all(gd(oZ+nK*a+k,4)==1 and gd(oZ+nK*a+k,3)==rl(1,k) and all(gd(oZ+nK*a+k,d)==gd(oZ+nK*a+0,d) for d in range(3)) for a in range(nZ) for k in range(nK))
assert psd(nZ,lambda i,j:(real(1) if i==j else 0)-sum(LR(i,a)*sum(hsf(1,nK,0,gn(zi(a,0),zi(b,0)))*LR(j,b) for b in range(nZ)) for a in range(nZ)))
def Xf(p: Nat, i: Nat) -> Real:
    return XP(p,i//2)*(1 if i%2==0 else sgn(p))
@table(nM, nZ, nM)
def R1(q: Nat, j: Nat, i: Nat) -> Real:
    return sum(AR(j,p,q)*Xf(p,i) for p in range(nM))
@table(nM, nM*nZ)
def R2(q: Nat, x: Nat) -> Real:
    return sum(LR(j,x//nM)*R1(q,j,x%nM) for j in range(nZ))
@table(nM*nZ, nK, 5)
def rT(x: Nat, k: Nat, c: Nat) -> Real:
    return pc(zi(x//nM,k),x%nM,c)
@table(nM*nZ, nM*nZ)
def O4(x: Nat, y: Nat) -> Real:
    return sum(rw(1,k)*rT(x,k,4)*sum(rw(1,l)*rT(y,l,4)*hkf(rT(x,k,3)+rT(y,l,3),ndf(rT(x,k,0)-rT(y,l,0),rT(x,k,1)-rT(y,l,1),rT(x,k,2)-rT(y,l,2))) for l in range(nK)) for k in range(nK)) if y<=x else 0
@table(nM, nM*nZ)
def O3(i: Nat, x: Nat) -> Real:
    return nm(i)*sum(rw(1,k)*rT(x,k,4)*hkf(gt(i)+rT(x,k,3),ndf(gx(i,0)-rT(x,k,0),gx(i,1)-rT(x,k,1),gx(i,2)-rT(x,k,2))) for k in range(nK))
@table(nM, nM*nZ)
def O4v(q: Nat, x: Nat) -> Real:
    return sum(R2(q,y)*O4(x,y) for y in range(x))+R2(q,x)*O4(x,x)/2
@table(nM, nM)
def O4g(p: Nat, q: Nat) -> Real:
    return sum(R2(p,x)*O4v(q,x) for x in range(nM*nZ))
@table(nM, nM)
def O3v(i: Nat, q: Nat) -> Real:
    return sum(R2(q,x)*O3(i,x) for x in range(nM*nZ))
@table(nM, nM)
def RR(p: Nat, q: Nat) -> Real:
    return sum(Xf(p,i)*O3v(i,q) for i in range(nM))
@table(nM, nM)
def hR(p: Nat, q: Nat) -> Real:
    return (epsR if p==q else 0)-RR(p,q)-(O4g(p,q)+O4g(q,p)-sum(RR(u,p)*RR(u,q) for u in range(nM)))/(4*epsR)
@table(oB, nM)
def pov(a: Nat, k: Nat) -> Real:
    return sum(XP(k,b)*pop(k%2,a,b) for b in range(nH))
@table(oB, nH, 2)
def pgl(a: Nat, b: Nat, e: Nat) -> Real:
    return fG(7,2*a,2*(0+b)+e)
@table(2, oB, nH)
def pgp(t: Nat, a: Nat, b: Nat) -> Real:
    return 2*(pgl(a,b,0)+sgn(t)*pgl(a,b,1))
@table(oB, nM)
def pgv(a: Nat, k: Nat) -> Real:
    return sum(XP(k,b)*pgp(k%2,a,b) for b in range(nH))
@table(oB, nB, 2)
def sol(a: Nat, b: Nat, e: Nat) -> Real:
    return go(2*a,2*(oB+b)+e)
@table(2, oB, nB)
def sop(t: Nat, a: Nat, b: Nat) -> Real:
    return 2*(sol(a,b,0)+sgn(t)*sol(a,b,1))
@table(oB, nR)
def sov(a: Nat, k: Nat) -> Real:
    return sum(sc(k,b)*sop(k%2,a,b) for b in range(nB))
@table(nM, nR)
def oo(p: Nat, k: Nat) -> Real:
    return (sum(XP(p,a)*sov(a,k) for a in range(nH)) if p%2==k%2 else 0)
@table(nR, nM)
def ooT(k: Nat, p: Nat) -> Real:
    return oo(p,k)
@table(nM, nR)
def om(p: Nat, k: Nat) -> Real:
    return (1/ev(k)-1/kap)*oo(p,k)
@table(nM, nM)
def Gpp(p: Nat, q: Nat) -> Real:
    return (sum(XP(p,a)*pgv(a,q) for a in range(nH)) if p%2==q%2 else 0)
def Nd(p: Nat, q: Nat) -> Real: ...
def ht(p: Nat, q: Nat) -> Real: ...
def Hv(p: Nat, q: Nat) -> Real: ...
def sw(k: Nat) -> Real: ...
assert all(ev(k)!=0 and 1/ev(k)<=sw(k)**2 for k in range(nR))
@table(nM, nM)
def Gq(p: Nat, q: Nat) -> Real:
    return (Gpp(p,q)-sum(oo(p,k)*oo(q,k) for k in range(nR)))/kap+(epsN if p==q else 0)
@table(nM, nM)
def N1(p: Nat, j: Nat) -> Real:
    return sum(Gq(p,q)*Nd(j,q) for q in range(nM))
@table(nM, nM)
def N2(i: Nat, j: Nat) -> Real:
    return 2*Nd(i,j)-sum(Nd(i,p)*N1(p,j) for p in range(nM))
@table(nR+nM, nM)
def OO(i: Nat, p: Nat) -> Real:
    return oo(p,i) if i<nR else real(1) if i==nR+p else 0
@table(nM, nR+nM)
def O1(p: Nat, j: Nat) -> Real:
    return sum(ht(p,q)*OO(j,q) for q in range(nM))
assert psd(nR+nM,lambda i,j:((ev(i) if i==j else 0) if i<nR or j<nR else N2(i-nR,j-nR))-sum(OO(i,p)*O1(p,j) for p in range(nM)))
@table(nM, nM)
def Hi(p: Nat, q: Nat) -> Real:
    return Gpp(q,p)/kap+(sum(oo(q,2*z+q%2)*om(p,2*z+p%2) for z in range(nr)) if q%2==p%2 else 0)
@table(nM, nM)
def H1(p: Nat, q: Nat) -> Real:
    return sum(Hi(p,u)*Hv(u,q) for u in range(nM))
@table(nM, nM)
def H2(p: Nat, q: Nat) -> Real:
    return 2*Hv(p,q)-sum(Hv(p,u)*H1(u,q) for u in range(nM))
@table(nP, nR)
def B1(m: Nat, k: Nat) -> Real:
    return (sov(nH+m//2,k) if m%2==k%2 else 0)
def B2(m: Nat, p: Nat) -> Real:
    return (pgv(nH+m//2,p) if m%2==p%2 else 0)
def si(m: Nat, p: Nat) -> Real:
    return (pov(nH+m//2,p) if m%2==p%2 else 0)
@table(nP, nM)
def gg(m: Nat, p: Nat) -> Real:
    return B2(m,p)/kap+(sum(B1(m,2*z+m%2)*om(p,2*z+p%2) for z in range(nr)) if m%2==p%2 else 0)
@table(nP, nM)
def pi0(m: Nat, p: Nat) -> Real:
    return (sum(gg(m,2*z+m%2)*H2(p,2*z+p%2) for z in range(nH)) if m%2==p%2 else 0)
assert all(abs(gg(m,p)-(sum(pi0(m,2*z+m%2)*Hi(p,2*z+p%2) for z in range(nH)) if m%2==p%2 else 0))<=0.00000000001 for m in range(nP) for p in range(nM))
@table(nP, nR)
def be(m: Nat, k: Nat) -> Real:
    return B1(m,k)-(sum(pi0(m,2*z+m%2)*ooT(k,2*z+k%2) for z in range(nH)) if m%2==k%2 else 0)
@table(nP, nM)
def zz(m: Nat, p: Nat) -> Real:
    return (sum(pi0(m,2*z+m%2)*Gpp(p,2*z+p%2) for z in range(nH)) if m%2==p%2 else 0)/2-B2(m,p)
def vv(m: Nat, k: Nat) -> Real:
    return sw(k)*be(m,k)
@table(nP, nH)
def PQ(m: Nat, j: Nat) -> Nat:
    return q50(pi0(m,2*j+m%2))
assert all(PQ(m,j)<1125899906842624 and abs(PQ(m,j)-(pi0(m,2*j+m%2)+8)*70368744177664)<=1 for m in range(nP) for j in range(nH))
@table(nP, nH)
def ZQ(m: Nat, j: Nat) -> Nat:
    return q50(zz(m,2*j+m%2))
assert all(ZQ(m,j)<1125899906842624 and abs(ZQ(m,j)-(zz(m,2*j+m%2)+8)*70368744177664)<=1 for m in range(nP) for j in range(nH))
@table(nP, nr)
def BQ(m: Nat, j: Nat) -> Nat:
    return q50(be(m,2*j+m%2))
assert all(BQ(m,j)<1125899906842624 and abs(BQ(m,j)-(be(m,2*j+m%2)+8)*70368744177664)<=1 for m in range(nP) for j in range(nr))
@table(nP, nr)
def VQ(m: Nat, j: Nat) -> Nat:
    return q50(vv(m,2*j+m%2))
assert all(VQ(m,j)<1125899906842624 and abs(VQ(m,j)-(vv(m,2*j+m%2)+8)*70368744177664)<=1 for m in range(nP) for j in range(nr))
@table(nF, nF, 2)
def G2l(a: Nat, b: Nat, e: Nat) -> Real:
    return fG(8,2*(nH+a),2*(nH+b)+e) if b<=a else 0
def G2s(t: Nat, a: Nat, b: Nat) -> Real:
    return 2*(G2l(max(a,b),min(a,b),0)+sgn(t)*G2l(max(a,b),min(a,b),1))
@table(nF, nF, 2)
def S2l(a: Nat, b: Nat, e: Nat) -> Real:
    return go(2*(nH+a),2*(nH+b)+e) if b<=a else 0
def S2s(t: Nat, a: Nat, b: Nat) -> Real:
    return 2*(S2l(max(a,b),min(a,b),0)+sgn(t)*S2l(max(a,b),min(a,b),1))
@table(nP, nF)
def GRl(m: Nat, j: Nat) -> Real:
    n = 2*j+m%2
    return (G2s(m,m//2,j)+fdv(sum(fmul(PQ(m,z),ZQ(n,z)) for z in range(nH)),nH)+fdv(sum(fmul(ZQ(m,z),PQ(n,z)) for z in range(nH)),nH)-fdv(sum(fmul(BQ(m,z),BQ(n,z)) for z in range(nr)),nr))/kap+(3*shf if m==n else 0) if j<=m//2 else 0
def GR(m: Nat, n: Nat) -> Real:
    return (GRl(max(m,n),min(m,n)//2) if m%2==n%2 else 0)
@table(nP, nF)
def GAl(m: Nat, j: Nat) -> Real:
    n = 2*j+m%2
    return GRl(m,j)+fdv(sum(fmul(VQ(m,z),VQ(n,z)) for z in range(nr)),nr)-(shf if m==n else 0) if j<=m//2 else 0
def GA(m: Nat, n: Nat) -> Real:
    return (GAl(max(m,n),min(m,n)//2) if m%2==n%2 else 0)
assert (nr+2*nH)*0.000000000001*nP<=shf and ((2*nH+nr)*0.000000000001/kap+nr*0.000000000001)*nP+nM*(nP*0.00000000001**2)/epsN<=2*shf
def yd(p: Nat, a: Nat) -> Real: ...
@table(nM, nP)
def yy(p: Nat, m: Nat) -> Real:
    return yd(p,m//2) if m%2==p%2 and p<nA else 0
@table(nP, nM)
def Gy(m: Nat, p: Nat) -> Real:
    return sum(GA(m,2*j+m%2)*yy(p,2*j+m%2) for j in range(nF)) if m%2==p%2 and p<nA else 0
@table(nP, nM)
def pn(m: Nat, p: Nat) -> Real:
    return pi0(m,p)+Gy(m,p)
@table(nM, nM)
def hy(p: Nat, q: Nat) -> Real:
    return sum(yy(p,m)*Gy(m,q) for m in range(nP))
def yv(m: Nat, p: Nat) -> Real:
    return (pn(m,p)+si(m,p))/2
@table(nP, nH)
def YQ(m: Nat, j: Nat) -> Nat:
    return q50(yv(m,2*j+m%2))
assert all(YQ(m,j)<1125899906842624 and abs(YQ(m,j)-(yv(m,2*j+m%2)+8)*70368744177664)<=1 for m in range(nP) for j in range(nH))
@table(nP, nH)
def SQ(m: Nat, j: Nat) -> Nat:
    return q50(si(m,2*j+m%2))
assert all(SQ(m,j)<1125899906842624 and abs(SQ(m,j)-(si(m,2*j+m%2)+8)*70368744177664)<=1 for m in range(nP) for j in range(nH))
@table(nP, nH)
def NQ(m: Nat, j: Nat) -> Nat:
    return q50(pn(m,2*j+m%2))
assert all(NQ(m,j)<1125899906842624 and abs(NQ(m,j)-(pn(m,2*j+m%2)+8)*70368744177664)<=1 for m in range(nP) for j in range(nH))
@table(nP, nF)
def SAl(m: Nat, j: Nat) -> Real:
    n = 2*j+m%2
    return S2s(m,m//2,j)/4+fdv(sum(fmul(YQ(m,z),YQ(n,z)) for z in range(nH)),nH)-fdv(sum(fmul(SQ(m,z),SQ(n,z)) for z in range(nH)),nH)/4+(shf if m==n else 0) if j<=m//2 else 0
def SA(m: Nat, n: Nat) -> Real:
    return (SAl(max(m,n),min(m,n)//2) if m%2==n%2 else 0)
def wd(q: Nat) -> Real: ...
def ww(w: Nat, q: Nat) -> Real:
    return 1 if w==0 else 1+abs(wd(q))
epsC = (nA*nA+nH)*0.000000000001
def CA(w: Nat, t: Nat, a: Nat, j: Nat) -> Real:
    return ww(w,j//nA)*ww(w,j%nA)*cc(j%nA,j//nA,a) if (j//nA+j%nA)%2==t else 0
def CB(a: Nat, j: Nat) -> Real:
    return 3*cc(j%nA,j//nA,a)-2*cc(j//nA,j%nA,a)
@table(2, 2, nF, nA*nA)
def CAQ(w: Nat, t: Nat, a: Nat, j: Nat) -> Nat:
    return q50(CA(w,t,a,j))
assert all(CAQ(w,t,a,j)<1125899906842624 and abs(CAQ(w,t,a,j)-(CA(w,t,a,j)+8)*70368744177664)<=1 for w in range(2) for t in range(2) for a in range(nF) for j in range(nA*nA))
@table(nF, nA*nA)
def CBQ(a: Nat, j: Nat) -> Nat:
    return q50(CB(a,j))
assert all(CBQ(a,j)<1125899906842624 and abs(CBQ(a,j)-(CB(a,j)+8)*70368744177664)<=1 for a in range(nF) for j in range(nA*nA))
def up(g: Real, h: Real, s: Real, t: Real, c: Real) -> Real:
    x = g*s+h*t
    return x*c+epsC*(abs(x)+(abs(g)+abs(h))*(abs(c)+epsC))
def PPa(m: Nat, n: Nat) -> Real:
    return fdv(sum(fmul(NQ(m,z),NQ(n,z)) for z in range(nH)),nH)
trT = sum(up(GA(2*a,2*b),GA(2*a+1,2*b+1),GA(pr(2*a,t),pr(2*b,t)),GA(pr(2*a+1,t),pr(2*b+1,t)),fdv(sum(fmul(CAQ(0,t,a,z),CBQ(b,z)) for z in range(nA*nA)),nA*nA)) for a in range(nF) for b in range(nF) for t in range(2))
trR = sum(up(GR(2*a,2*b),GR(2*a+1,2*b+1),PPa(pr(2*a,t),pr(2*b,t)),PPa(pr(2*a+1,t),pr(2*b+1,t)),fdv(sum(fmul(CAQ(1,t,a,z),CBQ(b,z)) for z in range(nA*nA)),nA*nA)) for a in range(nF) for b in range(nF) for t in range(2))
@table(nA, nP)
def dv(u: Nat, m: Nat) -> Real:
    return sum((2*cc(u,q,m//2)-cc(q,u,m//2))*pn(pr(m,q+u),q) for q in range(nA))+yy(u,m)
trD = sum(0 if dv(u,m)==0 else dv(u,m)*sum(GR(m,2*j+m%2)*dv(u,2*j+m%2) for j in range(nF)) for m in range(nP) for u in range(nA))
assert show(1/zeta+zeta*(((1+1/s1)*2.625+(1/s0-1))/4*trT))<=1
@table(nA, nA, nF)
def CQ(i: Nat, j: Nat, a: Nat) -> Nat:
    return q50(cc(i,j,a))
assert all(CQ(i,j,a)<1125899906842624 and abs(CQ(i,j,a)-(cc(i,j,a)+8)*70368744177664)<=1 for i in range(nA) for j in range(nA) for a in range(nF))
@table(nM, nF)
def NT(p: Nat, a: Nat) -> Nat:
    return q50(pn(2*a+p%2,p))
assert all(NT(p,a)<1125899906842624 and abs(NT(p,a)-(pn(2*a+p%2,p)+8)*70368744177664)<=1 for p in range(nM) for a in range(nF))
@table(nR, nF)
def VT(k: Nat, a: Nat) -> Nat:
    return q50(vv(2*a+k%2,k))
assert all(VT(k,a)<1125899906842624 and abs(VT(k,a)-(vv(2*a+k%2,k)+8)*70368744177664)<=1 for k in range(nR) for a in range(nF))
@table(nM, nA, nA, nF)
def PC(p: Nat, q: Nat, r: Nat, a: Nat) -> Nat:
    return (fmul(CQ(r,q,a),NT(p,ox(a)))-809240558043136)*16
assert all(PC(p,q,r,a)<1125899906842624 and abs(PC(p,q,r,a)-(cc(r,q,a)*pn(2*ox(a)+p%2,p)+8)*70368744177664)<=64 for p in range(nM) for q in range(nA) for r in range(nA) for a in range(nF))
@table(nM, nA, nA, nr)
def Fd(p: Nat, q: Nat, r: Nat, j: Nat) -> Real:
    k = 2*j+(p+q+r)%2
    return fdv(sum(fmul(PC(p,q,r,z),VT(k,z)) for z in range(nF)),nF)
@table(nA, nr)
def Fy(r: Nat, j: Nat) -> Real:
    return sum(vv(m,2*j+r%2)*yy(r,m) for m in range(nP))
@table(nM, nM, nA, nA)
def PPt(p: Nat, q: Nat, i: Nat, j: Nat) -> Real:
    return fdv(sum(fmul(PC(q,j,i,z),NT(p,z)) for z in range(nF)),nF) if (p+q+i+j)%2==0 else 0
sX = 1/67108864
dX = nF*0.00000000001+0.00000001
def rX(p: Nat, q: Nat, r: Nat) -> Nat:
    return (p*nA+q)*nA+r+nA+1 if q<nA and r<nA else 0
def rY(r: Nat) -> Nat:
    return r+1 if r<nA else 0
def qX(a: Nat, j: Nat) -> Nat:
    x = a-nA-1
    return bs((0 if a==0 else Fy(a-1,j) if a<=nA else Fd(x//nA//nA,x//nA%nA,x%nA,j))/sX+1048576.5,0,1048576)
@table(nM*nA*nA+nA+1, nwX)
def WX(a: Nat, w: Nat) -> Nat:
    return qX(a,3*w+0)+qX(a,3*w+1)*2097152+qX(a,3*w+2)*4398046511104
def LXn(a: Nat, b: Nat) -> Nat:
    return sum(d3(WX(a,z),WX(b,z)) for z in range(nwX))
LXo = nwX*3298534883328
def LX(a: Nat, b: Nat) -> Real:
    return real(LXn(a,b))-LXo
def LXv(k: Nat, a: Nat) -> Real:
    return real(u3(WX(a,k//3),k%3))-1048576
assert nr==3*nwX
assert all(LXv(j,0)==0 and all(abs(Fy(r,j)-sX*LXv(j,rY(r)))<=dX and all(abs(Fd(p,q,r,j)-sX*LXv(j,rX(p,q,r)))<=0.00000001 for p in range(nM) for q in range(nA)) for r in range(nA)) for j in range(nr))
wA = (1+s1)*1.01*sX**2
wB = (1-s0)*0.99*sX**2
def lX(a: Nat, b: Nat) -> Nat:
    return nA if a<nA and b<nA else 0
def XA2(a: Nat, b: Nat, c: Nat, d: Nat) -> Real:
    return 2*usum(sum(LXn(rX(a,c,u),rX(d,b,u)) for u in range(lX(c,b))),lX(c,b)*LXo)-2*usum(sum(LXn(rX(a,u,c),rX(d,b,u)) for u in range(lX(c,b))),lX(c,b)*LXo)-usum(sum(LXn(rX(a,u,d),rX(c,u,b)) for u in range(lX(d,b))),lX(d,b)*LXo)
@table(nM, nM)
def XA1(a: Nat, b: Nat) -> Real:
    return (2*wA-wB)*sum(2*LX(rX(a,q,r),rX(b,q,r))-LX(rX(a,q,r),rX(b,r,q)) for q in range(nA) for r in range(nA))+2*wA*sum(2*LX(rY(r),rX(a,b,r))-LX(rY(r),rX(a,r,b)) for r in range(nA)) if (a+b)%2==0 else 0
XA0 = 2*wA*sum(LX(rY(r),rY(r)) for r in range(nA))
errX = nR*((1+s1)*101*(53*nA**3*nM+4*nA*(3*nA+1)**2)+99*(6*nA**2*nM))*dX**2
def eri(i: Nat, j: Nat, k: Nat, l: Nat) -> Real:
    return pT(i,j,4)*pT(k,l,4)*kf(2,pT(i,j,3)+pT(k,l,3),ndf(pT(i,j,0)-pT(k,l,0),pT(i,j,1)-pT(k,l,1),pT(i,j,2)-pT(k,l,2)))
def erj(i: Nat, j: Nat, k: Nat, l: Nat) -> Real:
    return go(i,j)*go(k,l)*kf(2,mt(i,j)+mt(k,l),ndf(mx(i,j,0)-mx(k,l,0),mx(i,j,1)-mx(k,l,1),mx(i,j,2)-mx(k,l,2)))
@table(nE, nF, 2)
def EEl(h: Nat, b: Nat, e: Nat) -> Real:
    return erj(2*(nH+2*h),2*(nH+b)+e,2*(nH+ox(2*h)),2*(nH+ox(b))+e) if b//2<=h else 0
def EEs(t: Nat, h: Nat, b: Nat) -> Real:
    return 8*(EEl(max(h,b//2),2*min(h,b//2)+b%2,0)+sgn(t)*EEl(max(h,b//2),2*min(h,b//2)+b%2,1))
@table(nM, nM, nE)
def PEr(i: Nat, j: Nat, h: Nat) -> Real:
    return eri(2*(nH+2*h),i,2*(nH+ox(2*h)),j)
@table(nM, nM, nE)
def PEs(m: Nat, n: Nat, h: Nat) -> Real:
    i = 2*(m//2)
    j = 2*(n//2)
    return PEr(i,j,h)+sgn(n)*PEr(i,j+1,h)+sgn(m)*(PEr(i+1,j,h)+sgn(n)*PEr(i+1,j+1,h))
@table(nM, nM, nA, nA)
def PE1(m: Nat, n: Nat, i: Nat, j: Nat) -> Real:
    return sum(cc(i,j,2*h)*PEs(m,n,h) for h in range(nE)) if (m+n+i+j)%2==0 else 0
@table(nM, nM, nA, nA)
def PE2(m: Nat, q: Nat, i: Nat, j: Nat) -> Real:
    return sum(XP(q,b)*PE1(m,2*b+q%2,i,j) for b in range(nH)) if (m+q+i+j)%2==0 else 0
@table(nM, nM, nA, nA)
def PE3(p: Nat, q: Nat, i: Nat, j: Nat) -> Real:
    return sum(XP(p,a)*PE2(2*a+p%2,q,i,j) for a in range(nH)) if (p+q+i+j)%2==0 else 0
def PE(p: Nat, q: Nat, i: Nat, j: Nat) -> Real:
    return 4*(PE3(p,q,i,j)+PE3(q,p,j,i))
@table(nH, nM, nM, nM)
def Er(a: Nat, j: Nat, k: Nat, l: Nat) -> Real:
    return eri(2*a,j,k,l) if j//2<=a and k//2<=a and l//2<=k//2 else 0
def pm(t: Nat, x: Real, y: Real) -> Real:
    return x+y if t%2==0 else x-y
def Er1(a: Nat, j: Nat, k: Nat, l: Nat) -> Real:
    return pm(l,Er(a,j,k,2*(l//2)),Er(a,j,k,2*(l//2)+1))
def Er2(a: Nat, j: Nat, k: Nat, l: Nat) -> Real:
    return pm(k,Er1(a,j,2*(k//2),l),Er1(a,j,2*(k//2)+1,l))
@table(nM, nM, nM, nH)
def Ea(m: Nat, n: Nat, k: Nat, j: Nat) -> Real:
    l = 2*j+(m+n+k)%2
    return 2*pm(n,Er2(m//2,2*(n//2),k,l),Er2(m//2,2*(n//2)+1,k,l)) if n<=m and k<=m and l<=k else 0
def Eb(m: Nat, n: Nat, k: Nat, l: Nat, x: Real) -> Real:
    return x*Ea(m,n,k,l//2) if k<=m else x*Ea(k,l,m,n//2)
@table(nM, nM, nM, nH)
def T1(m: Nat, n: Nat, s: Nat, c: Nat) -> Real:
    k = 2*c+(m+n+s)%2
    return sum(Eb(m,n,max(k,2*d+s%2),min(k,2*d+s%2),XP(s,d)) for d in range(nH)) if n<=m else 0
@table(nM, nM, nM, nH)
def T2(r: Nat, s: Nat, m: Nat, j: Nat) -> Real:
    n = 2*j+(r+s+m)%2
    return sum(XP(r,c)*T1(m,n,s,c) for c in range(nH)) if s<=r and n<=m else 0
@table(nM, nM, nM, nH)
def T3(r: Nat, s: Nat, q: Nat, a: Nat) -> Real:
    m = 2*a+(r+s+q)%2
    return sum(XP(q,b)*T2(r,s,max(m,2*b+q%2),min(m,2*b+q%2)//2) for b in range(nH)) if s<=r and q<=r else 0
@table(nM, nM, nM, nH)
def T4(r: Nat, s: Nat, q: Nat, a: Nat) -> Real:
    p = 2*a+(r+s+q)%2
    return sum(XP(p,c)*T3(r,s,q,c) for c in range(nH)) if s<=r and q<=p and p<=r else 0
def T5(p: Nat, q: Nat, r: Nat, s: Nat) -> Real:
    return T4(r,s,q,p//2) if p<=r else T4(p,q,s,r//2)
def GP(p: Nat, q: Nat, r: Nat, s: Nat) -> Real:
    return T5(max(p,r),min(p,r),max(q,s),min(q,s))
def Bm(t: Nat, a: Nat, b: Nat) -> Real:
    return GA(2*a,2*b)*SA(pr(2*a,t),pr(2*b,t))+GA(2*a+1,2*b+1)*SA(pr(2*a+1,t),pr(2*b+1,t))
@table(2, nE, nF)
def Ms(t: Nat, h: Nat, b: Nat) -> Real:
    return 2*(EEs(t,h,b)+zeta*(Bm(t,2*h,b)+Bm(t,2*h+1,ox(b))))
@table(nE, nA, nA)
def M1(h: Nat, k: Nat, l: Nat) -> Real:
    return sum(Ms((k+l)%2,h,b)*cc(k,l,b) for b in range(nF))
@table(nA, nA, nA, nA)
def QQ(i: Nat, j: Nat, k: Nat, l: Nat) -> Real:
    return sum(cc(i,j,2*h)*M1(h,k,l) for h in range(nE))
def bP(t: Nat, k: Nat) -> Nat: ...
def bQ(t: Nat, k: Nat) -> Nat: ...
def bW(t: Nat, k: Nat) -> Nat: ...
def bC(t: Nat) -> Nat: ...
def Dd(p: Nat, q: Nat, i: Nat, j: Nat) -> Real: ...
def bN(b: Nat) -> Nat:
    return 6*bC(b%2)
nN = bN(0)
sG = 1/536870912
sD = 1/36028797018963968
assert all(sum(bW(t,k)*((1 if bP(t,k)==p and bQ(t,k)==q else 0)+(1 if bQ(t,k)==p and bP(t,k)==q else 0)) for k in range(6*bC(t)))==(2 if (p+q)%2==t else 0) for t in range(2) for p in range(nM) for q in range(nM))
assert all(bP(t,k)<nM and bQ(t,k)<nM and (bP(t,k)+bQ(t,k))%2==t for t in range(2) for k in range(6*bC(t)))
assert all(bW(t,k)<=2 for t in range(2) for k in range(6*bC(t)))
def Gb(b: Nat, k: Nat, l: Nat) -> Real:
    p = bP(b%2,k)
    q = bQ(b%2,k)
    r = bP(b%2,l)
    s = bQ(b%2,l)
    return (GP(p,q,r,s)+sgn(b//2)*GP(p,q,s,r))/2+(etaG+sG*0.57*bN(b) if k==l else 0)
@table(4, nN, nN)
def GI(b: Nat, k: Nat, l: Nat) -> Nat:
    return bs(Gb(b,k,l)*536870912+2199023255552.4375,0,2199023255552) if l<=k and k<bN(b) else 0
def gI(b: Nat, k: Nat, l: Nat) -> Nat:
    return GI(b,max(k,l),min(k,l))
def Gh(b: Nat, k: Nat, l: Nat) -> Real:
    return sG*(real(gI(b,k,l))-2199023255552)
assert all(abs(Gb(b,k,l)-Gh(b,k,l))<=sG*0.57 for b in range(4) for k in range(bN(b)) for l in range(k+1))
assert all(sum(abs(Gh(b,k,l)) for l in range(bN(b)))<=Rm for b in range(4) for k in range(bN(b)))
@table(4*nN, 2*bC(0))
def GHi(x: Nat, w: Nat) -> Nat:
    return gI(x//nN,x%nN,3*w+0)//2097152+gI(x//nN,x%nN,3*w+1)//2097152*2097152+gI(x//nN,x%nN,3*w+2)//2097152*4398046511104
@table(4*nN, 2*bC(0))
def GLo(x: Nat, w: Nat) -> Nat:
    return gI(x//nN,x%nN,3*w+0)%2097152+gI(x//nN,x%nN,3*w+1)%2097152*2097152+gI(x//nN,x%nN,3*w+2)%2097152*4398046511104
assert all(gI(b,k,l)==u3(GHi(b*nN+k,l//3),l%3)*2097152+u3(GLo(b*nN+k,l//3),l%3) for b in range(4) for k in range(bN(b)) for l in range(bN(b)))
@table(4, nN)
def sGI(b: Nat, k: Nat) -> Nat:
    return sum(gI(b,k,l) for l in range(bN(b)))
def d6(a: Nat, b: Nat, x: Nat, y: Nat, z: Nat) -> Nat:
    return u3(a,0)*u2(x,0)+u3(a,1)*u2(x,1)+u3(a,2)*u2(y,0)+u3(b,0)*u2(y,1)+u3(b,1)*u2(z,0)+u3(b,2)*u2(z,1)
def DP(p: Nat, q: Nat, i: Nat, j: Nat) -> Real:
    return (Dd(p,q,i,j) if q<=p else Dd(q,p,j,i)) if (p+q+i+j)%2==0 else 0
@table(4, nA, nA, nN)
def db(b: Nat, i: Nat, j: Nat, k: Nat) -> Real:
    p = bP(b%2,k)
    q = bQ(b%2,k)
    return bW(b%2,k)*((DP(p,q,i,j)+sgn(b//2)*DP(q,p,i,j))/2)
@table(4, nA*nA, nN)
def DI(b: Nat, x: Nat, k: Nat) -> Nat:
    return bs(db(b,x//nA,x%nA,k)/sD+2305843009213693952+0.5,0,2305843009213693952)
assert all(db(b,i,j,k)==sD*(real(DI(b,i*nA+j,k))-2305843009213693952) for b in range(4) for i in range(nA) for j in range(nA) for k in range(bN(b)))
@table(4*(nA*nA), 3*bC(0))
def DWHi(x: Nat, w: Nat) -> Nat:
    return DI(x//(nA*nA),x%(nA*nA),2*w)//2147483648+DI(x//(nA*nA),x%(nA*nA),2*w+1)//2147483648*2147483648
@table(4*(nA*nA), 3*bC(0))
def DWLo(x: Nat, w: Nat) -> Nat:
    return DI(x//(nA*nA),x%(nA*nA),2*w)%2147483648+DI(x//(nA*nA),x%(nA*nA),2*w+1)%2147483648*2147483648
assert all(DI(b,l,j)==u2(DWHi(b*(nA*nA)+l,j//2),j%2)*2147483648+u2(DWLo(b*(nA*nA)+l,j//2),j%2) for b in range(4) for l in range(nA*nA) for j in range(bN(b)))
@table(4, nA*nA)
def DWS(b: Nat, l: Nat) -> Nat:
    return sum(DI(b,l,j)//2147483648 for j in range(bN(b)))
@table(4, nA*nA)
def DWT(b: Nat, l: Nat) -> Nat:
    return sum(DI(b,l,j)%2147483648 for j in range(bN(b)))
def DWZ(b: Nat, k: Nat, l: Nat) -> Real:
    x = b*nN+k
    y = b*(nA*nA)+l
    return (real(sum(d6(GHi(x,2*c),GHi(x,2*c+1),DWHi(y,3*c),DWHi(y,3*c+1),DWHi(y,3*c+2)) for c in range(bC(b%2))))*2097152+sum(d6(GLo(x,2*c),GLo(x,2*c+1),DWHi(y,3*c),DWHi(y,3*c+1),DWHi(y,3*c+2)) for c in range(bC(b%2))))*2147483648+(real(sum(d6(GHi(x,2*c),GHi(x,2*c+1),DWLo(y,3*c),DWLo(y,3*c+1),DWLo(y,3*c+2)) for c in range(bC(b%2))))*2097152+sum(d6(GLo(x,2*c),GLo(x,2*c+1),DWLo(y,3*c),DWLo(y,3*c+1),DWLo(y,3*c+2)) for c in range(bC(b%2))))-(real(DWS(b,l))*2147483648+DWT(b,l))*2199023255552-(real(sGI(b,k))-bN(b)*2199023255552)*2305843009213693952
@table(4, nA, nA, nN)
def Gd(b: Nat, i: Nat, j: Nat, k: Nat) -> Real:
    return sG*sD*DWZ(b,k,i*nA+j)
@table(4, nA, nA, nN)
def rb(b: Nat, i: Nat, j: Nat, k: Nat) -> Real:
    p = bP(b%2,k)
    q = bQ(b%2,k)
    return Gd(b,i,j,k)+(PE(p,q,i,j)+sgn(b//2)*PE(q,p,i,j))/2
@table(nA, nA, nA, nA)
def Qd(i: Nat, j: Nat, p: Nat, q: Nat) -> Real:
    return sum(db(b,i,j,k)*Gd(b,p,q,k)-rb(b,i,j,k)*rb(b,p,q,k)/etaG for b in range(4) for k in range(bN(b)))
assert all((i+j+p+q)%2==0 or Qd(i,j,p,q)==0 for i in range(nA) for j in range(nA) for p in range(nA) for q in range(nA))
def z0(i: Nat) -> Nat: ...
def z1(i: Nat) -> Nat: ...
def z2(i: Nat) -> Nat: ...
def zs(a: Nat) -> Nat: ...
def zo(a: Nat) -> Nat: ...
def zv(a: Nat, k: Nat) -> Nat:
    i = zo(a)+k
    x = z0(i)+256*z1(i)+65536*z2(i) if i<zo(a+1) else 0
    return 1048576+x//2*zs(a) if x%2==0 else 1048576-(x+1)//2*zs(a)
nM2 = nM*nM+1
@table(nM2, nw1)
def W1(a: Nat, w: Nat) -> Nat:
    return zv(0*nM2+a,3*w+0)+zv(0*nM2+a,3*w+1)*2097152+zv(0*nM2+a,3*w+2)*4398046511104
def L1n(a: Nat, b: Nat) -> Nat:
    return sum(d3(W1(a,z),W1(b,z)) for z in range(nw1))
L1o = nw1*3298534883328
def L1(a: Nat, b: Nat) -> Real:
    return real(L1n(a,b))-L1o
def L1v(k: Nat, a: Nat) -> Real:
    return real(u3(W1(a,k//3),k%3))-1048576
@table(nM2, nw3)
def W3(a: Nat, w: Nat) -> Nat:
    return zv(1*nM2+a,3*w+0)+zv(1*nM2+a,3*w+1)*2097152+zv(1*nM2+a,3*w+2)*4398046511104
def L3n(a: Nat, b: Nat) -> Nat:
    return sum(d3(W3(a,z),W3(b,z)) for z in range(nw3))
L3o = nw3*3298534883328
def L3(a: Nat, b: Nat) -> Real:
    return real(L3n(a,b))-L3o
def L3v(k: Nat, a: Nat) -> Real:
    return real(u3(W3(a,k//3),k%3))-1048576
@table(nM2, nwQ)
def WQ(a: Nat, w: Nat) -> Nat:
    return zv(2*nM2+a,3*w+0)+zv(2*nM2+a,3*w+1)*2097152+zv(2*nM2+a,3*w+2)*4398046511104
def LQn(a: Nat, b: Nat) -> Nat:
    return sum(d3(WQ(a,z),WQ(b,z)) for z in range(nwQ))
LQo = nwQ*3298534883328
def LQ(a: Nat, b: Nat) -> Real:
    return real(LQn(a,b))-LQo
def LQv(k: Nat, a: Nat) -> Real:
    return real(u3(WQ(a,k//3),k%3))-1048576
@table(nM*nM*nM+2*nM, nwT)
def WT(a: Nat, w: Nat) -> Nat:
    return zv(3*nM2+a,3*w+0)+zv(3*nM2+a,3*w+1)*2097152+zv(3*nM2+a,3*w+2)*4398046511104
def LTn(a: Nat, b: Nat) -> Nat:
    return sum(d3(WT(a,z),WT(b,z)) for z in range(nwT))
LTo = nwT*3298534883328
def LT(a: Nat, b: Nat) -> Real:
    return real(LTn(a,b))-LTo
def LTv(k: Nat, a: Nat) -> Real:
    return real(u3(WT(a,k//3),k%3))-1048576
def r2(p: Nat, q: Nat) -> Nat:
    return p*nM+q
def r3(p: Nat, q: Nat, r: Nat) -> Nat:
    return (p*nM+q)*nM+r+2*nM
def sq(k: Nat) -> Real: ...
s1q = abs(sq(0))
s3q = abs(sq(1))
sQq = abs(sq(2))
sTq = abs(sq(3))
def ln0(a: Nat, b: Nat) -> Nat:
    return nM if a<9 and b<9 else nAct if a<nAct and b<nAct else nOc
def ln1(a: Nat, b: Nat) -> Nat:
    return nM if a<nOc else nAct if a<nAct and b<nAct else 9 if b<9 else 0
assert all(ln0(a,b)<=nM and ln1(a,b)<=nM and all((u<ln0(a,b) or LTn(r3(u,a,b),r3(u,a,b))==LTo) and (u<ln1(a,b) or LTn(r3(a,u,b),r3(a,u,b))==LTo and LTn(r3(a,b,u),r3(a,b,u))==LTo) for u in range(nM)) for a in range(nM) for b in range(nM))
@table(nM, nM, nM, nH)
def K1l(a: Nat, b: Nat, c: Nat, j: Nat) -> Nat:
    d = 2*j+(a+b+c)%2
    return L1n(r2(a,b),r2(c,d)) if c<=a else 0
def K1(a: Nat, b: Nat, c: Nat, d: Nat) -> Real:
    return usum(K1l(a,b,c,d//2) if c<=a else K1l(c,d,a,b//2),L1o)
@table(nM, nM, nM, nH)
def K3l(a: Nat, b: Nat, c: Nat, j: Nat) -> Nat:
    d = 2*j+(a+b+c)%2
    return L3n(r2(a,b),r2(c,d)) if c<=a else 0
def K3(a: Nat, b: Nat, c: Nat, d: Nat) -> Real:
    return usum(K3l(a,b,c,d//2) if c<=a else K3l(c,d,a,b//2),L3o)
@table(nM, nM, nM, nH)
def KQl(a: Nat, b: Nat, c: Nat, j: Nat) -> Nat:
    d = 2*j+(a+b+c)%2
    return LQn(r2(a,b),r2(c,d)) if c<=a else 0
def KQ(a: Nat, b: Nat, c: Nat, d: Nat) -> Real:
    return usum(KQl(a,b,c,d//2) if c<=a else KQl(c,d,a,b//2),LQo)
@table(nM, nM, nM, nH)
def KTl(a: Nat, b: Nat, c: Nat, j: Nat) -> Nat:
    d = 2*j+(a+b+c)%2
    return sum(LTn(r3(u,a,b),r3(u,c,d)) for u in range(min(ln0(a,b),ln0(c,d)))) if c<=a else 0
def KT(a: Nat, b: Nat, c: Nat, d: Nat) -> Real:
    return usum(KTl(a,b,c,d//2) if c<=a else KTl(c,d,a,b//2),min(ln0(a,b),ln0(c,d))*LTo)
def nv(f: Nat, k: Nat, p: Nat) -> Real: ...
def nz() -> Real: ...
@table(3, nM, nM)
def NV(f: Nat, a: Nat, b: Nat) -> Real:
    return sum(nv(f,k,a)*nv(f,k,b) for k in range(nM))
def Sq2(a: Nat, b: Nat, c: Nat, d: Nat) -> Real:
    return s1q*K1(c,a,b,d)-s3q*(K3(c,a,b,d)+2*K3(d,a,b,c))+sQq*KQ(a,b,c,d)+sTq*(KT(a,b,c,d)+(2*usum(sum(LTn(r3(a,c,u),r3(d,b,u)) for u in range(min(ln1(a,c),ln1(d,b)))),min(ln1(a,c),ln1(d,b))*LTo)-2*usum(sum(LTn(r3(a,u,c),r3(d,b,u)) for u in range(min(ln1(a,c),ln1(d,b)))),min(ln1(a,c),ln1(d,b))*LTo)-usum(sum(LTn(r3(a,u,d),r3(c,u,b)) for u in range(min(ln1(a,d),ln1(c,b)))),min(ln1(a,d),ln1(c,b))*LTo))+(2*usum(LTn(a,r3(b,d,c)),LTn(nM+a,r3(b,d,c))) if b<ln0(d,c) else 0))+(NV(1,a,c)-NV(0,a,c)+(nz()*nz() if a==c else 0) if b==d else 0)
tN = sum(NV(1,p,p) for p in range(nM))
Sq0 = s1q*L1(nM*nM,nM*nM)+sQq*sum(4*LQ(r2(a,b),r2(a,b))-2*LQ(r2(a,b),r2(b,a)) for a in range(nM) for b in range(nM))+sTq*(2*sum(LT(nM+p,nM+p) for p in range(nM)))+(36*tN+306*(nz()*nz())+2*sum(NV(2,p,p) for p in range(nM)))
@table(nM, nM)
def Sq1(a: Nat, b: Nat) -> Real:
    return s1q*(sum(L1(r2(u,a),r2(u,b)) for u in range(nM))+2*L1(nM*nM,r2(b,a)))+s3q*(3*sum(L3(r2(u,a),r2(u,b)) for u in range(nM)))+sQq*sum(LQ(r2(a,u),r2(u,b))+LQ(r2(u,a),r2(b,u))-2*(LQ(r2(u,a),r2(u,b))+LQ(r2(a,u),r2(b,u))) for u in range(nM))+sTq*(sum(2*LT(r3(a,q,r),r3(b,q,r))-LT(r3(a,q,r),r3(b,r,q)) if a<ln0(q,r) else 0 for q in range(nM) for r in range(nM))+LT(a,b)-LT(nM+a,nM+b)+2*sum(2*LT(nM+r,r3(a,b,r))-LT(nM+r,r3(a,r,b)) for r in range(nM)))+(17*(NV(0,a,b)-NV(1,a,b))-NV(2,a,b)-(2*tN+34*(nz()*nz()) if a==b else 0)) if (a+b)%2==0 else 0
cX = 2*zeta*wA
cA = sA**2
sY = abs(sq(4))
sT = real(2**nS)
def VH(p: Nat, q: Nat, r: Nat, s: Nat) -> Real:
    return (2*DP(p,q,r,s)+2*PPt(p,q,r,s)+(Qd(p,q,r,s)-QQ(p,q,r,s) if p<nA and q<nA else 0) if r<nA and s<nA else 0)-cX*XA2(p,q,r,s)-cA*LA(r*nM+p,q*nM+s)
def Yf(p: Nat, q: Nat, r: Nat, s: Nat) -> Real:
    return 2*Sq2(p,q,r,s)-VH(p,q,r,s)
def Y4(p: Nat, q: Nat, r: Nat, s: Nat) -> Real:
    return Yf(p,q,r,s)+Yf(q,p,s,r)+Yf(r,s,p,q)+Yf(s,r,q,p)
@table(2, nN, nN, 2)
def Yt(t: Nat, k: Nat, l: Nat, x: Nat) -> Real:
    return (Y4(bP(t,k),bQ(t,k),bP(t,l),bQ(t,l)) if x==0 else Y4(bP(t,k),bQ(t,k),bQ(t,l),bP(t,l))) if l<=k else 0
def Yb(b: Nat, k: Nat, l: Nat) -> Real:
    return bW(b%2,k)*bW(b%2,l)*pm(b//2,Yt(b%2,k,l,0),Yt(b%2,k,l,1))/8
def ow(b: Nat, k: Nat) -> Real: ...
@table(4, nN)
def Ysh(b: Nat, k: Nat) -> Real:
    return (epsY+8*(nF*0.00000000001))*sum(exp(ow(b,l)) for l in range(bN(b)))/exp(ow(b,k))
@table(4, nN, nN)
def YI(b: Nat, k: Nat, l: Nat) -> Nat:
    return bs((Yb(b,k,l)+(Ysh(b,k) if k==l else 0))/sY+1073741824.4375,0,1073741824) if l<=k and k<bN(b) else 0
def yI(b: Nat, k: Nat, l: Nat) -> Nat:
    return YI(b,max(k,l),min(k,l))
def Yh(b: Nat, k: Nat, l: Nat) -> Real:
    return sY*(real(yI(b,k,l))-1073741824)
assert all(abs(Yb(b,k,l)+(Ysh(b,k) if k==l else 0)-Yh(b,k,l))<=epsY for b in range(4) for k in range(bN(b)) for l in range(k+1))
@table(4*nN, 3*bC(0))
def YP(x: Nat, w: Nat) -> Nat:
    return yI(x//nN,x%nN,2*w)+yI(x//nN,x%nN,2*w+1)*2147483648
assert all(yI(b,k,l)==u2(YP(b*nN+k,l//2),l%2) for b in range(4) for k in range(bN(b)) for l in range(bN(b)))
@table(4, nN)
def sYI(b: Nat, k: Nat) -> Nat:
    return sum(yI(b,k,l) for l in range(bN(b)))
@table(4, nN)
def sGH(b: Nat, k: Nat) -> Nat:
    return sum(gI(b,k,l)//2097152 for l in range(bN(b)))
@table(4, nN, nN)
def UHi(b: Nat, l: Nat, k: Nat) -> Nat:
    x = b*nN+l
    y = b*nN+k
    return sum(d6(GHi(x,2*c),GHi(x,2*c+1),YP(y,3*c),YP(y,3*c+1),YP(y,3*c+2)) for c in range(bC(b%2))) if l<bN(b) and k<bN(b) else 0
@table(4, nN, nN)
def ULo(b: Nat, l: Nat, k: Nat) -> Nat:
    x = b*nN+l
    y = b*nN+k
    return sum(d6(GLo(x,2*c),GLo(x,2*c+1),YP(y,3*c),YP(y,3*c+1),YP(y,3*c+2)) for c in range(bC(b%2))) if l<bN(b) and k<bN(b) else 0
@table(4, nN, nN)
def TI(b: Nat, l: Nat, k: Nat) -> Nat:
    z = 2**nS
    return (UHi(b,l,k)+bN(b)*1125899906842624+2199023255552*z-1073741824*sGH(b,l)-1048576*sYI(b,k))*(2097152//z)+(ULo(b,l,k)+4611686018427387904-1073741824*(sGI(b,l)-2097152*sGH(b,l)))//z-4611686018427387904//z-2305843009213693952 if l<bN(b) and k<bN(b) else 0
assert all(abs(sT*(real(TI(b,l,k))-2305843009213693952)-(real(UHi(b,l,k))*2097152+ULo(b,l,k)-real(sYI(b,k))*2199023255552-(real(sGI(b,l))-bN(b)*2199023255552)*1073741824))<=sT for b in range(4) for l in range(bN(b)) for k in range(bN(b)))
@table(4*(nN), 3*bC(0))
def TWHi(x: Nat, w: Nat) -> Nat:
    return TI(x//(nN),x%(nN),2*w)//2147483648+TI(x//(nN),x%(nN),2*w+1)//2147483648*2147483648
@table(4*(nN), 3*bC(0))
def TWLo(x: Nat, w: Nat) -> Nat:
    return TI(x//(nN),x%(nN),2*w)%2147483648+TI(x//(nN),x%(nN),2*w+1)%2147483648*2147483648
assert all(TI(b,l,j)==u2(TWHi(b*(nN)+l,j//2),j%2)*2147483648+u2(TWLo(b*(nN)+l,j//2),j%2) for b in range(4) for l in range(bN(b)) for j in range(bN(b)))
@table(4, nN)
def TWS(b: Nat, l: Nat) -> Nat:
    return sum(TI(b,l,j)//2147483648 for j in range(bN(b)))
@table(4, nN)
def TWT(b: Nat, l: Nat) -> Nat:
    return sum(TI(b,l,j)%2147483648 for j in range(bN(b)))
def TWZ(b: Nat, k: Nat, l: Nat) -> Real:
    x = b*nN+k
    y = b*(nN)+l
    return (real(sum(d6(GHi(x,2*c),GHi(x,2*c+1),TWHi(y,3*c),TWHi(y,3*c+1),TWHi(y,3*c+2)) for c in range(bC(b%2))))*2097152+sum(d6(GLo(x,2*c),GLo(x,2*c+1),TWHi(y,3*c),TWHi(y,3*c+1),TWHi(y,3*c+2)) for c in range(bC(b%2))))*2147483648+(real(sum(d6(GHi(x,2*c),GHi(x,2*c+1),TWLo(y,3*c),TWLo(y,3*c+1),TWLo(y,3*c+2)) for c in range(bC(b%2))))*2097152+sum(d6(GLo(x,2*c),GLo(x,2*c+1),TWLo(y,3*c),TWLo(y,3*c+1),TWLo(y,3*c+2)) for c in range(bC(b%2))))-(real(TWS(b,l))*2147483648+TWT(b,l))*2199023255552-(real(sGI(b,k))-bN(b)*2199023255552)*2305843009213693952
sZ = sG*sG*sY*sT
@table(4, nN, nN)
def ZM(b: Nat, k: Nat, l: Nat) -> Real:
    return Gh(b,k,l)-sZ*TWZ(b,k,l) if l<=k and k<bN(b) else 0
assert all(show(Rm*(sG*sY*sT)*bN(b))<etaT for b in range(4))
assert all(psd(bN(b),lambda k,l:ZM(b,max(k,l),min(k,l))-(etaT if k==l else 0)) for b in range(4))
hW = zeta*(1+s1)*((1+s2)*2.625*trR)
assert psd(nM,lambda p,q:ht(p,q)+hy(p,q)+hR(p,q)+(hW/ww(1,p) if p==q and p<nA else 0)-zeta*XA1(p,q)-(sA**2*sum(LA(u*nM+p,u*nM+q) for u in range(nM)) if (p+q)%2==0 else 0)/2-Sq1(p,q))
qWq = sum(cq(i//3//2,i%3)*hsf(1,rn(1),ct(i//3//2,i%3)+ct(j//3//2,j%3),ndf(nx(i//3,0)-nx(j//3,0),nx(i//3,1)-nx(j//3,1),nx(i//3,2)-nx(j//3,2)))*cq(j//3//2,j%3) for i in range(12) for j in range(12))
Enn = sum(ZZ(a//2)*ZZ(b//2)/sqrt(sum((nx(b,d)-nx(a,d))**2 for d in range(3))) for a in range(4) for b in range(a))
Etot = Enn-18*(cK+c1-2*(flo(0)+flo(1))+epsR)-153*u0-(18*hsf(1,rn(1),0,0)+qWq)/2-hW*sum(2/ww(1,p) for p in range(nA))-zeta*((1+s1)*((1+1/s2)*2*trD)+XA0+errX)-Sq0
assert -152.18923<=show(Etot)
```

The certificate's arrays, by value or by size: rn = [52, 10, 17, 56, 32, 32, 36, 47, 24, 16]; rw: 10 × 64; rl: 10 × 64; rc: 10; cq: 2 × 3; cl: 2 × 3; flo = [0.089992, 0.005999]; grid: 29595; gro = [0, 1696, 4691, 19184, 20429, 21410, 22391, 27362, 28344, 29593]; bx: 1852 × 3 × 2; bp: 3 × 166; bw: 1851; bL: 1851; gd: 3362 × 5; sc: 420 × 463; ev: 420; fc: 2 × 420 × 926; lam: 420 × 210; x0: 2 × 45 × 45; cd: 10 × 10 × 1400; WA: 8100 × 3; LR: 18 × 18; Nd: 90 × 90; ht: 90 × 90; Hv: 90 × 90; sw: 420; yd: 10 × 2800; wd = [0.0, 0.0, 0.0, 0.0, 0.0, 0.0, 0.0, 0.0, 0.0, 1.5]; Dd: 90 × 90 × 10 × 10; bP: 2 × 2070; bQ: 2 × 2070; bW: 2 × 2070; bC = [345, 338]; par: 21; siz = [45, 1400, 463, 210, 10, 18, 1851, 3, 166, 3, 70, 3, 233, 205, 23, 18, 14, 9]; ow: 4 × 2070; nv: 3 × 90 × 90; nz = -0.0; sq = [4.7545691158019085e-11, 6.619986361949351e-13, 8.185452315956354e-12, 5.303915531253213e-11, 1.4979092423178657e-08]; z0: 8703133; z1: 8703133; z2: 8703133; zs: 753483; zo: 753484.

The calls to `show` printed:

```text
[0.9998639461815629919747009 +/- 4.78e-26]
[2.726411629956830450895660e-9 +/- 2.64e-34]
[2.671093133117126644645603e-9 +/- 1.29e-34]
[2.726411629956830450895660e-9 +/- 2.64e-34]
[2.671093133117126644645603e-9 +/- 1.29e-34]
[-152.1880345643085771848978 +/- 3.56e-23]
```

## Proof

Comments that start with `-->` or `/->` are Lean's own output: what is new in the first goal and its hypotheses before the next tactic, apart from very long entries. In them, … is a subterm that hasn't changed since that goal or hypothesis was last shown.

```lean
/- A lower bound on the ground-state energy of hydrogen peroxide, in the continuum.

1/r is split into a positive-definite long-range part, bounded by a completed square, and a positive rest 1/U, bounded by
Bazley's projection onto products of orbitals and on short-range pair functions. The one-body operator is bounded by a
finite-rank one, with Poincare inequalities on boxes. What remains is a sum of squares of fermion operators. -/
set_option linter.all false
set_option autoImplicit false
set_option maxRecDepth 1000

noncomputable section
open MeasureTheory Finset
namespace HP
abbrev SS := SchwartzMap Space ℝ

def qf (n : ℕ) (m : ℕ → ℕ → ℝ) (x : ℕ → ℝ) : ℝ := ∑ i ∈ range n, ∑ j ∈ range n, x i * m i j * x j

macro "scongr" : tactic => `(tactic| repeat (refine Finset.sum_congr rfl fun _ _ => ?_))

lemma sum_rc {A : Type*} [AddCommMonoid A] {n : ℕ} {f g : ℕ → A} (h : ∀ i < n, f i = g i) :
    ∑ i ∈ range n, f i = ∑ i ∈ range n, g i := sum_congr rfl fun i hi => h i (mem_range.1 hi)

lemma sum_rle {n : ℕ} {f g : ℕ → ℝ} (h : ∀ i < n, f i ≤ g i) :
    ∑ i ∈ range n, f i ≤ ∑ i ∈ range n, g i := sum_le_sum fun i hi => h i (mem_range.1 hi)

lemma qf_congr {n m m'} (x) (h : ∀ i < n, ∀ j < n, m i j = m' i j) : qf n m x = qf n m' x :=
  sum_rc fun i hi => sum_rc fun j hj => by rw [h i hi j hj]
lemma qf_add (n m m' x) : qf n (fun i j => m i j + m' i j) x = qf n m x + qf n m' x := by
  simp only [qf, ← sum_add_distrib]; scongr; ring
lemma qf_sub (n m m' x) : qf n (fun i j => m i j - m' i j) x = qf n m x - qf n m' x := by
  simp only [qf, ← sum_sub_distrib]; scongr; ring
lemma qf_mul (n m x) (c : ℝ) : qf n (fun i j => c * m i j) x = c * qf n m x := by
  simp only [qf, mul_sum]; scongr; ring
lemma qf_div (n m x) (c : ℝ) : qf n (fun i j => m i j / c) x = qf n m x / c := by
  simp only [qf, sum_div]; scongr; /-> x✝² : x✝³ ∈ range n;  x✝ : x✝¹ ∈ range n  ⊢ x x✝³ * (m x✝³ x✝¹ / c) * x x✝¹ = x x✝³ * m x✝³ x✝¹ * x x✝¹ / c -/ ring
lemma qf_diag (n x) (d : ℕ → ℝ) :
    qf n (fun i j => if i = j then d i else 0) x = ∑ i ∈ range n, d i * x i ^ 2 := by
  refine sum_rc fun i hi => ?_
  simp [hi]; ring
lemma qf_sum (n r x) (m : ℕ → ℕ → ℕ → ℝ) :
    qf n (fun i j => ∑ k ∈ range r, m k i j) x = ∑ k ∈ range r, qf n (m k) x := by
  simp only [qf, mul_sum, sum_mul]
  --> ⊢ ∑ x_1 ∈ range n, ∑ x_2 ∈ range n, ∑ i ∈ range r, x x_1 * m i x_1 x_2 * x x_2 = ∑ k ∈ range r, ∑ i ∈ range n, ∑ j ∈ range n, x i * m k i j * x j
  rw [sum_comm (s := range r)]; /-> ⊢ … = ∑ y ∈ range n, ∑ x_1 ∈ range r, ∑ j ∈ range n, x y * m x_1 y j * x j -/ exact sum_rc fun i _ => sum_comm
lemma qf_rank (n x) (a b : ℕ → ℝ) :
    qf n (fun i j => a i * b j) x = (∑ i ∈ range n, x i * a i) * ∑ i ∈ range n, x i * b i := by
  simp only [qf, sum_mul_sum]; scongr; ring
lemma psd_qf {n m} (h : Numerics.psd n m) (x) : 0 ≤ qf n m x := h x
lemma psd_congr {n m m'} (h : Numerics.psd n m) (e : ∀ i < n, ∀ j < n, m i j = m' i j) :
    Numerics.psd n m' := fun x => (h x).trans_eq (qf_congr x e)

open scoped MatrixOrder in
lemma psd_factor {n A} (h : Numerics.psd n A) (s : ∀ i < n, ∀ j < n, A i j = A j i) :
    ∃ F : ℕ → ℕ → ℝ, ∀ i < n, ∀ j < n, A i j = ∑ k ∈ range n, F k i * F k j := by
  have : (Matrix.of fun i j : Fin n => A i j).PosSemidef := by
    refine .of_dotProduct_mulVec_nonneg (by ext i j; simpa using s _ j.2 _ i.2) fun x => ?_
    --> x : Fin n → ℝ  ⊢ 0 ≤ star x ⬝ᵥ (Matrix.of fun i j => A ↑i ↑j).mulVec x
    have := h fun i => if h : i < n then x ⟨i, h⟩ else 0
    --> this : 0 ≤ ∑ i ∈ range n, ∑ j ∈ range n, (if h : i < n then x ⟨i, h⟩ else 0) * A i j * if h : j < n then x ⟨j, h⟩ else 0
    simpa [sum_range, dotProduct, Matrix.mulVec, mul_sum, mul_assoc] using this
  obtain ⟨B, hB⟩ := CStarAlgebra.nonneg_iff_eq_star_mul_self.1 this.nonneg
  --> B : Matrix (Fin n) (Fin n) ℝ;  hB : (Matrix.of fun i j => A ↑i ↑j) = star B * B
  refine ⟨fun k i => if h : k < n ∧ i < n then B ⟨k, h.1⟩ ⟨i, h.2⟩ else 0, fun i hi j hj => ?_⟩
  --> i : ℕ;  hi : i < n;  j : ℕ;  hj : j < n
  --> ⊢ A i j = ∑ k ∈ range n, (fun k i => if h : k < n ∧ i < n then B ⟨k, ⋯⟩ ⟨i, ⋯⟩ else 0) k i * (fun k i => if h : k < n ∧ i < n then B ⟨k, ⋯⟩ ⟨i, ⋯⟩ else 0) k j
  simpa [sum_range, hi, hj, Matrix.mul_apply] using congrFun₂ hB ⟨i, hi⟩ ⟨j, hj⟩

lemma psd_pair {n A Q} (h : Numerics.psd n A) (s : ∀ i < n, ∀ j < n, A i j = A j i) (q : Numerics.psd n Q) :
    0 ≤ ∑ i ∈ range n, ∑ j ∈ range n, Q i j * A i j := by
  obtain ⟨F, hF⟩ := psd_factor h s
  --> F : ℕ → ℕ → ℝ;  hF : ∀ i < n, ∀ j < n, A i j = ∑ k ∈ range n, F k i * F k j
  refine (sum_nonneg (s := range n) fun k _ => q (F k)).trans_eq ?_
  --> ⊢ ∑ i ∈ range n, ∑ i_1 ∈ range n, ∑ j ∈ range n, F i i_1 * Q i_1 j * F i j = …
  rw [sum_comm]; refine sum_rc fun i hi => ?_
  --> i : ℕ;  hi : i < n
  --> ⊢ ∑ x ∈ range n, ∑ j ∈ range n, F x i * Q i j * F x j = ∑ j ∈ range n, Q i j * A i j
  rw [sum_comm]; refine sum_rc fun j hj => ?_
  --> j : ℕ;  hj : j < n  ⊢ ∑ x ∈ range n, F x i * Q i j * F x j = Q i j * A i j
  rw [hF i hi j hj, mul_sum]; scongr; /-> x✝ : x✝¹ ∈ range n  ⊢ F x✝¹ i * Q i j * F x✝¹ j = Q i j * (F x✝¹ i * F x✝¹ j) -/ ring

section
variable {E : Type*} [AddCommGroup E] [Module ℝ E]
abbrev BF (E : Type*) [AddCommGroup E] [Module ℝ E] := E →ₗ[ℝ] E →ₗ[ℝ] ℝ
structure PS (B : BF E) : Prop where
  symm : ∀ u v, B u v = B v u
  pos : ∀ v, 0 ≤ B v v

def lc (n : ℕ) (c : ℕ → ℝ) (v : ℕ → E) : E := ∑ i ∈ range n, c i • v i
lemma lc_r (L : E →ₗ[ℝ] ℝ) (n c v) : L (lc n c v) = ∑ i ∈ range n, c i * L (v i) := by simp [lc]
lemma lc_l (B : BF E) (n c v w) : B (lc n c v) w = ∑ i ∈ range n, c i * B (v i) w := by simp [lc]
lemma qf_B (B : BF E) (n c) (v w : ℕ → E) : qf n (fun i j => B (v i) (w j)) c = B (lc n c v) (lc n c w) := by
  rw [lc_l]; simp only [lc_r, qf, mul_sum]; scongr; /-> x✝² : x✝³ ∈ range n;  x✝ : x✝¹ ∈ range n  ⊢ c x✝³ * (B (v x✝³)) (w x✝¹) * c x✝¹ = c x✝³ * (c x✝¹ * (B (v x✝³)) (w x✝¹)) -/ ring

def mkBF (f : E → E → ℝ) (s : ∀ u v, f u v = f v u) (a : ∀ u v w, f (u + v) w = f u w + f v w)
    (m : ∀ (c : ℝ) u v, f (c • u) v = c * f u v) : BF E :=
  LinearMap.mk₂ ℝ f a m (fun u v w => by rw [s, a, s v, s w]) (fun c u v => by rw [s, m, s v]; /-> ⊢ c * f u v = c • f u v -/ rfl)

variable {B : BF E} (h : PS B)
include h
lemma PS.two_le (u v : E) {d : ℝ} (hd : 0 < d) : 2 * B u v ≤ B u u / d + d * B v v := by
  have := h.pos (u - d • v)
  --> this : 0 ≤ (B (u - d • v)) (u - d • v)
  simp [h.symm v u] at this
  --> this : d * ((B u) v - d * (B v) v) ≤ (B u) u - d * (B u) v
  rw [← sub_le_iff_le_add, le_div_iff₀ hd]; /-> ⊢ (2 * (B u) v - d * (B v) v) * d ≤ (B u) u -/ nlinarith
lemma PS.cs (u v : E) : B u v ^ 2 ≤ B u u * B v v := by
  have := discrim_le_zero (a := B v v) (b := 2 * B u v) (c := B u u) fun d => by
    --> d : ℝ  ⊢ 0 ≤ (B v) v * (d * d) + 2 * (B u) v * d + (B u) u
    have := h.pos (u + d • v)
    --> this : 0 ≤ (B (u + d • v)) (u + d • v)
    simp [h.symm v u] at this; /-> this : 0 ≤ (B u) u + d * (B u) v + d * ((B u) v + d * (B v) v) -/ linarith
  --> this : discrim ((B v) v) (2 * (B u) v) ((B u) u) ≤ 0
  unfold discrim at this; /-> this : (2 * (B u) v) ^ 2 - 4 * (B v) v * (B u) u ≤ 0 -/ linarith
lemma PS.psd (n) (v : ℕ → E) : Numerics.psd n fun i j => B (v i) (v j) := fun x =>
  (h.pos _).trans_eq (qf_B B n x v v).symm
lemma PS.pair {n Q} (q : Numerics.psd n Q) (v : ℕ → E) :
    0 ≤ ∑ i ∈ range n, ∑ j ∈ range n, Q i j * B (v i) (v j) :=
  psd_pair (h.psd n v) (fun _ _ _ _ => h.symm _ _) q

lemma PS.proj (s : ℕ → E) (n : ℕ) (u : E) : ∃ t, ∀ k < n, B (s k) (u - lc n t s) = 0 := by
  induction n generalizing u with
  --> ⊢ ∃ t, ∀ k < 0, (B (s k)) (u - lc 0 t s) = 0
  | zero => exact ⟨0, by simp⟩
  | succ n ih =>
    --> ih : ∀ (u : E), ∃ t, ∀ k < n, (B (s k)) (u - lc n t s) = 0
    --> ⊢ ∃ t, ∀ k < n + 1, (B (s k)) (u - lc (n + 1) t s) = 0
    obtain ⟨t, ht⟩ := ih u
    --> t : ℕ → ℝ;  ht : ∀ k < n, (B (s k)) (u - lc n t s) = 0
    obtain ⟨r, hr⟩ := ih (s n)
    --> r : ℕ → ℝ;  hr : ∀ k < n, (B (s k)) (s n - lc n r s) = 0
    set x := u - lc n t s with hx
    set y := s n - lc n r s with hy
    set a := B y x / B y y with ha
    refine ⟨fun k => if k = n then a else t k - a * r k, ?_⟩
    --> ⊢ ∀ k < n + 1, (B (s k)) (u - lc (n + 1) (fun k => if k = n then a else t k - a * r k) s) = 0
    have e : u - lc (n + 1) (fun k => if k = n then a else t k - a * r k) s = x - a • y := by
      rw [lc, sum_range_succ, sum_rc (g := fun k => t k • s k - a • r k • s k) fun k hk => by
        --> k : ℕ;  hk : k < n  ⊢ (if k = n then a else t k - a * r k) • s k = t k • s k - a • r k • s k
        simp [hk.ne, sub_smul, mul_smul]]
      --> ⊢ u - (∑ i ∈ range n, (t i • s i - a • r i • s i) + (if n = n then a else t n - a * r n) • s n) = x - a • y
      simp only [hx, hy, lc, sum_sub_distrib, ← smul_sum, if_true]; /-> ⊢ u - (∑ x ∈ range n, t x • s x - a • ∑ x ∈ range n, r x • s x + a • s n) = u - ∑ x ∈ range n, t x • s x - a • (s n - ∑ x ∈ range n, r x • s x) -/ module
    have l : ∀ k < n, B (s k) (x - a • y) = 0 := fun k hk => by
      --> k : ℕ;  hk : k < n  ⊢ (B (s k)) (x - a • y) = 0
      rw [map_sub, map_smul, ht k hk, hr k hk]; /-> ⊢ 0 - a • 0 = 0 -/ simp
    rw [e]; intro k hk
    --> k : ℕ;  hk : k < n + 1  ⊢ (B (s k)) (x - a • y) = 0
    rcases Nat.lt_succ_iff_lt_or_eq.1 hk with hk | rfl
    --> hk : k < n
    · exact l k hk
    --> ih : ∀ (u : E), ∃ t, ∀ k_1 < k, (B (s k_1)) (u - lc k t s) = 0;  ht : ∀ k_1 < k, (B (s k_1)) x = 0
    --> hx : x = u - lc k t s;  hr : ∀ k_1 < k, (B (s k_1)) y = 0;  hy : y = s k - lc k r s
    --> e : u - lc (k + 1) (fun k_1 => if k_1 = k then a else t k_1 - a * r k_1) s = x - a • y
    --> l : ∀ k_1 < k, (B (s k_1)) (x - a • y) = 0;  hk : k < k + 1
    have : s k = y + lc k r s := by simp [hy]
    rw [this, LinearMap.map_add₂, lc_l, sum_eq_zero fun i hi => by rw [l i (mem_range.1 hi), mul_zero]]
    --> ⊢ (B y) (x - a • y) + 0 = 0
    clear_value x y
    have := h.cs y x
    --> this : (B y) x ^ 2 ≤ (B y) y * (B x) x
    by_cases z : B y y = 0
    --> z : (B y) y = 0
    · simp [z] at this ⊢; /-> this : (B y) x = 0  ⊢ (B y) x = 0 -/ exact this
    --> z : ¬(B y) y = 0
    · simp [ha, z]

lemma PS.wcs {ι : Type*} (s : Finset ι) (v : ι → E) (a b : ι → ℝ) (ha : ∀ i ∈ s, 0 ≤ a i) (hb : ∀ i ∈ s, 0 ≤ b i)
    (hv : ∀ i ∈ s, B (v i) (v i) ≤ a i * b i) :
    B (∑ i ∈ s, v i) (∑ i ∈ s, v i) ≤ (∑ i ∈ s, a i) * ∑ i ∈ s, b i := by
  have k : ∀ i ∈ s, ∀ j ∈ s, 2 * B (v j) (v i) ≤ a i * b j + b i * a j := fun i hi j hj => by
    --> i : ι;  hi : i ∈ s;  j : ι;  hj : j ∈ s  ⊢ 2 * (B (v j)) (v i) ≤ a i * b j + b i * a j
    have := (h.cs (v j) (v i)).trans (mul_le_mul (hv j hj) (hv i hi) (h.pos _) (mul_nonneg (ha j hj) (hb j hj)))
    --> this : (B (v j)) (v i) ^ 2 ≤ a j * b j * (a i * b i)
    refine abs_le_of_sq_le_sq' ?_ (add_nonneg (mul_nonneg (ha i hi) (hb j hj)) (mul_nonneg (hb i hi) (ha j hj))) |>.2
    --> ⊢ (2 * (B (v j)) (v i)) ^ 2 ≤ (a i * b j + b i * a j) ^ 2
    nlinarith [sq_nonneg (a i * b j - b i * a j)]
  have := sum_le_sum fun i hi => sum_le_sum (k i hi)
  --> this : ∑ i ∈ s, ∑ i_1 ∈ s, 2 * (B (v i_1)) (v i) ≤ ∑ i ∈ s, ∑ i_1 ∈ s, (a i * b i_1 + b i * a i_1)
  simp only [sum_add_distrib, ← mul_sum, ← sum_mul] at this
  --> this : 2 * ∑ i ∈ s, ∑ i_1 ∈ s, (B (v i_1)) (v i) ≤ (∑ i ∈ s, a i) * ∑ i ∈ s, b i + (∑ i ∈ s, b i) * ∑ i ∈ s, a i
  simp only [map_sum, LinearMap.sum_apply]; /-> ⊢ ∑ x ∈ s, ∑ d ∈ s, (B (v d)) (v x) ≤ (∑ i ∈ s, a i) * ∑ i ∈ s, b i -/ linarith
end

def sg (k : ℕ) : ℝ := if k % 2 = 0 then 1 else -1
lemma sg_add (a b) : sg (a + b) = sg a * sg b := by
  unfold sg; split_ifs <;> first | omega | norm_num
@[simp] lemma sg_mod (a) : sg (a % 2) = sg a := by simp [sg]
@[simp] lemma sg_zero : sg 0 = 1 := by simp [sg]
@[simp] lemma sg_one : sg 1 = -1 := by simp [sg]

lemma sum_blk {A : Type*} [AddCommMonoid A] (m n : ℕ) (f : ℕ → A) :
    ∑ i ∈ range (m * n), f i = ∑ a ∈ range n, ∑ e ∈ range m, f (m * a + e) := by
  induction n with
  --> ⊢ ∑ i ∈ range (m * 0), f i = ∑ a ∈ range 0, ∑ e ∈ range m, f (m * a + e)
  | zero => simp
  --> ih : ∑ i ∈ range (m * n), f i = ∑ a ∈ range n, ∑ e ∈ range m, f (m * a + e)
  --> ⊢ ∑ i ∈ range (m * (n + 1)), f i = ∑ a ∈ range (n + 1), ∑ e ∈ range m, f (m * a + e)
  | succ n ih => rw [Nat.mul_succ, sum_range_add, ih, sum_range_succ]
lemma sum_two {A : Type*} [AddCommMonoid A] (n : ℕ) (f : ℕ → A) :
    ∑ i ∈ range (2 * n), f i = ∑ a ∈ range n, (f (2 * a) + f (2 * a + 1)) := by
  simp [sum_blk, sum_range_succ]
lemma sum_par (n t : ℕ) (f : ℕ → ℝ) (h : ∀ i, i % 2 ≠ t % 2 → f i = 0) :
    ∑ i ∈ range (2 * n), f i = ∑ a ∈ range n, f (2 * a + t % 2) := by
  rw [sum_two]; refine sum_rc fun a _ => ?_
  --> a : ℕ;  x✝ : a < n  ⊢ f (2 * a) + f (2 * a + 1) = f (2 * a + t % 2)
  rcases Nat.mod_two_eq_zero_or_one t with e | e
  --> e : t % 2 = 0
  · rw [h (2 * a + 1) (by omega)]; /-> ⊢ f (2 * a) + 0 = f (2 * a + t % 2) -/ simp [e]
  --> e : t % 2 = 1
  · rw [h (2 * a) (by omega)]; /-> ⊢ 0 + f (2 * a + 1) = f (2 * a + t % 2) -/ simp [e]

end HP
end

noncomputable section
open MeasureTheory Finset
namespace HP
abbrev X := Space × Fin 2
def μX : Measure X := (volume : Measure Space).prod Measure.count
instance : SigmaFinite μX := by unfold μX; /-> ⊢ SigmaFinite (volume.prod Measure.count) -/ infer_instance
abbrev μN (k : ℕ) : Measure (Fin k → X) := Measure.pi fun _ => μX
def wt (x : X) : ℝ := ((1 + ‖x.1‖) ^ 4)⁻¹
lemma wt_pos (x) : 0 < wt x := by unfold wt; /-> ⊢ 0 < ((1 + ‖x.1‖) ^ 4)⁻¹ -/ positivity
lemma wt_le (x) : wt x ≤ 1 := inv_le_one_of_one_le₀ (one_le_pow₀ (by simp))
lemma wt_int : Integrable wt μX := by
  have := (integrable_one_add_norm (E := Space) (μ := volume) (r := 4) (by simp; norm_num)).comp_fst
    (Measure.count : Measure (Fin 2))
  --> this : Integrable (fun x => (1 + ‖x.1‖) ^ (-4)) (volume.prod Measure.count)
  refine this.congr (.of_forall fun x => ?_)
  --> x : Space × Fin 2  ⊢ (fun x => (1 + ‖x.1‖) ^ (-4)) x = wt x
  simp only [wt]; rw [Real.rpow_neg (by positivity)]; /-> ⊢ ((1 + ‖x.1‖) ^ 4)⁻¹ = ((1 + ‖x.1‖) ^ 4)⁻¹ -/ norm_cast
def Wt (l : List X) : ℝ := (l.map wt).prod
@[simp] lemma Wt_cons (x l) : Wt (x :: l) = wt x * Wt l := by simp [Wt]
lemma Wt_pos (l) : 0 < Wt l := by
  induction l with
  --> ⊢ 0 < Wt []
  | nil => simp [Wt]
  --> x : X;  h : 0 < Wt l  ⊢ 0 < Wt (x :: l)
  | cons x l h => simpa using mul_pos (wt_pos x) h
lemma Wt_le (l) : Wt l ≤ 1 := by
  induction l with
  --> ⊢ Wt [] ≤ 1
  | nil => simp [Wt]
  --> x : X;  h : Wt l ≤ 1  ⊢ Wt (x :: l) ≤ 1
  | cons x l h => simpa using mul_le_one₀ (wt_le x) (Wt_pos l).le h

abbrev FF := List X → ℝ
def MeasP {Ω : Type} [MeasurableSpace Ω] (F : Ω → FF) : Prop :=
  ∀ ls : List (Ω → X), (∀ f ∈ ls, Measurable f) → Measurable fun ω => F ω (ls.map (· ω))
def Meas (F : FF) : Prop := ∀ (Ω : Type) [MeasurableSpace Ω], MeasP fun _ : Ω => F
def Le (k : ℕ) (F : FF) : Prop := ∀ l, k < l.length → F l = 0
structure Good (F : FF) : Prop where
  meas : Meas F
  bdd : ∃ C, 0 ≤ C ∧ ∀ l, |F l| ≤ C * Wt l
  fin : ∃ k, Le k F
structure Good1 (f : X → ℝ) : Prop where
  meas : Measurable f
  bdd : ∃ C, 0 ≤ C ∧ ∀ x, |f x| ≤ C * wt x

section
variable {F G : FF} {f g : X → ℝ}
lemma Good.zero : Good fun _ => 0 := ⟨fun _ _ _ _ => measurable_const, ⟨0, by simp⟩, 0, fun _ _ => rfl⟩
lemma Good.add (a : Good F) (b : Good G) : Good fun l => F l + G l := by
  obtain ⟨m, ⟨C, c0, c⟩, k, h⟩ := a
  --> m : Meas F;  C : ℝ;  c0 : 0 ≤ C;  c : ∀ (l : List X), |F l| ≤ C * Wt l;  k : ℕ;  h : Le k F
  obtain ⟨m', ⟨C', c0', c'⟩, k', h'⟩ := b
  --> m' : Meas G;  C' : ℝ;  c0' : 0 ≤ C';  c' : ∀ (l : List X), |G l| ≤ C' * Wt l;  k' : ℕ;  h' : Le k' G
  refine ⟨fun Ω _ l h => (m Ω l h).add (m' Ω l h), ⟨C + C', by positivity, fun l => ?_⟩, k + k', fun l hl => ?_⟩
  --> l : List X  ⊢ |F l + G l| ≤ (C + C') * Wt l
  · linarith [abs_add_le (F l) (G l), c l, c' l]
  --> l : List X;  hl : k + k' < l.length  ⊢ (fun l => F l + G l) l = 0
  · simp [h l (by omega), h' l (by omega)]
lemma Good.bmul (a : Good F) (m' : Meas G) (b : ∀ k : ℕ, ∃ D, ∀ l : List X, l.length ≤ k → |G l| ≤ D) :
    Good fun l => G l * F l := by
  obtain ⟨m, ⟨C, c0, c⟩, k, h⟩ := a
  --> m : Meas F;  C : ℝ;  c0 : 0 ≤ C;  c : ∀ (l : List X), |F l| ≤ C * Wt l;  k : ℕ;  h : Le k F
  obtain ⟨D, d⟩ := b k
  --> D : ℝ;  d : ∀ (l : List X), l.length ≤ k → |G l| ≤ D
  have : 0 ≤ D := (abs_nonneg _).trans (d [] (by simp))
  refine ⟨fun Ω _ l h => (m' Ω l h).mul (m Ω l h), ⟨D * C, by positivity, fun l => ?_⟩, k, fun l hl => by simp [h l hl]⟩
  --> l : List X  ⊢ |G l * F l| ≤ D * C * Wt l
  have := Wt_pos l
  --> this : 0 < Wt l
  rcases le_or_gt l.length k with e | e
  --> e : l.length ≤ k
  · rw [abs_mul, mul_assoc]; gcongr; /-> ⊢ |G l| ≤ D -/ exacts [d l e, c l]
  --> e : k < l.length
  · simp [h l e]; /-> ⊢ 0 ≤ D * C * Wt l -/ positivity
lemma Good.cmul (a : Good F) (c : ℝ) : Good fun l => c * F l :=
  a.bmul (fun _ _ _ _ => measurable_const) fun _ => ⟨_, fun _ _ => le_rfl⟩
lemma Good.mul (a : Good F) (b : Good G) : Good fun l => F l * G l := by
  obtain ⟨C, c0, c⟩ := a.bdd
  --> C : ℝ;  c0 : 0 ≤ C;  c : ∀ (l : List X), |F l| ≤ C * Wt l
  exact b.bmul a.meas fun _ => ⟨C, fun l _ => (c l).trans (mul_le_of_le_one_right c0 (Wt_le l))⟩
lemma Good.sub (a : Good F) (b : Good G) : Good fun l => F l - G l := by
  simpa [sub_eq_add_neg] using a.add (b.cmul (-1))
lemma Good.shift (a : Good F) (x : X) : Good fun l => F (x :: l) := by
  obtain ⟨m, ⟨C, c0, c⟩, k, h⟩ := a
  --> m : Meas F;  C : ℝ;  c0 : 0 ≤ C;  c : ∀ (l : List X), |F l| ≤ C * Wt l;  k : ℕ;  h : Le k F
  refine ⟨fun Ω _ l h => m Ω ((fun _ => x) :: l) (by simpa using h),
    ⟨C * wt x, mul_nonneg c0 (wt_pos x).le, fun l => by simpa [mul_assoc] using c (x :: l)⟩,
    k, fun l hl => h _ (by simp; /-> l : List X;  hl : k < l.length  ⊢ k ≤ l.length -/ omega)⟩
lemma Good.head (a : Good F) (l : List X) : Good1 fun x => F (x :: l) := by
  obtain ⟨m, ⟨C, c0, c⟩, -⟩ := a
  --> m : Meas F;  C : ℝ;  c0 : 0 ≤ C;  c : ∀ (l : List X), |F l| ≤ C * Wt l
  refine ⟨?_, C * Wt l, mul_nonneg c0 (Wt_pos l).le, fun x => (c _).trans_eq (by simp; /-> x : X  ⊢ C * (wt x * Wt l) = C * Wt l * wt x -/ ring)⟩
  --> ⊢ Measurable fun x => F (x :: l)
  simpa [Function.comp_def] using m X (id :: l.map fun y _ => y) (by
    --> ⊢ ∀ f ∈ id :: List.map (fun y x => y) l, Measurable f
    simp only [List.forall_mem_cons, List.forall_mem_map]; /-> ⊢ Measurable id ∧ ∀ j ∈ l, Measurable fun x => j -/ exact ⟨measurable_id, fun _ _ => measurable_const⟩)
lemma Good1.int (a : Good1 f) : Integrable f μX := by
  obtain ⟨m, C, -, c⟩ := a
  --> m : Measurable f;  C : ℝ;  c : ∀ (x : X), |f x| ≤ C * wt x
  exact (wt_int.const_mul C).mono' m.aestronglyMeasurable (.of_forall c)
lemma Good1.imul (a : Good1 f) (b : Good1 g) : Integrable (fun x => f x * g x) μX := by
  obtain ⟨m, C, c0, c⟩ := a
  --> m : Measurable f;  C : ℝ;  c0 : 0 ≤ C;  c : ∀ (x : X), |f x| ≤ C * wt x
  exact b.int.bdd_mul m.aestronglyMeasurable (.of_forall fun x => (c x).trans (mul_le_of_le_one_right c0 (wt_le x)))
lemma Good.integ (a : Good F) : Good fun l => ∫ x, F (x :: l) ∂μX := by
  obtain ⟨m, ⟨C, c0, c⟩, k, h⟩ := a
  --> m : Meas F;  C : ℝ;  c0 : 0 ≤ C;  c : ∀ (l : List X), |F l| ≤ C * Wt l;  k : ℕ;  h : Le k F
  refine ⟨fun Ω _ l h => ?_, ⟨C * ∫ x, wt x ∂μX, mul_nonneg c0 (integral_nonneg fun x => (wt_pos x).le), fun l => ?_⟩,
    k, fun l hl => ?_⟩
  --> Ω : Type;  x✝ : MeasurableSpace Ω;  l : List (Ω → X);  h : ∀ f ∈ l, Measurable f
  --> ⊢ Measurable fun ω => (fun x l => ∫ (x : X), F (x :: l) ∂μX) ω (List.map (fun x => x ω) l)
  · have := m (Ω × X) (Prod.snd :: l.map fun f p => f p.1) (by
      --> ⊢ ∀ f ∈ Prod.snd :: List.map (fun f p => f p.1) l, Measurable f
      simp only [List.forall_mem_cons, List.forall_mem_map]
      --> ⊢ Measurable Prod.snd ∧ ∀ j ∈ l, Measurable fun p => j p.1
      exact ⟨measurable_snd, fun f hf => (h f hf).comp measurable_fst⟩)
    --> this : Measurable fun ω => (fun x => F) ω (List.map (fun x => x ω) (Prod.snd :: List.map (fun f p => f p.1) l))
    simpa [Function.comp_def] using (this.stronglyMeasurable.integral_prod_right' (ν := μX)).measurable
  --> l : List X  ⊢ |∫ (x : X), F (x :: l) ∂μX| ≤ (C * ∫ (x : X), wt x ∂μX) * Wt l
  · refine (norm_integral_le_of_norm_le (f := fun x => F (x :: l)) (wt_int.const_mul (C * Wt l))
      (.of_forall fun x => (c _).trans_eq (by simp; ring))).trans_eq ?_
    --> ⊢ ∫ (x : X), C * Wt l * wt x ∂μX = (C * ∫ (x : X), wt x ∂μX) * Wt l
    rw [integral_const_mul]; /-> ⊢ C * Wt l * ∫ (a : X), wt a ∂μX = (C * ∫ (x : X), wt x ∂μX) * Wt l -/ ring
  --> l : List X;  hl : k < l.length  ⊢ (fun l => ∫ (x : X), F (x :: l) ∂μX) l = 0
  · simp [fun x => h (x :: l) (by simp; /-> x : X  ⊢ k ≤ l.length -/ omega)]

def tens (f : X → ℝ) (F : FF) : FF
  | [] => 0
  | x :: l => f x * F l
def cre (f : X → ℝ) : FF → FF
  | _, [] => 0
  | F, x :: l => f x * F l - cre f (fun m => F (x :: m)) l
def ann (f : X → ℝ) (F : FF) : FF := fun l => ∫ x, f x * F (x :: l) ∂μX

lemma meas_tens (a : Measurable f) (m : Meas F) : Meas (tens f F) := by
  rintro Ω _ (_ | ⟨x, l⟩) h
  --> Ω : Type;  h : ∀ f ∈ [], Measurable f
  --> ⊢ Measurable fun ω => (fun x => tens f F) ω (List.map (fun x => x ω) [])
  · exact measurable_const (a := (0 : ℝ))
  --> Ω : Type;  x : Ω → X;  l : List (Ω → X);  h : ∀ f ∈ x :: l, Measurable f
  --> ⊢ Measurable fun ω => (fun x => tens f F) ω (List.map (fun x => x ω) (x :: l))
  · rw [List.forall_mem_cons] at h
    --> h : Measurable x ∧ ∀ x ∈ l, Measurable x
    exact (a.comp h.1).mul (m Ω l h.2)
lemma Good.tens (a : Good F) (b : Good1 f) : Good (tens f F) := by
  obtain ⟨m, ⟨C, c0, c⟩, k, h⟩ := a
  --> m : Meas F;  C : ℝ;  c0 : 0 ≤ C;  c : ∀ (l : List X), |F l| ≤ C * Wt l;  k : ℕ;  h : Le k F
  obtain ⟨m', D, d0, d⟩ := b
  --> m' : Measurable f;  D : ℝ;  d0 : 0 ≤ D;  d : ∀ (x : X), |f x| ≤ D * wt x
  refine ⟨meas_tens m' m, ⟨D * C, by positivity, ?_⟩, k + 1, ?_⟩ <;> rintro (_ | ⟨x, l⟩)
  --> ⊢ |HP.tens f F []| ≤ D * C * Wt []
  · simp [HP.tens, Wt]; /-> ⊢ 0 ≤ D * C -/ positivity
  --> x : X;  l : List X  ⊢ |HP.tens f F (x :: l)| ≤ D * C * Wt (x :: l)
  · simp only [HP.tens, abs_mul, Wt_cons]
    --> ⊢ |f x| * |F l| ≤ D * C * (wt x * Wt l)
    exact (mul_le_mul (d x) (c l) (abs_nonneg _) (mul_nonneg d0 (wt_pos x).le)).trans_eq (by ring)
  --> ⊢ k + 1 < [].length → HP.tens f F [] = 0
  · simp
  --> x : X;  l : List X  ⊢ k + 1 < (x :: l).length → HP.tens f F (x :: l) = 0
  · intro hl; /-> hl : k + 1 < (x :: l).length -/ simp [HP.tens, h l (by simpa using hl)]
lemma Good.ann (a : Good F) (b : Good1 f) : Good (ann f F) := by
  obtain ⟨m', D, d0, d⟩ := b
  --> m' : Measurable f;  D : ℝ;  d0 : 0 ≤ D;  d : ∀ (x : X), |f x| ≤ D * wt x
  have := (a.bmul (meas_tens (F := fun _ => 1) m' fun _ _ _ _ => measurable_const) fun _ => ⟨D, by
    --> x✝ : ℕ  ⊢ ∀ (l : List X), l.length ≤ x✝ → |HP.tens f (fun x => 1) l| ≤ D
    rintro (_ | ⟨x, l⟩) _ <;> simp [HP.tens, d0]
    --> x : X;  l : List X;  a✝ : (x :: l).length ≤ x✝  ⊢ |f x| ≤ D
    exact (d x).trans (mul_le_of_le_one_right d0 (wt_le x))⟩).integ
  --> this : Good fun l => ∫ (x : X), HP.tens f (fun x => 1) (x :: l) * F (x :: l) ∂μX
  simp only [HP.tens, mul_one] at this; /-> this : Good fun l => ∫ (x : X), f x * F (x :: l) ∂μX -/ exact this

lemma cre_add (f F G l) : cre f (fun m => F m + G m) l = cre f F l + cre f G l := by
  induction l generalizing F G with
  --> ⊢ cre f (fun m => F m + G m) [] = cre f F [] + cre f G []
  | nil => simp [cre]
  --> x : X;  h : ∀ (F G : FF), cre f (fun m => F m + G m) l = cre f F l + cre f G l
  --> ⊢ cre f (fun m => F m + G m) (x :: l) = cre f F (x :: l) + cre f G (x :: l)
  | cons x l h => simp only [cre, h]; /-> ⊢ f x * (F l + G l) - (cre f (fun m => F (x :: m)) l + cre f (fun m => G (x :: m)) l) = f x * F l - cre f (fun m => F (x :: m)) l + (f x * G l - cre f (fun m => G (x :: m)) l) -/ ring
lemma cre_cmul (f F) (c : ℝ) (l) : cre f (fun m => c * F m) l = c * cre f F l := by
  induction l generalizing F with
  --> ⊢ cre f (fun m => c * F m) [] = c * cre f F []
  | nil => simp [cre]
  --> x : X;  h : ∀ (F : FF), cre f (fun m => c * F m) l = c * cre f F l
  --> ⊢ cre f (fun m => c * F m) (x :: l) = c * cre f F (x :: l)
  | cons x l h => simp only [cre, h]; /-> ⊢ f x * (c * F l) - c * cre f (fun m => F (x :: m)) l = c * (f x * F l - cre f (fun m => F (x :: m)) l) -/ ring
lemma cre_zero (f l) : cre f (fun _ => 0) l = 0 := by simpa using cre_cmul f 0 0 l
lemma cre_neg (f F l) : cre f (fun m => -F m) l = -cre f F l := by simpa using cre_cmul f F (-1) l
lemma cre_sub (f F G l) : cre f (fun m => F m - G m) l = cre f F l - cre f G l := by
  simp only [sub_eq_add_neg, cre_add, cre_neg]
lemma cre_supp (l : List X) (h : ∀ m : List X, m.length + 1 = l.length → F m = 0) : cre f F l = 0 := by
  induction l generalizing F with
  --> h : ∀ (m : List X), m.length + 1 = [].length → F m = 0  ⊢ cre f F [] = 0
  | nil => rfl
  --> x : X;  ih : ∀ {F : FF}, (∀ (m : List X), m.length + 1 = l.length → F m = 0) → cre f F l = 0
  --> h : ∀ (m : List X), m.length + 1 = (x :: l).length → F m = 0  ⊢ cre f F (x :: l) = 0
  | cons x l ih => rw [cre, h l rfl, ih fun m hm => h _ (by simpa using hm)]; /-> ⊢ f x * 0 - 0 = 0 -/ simp
lemma Le.cre {k} (h : Le k F) : Le (k + 1) (cre f F) := fun l hl => cre_supp l fun m hm => h m (by omega)

lemma Good.cre (a : Good F) (b : Good1 f) : Good (cre f F) := by
  obtain ⟨m, ⟨C, c0, c⟩, k, h⟩ := a
  --> m : Meas F;  C : ℝ;  c0 : 0 ≤ C;  c : ∀ (l : List X), |F l| ≤ C * Wt l;  k : ℕ;  h : Le k F
  obtain ⟨m', D, d0, d⟩ := b
  --> m' : Measurable f;  D : ℝ;  d0 : 0 ≤ D;  d : ∀ (x : X), |f x| ≤ D * wt x
  refine ⟨fun Ω _ => ?_, ⟨(k + 1) * D * C, by positivity, fun l => ?_⟩, k + 1, h.cre⟩
  --> Ω : Type;  x✝ : MeasurableSpace Ω  ⊢ MeasP fun x => HP.cre f F
  · have : ∀ P : Ω → FF, MeasP P → MeasP fun ω => HP.cre f (P ω) := by
      intro P hP l hl
      --> P : Ω → FF;  hP : MeasP P;  l : List (Ω → X);  hl : ∀ f ∈ l, Measurable f
      --> ⊢ Measurable fun ω => (fun ω => HP.cre f (P ω)) ω (List.map (fun x => x ω) l)
      induction l generalizing P with
      --> hl : ∀ f ∈ [], Measurable f
      --> ⊢ Measurable fun ω => (fun ω => HP.cre f (P ω)) ω (List.map (fun x => x ω) [])
      | nil => exact measurable_const (a := (0 : ℝ))
      | cons x l ih =>
        --> x : Ω → X
        --> ih : ∀ (P : Ω → FF), MeasP P → (∀ f ∈ l, Measurable f) → Measurable fun ω => (fun ω => HP.cre f (P ω)) ω (List.map (fun x => x ω) l)
        --> hl : ∀ f ∈ x :: l, Measurable f
        --> ⊢ Measurable fun ω => (fun ω => HP.cre f (P ω)) ω (List.map (fun x => x ω) (x :: l))
        rw [List.forall_mem_cons] at hl
        --> hl : Measurable x ∧ ∀ x ∈ l, Measurable x
        exact ((m'.comp hl.1).mul (hP l hl.2)).sub
          (ih (fun ω m => P ω (x ω :: m)) (fun m hm => hP (x :: m) (List.forall_mem_cons.2 ⟨hl.1, hm⟩)) hl.2)
    exact this _ (m Ω)
  --> l : List X  ⊢ |HP.cre f F l| ≤ (↑k + 1) * D * C * Wt l
  have := Wt_pos l
  --> this : 0 < Wt l
  rcases le_or_gt l.length (k + 1) with e | e
  --> e : l.length ≤ k + 1
  · refine le_trans (b := l.length * D * C * Wt l) ?_ (by gcongr; /-> ⊢ ↑l.length ≤ ↑k + 1 -/ exact_mod_cast e)
    --> ⊢ |HP.cre f F l| ≤ ↑l.length * D * C * Wt l
    clear e m h this
    induction l generalizing F C with
    --> ⊢ |HP.cre f F []| ≤ ↑[].length * D * C * Wt []
    | nil => simp [HP.cre]
    | cons x l ih =>
      --> x : X
      --> ih : ∀ {F : FF} (C : ℝ), 0 ≤ C → (∀ (l : List X), |F l| ≤ C * Wt l) → |HP.cre f F l| ≤ ↑l.length * D * C * Wt l
      --> ⊢ |HP.cre f F (x :: l)| ≤ ↑(x :: l).length * D * C * Wt (x :: l)
      have h1 := ih (F := fun m => F (x :: m)) (C * wt x) (mul_nonneg c0 (wt_pos x).le) fun l => by
        --> ih : ∀ {F : FF} (C : ℝ), 0 ≤ C → (∀ (l : List X), |F l| ≤ C * Wt l) → |HP.cre f F l✝| ≤ ↑l✝.length * D * C * Wt l✝
        --> ⊢ |F (x :: l)| ≤ C * wt x * Wt l
        simpa [mul_assoc] using c (x :: l)
      --> h1 : |HP.cre f (fun m => F (x :: m)) l| ≤ ↑l.length * D * (C * wt x) * Wt l
      have h2 := mul_le_mul (d x) (c l) (abs_nonneg _) (mul_nonneg d0 (wt_pos x).le)
      --> h2 : |f x| * |F l| ≤ D * wt x * (C * Wt l)
      refine (abs_sub _ _).trans ?_
      --> ⊢ |f x * F l| + |HP.cre f (fun m => F (x :: m)) l| ≤ ↑(x :: l).length * D * C * Wt (x :: l)
      simp only [abs_mul, Wt_cons, List.length_cons]; push_cast; /-> ⊢ |f x| * |F l| + |HP.cre f (fun m => F (x :: m)) l| ≤ (↑l.length + 1) * D * C * (wt x * Wt l) -/ linarith
  --> e : k + 1 < l.length
  · rw [h.cre l e, abs_zero]; /-> ⊢ 0 ≤ (↑k + 1) * D * C * Wt l -/ positivity

def Anti (F : FF) : Prop := ∀ m x y l, F (m ++ x :: y :: l) = -F (m ++ y :: x :: l)
lemma Anti.shift (a : Anti F) (x) : Anti fun l => F (x :: l) := fun m => a (x :: m)
lemma Anti.sw (a : Anti F) (x y l) : F (x :: y :: l) = -F (y :: x :: l) := a [] x y l
lemma Anti.ann (a : Anti F) : Anti (ann f F) := fun m x y l => by
  --> ⊢ HP.ann f F (m ++ x :: y :: l) = -HP.ann f F (m ++ y :: x :: l)
  simp only [HP.ann, ← integral_neg]; congr with z
  --> z : X  ⊢ f z * F (z :: (m ++ x :: y :: l)) = -(f z * F (z :: (m ++ y :: x :: l)))
  rw [← List.cons_append, a]; /-> ⊢ f z * -F (z :: m ++ y :: x :: l) = -(f z * F (z :: (m ++ y :: x :: l))) -/ simp
lemma Anti.cre (a : Anti F) : Anti (cre f F) := fun m x y l => by
  --> ⊢ HP.cre f F (m ++ x :: y :: l) = -HP.cre f F (m ++ y :: x :: l)
  induction m generalizing F with
  --> ⊢ HP.cre f F ([] ++ x :: y :: l) = -HP.cre f F ([] ++ y :: x :: l)
  | nil => simp only [List.nil_append, HP.cre, a.sw x y, cre_neg]; /-> ⊢ f x * F (y :: l) - (f y * F (x :: l) - -HP.cre f (fun m => F (y :: x :: m)) l) = -(f y * F (x :: l) - (f x * F (y :: l) - HP.cre f (fun m => F (y :: x :: m)) l)) -/ ring
  --> z : X;  h : ∀ {F : FF}, Anti F → HP.cre f F (m ++ x :: y :: l) = -HP.cre f F (m ++ y :: x :: l)
  --> ⊢ HP.cre f F (z :: m ++ x :: y :: l) = -HP.cre f F (z :: m ++ y :: x :: l)
  | cons z m h => simp only [List.cons_append, HP.cre]; rw [h (a.shift z), a m]; /-> ⊢ f z * -F (m ++ y :: x :: l) - -HP.cre f (fun l => F (z :: l)) (m ++ y :: x :: l) = -(f z * F (m ++ y :: x :: l) - HP.cre f (fun m => F (z :: m)) (m ++ y :: x :: l)) -/ ring
lemma Anti.ann_cons (a : Anti F) (x l) : HP.ann f F (x :: l) = -HP.ann f (fun m => F (x :: m)) l := by
  simp only [HP.ann, ← integral_neg]; congr with z
  --> z : X  ⊢ f z * F (z :: x :: l) = -(f z * F (x :: z :: l))
  rw [a.sw]; /-> ⊢ f z * -F (x :: z :: l) = -(f z * F (x :: z :: l)) -/ simp

lemma cre_cre (f g F l) : cre f (cre g F) l = -cre g (cre f F) l := by
  induction l generalizing F with
  --> ⊢ cre f (cre g F) [] = -cre g (cre f F) []
  | nil => simp [cre]
  --> x : X;  h : ∀ (F : FF), cre f (cre g F) l = -cre g (cre f F) l
  --> ⊢ cre f (cre g F) (x :: l) = -cre g (cre f F) (x :: l)
  | cons x l h => simp only [cre, cre_sub, cre_cmul]; /-> ⊢ f x * cre g F l - (g x * cre f F l - cre f (cre g fun m => F (x :: m)) l) = -(g x * cre f F l - (f x * cre g F l - cre g (cre f fun m => F (x :: m)) l)) -/ linarith [h fun m => F (x :: m)]

lemma ann_cre (a : Good F) (s : Anti F) (hf : Good1 f) (hg : Good1 g) (l) :
    ann f (cre g F) l = (∫ x, f x * g x ∂μX) * F l - cre g (ann f F) l := by
  induction l generalizing F with
  --> ⊢ ann f (cre g F) [] = (∫ (x : X), f x * g x ∂μX) * F [] - cre g (ann f F) []
  | nil => simp [ann, cre, ← mul_assoc, integral_mul_const]
  | cons x l h =>
    --> x : X
    --> h : ∀ {F : FF}, Good F → Anti F → ann f (cre g F) l = (∫ (x : X), f x * g x ∂μX) * F l - cre g (ann f F) l
    --> ⊢ ann f (cre g F) (x :: l) = (∫ (x : X), f x * g x ∂μX) * F (x :: l) - cre g (ann f F) (x :: l)
    have h1 := h (a.shift x) (s.shift x)
    --> h1 : ann f (cre g fun l => F (x :: l)) l = (∫ (x : X), f x * g x ∂μX) * F (x :: l) - cre g (ann f fun l => F (x :: l)) l
    have h2 : ann f (fun m => cre g F (x :: m)) l = g x * ann f F l - ann f (cre g fun m => F (x :: m)) l := by
      unfold ann
      --> ⊢ ∫ (x_1 : X), f x_1 * (fun m => cre g F (x :: m)) (x_1 :: l) ∂μX = g x * ∫ (x : X), f x * F (x :: l) ∂μX - ∫ (x_1 : X), f x_1 * cre g (fun m => F (x :: m)) (x_1 :: l) ∂μX
      rw [← integral_const_mul, ← integral_sub ((hf.imul (a.head l)).const_mul _) (hf.imul (((a.shift x).cre hg).head l))]
      --> ⊢ … = ∫ (a : X), g x * (f a * F (a :: l)) - f a * cre g (fun l => F (x :: l)) (a :: l) ∂μX
      congr with z; simp only [cre]; /-> z : X  ⊢ f z * (g x * F (z :: l) - (g z * F (x :: l) - cre g (fun m => F (x :: z :: m)) l)) = g x * (f z * F (z :: l)) - f z * (g z * F (x :: l) - cre g (fun m => F (x :: z :: m)) l) -/ ring
    rw [s.cre.ann_cons, h2, h1]; simp only [cre, s.ann_cons, cre_neg]; /-> ⊢ -(g x * ann f F l - (… - cre g (ann f fun l => F (x :: l)) l)) = (∫ (x : X), f x * g x ∂μX) * F (x :: l) - (g x * ann f F l - -cre g (ann f fun l => F (x :: l)) l) -/ ring

def IK (k : ℕ) (F : FF) : ℝ := ∫ v, F (List.ofFn v) ∂μN k
lemma Good.intk (a : Good F) (k) : Integrable (fun v => F (List.ofFn v)) (μN k) := by
  obtain ⟨m, ⟨C, c0, c⟩, -⟩ := a
  --> m : Meas F;  C : ℝ;  c0 : 0 ≤ C;  c : ∀ (l : List X), |F l| ≤ C * Wt l
  refine ((Integrable.fintype_prod (f := fun _ : Fin k => wt) fun _ => wt_int).const_mul C).mono'
    (Measurable.aestronglyMeasurable ?_) (.of_forall fun v => ?_)
  --> ⊢ Measurable fun v => F (List.ofFn v)
  · simpa [Function.comp_def] using m (Fin k → X) (List.ofFn fun i v => v i) (by simpa using measurable_pi_apply)
  --> v : Fin k → X  ⊢ ‖F (List.ofFn v)‖ ≤ C * ∏ i, wt (v i)
  · simpa [Wt, List.prod_ofFn] using c (List.ofFn v)
lemma Good.intp (a : Good F) (k) : Integrable (fun p : X × (Fin k → X) => F (p.1 :: List.ofFn p.2)) (μX.prod (μN k)) ∧
    IK (k + 1) F = ∫ p, F (p.1 :: List.ofFn p.2) ∂μX.prod (μN k) := by
  have m := (measurePreserving_piFinSuccAbove (fun _ : Fin (k + 1) => μX) 0).symm
  --> m : MeasurePreserving (⇑(MeasurableEquiv.piFinSuccAbove (fun x => X) 0).symm) (μX.prod (Measure.pi fun j => μX)) (Measure.pi fun x => μX)
  constructor
  --> ⊢ Integrable (fun p => F (p.1 :: List.ofFn p.2)) (μX.prod (μN k))
  · simpa [Function.comp_def, Fin.insertNthEquiv] using m.integrable_comp_of_integrable (a.intk _)
  --> ⊢ IK (k + 1) F = ∫ (p : X × (Fin k → X)), F (p.1 :: List.ofFn p.2) ∂μX.prod (μN k)
  · rw [IK, ← m.integral_comp']; /-> ⊢ ∫ (x : X × (Fin k → X)), F (List.ofFn ((MeasurableEquiv.piFinSuccAbove (fun x => X) 0).symm x)) ∂μX.prod (Measure.pi fun j => μX) = … -/ simp [Fin.insertNthEquiv]
lemma Good.IK_out (a : Good F) (k) : IK (k + 1) F = ∫ x, IK k (fun l => F (x :: l)) ∂μX := by
  rw [(a.intp k).2, integral_prod _ (a.intp k).1]; /-> ⊢ ∫ (x : X), ∫ (y : Fin k → X), F ((x, y).1 :: List.ofFn (x, y).2) ∂μN k ∂μX = … -/ rfl
lemma Good.IK_in (a : Good F) (k) : IK (k + 1) F = IK k fun l => ∫ x, F (x :: l) ∂μX := by
  rw [(a.intp k).2, integral_prod_symm _ (a.intp k).1]; /-> ⊢ ∫ (y : Fin k → X), ∫ (x : X), F ((x, y).1 :: List.ofFn (x, y).2) ∂μX ∂μN k = … -/ rfl

lemma ann_ann (a : Good F) (s : Anti F) (hf : Good1 f) (hg : Good1 g) (l) :
    ann f (ann g F) l = -ann g (ann f F) l := by
  simp only [ann, ← integral_const_mul, ← integral_neg]
  --> ⊢ ∫ (x : X), ∫ (a : X), f x * (g a * F (a :: x :: l)) ∂μX ∂μX = ∫ (a : X), ∫ (a_1 : X), -(g a * (f a_1 * F (a_1 :: a :: l))) ∂μX ∂μX
  rw [integral_integral_swap]
  --> ⊢ ∫ (y : X), ∫ (x : X), f x * (g y * F (y :: x :: l)) ∂μX ∂μX = …
  · congr with x; congr with y; rw [s.sw]; /-> x y : X  ⊢ f y * (g x * -F (y :: x :: l)) = -(g x * (f y * F (y :: x :: l))) -/ ring
  --> ⊢ Integrable (Function.uncurry fun x a => f x * (g a * F (a :: x :: l))) (μX.prod μX)
  obtain ⟨m, ⟨C, c0, c⟩, -⟩ := a
  --> m : Meas F;  C : ℝ;  c0 : 0 ≤ C;  c : ∀ (l : List X), |F l| ≤ C * Wt l
  simp only [Function.uncurry_def, ← mul_assoc]
  --> ⊢ Integrable (fun p => f p.1 * g p.2 * F (p.2 :: p.1 :: l)) (μX.prod μX)
  refine (hf.int.mul_prod hg.int).mul_bdd (c := C) (Measurable.aestronglyMeasurable ?_)
    (.of_forall fun x => (c _).trans (mul_le_of_le_one_right c0 (Wt_le _)))
  --> ⊢ Measurable fun p => F (p.2 :: p.1 :: l)
  simpa [Function.comp_def] using m (X × X) (Prod.snd :: Prod.fst :: l.map fun y _ => y) (by
    --> ⊢ ∀ f ∈ Prod.snd :: Prod.fst :: List.map (fun y x => y) l, Measurable f
    simp only [List.forall_mem_cons, List.forall_mem_map]; /-> ⊢ Measurable Prod.snd ∧ Measurable Prod.fst ∧ ∀ j ∈ l, Measurable fun x => j -/ exact ⟨measurable_snd, measurable_fst, fun _ _ => measurable_const⟩)

lemma IK_adj (a : Good F) (b : Good G) (s : Anti G) (hf : Good1 f) (k : ℕ) :
    IK k (fun l => cre f F l * G l) = k * IK (k - 1) fun l => F l * ann f G l := by
  induction k generalizing F G with
  --> ⊢ (IK 0 fun l => cre f F l * G l) = ↑0 * IK (0 - 1) fun l => F l * ann f G l
  | zero => simp [IK, cre]
  | succ k ih =>
    --> ih : ∀ {F G : FF}, Good F → Good G → Anti G → (IK k fun l => cre f F l * G l) = ↑k * IK (k - 1) fun l => F l * ann f G l
    --> ⊢ (IK (k + 1) fun l => cre f F l * G l) = ↑(k + 1) * IK (k + 1 - 1) fun l => F l * ann f G l
    have A := (a.tens hf).mul b
    --> A : Good fun l => tens f F l * G l
    have C := (a.cre hf).mul b
    --> C : Good fun l => cre f F l * G l
    have h1 : IK (k + 1) (fun l => tens f F l * G l) = IK k fun l => F l * ann f G l := by
      rw [A.IK_in]; congr with l; rw [ann, ← integral_const_mul]; congr with x; rw [tens]; /-> l : List X;  x : X  ⊢ f x * F l * G (x :: l) = F l * (f x * G (x :: l)) -/ ring
    have h2 := (A.sub C).IK_out k
    --> h2 : (IK (k + 1) fun l => tens f F l * G l - cre f F l * G l) = ∫ (x : X), IK k fun l => tens f F (x :: l) * G (x :: l) - cre f F (x :: l) * G (x :: l) ∂μX
    rw [IK, integral_sub (A.intk _) (C.intk _)] at h2
    --> h2 : ∫ (a : Fin (k + 1) → X), tens f F (List.ofFn a) * G (List.ofFn a) ∂μN (k + 1) - ∫ (a : Fin (k + 1) → X), cre f F (List.ofFn a) * G (List.ofFn a) ∂μN (k + 1) = …
    change IK (k + 1) (fun l => tens f F l * G l) - IK (k + 1) (fun l => cre f F l * G l) = _ at h2
    --> h2 : ((IK (k + 1) fun l => tens f F l * G l) - IK (k + 1) fun l => cre f F l * G l) = …
    simp only [tens, cre, ← sub_mul, sub_sub_cancel] at h2
    --> h2 : ((IK (k + 1) fun l => (match l with | [] => 0 | x :: l => f x * F l) * G l) - IK (k + 1) fun l => cre f F l * G l) = ∫ (x : X), IK k fun l => cre f (fun m => F (x :: m)) l * G (x :: l) ∂μX
    simp only [fun x => ih (a.shift x) (b.shift x) (s.shift x), integral_const_mul] at h2
    --> h2 : … = ↑k * ∫ (a : X), IK (k - 1) fun l => F (a :: l) * ann f (fun l => G (a :: l)) l ∂μX
    change IK (k + 1) (fun l => tens f F l * G l) - _ = _ at h2
    --> h2 : ((IK (k + 1) fun l => tens f F l * G l) - IK (k + 1) fun l => cre f F l * G l) = …
    rw [h1] at h2
    --> h2 : ((IK k fun l => F l * ann f G l) - IK (k + 1) fun l => cre f F l * G l) = …
    rcases k with _ | k
    --> ih : ∀ {F G : FF}, Good F → Good G → Anti G → (IK 0 fun l => cre f F l * G l) = ↑0 * IK (0 - 1) fun l => F l * ann f G l
    --> h1 : (IK (0 + 1) fun l => tens f F l * G l) = IK 0 fun l => F l * ann f G l
    --> h2 : ((IK 0 fun l => F l * ann f G l) - IK (0 + 1) fun l => cre f F l * G l) = ↑0 * ∫ (a : X), IK (0 - 1) … ∂μX
    --> ⊢ (IK (0 + 1) fun l => cre f F l * G l) = ↑(0 + 1) * IK (0 + 1 - 1) fun l => F l * ann f G l
    · simp at h2 ⊢; /-> h2 : ((IK 0 fun l => F l * ann f G l) - IK 1 fun l => cre f F l * G l) = 0  ⊢ (IK 1 fun l => cre f F l * G l) = IK 0 fun l => F l * ann f G l -/ linarith
    --> ih : ∀ {F G : FF}, Good F → Good G → Anti G → (IK (k + 1) fun l => cre f F l * G l) = ↑(k + 1) * IK (k + 1 - 1) fun l => F l * ann f G l
    --> h1 : (IK (k + 1 + 1) fun l => tens f F l * G l) = IK (k + 1) fun l => F l * ann f G l
    --> h2 : ((IK (k + 1) fun l => F l * ann f G l) - IK (k + 1 + 1) fun l => cre f F l * G l) = ↑(k + 1) * ∫ (a : X), IK (k + 1 - 1) … ∂μX
    --> ⊢ (IK (k + 1 + 1) fun l => cre f F l * G l) = ↑(k + 1 + 1) * IK (k + 1 + 1 - 1) fun l => F l * ann f G l
    have h3 : IK (k + 1) (fun l => F l * ann f G l) =
        -∫ x, IK k (fun l => F (x :: l) * ann f (fun m => G (x :: m)) l) ∂μX := by
      rw [(a.mul (b.ann hf)).IK_out]; /-> ⊢ ∫ (x : X), IK k fun l => F (x :: l) * ann f G (x :: l) ∂μX = … -/ simp only [s.ann_cons, IK, mul_neg, integral_neg]
    simp only [Nat.add_sub_cancel] at h2 ⊢
    --> h2 : … = ↑(k + 1) * ∫ (a : X), IK k … ∂μX
    --> ⊢ (IK (k + 1 + 1) fun l => cre f F l * G l) = ↑(k + 1 + 1) * IK (k + 1) fun l => F l * ann f G l
    rw [h3] at h2 ⊢; push_cast at h2 ⊢; /-> h2 : (-∫ (x : X), IK k fun l => F (x :: l) * ann f (fun m => G (x :: m)) l ∂μX - …) = (↑k + 1) * ∫ (x : X), IK k fun l => F (x :: l) * ann f (fun m => G (x :: m)) l ∂μX  ⊢ … = (↑k + 1 + 1) * -∫ (x : X), IK k fun l => F (x :: l) * ann f (fun m => G (x :: m)) l ∂μX -/ linarith

def II (F : FF) : ℝ := ∑' k, IK k F / k.factorial
lemma Good.summ (a : Good F) : Summable fun k => IK k F / k.factorial := by
  obtain ⟨k, h⟩ := a.fin
  --> k : ℕ;  h : Le k F
  refine summable_of_ne_finset_zero (s := range (k + 1)) fun j hj => ?_
  --> j : ℕ;  hj : j ∉ range (k + 1)  ⊢ IK j F / ↑j.factorial = 0
  simp [IK, fun v : Fin j → X => h (List.ofFn v) (by simpa using hj)]

/-- `F` is integrable over all configurations, with integral `r`. -/
structure Has (F : FF) (r : ℝ) : Prop where
  good : Good F
  eq : II F = r
variable {r t : ℝ}
lemma Has.add (a : Has F r) (b : Has G t) : Has (fun l => F l + G l) (r + t) := by
  refine ⟨a.1.add b.1, ?_⟩
  --> ⊢ (II fun l => F l + G l) = r + t
  rw [← a.2, ← b.2, II, II, II, ← a.1.summ.tsum_add b.1.summ]; congr with k
  --> k : ℕ  ⊢ (IK k fun l => F l + G l) / ↑k.factorial = IK k F / ↑k.factorial + IK k G / ↑k.factorial
  rw [IK, integral_add (a.1.intk k) (b.1.intk k), add_div]; /-> ⊢ (∫ (a : Fin k → X), F (List.ofFn a) ∂μN k) / ↑k.factorial + (∫ (a : Fin k → X), G (List.ofFn a) ∂μN k) / ↑k.factorial = … -/ rfl
lemma Has.cmul (c : ℝ) (a : Has F r) : Has (fun l => c * F l) (c * r) :=
  ⟨a.1.cmul c, by simp only [← a.2, II, IK, integral_const_mul, mul_div_assoc, tsum_mul_left]⟩
lemma Has.sub (a : Has F r) (b : Has G t) : Has (fun l => F l - G l) (r - t) := by
  simpa [sub_eq_add_neg] using a.add (b.cmul (-1))
lemma Has.zero : Has (fun _ => 0) 0 := ⟨.zero, by simp [II, IK]⟩
lemma Has.sum {ι : Type*} (s : Finset ι) {F : ι → FF} {r : ι → ℝ} (a : ∀ i, Has (F i) (r i)) :
    Has (fun l => ∑ i ∈ s, F i l) (∑ i ∈ s, r i) := by
  classical
  induction s using Finset.induction with
  --> ⊢ Has (fun l => ∑ i ∈ ∅, F i l) (∑ i ∈ ∅, r i)
  | empty => simpa using .zero
  --> i : ι;  h : i ∉ s;  ih : Has (fun l => ∑ i ∈ s, F i l) (∑ i ∈ s, r i)
  --> ⊢ Has (fun l => ∑ i ∈ insert i s, F i l) (∑ i ∈ insert i s, r i)
  | insert i s h ih => simpa [sum_insert h] using (a i).add ih
lemma Has.le (a : Has F r) (b : Has G t) (h : ∀ l, F l ≤ G l) : r ≤ t := by
  rw [← a.2, ← b.2]
  --> ⊢ II F ≤ II G
  refine a.1.summ.tsum_le_tsum (fun k => ?_) b.1.summ
  --> k : ℕ  ⊢ IK k F / ↑k.factorial ≤ IK k G / ↑k.factorial
  gcongr; /-> ⊢ IK k F ≤ IK k G -/ exact integral_mono (a.1.intk k) (b.1.intk k) fun _ => h _
lemma Has.congr (a : Has F r) (h : ∀ l, F l = G l) (e : r = t) : Has G t := funext h ▸ e ▸ a

end

def VS : Submodule ℝ FF where
  carrier := {F | Good F ∧ Anti F}
  zero_mem' := ⟨.zero, by simp [Anti]⟩
  add_mem' a b := ⟨a.1.add b.1, fun m x y l => by simp only [Pi.add_apply]; rw [a.2 m, b.2 m]; /-> ⊢ -a✝ (m ++ y :: x :: l) + -b✝ (m ++ y :: x :: l) = -(a✝ (m ++ y :: x :: l) + b✝ (m ++ y :: x :: l)) -/ ring⟩
  smul_mem' c _ a := ⟨a.1.cmul c, fun m x y l => by simp only [Pi.smul_apply]; rw [a.2 m]; /-> ⊢ c • -x✝ (m ++ y :: x :: l) = -(c • x✝ (m ++ y :: x :: l)) -/ simp⟩
def V := ↥VS
instance : AddCommGroup V := inferInstanceAs (AddCommGroup VS)
instance : Module ℝ V := inferInstanceAs (Module ℝ VS)
def V.f (v : V) : FF := Subtype.val v
lemma V.good (v : V) : Good v.f := (Subtype.prop v).1
lemma V.anti (v : V) : Anti v.f := (Subtype.prop v).2
def V.mk (F : FF) (g : Good F) (a : Anti F) : V := ⟨F, g, a⟩
lemma V.ext {u v : V} (h : ∀ l, u.f l = v.f l) : u = v := Subtype.ext (funext h)

def ip : BF V := mkBF (fun u v => II fun l => u.f l * v.f l) (by simp [mul_comm])
  (fun u v w => ((Has.add ⟨u.good.mul w.good, rfl⟩ ⟨v.good.mul w.good, rfl⟩).congr
    (fun _ => (add_mul _ _ _).symm) rfl).2)
  (fun c u v => ((Has.cmul c ⟨u.good.mul v.good, rfl⟩).congr (fun _ => (mul_assoc _ _ _).symm) rfl).2)
lemma Has.ip (u v : V) : Has (fun l => u.f l * v.f l) (ip u v) := ⟨u.good.mul v.good, rfl⟩
lemma ipPS : PS ip := ⟨fun u v => ((Has.ip v u).congr (fun _ => mul_comm _ _) rfl).2,
  fun v => Has.zero.le (.ip v v) fun _ => mul_self_nonneg _⟩

structure Bdd {α : Type*} [MeasurableSpace α] (w : α → ℝ) : Prop where
  meas : Measurable w
  bdd : ∃ C, ∀ x, |w x| ≤ C
lemma Bdd.imul {α : Type*} [MeasurableSpace α] {μ : Measure α} {w f : α → ℝ} (b : Bdd w) (i : Integrable f μ) :
    Integrable (fun x => w x * f x) μ := by
  obtain ⟨m, C, c⟩ := b
  --> m : Measurable w;  C : ℝ;  c : ∀ (x : α), |w x| ≤ C
  exact i.bdd_mul m.aestronglyMeasurable (.of_forall c)
lemma SS.bdd (f : SS) : Bdd f := ⟨f.continuous.measurable, _, f.norm_le_seminorm ℝ⟩
lemma SS.imul (f g : SS) : Integrable fun x => f x * g x := f.bdd.imul g.integrable
def ov : BF SS := mkBF (fun f g => ∫ x, f x * g x) (by simp [mul_comm])
  (fun f g h => by simpa [add_mul] using integral_add (f.imul h) (g.imul h))
  (fun c f g => by simp [mul_assoc, integral_const_mul])
lemma ov_eq (f g : SS) : ov f g = ∫ x, f x * g x := rfl
lemma ovPS : PS ov := ⟨by simp [ov_eq, mul_comm], fun _ => integral_nonneg fun _ => mul_self_nonneg _⟩

def emb (s : Fin 2) (f : SS) (x : X) : ℝ := if x.2 = s then f x.1 else 0
lemma emb_good (s f) : Good1 (emb s f) := by
  refine ⟨Measurable.ite (measurable_snd (measurableSet_singleton s)) (f.continuous.measurable.comp measurable_fst) measurable_const, ?_⟩
  --> ⊢ ∃ C, 0 ≤ C ∧ ∀ (x : X), |emb s f x| ≤ C * wt x
  obtain ⟨C, c⟩ : ∃ C, ∀ x, (1 + ‖x‖) ^ 4 * ‖iteratedFDeriv ℝ 0 f x‖ ≤ C :=
    ⟨_, SchwartzMap.one_add_le_sup_seminorm_apply (𝕜 := ℝ) (m := (4, 0)) le_rfl le_rfl f⟩
  have c0 : 0 ≤ C := le_trans (by positivity) (c 0)
  refine ⟨C, c0, fun x => ?_⟩
  --> x : X
  rw [wt, le_mul_inv_iff₀ (by positivity), emb]
  --> ⊢ |if x.2 = s then f x.1 else 0| * (1 + ‖x.1‖) ^ 4 ≤ C
  split_ifs
  --> h✝ : x.2 = s  ⊢ |f x.1| * (1 + ‖x.1‖) ^ 4 ≤ C
  · simpa [mul_comm] using c x.1
  --> h✝ : ¬x.2 = s  ⊢ |0| * (1 + ‖x.1‖) ^ 4 ≤ C
  · simpa
lemma int_X {f : X → ℝ} (i : Integrable f μX) : ∫ x, f x ∂μX = ∑ s, ∫ x, f (x, s) := by
  rw [μX, integral_prod_symm _ i, integral_count]
lemma int_emb {g} (s) (h : SS) (a : Good1 g) : ∫ x, emb s h x * g x ∂μX = ∫ x, h x * g (x, s) := by
  rw [int_X ((emb_good s h).imul a), sum_eq_single s] <;> simp +contextual [emb]

def an (s : Fin 2) : SS →ₗ[ℝ] V →ₗ[ℝ] V :=
  LinearMap.mk₂ ℝ (fun f v => .mk _ (v.good.ann (emb_good s f)) v.anti.ann)
    (fun f g v => V.ext fun l => Eq.trans (by
      --> ⊢ (V.mk (ann (emb s (f + g)) v.f) ⋯ ⋯).f l = ∫ (a : X), emb s f a * v.f (a :: l) + emb s g a * v.f (a :: l) ∂μX
      refine congrArg (integral μX) (funext fun x => ?_); unfold emb; /-> x : X  ⊢ (if x.2 = s then (f + g) x.1 else 0) * v.f (x :: l) = (if x.2 = s then f x.1 else 0) * v.f (x :: l) + (if x.2 = s then g x.1 else 0) * v.f (x :: l) -/ split_ifs <;> simp [add_mul])
      (integral_add ((emb_good s f).imul (v.good.head l)) ((emb_good s g).imul (v.good.head l))))
    (fun c f v => V.ext fun l => Eq.trans (by
      --> ⊢ (V.mk (ann (emb s (c • f)) v.f) ⋯ ⋯).f l = ∫ (a : X), c * (emb s f a * v.f (a :: l)) ∂μX
      refine congrArg (integral μX) (funext fun x => ?_); unfold emb; /-> x : X  ⊢ (if x.2 = s then (c • f) x.1 else 0) * v.f (x :: l) = c * ((if x.2 = s then f x.1 else 0) * v.f (x :: l)) -/ split_ifs <;> simp [mul_assoc])
      (integral_const_mul c fun x => emb s f x * v.f (x :: l)))
    (fun f u v => V.ext fun l => Eq.trans (congrArg (integral μX) (funext fun _ => mul_add _ _ _))
      (integral_add ((emb_good s f).imul (u.good.head l)) ((emb_good s f).imul (v.good.head l))))
    (fun c f v => V.ext fun l => Eq.trans (congrArg (integral μX) (funext fun _ => mul_left_comm _ _ _))
      (integral_const_mul c fun x => emb s f x * v.f (x :: l)))

lemma cre_lin (f g : X → ℝ) (a b : ℝ) (F l) : cre (fun x => a * f x + b * g x) F l = a * cre f F l + b * cre g F l := by
  induction l generalizing F with
  --> ⊢ cre (fun x => a * f x + b * g x) F [] = a * cre f F [] + b * cre g F []
  | nil => simp [cre]
  --> x : X;  h : ∀ (F : FF), cre (fun x => a * f x + b * g x) F l = a * cre f F l + b * cre g F l
  --> ⊢ cre (fun x => a * f x + b * g x) F (x :: l) = a * cre f F (x :: l) + b * cre g F (x :: l)
  | cons x l h => simp only [cre, h]; /-> ⊢ (a * f x + b * g x) * F l - (a * cre f (fun m => F (x :: m)) l + b * cre g (fun m => F (x :: m)) l) = a * (f x * F l - cre f (fun m => F (x :: m)) l) + b * (g x * F l - cre g (fun m => F (x :: m)) l) -/ ring
def cr (s : Fin 2) : SS →ₗ[ℝ] V →ₗ[ℝ] V :=
  LinearMap.mk₂ ℝ (fun f v => .mk _ (v.good.cre (emb_good s f)) v.anti.cre)
    (fun f g v => V.ext fun l => by
      --> ⊢ (V.mk (cre (emb s (f + g)) v.f) ⋯ ⋯).f l = (V.mk (cre (emb s f) v.f) ⋯ ⋯ + V.mk (cre (emb s g) v.f) ⋯ ⋯).f l
      change cre _ _ _ = cre _ _ _ + cre _ _ _
      --> ⊢ cre (emb s (f + g)) v.f l = cre (emb s f) v.f l + cre (emb s g) v.f l
      convert cre_lin (emb s f) (emb s g) 1 1 v.f l using 2 <;> simp
      --> ⊢ emb s (f + g) = fun x => emb s f x + emb s g x
      ext x; unfold emb; /-> x : X  ⊢ (if x.2 = s then (f + g) x.1 else 0) = (if x.2 = s then f x.1 else 0) + if x.2 = s then g x.1 else 0 -/ split_ifs <;> simp)
    (fun c f v => V.ext fun l => by
      --> ⊢ (V.mk (cre (emb s (c • f)) v.f) ⋯ ⋯).f l = (c • V.mk (cre (emb s f) v.f) ⋯ ⋯).f l
      change cre _ _ _ = c * cre _ _ _
      --> ⊢ cre (emb s (c • f)) v.f l = c * cre (emb s f) v.f l
      convert cre_lin (emb s f) 0 c 0 v.f l using 1
      --> ⊢ cre (emb s (c • f)) v.f l = cre (fun x => c * emb s f x + 0 * 0 x) v.f l
      · congr with x; /-> x : X  ⊢ emb s (c • f) x = c * emb s f x + 0 * 0 x -/ simp [emb]
      --> ⊢ c * cre (emb s f) v.f l = c * cre (emb s f) v.f l + 0 * cre 0 v.f l
      · simp)
    (fun _ u v => V.ext (cre_add _ u.f v.f)) (fun c _ v => V.ext (cre_cmul _ v.f c))

lemma an_f (s f v l) : (an s f v).f l = ∫ x, f x * v.f ((x, s) :: l) := int_emb s f (v.good.head l)
lemma an_cr (s t f g v) : an s f (cr t g v) = (if s = t then ov f g else 0) • v - cr t g (an s f v) :=
  V.ext fun l => by
    --> ⊢ (((an s) f) (((cr t) g) v)).f l = ((if s = t then (ov f) g else 0) • v - ((cr t) g) (((an s) f) v)).f l
    refine (ann_cre v.good v.anti (emb_good s f) (emb_good t g) l).trans ?_
    --> ⊢ (∫ (x : X), emb s f x * emb t g x ∂μX) * v.f l - cre (emb t g) (ann (emb s f) v.f) l = …
    change _ = (if s = t then ov f g else 0) * v.f l - _
    --> ⊢ … = (if s = t then (ov f) g else 0) * v.f l - ↑(((cr t) g) (((an s) f) v)) l
    congr 2; rw [int_emb s f (emb_good t g)]; unfold emb; dsimp only; /-> ⊢ (∫ (x : Space), f x * if s = t then g x else 0) = if s = t then (ov f) g else 0 -/ split_ifs <;> simp [ov_eq]
lemma an_an (s t f g v) : an s f (an t g v) = -an t g (an s f v) :=
  V.ext (ann_ann v.good v.anti (emb_good s f) (emb_good t g))
lemma cr_cr (s t f g v) : cr s f (cr t g v) = -cr t g (cr s f v) := V.ext (cre_cre _ _ v.f)
lemma ip_cr (s f u v) : ip (cr s f u) v = ip u (an s f v) := by
  change II _ = II _
  --> ⊢ (II fun l => (((cr s) f) u).f l * v.f l) = II fun l => u.f l * (((an s) f) v).f l
  rw [II, (Has.ip _ _).1.summ.tsum_eq_zero_add]
  --> ⊢ (IK 0 fun l => (((cr s) f) u).f l * v.f l) / ↑(Nat.factorial 0) + ∑' (b : ℕ), (IK (b + 1) fun l => (((cr s) f) u).f l * v.f l) / ↑(b + 1).factorial = …
  change IK 0 (fun l => cre _ _ l * _) / _ + ∑' k, IK (k + 1) (fun l => cre _ _ l * _) / _ = _
  --> ⊢ (IK 0 fun l => cre (emb s f) u.f l * v.f l) / ↑(Nat.factorial 0) + ∑' (k : ℕ), (IK (k + 1) fun l => cre (emb s f) u.f l * v.f l) / ↑(k + 1).factorial = …
  simp only [IK_adj u.good v.good v.anti (emb_good s f), Nat.cast_zero, zero_mul, zero_div, zero_add]
  --> ⊢ ∑' (k : ℕ), (↑(k + 1) * IK (k + 1 - 1) fun l => u.f l * ann (emb s f) v.f l) / ↑(k + 1).factorial = …
  refine tsum_congr fun k => ?_
  --> k : ℕ  ⊢ … = (IK k fun l => u.f l * (((an s) f) v).f l) / ↑k.factorial
  rw [Nat.factorial_succ, Nat.cast_mul, mul_div_mul_left _ _ (by positivity)]; /-> ⊢ (IK (k + 1 - 1) …) / ↑k.factorial = … -/ rfl
lemma Le_cr {k s f} {v : V} (h : Le k v.f) : Le (k + 1) (cr s f v).f := h.cre
lemma Le_an {k s f} {v : V} (h : Le (k + 1) v.f) : Le k (an s f v).f := fun l hl => by
  --> ⊢ (((an s) f) v).f l = 0
  simp [an_f, fun x => h (x :: l) (by simpa)]
lemma Le_zero {s f} {v : V} (h : Le 0 v.f) : an s f v = 0 := V.ext fun l => by
  --> ⊢ (((an s) f) v).f l = V.f 0 l
  simp [an_f, fun x => h (x :: l) (by simp)]; /-> ⊢ 0 = V.f 0 l -/ rfl
attribute [irreducible] an cr ip

end HP
end

noncomputable section
open MeasureTheory Finset
namespace HP
open Real LineDeriv
def hk (t d : ℝ) : ℝ := exp (d * (1 / t)) * (1 / t) * √(1 / t)
def nd (x y : Space) : ℝ := -π * ‖x - y‖ ^ 2
lemma nd_comm (x y) : nd x y = nd y x := by rw [nd, nd, norm_sub_rev]
lemma nd_le (x y) : nd x y ≤ 0 := by simp [nd]; /-> ⊢ 0 ≤ π * ‖x - y‖ ^ 2 -/ positivity
lemma nd_eq (x y : Space) : nd x y = -π * ((x 0 - y 0) ^ 2 + (x 1 - y 1) ^ 2 + (x 2 - y 2) ^ 2) := by
  simp [nd, EuclideanSpace.norm_sq_eq, Fin.sum_univ_three]
lemma hk_pos {t} (h : 0 < t) (d) : 0 < hk t d := by unfold hk; /-> ⊢ 0 < rexp (d * (1 / t)) * (1 / t) * √(1 / t) -/ positivity

structure Ga where
  t : ℝ
  z : Space
  pos : 0 < t

def gs0 (a : Ga) : SS where
  toFun x := exp (nd x a.z * (1 / a.t))
  smooth' := (((contDiff_const.mul ((contDiff_id.sub contDiff_const).norm_sq ℝ))).mul contDiff_const).exp
  decay' k n := by
    --> ⊢ ∃ C, ∀ (x : Space), ‖x‖ ^ k * ‖iteratedFDeriv ℝ n (fun x => rexp (nd x a.z * (1 / a.t))) x‖ ≤ C
    have tg : Function.HasTemperateGrowth fun x => nd x a.z * (1 / a.t) := by
      have := (Function.hasTemperateGrowth_norm_sq Space).comp (f := fun x => x - a.z) (by fun_prop)
      --> this : Function.HasTemperateGrowth ((fun x => ‖x‖ ^ 2) ∘ fun x => x - a.z)
      exact ((Function.HasTemperateGrowth.const (-π)).mul this).mul (.const _)
    obtain ⟨m, C, c0, c⟩ := tg.norm_iteratedFDeriv_le_uniform n
    --> m : ℕ;  C : ℝ;  c0 : 0 ≤ C
    --> c : ∀ N ≤ n, ∀ (x : Space), ‖iteratedFDeriv ℝ N (fun x => nd x a.z * (1 / a.t)) x‖ ≤ C * (1 + ‖x‖) ^ m
    have ht := a.pos
    --> ht : 0 < a.t
    set K : ℝ := k + n * m with hK
    refine ⟨n.factorial * (C + 1) ^ n * exp (K * ‖a.z‖ + K ^ 2 / (π * (1 / a.t))), fun x => ?_⟩
    --> x : Space  ⊢ … ≤ ↑n.factorial * (C + 1) ^ n * rexp (K * ‖a.z‖ + K ^ 2 / (π * (1 / a.t)))
    have e1 : 1 + ‖x‖ ≤ exp ‖x‖ := by linarith [add_one_le_exp ‖x‖]
    have := norm_iteratedFDeriv_comp_le (g := exp) (n := n) contDiff_exp tg.1 (mod_cast le_top) x
      (C := exp (nd x a.z * (1 / a.t))) (D := (C + 1) * exp ‖x‖ ^ m)
      (fun i _ => by simp [norm_iteratedFDeriv_eq_norm_iteratedDeriv, iteratedDeriv_eq_iterate, iter_deriv_exp])
      fun i h1 h2 => (c i h2 x).trans (le_trans (by gcongr; simp) (le_self_pow₀
        (one_le_mul_of_one_le_of_one_le (by linarith) (one_le_pow₀ (by simp))) (by omega)))
    --> this : ‖iteratedFDeriv ℝ n (rexp ∘ fun x => nd x a.z * (1 / a.t)) x‖ ≤ ↑n.factorial * rexp (nd x a.z * (1 / a.t)) * ((C + 1) * rexp ‖x‖ ^ m) ^ n
    refine (mul_le_mul (pow_le_pow_left₀ (norm_nonneg x) (by linarith : ‖x‖ ≤ exp ‖x‖) k) this
      (norm_nonneg _) (by positivity)).trans ?_
    --> ⊢ rexp ‖x‖ ^ k * (↑n.factorial * rexp (nd x a.z * (1 / a.t)) * ((C + 1) * rexp ‖x‖ ^ m) ^ n) ≤ …
    calc _ = n.factorial * (C + 1) ^ n * exp (K * ‖x‖ + nd x a.z * (1 / a.t)) := by
          simp only [hK, add_mul _ _ ‖x‖, exp_add, mul_assoc _ _ ‖x‖, exp_nat_mul, mul_pow]; /-> ⊢ rexp ‖x‖ ^ k * (… * ((C + 1) ^ n * (rexp ‖x‖ ^ m) ^ n)) = ↑n.factorial * (C + 1) ^ n * (rexp ‖x‖ ^ k * (rexp ‖x‖ ^ m) ^ n * rexp (nd x a.z * (1 / a.t))) -/ ring
      _ ≤ _ := by
        gcongr _ * exp ?_
        --> ⊢ K * ‖x‖ + nd x a.z * (1 / a.t) ≤ K * ‖a.z‖ + K ^ 2 / (π * (1 / a.t))
        have h1 := mul_le_mul_of_nonneg_left (norm_sub_norm_le x a.z) (by positivity : 0 ≤ K)
        --> h1 : K * (‖x‖ - ‖a.z‖) ≤ K * ‖x - a.z‖
        have h2 : K * ‖x - a.z‖ - π * (1 / a.t) * ‖x - a.z‖ ^ 2 ≤ K ^ 2 / (π * (1 / a.t)) := by
          rw [le_div_iff₀ (by positivity)]
          --> ⊢ (K * ‖x - a.z‖ - π * (1 / a.t) * ‖x - a.z‖ ^ 2) * (π * (1 / a.t)) ≤ K ^ 2
          nlinarith [sq_nonneg (K - 2 * (π * (1 / a.t)) * ‖x - a.z‖), sq_nonneg K]
        unfold nd; /-> ⊢ K * ‖x‖ + -π * ‖x - a.z‖ ^ 2 * (1 / a.t) ≤ K * ‖a.z‖ + K ^ 2 / (π * (1 / a.t)) -/ linarith
def gs (a : Ga) : SS := (1 / a.t * √(1 / a.t)) • gs0 a
lemma gs_eq (a x) : gs a x = hk a.t (nd x a.z) := by
  change _ * exp _ = _; unfold hk; /-> ⊢ 1 / a.t * √(1 / a.t) * rexp (nd x a.z * (1 / a.t)) = rexp (nd x a.z * (1 / a.t)) * (1 / a.t) * √(1 / a.t) -/ ring
attribute [irreducible] gs

lemma rpow32 {t : ℝ} (h : 0 < t) : t ^ ((3 : ℝ) / 2) * (1 / t * √(1 / t)) = 1 := by
  rw [show (3 : ℝ) / 2 = 1 + 1 / 2 by norm_num, rpow_add h, rpow_one, ← sqrt_eq_rpow, one_div, sqrt_inv]
  --> ⊢ t * √t * (t⁻¹ * (√t)⁻¹) = 1
  field_simp
lemma hk_int {t} (h : 0 < t) (z) : ∫ x, hk t (nd x z) = 1 := by
  unfold nd; rw [integral_sub_right_eq_self (fun x : Space => hk t (-π * ‖x‖ ^ 2))]
  --> ⊢ ∫ (x : Space), hk t (-π * ‖x‖ ^ 2) ∂volume = 1
  have := GaussianFourier.integral_rexp_neg_mul_sq_norm (V := Space) (b := π / t) (by positivity)
  --> this : ∫ (v : Space), rexp (-(π / t) * ‖v‖ ^ 2) = (π / (π / t)) ^ (↑(Module.finrank ℝ Space) / 2)
  simp only [hk, integral_mul_const]
  --> ⊢ (∫ (a : Space), rexp (-π * ‖a‖ ^ 2 * (1 / t)) ∂volume) * (1 / t) * √(1 / t) = 1
  rw [show (fun a : Space => exp (-π * ‖a‖ ^ 2 * (1 / t))) = fun a => exp (-(π / t) * ‖a‖ ^ 2) by ext; /-> ⊢ rexp (-π * ‖x✝‖ ^ 2 * (1 / t)) = rexp (-(π / t) * ‖x✝‖ ^ 2) -/ ring_nf,
    this, div_div_cancel₀ pi_ne_zero, mul_assoc]
  --> ⊢ t ^ (↑(Module.finrank ℝ Space) / 2) * (1 / t * √(1 / t)) = 1
  simpa using rpow32 h

def Ga.mul (a b : Ga) : Ga := ⟨a.t * b.t / (a.t + b.t), (a.t + b.t)⁻¹ • (b.t • a.z + a.t • b.z), by
  --> ⊢ 0 < a.t * b.t / (a.t + b.t)
  have := a.pos; have := b.pos; /-> this✝ : 0 < a.t;  this : 0 < b.t -/ positivity⟩
def Ga.ov (a b : Ga) : ℝ := hk (a.t + b.t) (nd a.z b.z)
lemma gs_mul (a b x) : gs a x * gs b x = a.ov b * gs (a.mul b) x := by
  have := a.pos; have := b.pos
  --> this✝ : 0 < a.t;  this : 0 < b.t
  have k : ∀ s t c d, 0 < s → hk s c * hk t d = exp (c / s + d / t) * (1 / s * (1 / t)) * √(1 / s * (1 / t)) := by
    intro s t c d h; rw [sqrt_mul (by positivity), exp_add, hk, hk]; /-> s t c d : ℝ;  h : 0 < s  ⊢ rexp (c * (1 / s)) * (1 / s) * √(1 / s) * (rexp (d * (1 / t)) * (1 / t) * √(1 / t)) = rexp (c / s) * rexp (d / t) * (1 / s * (1 / t)) * (√(1 / s) * √(1 / t)) -/ ring_nf
  simp only [gs_eq, Ga.ov]; rw [k _ _ _ _ a.pos, k _ _ _ _ (by positivity)]
  --> ⊢ rexp (nd x a.z / a.t + nd x b.z / b.t) * (1 / a.t * (1 / b.t)) * √(1 / a.t * (1 / b.t)) = rexp (nd a.z b.z / (a.t + b.t) + nd x (a.mul b).z / (a.mul b).t) * (1 / (a.t + b.t) * (1 / (a.mul b).t)) * √(1 / (a.t + b.t) * (1 / (a.mul b).t))
  rw [show 1 / (a.t + b.t) * (1 / (a.mul b).t) = 1 / a.t * (1 / b.t) by simp only [Ga.mul]; /-> ⊢ 1 / (a.t + b.t) * (1 / (a.t * b.t / (a.t + b.t))) = 1 / a.t * (1 / b.t) -/ field_simp]
  --> ⊢ … = … * (1 / a.t * (1 / b.t)) * √(1 / a.t * (1 / b.t))
  congr 3; simp [nd_eq, Ga.mul]; field_simp; ring
lemma ov_gs (a b) : ov (gs a) (gs b) = a.ov b := by
  simp only [ov_eq, gs_mul, integral_const_mul]; /-> ⊢ a.ov b * ∫ (a_1 : Space), (gs (a.mul b)) a_1 = a.ov b -/ simp [gs_eq, hk_int (a.mul b).pos]

def sm : SS →ₗ[ℝ] SS →ₗ[ℝ] SS := LinearMap.mk₂ ℝ
  (fun f g => SchwartzMap.bilinLeftCLM (ContinuousLinearMap.mul ℝ ℝ) g.hasTemperateGrowth f)
  (by simp) (by simp) (fun f g h => by ext x; /-> x : Space  ⊢ ((SchwartzMap.bilinLeftCLM (ContinuousLinearMap.mul ℝ ℝ) ⋯) f) x = ((SchwartzMap.bilinLeftCLM (ContinuousLinearMap.mul ℝ ℝ) ⋯) f + (SchwartzMap.bilinLeftCLM (ContinuousLinearMap.mul ℝ ℝ) ⋯) f) x -/ exact mul_add (f x) (g x) (h x))
  (fun c f g => by ext x; /-> x : Space  ⊢ ((SchwartzMap.bilinLeftCLM (ContinuousLinearMap.mul ℝ ℝ) ⋯) f) x = (c • (SchwartzMap.bilinLeftCLM (ContinuousLinearMap.mul ℝ ℝ) ⋯) f) x -/ exact mul_left_comm (f x) c (g x))
lemma sm_eq (f g x) : sm f g x = f x * g x := rfl
attribute [irreducible] sm
lemma sm_comm (f g) : sm f g = sm g f := by ext; /-> x✝ : Space  ⊢ ((sm f) g) x✝ = ((sm g) f) x✝ -/ simp [sm_eq, mul_comm]
lemma sm_gs (a b) : sm (gs a) (gs b) = a.ov b • gs (a.mul b) := by ext; /-> x✝ : Space  ⊢ ((sm (gs a)) (gs b)) x✝ = (a.ov b • gs (a.mul b)) x✝ -/ simp [sm_eq, gs_mul]

/-- Constants plus sums of Gaussians, as functions of the smearing and of the distance. -/
inductive GS : (ℝ → ℝ → ℝ) → Prop
  | const (c) : GS fun _ _ => c
  | hk {s} : 0 < s → GS fun t d => hk (s + t) d
  | add {F G} : GS F → GS G → GS fun t d => F t d + G t d
  | cmul {F} (c) : GS F → GS fun t d => c * F t d
lemma GS.sum {F : ℕ → ℝ → ℝ → ℝ} (n) (h : ∀ k, GS (F k)) : GS fun t d => ∑ k ∈ range n, F k t d := by
  induction n with
  --> ⊢ GS fun t d => ∑ k ∈ range 0, F k t d
  | zero => simpa using .const 0
  --> i : GS fun t d => ∑ k ∈ range n, F k t d  ⊢ GS fun t d => ∑ k ∈ range (n + 1), F k t d
  | succ n i => simpa only [sum_range_succ] using i.add (h n)
lemma GS.sub {F G} (a : GS F) (b : GS G) : GS fun t d => F t d - G t d := by
  simpa [sub_eq_add_neg] using a.add (b.cmul (-1))
lemma GS.cont {F} (h : GS F) (t) : Continuous (F t) := by
  induction h <;> (try unfold HP.hk) <;> fun_prop
lemma GS.bd {F t} (h : GS F) (t0 : 0 ≤ t) : ∃ C, ∀ d ≤ 0, |F t d| ≤ C := by
  induction h with
  --> c : ℝ  ⊢ ∃ C, ∀ d ≤ 0, |(fun x x_1 => c) t d| ≤ C
  | const c => exact ⟨_, fun _ _ => le_rfl⟩
  --> s : ℝ;  h : 0 < s  ⊢ ∃ C, ∀ d ≤ 0, |(fun t d => HP.hk (s + t) d) t d| ≤ C
  | @hk s h => exact ⟨HP.hk (s + t) 0, fun d hd => by rw [abs_of_pos (hk_pos (by positivity) _)]; unfold HP.hk; /-> d : ℝ;  hd : d ≤ 0  ⊢ rexp (d * (1 / (s + t))) * (1 / (s + t)) * √(1 / (s + t)) ≤ rexp (0 * (1 / (s + t))) * (1 / (s + t)) * √(1 / (s + t)) -/ gcongr⟩
  | add _ _ a b =>
    --> a✝¹ : GS F✝;  a✝ : GS G✝;  a : ∃ C, ∀ d ≤ 0, |F✝ t d| ≤ C;  b : ∃ C, ∀ d ≤ 0, |G✝ t d| ≤ C
    --> ⊢ ∃ C, ∀ d ≤ 0, |(fun t d => F✝ t d + G✝ t d) t d| ≤ C
    obtain ⟨_, a⟩ := a; obtain ⟨_, b⟩ := b
    --> a : ∀ d ≤ 0, |F✝ t d| ≤ w✝¹;  b : ∀ d ≤ 0, |G✝ t d| ≤ w✝
    exact ⟨_, fun d h => (abs_add_le _ _).trans (add_le_add (a d h) (b d h))⟩
  --> c : ℝ;  a✝ : GS F✝;  a : ∃ C, ∀ d ≤ 0, |F✝ t d| ≤ C
  --> ⊢ ∃ C, ∀ d ≤ 0, |(fun t d => c * F✝ t d) t d| ≤ C
  | cmul c _ a => obtain ⟨C, a⟩ := a; /-> C : ℝ;  a : ∀ d ≤ 0, |F✝ t d| ≤ C -/ exact ⟨|c| * C, fun d h => by rw [abs_mul]; gcongr; /-> d : ℝ;  h : d ≤ 0  ⊢ |F✝ t d| ≤ C -/ exact a d h⟩
@[fun_prop] lemma nd_cont {α} [TopologicalSpace α] {f g : α → Space} (a : Continuous f) (b : Continuous g) :
    Continuous fun x => nd (f x) (g x) := by unfold nd; /-> ⊢ Continuous fun x => -π * ‖f x - g x‖ ^ 2 -/ fun_prop
lemma GS.bdd {F t} (h : GS F) (t0 : 0 ≤ t) (R) : Bdd fun x => F t (nd x R) :=
  ⟨((h.cont t).comp (by fun_prop)).measurable, (h.bd t0).imp fun _ c _ => c _ (nd_le _ _)⟩
lemma GS.bdd2 {F} (h : GS F) : Bdd fun p : Space × Space => F 0 (nd p.1 p.2) :=
  ⟨((h.cont 0).comp (by fun_prop)).measurable, (h.bd le_rfl).imp fun _ c _ => c _ (nd_le _ _)⟩
lemma GS.int {F t} (h : GS F) (t0 : 0 ≤ t) (a R) : ∫ x, F t (nd x R) * gs a x = F (a.t + t) (nd a.z R) := by
  induction h with
  --> c : ℝ
  --> ⊢ ∫ (x : Space), (fun x x_1 => c) t (nd x R) * (gs a) x = (fun x x_1 => c) (a.t + t) (nd a.z R)
  | const c => simp [integral_const_mul, gs_eq, hk_int a.pos]
  | @hk s h =>
    --> s : ℝ;  h : 0 < s
    --> ⊢ ∫ (x : Space), (fun t d => HP.hk (s + t) d) t (nd x R) * (gs a) x = (fun t d => HP.hk (s + t) d) (a.t + t) (nd a.z R)
    have := ov_gs ⟨s + t, R, by positivity⟩ a
    --> this : (ov (gs { t := s + t, z := R, pos := ⋯ })) (gs a) = { t := s + t, z := R, pos := ⋯ }.ov a
    simp only [ov_eq, gs_eq, Ga.ov] at this ⊢; rw [this, nd_comm]; /-> this : ∫ (x : Space), HP.hk (s + t) (nd x R) * HP.hk a.t (nd x a.z) = HP.hk (s + t + a.t) (nd R a.z)  ⊢ HP.hk (s + t + a.t) (nd a.z R) = HP.hk (s + (a.t + t)) (nd a.z R) -/ ring_nf
  | add f g i j =>
    --> f : GS F✝;  g : GS G✝;  i : ∫ (x : Space), F✝ t (nd x R) * (gs a) x = F✝ (a.t + t) (nd a.z R)
    --> j : ∫ (x : Space), G✝ t (nd x R) * (gs a) x = G✝ (a.t + t) (nd a.z R)
    --> ⊢ ∫ (x : Space), (fun t d => F✝ t d + G✝ t d) t (nd x R) * (gs a) x = (fun t d => F✝ t d + G✝ t d) (a.t + t) (nd a.z R)
    simp only [add_mul]
    --> ⊢ ∫ (x : Space), F✝ t (nd x R) * (gs a) x + G✝ t (nd x R) * (gs a) x = F✝ (a.t + t) (nd a.z R) + G✝ (a.t + t) (nd a.z R)
    rw [integral_add ((f.bdd t0 R).imul (gs a).integrable) ((g.bdd t0 R).imul (gs a).integrable), i, j]
  --> c : ℝ;  a✝ : GS F✝;  i : ∫ (x : Space), F✝ t (nd x R) * (gs a) x = F✝ (a.t + t) (nd a.z R)
  --> ⊢ ∫ (x : Space), (fun t d => c * F✝ t d) t (nd x R) * (gs a) x = (fun t d => c * F✝ t d) (a.t + t) (nd a.z R)
  | cmul c _ i => simp only [mul_assoc, integral_const_mul, i]

lemma Bdd.add {α : Type*} [MeasurableSpace α] {f g : α → ℝ} (a : Bdd f) (b : Bdd g) : Bdd fun x => f x + g x := by
  obtain ⟨m, _, a⟩ := a; obtain ⟨n, _, b⟩ := b
  exact ⟨m.add n, _, fun x => (abs_add_le _ _).trans (add_le_add (a x) (b x))⟩
def NS : Submodule ℝ (Space → ℝ) where
  carrier := {f | Bdd f ∧ Integrable f}
  zero_mem' := ⟨(0 : SS).bdd, integrable_zero _ _ _⟩
  add_mem' a b := ⟨a.1.add b.1, a.2.add b.2⟩
  smul_mem' c f a := by
    --> ⊢ c • f ∈ {f | Bdd f ∧ Integrable f volume}
    obtain ⟨⟨m, C, h⟩, i⟩ := a
    --> i : Integrable f volume;  m : Measurable f;  C : ℝ;  h : ∀ (x : Space), |f x| ≤ C
    exact ⟨⟨m.const_mul c, |c| * C, fun x => by simp; gcongr; exact h x⟩, i.smul c⟩
def toN : SS →ₗ[ℝ] NS := ⟨⟨fun f => ⟨f, f.bdd, f.integrable⟩, fun _ _ => rfl⟩, fun _ _ => rfl⟩
@[simp] lemma toN_eq (f) : (toN f).1 = f := rfl

def wB {α : Type} [MeasurableSpace α] (μ : Measure α) (w : α → ℝ) (p q : α → Space)
    (i : ∀ f g : NS, Integrable (fun x => f.1 (p x) * g.1 (q x)) μ) : BF NS := open Classical in
  if h : Bdd w then LinearMap.mk₂ ℝ (fun f g => ∫ x, w x * (f.1 (p x) * g.1 (q x)) ∂μ)
    (fun f g k => by simpa [add_mul, mul_add] using integral_add (h.imul (i f k)) (h.imul (i g k)))
    (fun c f g => by rw [← integral_smul]; congr with x; simp; /-> x : α  ⊢ w x * (c * ↑f (p x) * ↑g (q x)) = c * (w x * (↑f (p x) * ↑g (q x))) -/ ring)
    (fun k f g => by simpa [add_mul, mul_add] using integral_add (h.imul (i k f)) (h.imul (i k g)))
    (fun c f g => by rw [← integral_smul]; congr with x; simp; ring) else 0
def PN (w : Space → ℝ) : BF NS := wB volume w id id fun f g => f.2.1.imul g.2.2
def CN (F : ℝ → ℝ → ℝ) : BF NS :=
  wB (volume.prod volume) (fun p => F 0 (nd p.1 p.2)) Prod.fst Prod.snd fun f g => f.2.2.mul_prod g.2.2
lemma PN_eq {w} (h : Bdd w) (f g) : PN w f g = ∫ x, w x * (f.1 x * g.1 x) := by simp [PN, wB, h]
lemma CN_eq {F} (h : GS F) (f g) :
    CN F f g = ∫ p, F 0 (nd p.1 p.2) * (f.1 p.1 * g.1 p.2) ∂volume.prod volume := by simp [CN, wB, h.bdd2]
lemma CN_it {F} (h : GS F) (f g) : CN F f g = ∫ x, (∫ y, F 0 (nd y x) * g.1 y) * f.1 x := by
  rw [CN_eq h, integral_prod _ (h.bdd2.imul (f.2.2.mul_prod g.2.2))]
  --> ⊢ ∫ (x : Space), ∫ (y : Space), F 0 (nd (x, y).1 (x, y).2) * (↑f (x, y).1 * ↑g (x, y).2) ∂volume ∂volume = …
  congr with x; rw [← integral_mul_const]; congr with y; rw [nd_comm]; /-> x y : Space  ⊢ F 0 (nd (x, y).2 (x, y).1) * (↑f (x, y).1 * ↑g (x, y).2) = F 0 (nd y x) * ↑g y * ↑f x -/ ring
lemma CN_symm {F} (h : GS F) (f g) : CN F f g = CN F g f := by
  rw [CN_eq h, CN_eq h, ← integral_prod_swap]; congr with p; simp only [Prod.swap]; rw [nd_comm]; /-> p : Space × Space  ⊢ F 0 (nd p.1 p.2) * (↑f p.2 * ↑g p.1) = F 0 (nd p.1 p.2) * (↑g p.1 * ↑f p.2) -/ ring
attribute [irreducible] PN CN
def ON : BF NS := PN fun _ => 1
lemma ON_eq (f g) : ON f g = ∫ x, f.1 x * g.1 x := by simp [ON, PN_eq ((GS.const 1).bdd le_rfl 0)]
@[simp] lemma ON_ov (f g) : ON (toN f) (toN g) = ov f g := ON_eq _ _
def PT (F : ℝ → ℝ → ℝ) (R : Space) : BF SS := (PN fun x => F 0 (nd x R)).compl₁₂ toN toN
def CK (F : ℝ → ℝ → ℝ) : BF SS := (CN F).compl₁₂ toN toN
lemma PT_eq {F} (h : GS F) (R f g) : PT F R f g = ∫ x, F 0 (nd x R) * (f x * g x) := PN_eq (h.bdd le_rfl R) _ _
lemma PT_symm {F} (h : GS F) (R f g) : PT F R f g = PT F R g f := by simp [PT_eq h, mul_comm]
lemma PT_gs {F} (h : GS F) (R a b) : PT F R (gs a) (gs b) = a.ov b * F (a.mul b).t (nd (a.mul b).z R) := by
  simp [PT_eq h, gs_mul, mul_left_comm _ (a.ov b), integral_const_mul, h.int le_rfl]
lemma CK_gs {F} (h : GS F) (a b) : CK F (gs a) (gs b) = F (a.t + b.t) (nd a.z b.z) := by
  simp [CK, CN_it h, h.int le_rfl, nd_comm b.z, h.int b.pos.le]
lemma CK_symm {F} (h : GS F) (f g) : CK F f g = CK F g f := CN_symm h _ _

def ee (k : Fin 3) : Space := EuclideanSpace.single k 1
def DD (k : Fin 3) : SS →ₗ[ℝ] SS := (lineDerivOpCLM ℝ SS (ee k)).toLinearMap
lemma DD_eq (k f x) : DD k f x = fderiv ℝ f x (ee k) := rfl
lemma DD_has (k) (f : SS) (x t) : HasDerivAt (fun t : ℝ => f (x + t • ee k)) (DD k f (x + t • ee k)) t :=
  f.differentiableAt.hasFDerivAt.comp_hasDerivAt t (by simpa using ((hasDerivAt_id t).smul_const (ee k)).const_add x)
lemma DD_line (k f x) : DD k f x = deriv (fun t : ℝ => f (x + t • ee k)) 0 := by simp [(DD_has k f x 0).deriv]
lemma DD_int (k f) : ∫ x, DD k f x = 0 := by
  have := integral_mul_fderiv_eq_neg_fderiv_mul_of_integrable (μ := volume) (f := fun _ : Space => (1 : ℝ)) (g := f) (v := ee k)
    (by simp) (by simpa [← DD_eq] using (DD k f).integrable) (by simpa using f.integrable) (by simp) (fun _ _ => f.differentiableAt)
  --> this : ∫ (x : Space), 1 * (fderiv ℝ (⇑f) x) (ee k) = -∫ (x : Space), (fderiv ℝ (fun x => 1) x) (ee k) * f x
  simpa [DD_eq] using this
def TT : BF SS := (1 / 2 : ℝ) • ∑ k, ov.compl₁₂ (DD k) (DD k)
lemma TT_eq (f g) : TT f g = 1 / 2 * ∑ k, ov (DD k f) (DD k g) := by simp [TT]
lemma TTPS : PS TT := ⟨fun f g => by simp only [TT_eq, ovPS.symm (DD _ f)],
  fun f => by rw [TT_eq]; /-> ⊢ 0 ≤ 1 / 2 * ∑ k, (ov ((DD k) f)) ((DD k) f) -/ exact mul_nonneg (by norm_num) (sum_nonneg fun _ _ => ovPS.pos _)⟩

lemma DD_gs (k a x) : DD k (gs a) x = -2 * π / a.t * (x k - a.z k) * gs a x := by
  have : ∀ t : ℝ, nd (x + t • ee k) a.z = nd x a.z - π * (t * (t + 2 * (x k - a.z k))) := fun t => by
    --> t : ℝ  ⊢ nd (x + t • ee k) a.z = nd x a.z - π * (t * (t + 2 * (x.ofLp k - a.z.ofLp k)))
    fin_cases k <;> simp [nd_eq, ee] <;> ring
  simp only [DD_line, gs_eq, this, hk]
  --> ⊢ deriv (fun t => rexp ((nd x a.z - π * (t * (t + 2 * (x.ofLp k - a.z.ofLp k)))) * (1 / a.t)) * (1 / a.t) * √(1 / a.t)) 0 = … * (rexp (nd x a.z * (1 / a.t)) * (1 / a.t) * √(1 / a.t))
  have i := hasDerivAt_id' (0 : ℝ)
  --> i : HasDerivAt (fun x => x) 1 0
  refine (((((((i.fun_mul (i.add_const _)).const_mul π).const_sub _).mul_const _).exp).mul_const _).mul_const _).deriv.trans ?_
  --> ⊢ rexp ((nd x a.z - π * (0 * (0 + 2 * (x.ofLp k - a.z.ofLp k)))) * (1 / a.t)) * (-(π * (1 * (0 + 2 * (x.ofLp k - a.z.ofLp k)) + 0 * 1)) * (1 / a.t)) * (1 / a.t) * √(1 / a.t) = …
  simp only [zero_mul, mul_zero, sub_zero]; /-> ⊢ rexp (nd x a.z * (1 / a.t)) * (-(π * (… + 0)) * (1 / a.t)) * (1 / a.t) * √(1 / a.t) = … -/ ring
lemma TT_gs (a b) : TT (gs a) (gs b) = a.ov b * (π / (a.t + b.t) * (3 + 2 * nd a.z b.z / (a.t + b.t))) := by
  have := a.pos; have := b.pos
  --> this✝ : 0 < a.t;  this : 0 < b.t
  have : ∀ k, ov (DD k (gs a)) (DD k (gs b)) =
      a.ov b * (2 * π / (a.t + b.t) - (2 * π * (a.z k - b.z k) / (a.t + b.t)) ^ 2) := fun k => by
    --> k : Fin 3
    --> ⊢ (ov ((DD k) (gs a))) ((DD k) (gs b)) = a.ov b * (2 * π / (a.t + b.t) - (2 * π * (a.z.ofLp k - b.z.ofLp k) / (a.t + b.t)) ^ 2)
    set c := a.mul b with hc
    have d2 : ∀ x, DD k (DD k (gs c)) x = -2 * π / c.t * (gs c x + (x k - c.z k) * DD k (gs c) x) := fun x => by
      --> x : Space
      --> ⊢ ((DD k) ((DD k) (gs c))) x = -2 * π / c.t * ((gs c) x + (x.ofLp k - c.z.ofLp k) * ((DD k) (gs c)) x)
      rw [DD_line]; simp only [DD_gs k c (x + _)]
      --> ⊢ deriv (fun t => -2 * π / c.t * ((x + t • ee k).ofLp k - c.z.ofLp k) * (gs c) (x + t • ee k)) 0 = …
      have : ∀ t : ℝ, (x + t • ee k) k = x k + t := by simp [ee]
      simp only [this]
      --> ⊢ deriv (fun t => -2 * π / c.t * (x.ofLp k + t - c.z.ofLp k) * (gs c) (x + t • ee k)) 0 = …
      refine (((((hasDerivAt_id' (0 : ℝ)).const_add _).sub_const _).const_mul _).fun_mul (DD_has k (gs c) x 0)).deriv.trans ?_
      --> ⊢ -2 * π / c.t * 1 * (gs c) (x + 0 • ee k) + -2 * π / c.t * (x.ofLp k + 0 - c.z.ofLp k) * ((DD k) (gs c)) (x + 0 • ee k) = …
      simp only [zero_smul, add_zero]; /-> ⊢ -2 * π / c.t * 1 * (gs c) x + -2 * π / c.t * (x.ofLp k - c.z.ofLp k) * ((DD k) (gs c)) x = … -/ ring
    have e : ∀ x, DD k (gs a) x * DD k (gs b) x = DD k ((a.ov b * a.t * b.t / (a.t + b.t) ^ 2) • DD k (gs c) +
        (a.ov b * 2 * π * (a.z k - b.z k) * (a.t - b.t) / (a.t + b.t) ^ 2) • gs c) x +
        a.ov b * (2 * π / (a.t + b.t) - (2 * π * (a.z k - b.z k) / (a.t + b.t)) ^ 2) * gs c x := fun x => by
      --> x : Space
      --> ⊢ ((DD k) (gs a)) x * ((DD k) (gs b)) x = ((DD k) ((a.ov b * a.t * b.t / (a.t + b.t) ^ 2) • (DD k) (gs c) + (a.ov b * 2 * π * (a.z.ofLp k - b.z.ofLp k) * (a.t - b.t) / (a.t + b.t) ^ 2) • gs c)) x + … * (gs c) x
      rw [DD_gs, DD_gs, mul_mul_mul_comm, gs_mul, ← hc]
      --> ⊢ -2 * π / a.t * (x.ofLp k - a.z.ofLp k) * (-2 * π / b.t * (x.ofLp k - b.z.ofLp k)) * (a.ov b * (gs c) x) = …
      simp only [map_add, map_smul, SchwartzMap.add_apply, SchwartzMap.smul_apply, d2, DD_gs]
      --> ⊢ … = … • (-2 * π / c.t * ((gs c) x + (x.ofLp k - c.z.ofLp k) * (-2 * π / c.t * (x.ofLp k - c.z.ofLp k) * (gs c) x))) + … • (-2 * π / c.t * (x.ofLp k - c.z.ofLp k) * (gs c) x) + …
      generalize gs c x = y
      --> y : ℝ
      --> ⊢ … * (a.ov b * y) = … • (-2 * π / c.t * (y + (x.ofLp k - c.z.ofLp k) * (… * y))) + … • (… * y) + … * y
      simp [hc, Ga.mul]; field_simp; /-> ⊢ 2 * π * (x.ofLp k - a.z.ofLp k) * (x.ofLp k - b.z.ofLp k) * a.ov b * y * (a.t + b.t) ^ 2 = a.ov b * y * (-(a.t * b.t * (a.t + b.t) + -(2 * π * (x.ofLp k * (a.t + b.t) - (a.z.ofLp k * b.t + a.t * b.z.ofLp k)) ^ 2)) + -(2 * π * (x.ofLp k * (a.t + b.t) - (a.z.ofLp k * b.t + a.t * b.z.ofLp k)) * (a.z.ofLp k - b.z.ofLp k) * (a.t - b.t)) + a.t * b.t * (a.t + b.t - 2 * π * (a.z.ofLp k - b.z.ofLp k) ^ 2)) -/ ring
    simp only [ov_eq, e]
    --> ⊢ ∫ (x : Space), ((DD k) ((a.ov b * a.t * b.t / (a.t + b.t) ^ 2) • (DD k) (gs c) + (a.ov b * 2 * π * (a.z.ofLp k - b.z.ofLp k) * (a.t - b.t) / (a.t + b.t) ^ 2) • gs c)) x + … * (gs c) x = a.ov b * (2 * π / (a.t + b.t) - (2 * π * (a.z.ofLp k - b.z.ofLp k) / (a.t + b.t)) ^ 2)
    rw [integral_add (SchwartzMap.integrable _) ((gs c).integrable.const_mul _), DD_int, integral_const_mul]
    --> ⊢ 0 + … * ∫ (a : Space), (gs c) a ∂volume = …
    simp [gs_eq, hk_int c.pos]
  simp only [TT_eq, this, Fin.sum_univ_three, nd_eq]; field_simp; /-> ⊢ a.ov b * (a.t + b.t - 2 * π * (a.z.ofLp 0 - b.z.ofLp 0) ^ 2 + (a.t + b.t - 2 * π * (a.z.ofLp 1 - b.z.ofLp 1) ^ 2) + (a.t + b.t - 2 * π * (a.z.ofLp 2 - b.z.ofLp 2) ^ 2)) = a.ov b * ((a.t + b.t) * 3 + -(2 * π * ((a.z.ofLp 0 - b.z.ofLp 0) ^ 2 + (a.z.ofLp 1 - b.z.ofLp 1) ^ 2 + (a.z.ofLp 2 - b.z.ofLp 2) ^ 2))) -/ ring

def fl (x : Space) : Space := !₂[-x 0, -x 1, x 2]
@[simp] lemma fl_fl (x) : fl (fl x) = x := by ext k; /-> k : Fin 3  ⊢ (fl (fl x)).ofLp k = x.ofLp k -/ fin_cases k <;> simp [fl]
def flE : Space ≃ₗᵢ[ℝ] Space where
  toFun := fl
  invFun := fl
  left_inv := fl_fl
  right_inv := fl_fl
  map_add' x y := by ext k; /-> k : Fin 3  ⊢ (fl (x + y)).ofLp k = (fl x + fl y).ofLp k -/ fin_cases k <;> simp [fl] <;> ring
  map_smul' c x := by ext k; /-> k : Fin 3  ⊢ (fl (c • x)).ofLp k = ((RingHom.id ℝ) c • fl x).ofLp k -/ fin_cases k <;> simp [fl]
  norm_map' x := by simp [EuclideanSpace.norm_eq, Fin.sum_univ_three, fl]
lemma int_fl (f : Space → ℝ) : ∫ x, f (fl x) = ∫ x, f x :=
  flE.measurePreserving.integral_comp flE.toHomeomorph.measurableEmbedding f
lemma nd_fl (x y) : nd (fl x) y = nd x (fl y) := by simp only [nd_eq]; congr 1; simp [fl]; /-> ⊢ (-x.ofLp 0 - y.ofLp 0) ^ 2 + (-x.ofLp 1 - y.ofLp 1) ^ 2 = (x.ofLp 0 + y.ofLp 0) ^ 2 + (x.ofLp 1 + y.ofLp 1) ^ 2 -/ ring
def JS : SS →ₗ[ℝ] SS := (SchwartzMap.compCLMOfContinuousLinearEquiv ℝ flE.toContinuousLinearEquiv).toLinearMap
lemma JS_eq (f x) : JS f x = f (fl x) := rfl
def JN : NS →ₗ[ℝ] NS := ⟨⟨fun f => ⟨fun x => f.1 (fl x), ⟨f.2.1.1.comp flE.continuous.measurable,
  f.2.1.2.imp fun _ h _ => h _⟩, flE.measurePreserving.integrable_comp_of_integrable f.2.2⟩, fun _ _ => rfl⟩, fun _ _ => rfl⟩
lemma JN_eq (f x) : (JN f).1 x = f.1 (fl x) := rfl
lemma toN_JS (f) : toN (JS f) = JN (toN f) := rfl
attribute [irreducible] JS JN
lemma JS_JS (f) : JS (JS f) = f := by ext; /-> x✝ : Space  ⊢ (JS (JS f)) x✝ = f x✝ -/ simp [JS_eq]
lemma JN_JN (f) : JN (JN f) = f := by ext; /-> x✝ : Space  ⊢ ↑(JN (JN f)) x✝ = ↑f x✝ -/ simp [JN_eq]
def Ga.fl (a : Ga) : Ga := ⟨a.t, HP.fl a.z, a.pos⟩
lemma JS_gs (a) : JS (gs a) = gs a.fl := by ext; /-> x✝ : Space  ⊢ (JS (gs a)) x✝ = (gs a.fl) x✝ -/ simp [JS_eq, gs_eq, nd_fl, Ga.fl]

section
variable {E : Type*} [AddCommGroup E] [Module ℝ E] {J : E →ₗ[ℝ] E} {B : BF E}
def Inv (J : E →ₗ[ℝ] E) (B : BF E) : Prop := ∀ u v, B (J u) (J v) = B u v
def Par (J : E →ₗ[ℝ] E) (t : ℕ) (u : E) : Prop := J u = sg t • u
def sy (J : E →ₗ[ℝ] E) (t : ℕ) (u : E) : E := u + sg t • J u
lemma sg_sq (t) : sg t * sg t = 1 := by unfold sg; split_ifs <;> norm_num
lemma par_sy (h : ∀ u, J (J u) = u) (t u) : Par J t (sy J t u) := by
  simp [Par, sy, h, smul_smul, sg_sq, add_comm]
lemma Par.of {t s u} (h : Par J t u) (e : t % 2 = s % 2) : Par J s u := by rwa [Par, ← sg_mod, ← e, sg_mod]
lemma Par.lc {t n c} {v : ℕ → E} (h : ∀ i, Par J t (v i)) : Par J t (lc n c v) := by
  simp only [Par] at h ⊢; /-> h : ∀ (i : ℕ), J (v i) = sg t • v i  ⊢ J (HP.lc n c v) = sg t • HP.lc n c v -/ simp [HP.lc, h, smul_sum, smul_comm (sg t)]
lemma Inv.zero (h : Inv J B) {s t u v} (a : Par J s u) (b : Par J t v) (e : ¬s % 2 = t % 2) : B u v = 0 := by
  have := h u v
  --> this : (B (J u)) (J v) = (B u) v
  rw [a, b] at this; unfold sg at this
  --> this : (B ((if s % 2 = 0 then 1 else -1) • u)) ((if t % 2 = 0 then 1 else -1) • v) = (B u) v
  split_ifs at this <;> first | omega | (simp at this; linarith)
lemma Inv.sy_l (h : Inv J B) {t v} (b : Par J t v) (u) : B (sy J t u) v = 2 * B u v := by
  have := h u v
  --> this : (B (J u)) (J v) = (B u) v
  rw [b] at this; simp [sy] at this ⊢; /-> this : sg t * (B (J u)) v = (B u) v  ⊢ (B u) v + sg t * (B (J u)) v = 2 * (B u) v -/ linarith
lemma Inv.sy_r (h : Inv J B) {t v} (b : Par J t v) (u) : B v (sy J t u) = 2 * B v u :=
  Inv.sy_l (B := B.flip) (fun u v => h v u) b u
lemma Inv.add {C} (a : Inv J B) (b : Inv J C) : Inv J (B + C) := fun u v => by simp [a u v, b u v]
lemma Inv.sub {C} (a : Inv J B) (b : Inv J C) : Inv J (B - C) := fun u v => by simp [a u v, b u v]
lemma Inv.smul (a : Inv J B) (c : ℝ) : Inv J (c • B) := fun u v => by simp [a u v]
end

lemma ON_inv : Inv JN ON := fun f g => by simp only [ON_eq, JN_eq]; /-> ⊢ ∫ (x : Space), ↑f (fl x) * ↑g (fl x) = ∫ (x : Space), ↑f x * ↑g x -/ exact int_fl fun x => f.1 x * g.1 x
lemma ov_inv : Inv JS ov := fun f g => by simp only [← ON_ov, toN_JS]; /-> ⊢ (ON (JN (toN f))) (JN (toN g)) = (ON (toN f)) (toN g) -/ exact ON_inv _ _
lemma CN_inv {F} (h : GS F) : Inv JN (CN F) := fun f g => by
  --> ⊢ ((CN F) (JN f)) (JN g) = ((CN F) f) g
  simp only [CN_it h, JN_eq]; rw [← int_fl]; congr with x; rw [← int_fl]; /-> x : Space  ⊢ (∫ (x_1 : Space), F 0 (nd (fl x_1) (fl x)) * ↑g (fl (fl x_1))) * ↑f (fl (fl x)) = (∫ (y : Space), F 0 (nd y x) * ↑g y) * ↑f x -/ simp [nd_fl]
lemma CK_inv {F} (h : GS F) : Inv JS (CK F) := fun f g => by simpa [CK, toN_JS] using CN_inv h _ _
lemma PT_fl {F} (h : GS F) (R f g) : PT F R (JS f) (JS g) = PT F (fl R) f g := by
  simp only [PT_eq h, JS_eq]; rw [← int_fl]; /-> ⊢ ∫ (x : Space), F 0 (nd (fl x) R) * (f (fl (fl x)) * g (fl (fl x))) = ∫ (x : Space), F 0 (nd x (fl R)) * (f x * g x) -/ simp [nd_fl]
lemma DD_JS (k f) : DD k (JS f) = (if k = 2 then 1 else -1 : ℝ) • JS (DD k f) := by
  ext x
  --> x : Space  ⊢ ((DD k) (JS f)) x = ((if k = 2 then 1 else -1) • JS ((DD k) f)) x
  have e : ∀ t : ℝ, fl (x + t • ee k) = fl x + ((if k = 2 then 1 else -1) * t) • ee k := fun t => by
    --> t : ℝ  ⊢ fl (x + t • ee k) = fl x + ((if k = 2 then 1 else -1) * t) • ee k
    ext j; /-> j : Fin 3  ⊢ (fl (x + t • ee k)).ofLp j = (fl x + ((if k = 2 then 1 else -1) * t) • ee k).ofLp j -/ fin_cases k <;> fin_cases j <;> simp [fl, ee] <;> ring
  rw [DD_line]; simp only [JS_eq, e]
  --> ⊢ deriv (fun t => f (fl x + ((if k = 2 then 1 else -1) * t) • ee k)) 0 = …
  rw [deriv_comp_mul_left _ (fun t : ℝ => f (fl x + t • ee k)), mul_zero, ← DD_line, ← JS_eq]; /-> ⊢ (if k = 2 then 1 else -1) • (JS ((DD k) f)) x = ((if k = 2 then 1 else -1) • JS ((DD k) f)) x -/ rfl
lemma TT_inv : Inv JS TT := fun f g => by
  --> ⊢ (TT (JS f)) (JS g) = (TT f) g
  simp only [TT_eq, DD_JS]; congr 1; scongr; /-> x✝¹ : Fin 3;  x✝ : x✝¹ ∈ univ  ⊢ (ov ((if x✝¹ = 2 then 1 else -1) • JS ((DD x✝¹) f))) ((if x✝¹ = 2 then 1 else -1) • JS ((DD x✝¹) g)) = (ov ((DD x✝¹) f)) ((DD x✝¹) g) -/ split_ifs <;> simp [ov_inv _ _]
lemma JS_sm (f g) : JS (sm f g) = sm (JS f) (JS g) := by ext; /-> x✝ : Space  ⊢ (JS ((sm f) g)) x✝ = ((sm (JS f)) (JS g)) x✝ -/ simp [JS_eq, sm_eq]
lemma Par.sm {s t f g} (a : Par JS s f) (b : Par JS t g) : Par JS (s + t) (sm f g) := by
  rw [Par, JS_sm, a, b, sg_add]; /-> ⊢ (HP.sm (sg s • f)) (sg t • g) = (sg s * sg t) • (HP.sm f) g -/ simp [smul_smul, mul_comm]

lemma fatou {α : Type*} [MeasurableSpace α] {μ : Measure α} {f : ℕ → α → ℝ} {F : α → ℝ} {C : ℝ}
    (i : ∀ n, Integrable (f n) μ) (p : ∀ n x, 0 ≤ f n x) (b : ∀ n, ∫ x, f n x ∂μ ≤ C)
    (t : ∀ᵐ x ∂μ, Filter.Tendsto (f · x) Filter.atTop (nhds (F x))) : Integrable F μ ∧ ∫ x, F x ∂μ ≤ C := by
  have m := aestronglyMeasurable_of_tendsto_ae _ (fun n => (i n).1) t
  --> m : AEStronglyMeasurable F μ
  have P : 0 ≤ᵐ[μ] F := t.mono fun x h => ge_of_tendsto' h (p · x)
  have : ∫⁻ x, ENNReal.ofReal (F x) ∂μ ≤ ENNReal.ofReal C := by
    rw [← lintegral_congr_ae (t.mono fun x h => (ENNReal.tendsto_ofReal h).liminf_eq)]
    --> ⊢ ∫⁻ (a : α), Filter.liminf (fun a_1 => ENNReal.ofReal (f a_1 a)) Filter.atTop ∂μ ≤ ENNReal.ofReal C
    refine (lintegral_liminf_le' fun n => (i n).1.aemeasurable.ennreal_ofReal).trans
      (Filter.liminf_le_of_frequently_le' (.of_forall fun n => ?_))
    --> n : ℕ  ⊢ ∫⁻ (a : α), ENNReal.ofReal (f n a) ∂μ ≤ ENNReal.ofReal C
    rw [← ofReal_integral_eq_lintegral_ofReal (i n) (.of_forall (p n))]; /-> ⊢ ENNReal.ofReal (∫ (x : α), f n x ∂μ) ≤ ENNReal.ofReal C -/ exact ENNReal.ofReal_le_ofReal (b n)
  refine ⟨⟨m, (hasFiniteIntegral_iff_ofReal P).2 (this.trans_lt ENNReal.ofReal_lt_top)⟩, ?_⟩
  --> ⊢ ∫ (x : α), F x ∂μ ≤ C
  rw [integral_eq_lintegral_of_nonneg_ae P m]
  --> ⊢ (∫⁻ (a : α), ENNReal.ofReal (F a) ∂μ).toReal ≤ C
  exact ENNReal.toReal_le_of_le_ofReal ((integral_nonneg (p 0)).trans (b 0)) this

end HP
end

noncomputable section
open MeasureTheory Finset Real
namespace HP
section
open FourierTransform LineDeriv
open scoped InnerProductSpace
def ft (f : NS) : Space → ℂ := 𝓕 fun x => (f.1 x : ℂ)
def cx (f : SS) : SchwartzMap Space ℂ := SchwartzMap.postcompCLM Complex.ofRealCLM f
lemma ft_toN (f) : ft (toN f) = ⇑(𝓕 (cx f) : SchwartzMap Space ℂ) := rfl
lemma ft_cont (f) : Continuous (ft f) :=
  VectorFourier.fourierIntegral_continuous continuous_fourierChar (by exact continuous_inner) f.2.2.ofReal
lemma ft_bd (f) : ∃ C, ∀ p, ‖ft f p‖ ≤ C := ⟨_, VectorFourier.norm_fourierIntegral_le_integral_norm _ _ _ _⟩
def sp (f g : NS) (p : Space) : ℝ := (⟪ft f p, ft g p⟫_ℂ).re
lemma sp_self (f p) : sp f f p = ‖ft f p‖ ^ 2 := inner_self_eq_norm_sq (𝕜 := ℂ) (ft f p)
lemma sp_pos (f p) : 0 ≤ sp f f p := by rw [sp_self]; /-> ⊢ 0 ≤ ‖ft f p‖ ^ 2 -/ positivity
lemma parse (f : NS) (g : SS) : Integrable (sp f (toN g)) ∧ ∫ p, sp f (toN g) p = ON f (toN g) := by
  obtain ⟨C, c⟩ := ft_bd f
  --> C : ℝ;  c : ∀ (p : Space), ‖ft f p‖ ≤ C
  have i : Integrable fun p => ⟪ft f p, ft (toN g) p⟫_ℂ :=
    (𝓕 (cx g)).integrable.mul_bdd (c := C) (Complex.continuous_conj.comp (ft_cont f)).aestronglyMeasurable
      (.of_forall fun p => by simpa using c p)
  refine ⟨i.re, (integral_re i).trans ?_⟩
  --> ⊢ RCLike.re (∫ (x : Space), ⟪ft f x, ft (toN g) x⟫_ℂ) = (ON f) (toN g)
  have := VectorFourier.integral_sesq_fourierIntegral_eq_neg_flip (innerSL ℂ (E := ℂ)) (L := innerₗ Space)
    continuous_fourierChar continuous_inner (f := fun x => (f.1 x : ℂ)) f.2.2.ofReal ((𝓕 (cx g)).integrable (μ := volume))
  --> this : ∫ (ξ : Space), ((innerSL ℂ) (VectorFourier.fourierIntegral 𝐞 volume (innerₗ Space) (fun x => ↑(↑f x)) ξ)) ((𝓕 (cx g)) ξ) ∂volume = ∫ (x : Space), ((innerSL ℂ) ↑(↑f x)) (VectorFourier.fourierIntegral 𝐞 volume (-(innerₗ Space).flip) (⇑(𝓕 (cx g))) x) ∂volume
  rw [flip_innerₗ] at this
  --> this : … = ∫ (x : Space), ((innerSL ℂ) ↑(↑f x)) (VectorFourier.fourierIntegral 𝐞 volume (-innerₗ Space) (⇑(𝓕 (cx g))) x) ∂volume
  change ∫ p, ⟪ft f p, ft (toN g) p⟫_ℂ = ∫ x, ⟪(f.1 x : ℂ), 𝓕⁻ (⇑(𝓕 (cx g) : SchwartzMap Space ℂ)) x⟫_ℂ at this
  rw [this, ← SchwartzMap.fourierInv_coe, fourierInv_fourier_eq, ON_eq]
  --> ⊢ RCLike.re (∫ (x : Space), ⟪↑(↑f x), (cx g) x⟫_ℂ) = ∫ (x : Space), ↑f x * ↑(toN g) x
  have : ∀ x, ⟪(f.1 x : ℂ), cx g x⟫_ℂ = ((f.1 x * g x : ℝ) : ℂ) := fun x => by simp [cx, mul_comm]
  simp only [this, integral_complex_ofReal]; /-> ⊢ RCLike.re ↑(∫ (x : Space), ↑f x * g x) = ∫ (x : Space), ↑f x * ↑(toN g) x -/ rfl

def ps (p : Space) : ℝ := π * ‖p‖ ^ 2
lemma ps_pos (p) : 0 ≤ ps p := by unfold ps; /-> ⊢ 0 ≤ π * ‖p‖ ^ 2 -/ positivity
lemma parseT (g : SS) : Integrable (fun p => 2 * π * ps p * sp (toN g) (toN g) p) ∧
    ∫ p, 2 * π * ps p * sp (toN g) (toN g) p = TT g g := by
  have d : ∀ k, cx (DD k g) = ∂_{ee k} (cx g) := fun k => by
    --> k : Fin 3  ⊢ cx ((DD k) g) = ∂_{ee k} (cx g)
    ext x
    --> x : Space  ⊢ (cx ((DD k) g)) x = (∂_{ee k} (cx g)) x
    exact (DFunLike.congr_fun (Complex.ofRealCLM.hasFDerivAt.comp x g.differentiableAt.hasFDerivAt).fderiv (ee k)).symm
  --> d : ∀ (k : Fin 3), cx ((DD k) g) = ∂_{ee k} (cx g)
  have : ∀ p, 2 * π * ps p * sp (toN g) (toN g) p = 1 / 2 * ∑ k, sp (toN (DD k g)) (toN (DD k g)) p := fun p => by
    --> p : Space
    --> ⊢ 2 * π * ps p * sp (toN g) (toN g) p = 1 / 2 * ∑ k, sp (toN ((DD k) g)) (toN ((DD k) g)) p
    have t : ∀ m : Space, (inner ℝ · m).HasTemperateGrowth := fun m => ((innerSL ℝ).flip m).hasTemperateGrowth
    simp only [sp_self, ft_toN, d, SchwartzMap.fourier_lineDerivOp_eq, SchwartzMap.smul_apply,
      SchwartzMap.smulLeftCLM_apply_apply (t _), norm_smul, mul_pow]
    --> ⊢ 2 * π * ps p * ‖(𝓕 (cx g)) p‖ ^ 2 = 1 / 2 * ∑ x, ‖2 * ↑π * Complex.I‖ ^ 2 * (‖⟪p, ee x⟫_ℝ‖ ^ 2 * ‖(𝓕 (cx g)) p‖ ^ 2)
    simp [ps, EuclideanSpace.norm_sq_eq, Fin.sum_univ_three, ee, EuclideanSpace.inner_single_right, mul_pow]; /-> ⊢ 2 * π * (π * (p.ofLp 0 ^ 2 + p.ofLp 1 ^ 2 + p.ofLp 2 ^ 2)) * ‖(𝓕 (cx g)) p‖ ^ 2 = 2⁻¹ * (2 ^ 2 * π ^ 2 * (p.ofLp 0 ^ 2 * ‖(𝓕 (cx g)) p‖ ^ 2) + 2 ^ 2 * π ^ 2 * (p.ofLp 1 ^ 2 * ‖(𝓕 (cx g)) p‖ ^ 2) + 2 ^ 2 * π ^ 2 * (p.ofLp 2 ^ 2 * ‖(𝓕 (cx g)) p‖ ^ 2)) -/ ring
  simp only [this]
  --> ⊢ Integrable (fun p => 1 / 2 * ∑ k, sp (toN ((DD k) g)) (toN ((DD k) g)) p) volume ∧ ∫ (p : Space), 1 / 2 * ∑ k, sp (toN ((DD k) g)) (toN ((DD k) g)) p = (TT g) g
  refine ⟨(integrable_finset_sum _ fun k _ => (parse _ _).1).const_mul _, ?_⟩
  --> ⊢ ∫ (p : Space), 1 / 2 * ∑ k, sp (toN ((DD k) g)) (toN ((DD k) g)) p = (TT g) g
  rw [integral_const_mul, integral_finset_sum _ fun k _ => (parse _ _).1]
  --> ⊢ 1 / 2 * ∑ i, ∫ (a : Space), sp (toN ((DD i) g)) (toN ((DD i) g)) a = (TT g) g
  simp [TT_eq, fun f g => (parse f g).2]

lemma gauss_ft {t : ℝ} (h : 0 < t) (x y : Space) :
    ∫ p : Space, Complex.exp (-(π * t : ℝ) * ‖p‖ ^ 2 + (2 * π * Complex.I) * ⟪x - y, p⟫_ℝ) = hk t (nd x y) := by
  have t0 : (t : ℂ) ≠ 0 := mod_cast h.ne'
  have p0 : (π : ℂ) ≠ 0 := mod_cast pi_ne_zero
  rw [GaussianFourier.integral_cexp_neg_mul_sq_norm_add (by rw [Complex.ofReal_re]; positivity), hk, mul_assoc (rexp _),
    Complex.ofReal_mul (rexp _), mul_comm]
  --> ⊢ Complex.exp ((2 * ↑π * Complex.I) ^ 2 * ↑‖x - y‖ ^ 2 / (4 * ↑(π * t))) * (↑π / ↑(π * t)) ^ (↑(Module.finrank ℝ Space) / 2) = ↑(rexp (nd x y * (1 / t))) * ↑(1 / t * √(1 / t))
  congr 1
  --> ⊢ Complex.exp ((2 * ↑π * Complex.I) ^ 2 * ↑‖x - y‖ ^ 2 / (4 * ↑(π * t))) = ↑(rexp (nd x y * (1 / t)))
  · rw [nd, Complex.ofReal_exp]; congr 1; push_cast; simp only [mul_pow, Complex.I_sq]; field_simp; /-> ⊢ -(2 ^ 2 * ↑‖x - y‖ ^ 2) = -(↑‖x - y‖ ^ 2 * 4) -/ ring
  --> ⊢ (↑π / ↑(π * t)) ^ (↑(Module.finrank ℝ Space) / 2) = ↑(1 / t * √(1 / t))
  · rw [sqrt_eq_rpow, ← rpow_one_add' (by positivity) (by norm_num), Complex.ofReal_cpow (by positivity)]
    --> ⊢ (↑π / ↑(π * t)) ^ (↑(Module.finrank ℝ Space) / 2) = ↑(1 / t) ^ ↑(1 + 1 / 2)
    congr 1
    --> ⊢ ↑π / ↑(π * t) = ↑(1 / t)
    · push_cast; /-> ⊢ ↑π / (↑π * ↑t) = 1 / ↑t -/ field_simp
    --> ⊢ ↑(Module.finrank ℝ Space) / 2 = ↑(1 + 1 / 2)
    · simp; /-> ⊢ 3 / 2 = 1 + 2⁻¹ -/ norm_num

lemma parseH {t : ℝ} (h : 0 < t) (f : NS) : Integrable (fun p => exp (-t * ps p) * sp f f p) ∧
    ∫ p, exp (-t * ps p) * sp f f p = CN (fun s => hk (t + s)) f f := by
  set P : Space → Space × Space → ℂ := fun p z =>
    Complex.exp (-(π * t : ℝ) * ‖p‖ ^ 2 + (2 * π * Complex.I) * ⟪z.1 - z.2, p⟫_ℝ) * (f.1 z.1 * f.1 z.2 : ℝ) with hP
  have i : Integrable (Function.uncurry P) (volume.prod (volume.prod volume)) := by
    have m := f.2.1.1
    --> m : Measurable ↑f
    refine (((gs0 ⟨1 / t, 0, by positivity⟩).integrable (μ := volume)).mul_prod (f.2.2.mul_prod f.2.2).norm).mono'
      (Measurable.aestronglyMeasurable (by simp only [hP, Function.uncurry_def]; fun_prop)) (.of_forall fun z => le_of_eq ?_)
    --> z : Space × Space × Space
    --> ⊢ ‖Function.uncurry P z‖ = (gs0 { t := 1 / t, z := 0, pos := ⋯ }) z.1 * ‖↑f z.2.1 * ↑f z.2.2‖
    change ‖P _ _‖ = exp _ * _
    --> ⊢ ‖P z.1 z.2‖ = rexp (nd z.1 { t := 1 / t, z := 0, pos := ⋯ }.z * (1 / { t := 1 / t, z := 0, pos := ⋯ }.t)) * ‖↑f z.2.1 * ↑f z.2.2‖
    simp only [hP]; rw [norm_mul, Complex.norm_real, Complex.norm_exp]; congr 2
    --> ⊢ (-↑(π * t) * ↑‖z.1‖ ^ 2 + 2 * ↑π * Complex.I * ↑⟪z.2.1 - z.2.2, z.1⟫_ℝ).re = nd z.1 0 * (1 / (1 / t))
    simp [nd, sq]; /-> ⊢ π * t * (‖z.1‖ * ‖z.1‖) = π * (‖z.1‖ * ‖z.1‖) * t -/ ring
  have e : ∀ p, exp (-t * ps p) * sp f f p = RCLike.re (∫ z, P p z ∂volume.prod volume) := fun p => by
    --> p : Space
    --> ⊢ rexp (-t * ps p) * sp f f p = RCLike.re (∫ (z : Space × Space), P p z ∂volume.prod volume)
    rw [sp, ← Complex.re_ofReal_mul]; congr 1
    --> ⊢ ↑(rexp (-t * ps p)) * ⟪ft f p, ft f p⟫_ℂ = ∫ (z : Space × Space), P p z ∂volume.prod volume
    rw [RCLike.inner_apply', ft, Real.fourier_eq', ← integral_conj, ← integral_prod_mul, ← integral_const_mul]
    --> ⊢ ∫ (a : Space × Space), ↑(rexp (-t * ps p)) * ((starRingEnd ℂ) (Complex.exp (↑(-2 * π * ⟪a.1, p⟫_ℝ) * Complex.I) • ↑(↑f a.1)) * Complex.exp (↑(-2 * π * ⟪a.2, p⟫_ℝ) * Complex.I) • ↑(↑f a.2)) ∂volume.prod volume = …
    congr with z
    --> z : Space × Space
    --> ⊢ ↑(rexp (-t * ps p)) * ((starRingEnd ℂ) (Complex.exp (↑(-2 * π * ⟪z.1, p⟫_ℝ) * Complex.I) • ↑(↑f z.1)) * Complex.exp (↑(-2 * π * ⟪z.2, p⟫_ℝ) * Complex.I) • ↑(↑f z.2)) = P p z
    simp only [hP, smul_eq_mul, map_mul, ← Complex.exp_conj, Complex.conj_ofReal, Complex.conj_I, inner_sub_left, ps]
    --> ⊢ ↑(rexp (-t * (π * ‖p‖ ^ 2))) * (Complex.exp (↑(-2 * π * ⟪z.1, p⟫_ℝ) * -Complex.I) * ↑(↑f z.1) * (… * ↑(↑f z.2))) = Complex.exp (-↑(π * t) * ↑‖p‖ ^ 2 + 2 * ↑π * Complex.I * ↑(⟪z.1, p⟫_ℝ - ⟪z.2, p⟫_ℝ)) * ↑(↑f z.1 * ↑f z.2)
    rw [mul_mul_mul_comm, ← mul_assoc, Complex.ofReal_exp, ← Complex.exp_add, ← Complex.exp_add]
    --> ⊢ Complex.exp (↑(-t * (π * ‖p‖ ^ 2)) + (↑(-2 * π * ⟪z.1, p⟫_ℝ) * -Complex.I + ↑(-2 * π * ⟪z.2, p⟫_ℝ) * Complex.I)) * (↑(↑f z.1) * ↑(↑f z.2)) = …
    push_cast; congr 2; /-> ⊢ -↑t * (↑π * ↑‖p‖ ^ 2) + (-2 * ↑π * ↑⟪z.1, p⟫_ℝ * -Complex.I + -2 * ↑π * ↑⟪z.2, p⟫_ℝ * Complex.I) = -(↑π * ↑t) * ↑‖p‖ ^ 2 + 2 * ↑π * Complex.I * (↑⟪z.1, p⟫_ℝ - ↑⟪z.2, p⟫_ℝ) -/ ring
  simp only [e]
  --> ⊢ Integrable (fun p => RCLike.re (∫ (z : Space × Space), P p z ∂volume.prod volume)) volume ∧ ∫ (p : Space), RCLike.re (∫ (z : Space × Space), P p z ∂volume.prod volume) = ((CN fun s => hk (t + s)) f) f
  refine ⟨i.integral_prod_left.re, (integral_re i.integral_prod_left).trans ?_⟩
  --> ⊢ RCLike.re (∫ (x : Space), ∫ (y : Space × Space), Function.uncurry P (x, y) ∂volume.prod volume) = ((CN fun s => hk (t + s)) f) f
  simp only [Function.uncurry]
  --> ⊢ RCLike.re (∫ (x : Space), ∫ (y : Space × Space), P x y ∂volume.prod volume) = ((CN fun s => hk (t + s)) f) f
  rw [integral_integral_swap i, CN_eq (.hk h)]
  --> ⊢ RCLike.re (∫ (y : Space × Space), ∫ (x : Space), P x y ∂volume.prod volume) = ∫ (p : Space × Space), hk (t + 0) (nd p.1 p.2) * (↑f p.1 * ↑f p.2) ∂volume.prod volume
  simp only [hP, integral_mul_const, gauss_ft h]
  --> ⊢ RCLike.re (∫ (y : Space × Space), ↑(hk t (nd y.1 y.2)) * ↑(↑f y.1 * ↑f y.2) ∂volume.prod volume) = …
  simp only [← Complex.ofReal_mul, integral_complex_ofReal, add_zero]; /-> ⊢ RCLike.re ↑(∫ (x : Space × Space), hk t (nd x.1 x.2) * (↑f x.1 * ↑f x.2) ∂volume.prod volume) = ∫ (x : Space × Space), hk t (nd x.1 x.2) * (↑f x.1 * ↑f x.2) ∂volume.prod volume -/ rfl

lemma schur {t : ℝ} (h : 0 < t) (f : NS) : CN (fun s => hk (t + s)) f f ≤ ON f f := by
  have m := f.2.1.1
  --> m : Measurable ↑f
  have b := (GS.hk h).bdd2
  --> b : Bdd fun p => hk (t + 0) (nd p.1 p.2)
  rw [CN_eq (.hk h), ON_eq]; simp only [add_zero] at b ⊢
  --> b : Bdd fun p => hk t (nd p.1 p.2)
  --> ⊢ ∫ (p : Space × Space), hk t (nd p.1 p.2) * (↑f p.1 * ↑f p.2) ∂volume.prod volume ≤ ∫ (x : Space), ↑f x * ↑f x
  have e : ∀ x, ∫ y, hk t (nd x y) * (f.1 x * f.1 x) = f.1 x * f.1 x := fun x => by
    --> x : Space  ⊢ ∫ (y : Space), hk t (nd x y) * (↑f x * ↑f x) = ↑f x * ↑f x
    simp [integral_mul_const, nd_comm x, hk_int h]
  have i : Integrable (fun p : Space × Space => hk t (nd p.1 p.2) * (f.1 p.1 * f.1 p.1)) (volume.prod volume) := by
    refine (integrable_prod_iff (b.1.mul (by fun_prop)).aestronglyMeasurable).2 ⟨.of_forall fun x => ?_, ?_⟩
    --> x : Space
    --> ⊢ Integrable (fun y => ((fun p => hk t (nd p.1 p.2)) * fun p => ↑f p.1 * ↑f p.1) (x, y)) volume
    · simpa [gs_eq, nd_comm x] using ((gs ⟨t, x, h⟩).integrable (μ := volume)).mul_const (f.1 x * f.1 x)
    --> ⊢ Integrable (fun x => ∫ (y : Space), ‖((fun p => hk t (nd p.1 p.2)) * fun p => ↑f p.1 * ↑f p.1) (x, y)‖ ∂volume) volume
    · refine (f.2.1.imul f.2.2).congr (.of_forall fun x => (e x).symm.trans ?_)
      --> x : Space  ⊢ ∫ (y : Space), hk t (nd x y) * (↑f x * ↑f x) = … x
      exact congrArg _ (funext fun y => (Real.norm_of_nonneg (mul_nonneg (hk_pos h _).le (mul_self_nonneg _))).symm)
  have := integral_mono ((b.imul (f.2.2.mul_prod f.2.2)).const_mul 2) (i.add i.swap) fun p => by
    --> p : Space × Space
    --> ⊢ 2 * (hk t (nd p.1 p.2) * (↑f p.1 * ↑f p.2)) ≤ ((fun p => hk t (nd p.1 p.2) * (↑f p.1 * ↑f p.1)) + (fun p => hk t (nd p.1 p.2) * (↑f p.1 * ↑f p.1)) ∘ Prod.swap) p
    have := mul_nonneg (hk_pos h (nd p.1 p.2)).le (sq_nonneg (f.1 p.1 - f.1 p.2))
    --> this : 0 ≤ hk t (nd p.1 p.2) * (↑f p.1 - ↑f p.2) ^ 2
    simp [nd_comm p.2]; /-> ⊢ … ≤ … + hk t (nd p.1 p.2) * (↑f p.2 * ↑f p.2) -/ linarith
  --> this : ∫ (x : Space × Space), 2 * (hk t (nd x.1 x.2) * (↑f x.1 * ↑f x.2)) ∂volume.prod volume ≤ ∫ (x : Space × Space), ((fun p => hk t (nd p.1 p.2) * (↑f p.1 * ↑f p.1)) + (fun p => hk t (nd p.1 p.2) * (↑f p.1 * ↑f p.1)) ∘ Prod.swap) x ∂volume.prod volume
  rw [integral_const_mul, integral_add' i i.swap] at this
  --> this : 2 * ∫ (a : Space × Space), hk t (nd a.1 a.2) * (↑f a.1 * ↑f a.2) ∂volume.prod volume ≤ ∫ (a : Space × Space), hk t (nd a.1 a.2) * (↑f a.1 * ↑f a.1) ∂volume.prod volume + ∫ (a : Space × Space), (… ∘ Prod.swap) a ∂volume.prod volume
  simp only [Function.comp] at this
  --> this : … ≤ … + ∫ (a : Space × Space), hk t (nd a.swap.1 a.swap.2) * (↑f a.swap.1 * ↑f a.swap.1) ∂volume.prod volume
  rw [integral_prod_swap fun p : Space × Space => hk t (nd p.1 p.2) * (f.1 p.1 * f.1 p.1), integral_prod _ i] at this
  --> this : … ≤ (∫ (x : Space) (y : Space), hk t (nd (x, y).1 (x, y).2) * (↑f (x, y).1 * ↑f (x, y).1)) + ∫ (x : Space) (y : Space), hk t (nd (x, y).1 (x, y).2) * (↑f (x, y).1 * ↑f (x, y).1)
  simp only [e] at this; /-> this : … ≤ (∫ (x : Space), ↑f x * ↑f x) + ∫ (x : Space), ↑f x * ↑f x -/ linarith

lemma bessel (f : NS) : Integrable (sp f f) ∧ ∫ p, sp f f p ≤ ON f f := by
  have h : ∀ n : ℕ, (0 : ℝ) < 1 / (n + 1) := fun n => by positivity
  refine fatou (fun n => (parseH (h n) f).1) (fun n p => mul_nonneg (exp_pos _).le (sp_pos _ _))
    (fun n => (parseH (h n) f).2.trans_le (schur (h n) f)) (.of_forall fun p => ?_)
  --> p : Space
  --> ⊢ Filter.Tendsto (fun x => rexp (-(1 / (↑x + 1)) * ps p) * sp f f p) Filter.atTop (nhds (sp f f p))
  simpa using (((tendsto_one_div_add_atTop_nhds_zero_nat (𝕜 := ℝ)).neg.mul_const (ps p)).rexp).mul_const (sp f f p)

def hs (n : ℕ) (w t : ℕ → ℝ) (s d : ℝ) : ℝ := ∑ k ∈ range n, w k * hk (t k + s) d
lemma GS.hs {t : ℕ → ℝ} (n w) (h : ∀ k, 0 < t k) : GS (hs n w t) := .sum n fun k => (GS.hk (h k)).cmul _
structure Mul' where
  c : ℝ
  n : ℕ
  w : ℕ → ℝ
  t : ℕ → ℝ
  c0 : 0 ≤ c
  t0 : ∀ k, 0 < t k
def Mul'.m (G : Mul') (s : ℝ) : ℝ := G.c + ∑ k ∈ range G.n, G.w k * exp (-G.t k * s)
def Mul'.N (G : Mul') : BF NS := G.c • ON + CN (hs G.n G.w G.t)
def Mul'.S (G : Mul') : BF SS := G.N.compl₁₂ toN toN
lemma Mul'.N_eq (G : Mul') (f g) : G.N f g = G.c * ON f g + ∑ k ∈ range G.n, G.w k * CN (fun s => hk (G.t k + s)) f g := by
  simp only [Mul'.N, LinearMap.add_apply, CN_eq (GS.hs _ _ G.t0), CN_eq (GS.hk (G.t0 _)), hs, sum_mul, mul_assoc]
  --> ⊢ ((G.c • ON) f) g + ∫ (p : Space × Space), ∑ x ∈ range G.n, G.w x * (hk (G.t x + 0) (nd p.1 p.2) * (↑f p.1 * ↑g p.2)) ∂volume.prod volume = G.c * (ON f) g + ∑ x ∈ range G.n, G.w x * ∫ (p : Space × Space), hk (G.t x + 0) (nd p.1 p.2) * (↑f p.1 * ↑g p.2) ∂volume.prod volume
  rw [integral_finset_sum _ fun k _ => ((GS.hk (G.t0 k)).bdd2.imul (f.2.2.mul_prod g.2.2)).const_mul _]
  --> ⊢ ((G.c • ON) f) g + ∑ i ∈ range G.n, ∫ (a : Space × Space), G.w i * (hk (G.t i + 0) (nd a.1 a.2) * (↑f a.1 * ↑g a.2)) ∂volume.prod volume = …
  simp [integral_const_mul]
lemma Mul'.parse (G : Mul') (f) : Integrable (fun p => G.m (ps p) * sp f f p) ∧
    ∫ p, G.m (ps p) * sp f f p = G.N f f - G.c * (ON f f - ∫ p, sp f f p) := by
  simp only [Mul'.m, add_mul, sum_mul, mul_assoc]
  --> ⊢ Integrable (fun p => G.c * sp f f p + ∑ x ∈ range G.n, G.w x * (rexp (-G.t x * ps p) * sp f f p)) volume ∧ ∫ (p : Space), G.c * sp f f p + ∑ x ∈ range G.n, G.w x * (rexp (-G.t x * ps p) * sp f f p) = …
  have i := fun k (_ : k ∈ range G.n) => (parseH (G.t0 k) f).1.const_mul (G.w k)
  --> i : ∀ k ∈ range G.n, Integrable (fun x => G.w k * (rexp (-G.t k * ps x) * sp f f x)) volume
  have j := (bessel f).1.const_mul G.c
  --> j : Integrable (fun x => G.c * sp f f x) volume
  refine ⟨j.add (integrable_finset_sum _ i), ?_⟩
  --> ⊢ ∫ (p : Space), G.c * sp f f p + ∑ x ∈ range G.n, G.w x * (rexp (-G.t x * ps p) * sp f f p) = (G.N f) f - G.c * ((ON f) f - ∫ (p : Space), sp f f p)
  rw [integral_add j (integrable_finset_sum _ i), integral_finset_sum _ i, G.N_eq]
  --> ⊢ (∫ (a : Space), G.c * sp f f a) + ∑ i ∈ range G.n, ∫ (a : Space), G.w i * (rexp (-G.t i * ps a) * sp f f a) = G.c * (ON f) f + ∑ k ∈ range G.n, G.w k * ((CN fun s => hk (G.t k + s)) f) f - …
  simp only [integral_const_mul, fun k => (parseH (G.t0 k) f).2]; /-> ⊢ (G.c * ∫ (a : Space), sp f f a) + ∑ x ∈ range G.n, G.w x * ((CN fun s => hk (G.t x + s)) f) f = … - G.c * ((ON f) f - ∫ (a : Space), sp f f a) -/ ring
lemma Mul'.mono {G H : Mul'} (h : ∀ s ≥ 0, G.m s ≤ H.m s) (f) : G.S f f ≤ H.S f f := by
  have := integral_mono (G.parse (toN f)).1 (H.parse (toN f)).1 fun p =>
    mul_le_mul_of_nonneg_right (h _ (ps_pos p)) (sp_pos _ _)
  --> this : ∫ (x : Space), G.m (ps x) * sp (toN f) (toN f) x ≤ ∫ (x : Space), H.m (ps x) * sp (toN f) (toN f) x
  simpa [(G.parse _).2, (H.parse _).2, (HP.parse _ _).2, Mul'.S] using this
lemma Mul'.invN (G : Mul') : Inv JN G.N := (ON_inv.smul _).add (CN_inv (.hs _ _ G.t0))
lemma Mul'.inv (G : Mul') : Inv JS G.S := fun f g => by simpa [Mul'.S, toN_JS] using G.invN _ _
lemma Mul'.symmN (G : Mul') (f g) : G.N f g = G.N g f := by
  simp [Mul'.N, CN_symm (.hs _ _ G.t0) f, ON_eq, mul_comm]
lemma Mul'.symm (G : Mul') (f g) : G.S f g = G.S g f := G.symmN _ _
lemma Mul'.gs (G : Mul') (a b) : G.S (gs a) (gs b) = G.c * a.ov b + hs G.n G.w G.t (a.t + b.t) (nd a.z b.z) := by
  rw [← CK_gs (.hs _ _ G.t0)]; /-> ⊢ (G.S (HP.gs a)) (HP.gs b) = G.c * a.ov b + ((CK (hs G.n G.w G.t)) (HP.gs a)) (HP.gs b) -/ simp [Mul'.S, Mul'.N, ov_gs, CK]

def KK (k c : ℝ) : BF SS := k • TT + c • ov
lemma KK_eq (k c f g) : KK k c f g = k * TT f g + c * ov f g := rfl
lemma KKPS {k c : ℝ} (a : 0 ≤ k) (b : 0 ≤ c) : PS (KK k c) :=
  ⟨fun f g => by simp only [KK_eq, TTPS.symm f, ovPS.symm f],
    fun f => add_nonneg (mul_nonneg a (TTPS.pos f)) (mul_nonneg b (ovPS.pos f))⟩
lemma KK_inv (k c) : Inv JS (KK k c) := (TT_inv.smul _).add (ov_inv.smul _)

lemma Mul'.dual (G : Mul') {k c : ℝ} (h : ∀ s ≥ 0, 0 < G.m s ∧ 1 ≤ G.m s * (k * (2 * π) * s + c)) (f g) :
    2 * ON f (toN g) ≤ KK k c g g + G.N f f := by
  have a := HP.parse f g; have b := parseT g; have d := HP.parse (toN g) g; have e := G.parse f
  --> a : Integrable (sp f (toN g)) volume ∧ ∫ (p : Space), sp f (toN g) p = (ON f) (toN g)
  --> b : Integrable (fun p => 2 * π * ps p * sp (toN g) (toN g) p) volume ∧ ∫ (p : Space), 2 * π * ps p * sp (toN g) (toN g) p = (TT g) g
  --> d : Integrable (sp (toN g) (toN g)) volume ∧ ∫ (p : Space), sp (toN g) (toN g) p = (ON (toN g)) (toN g)
  --> e : Integrable (fun p => G.m (ps p) * sp f f p) volume ∧ ∫ (p : Space), G.m (ps p) * sp f f p = (G.N f) f - G.c * ((ON f) f - ∫ (p : Space), sp f f p)
  have := integral_mono (a.1.const_mul 2) (((b.1.const_mul k).add (d.1.const_mul c)).add e.1) fun p => by
    --> p : Space
    --> ⊢ 2 * sp f (toN g) p ≤ (((fun x => k * (2 * π * ps x * sp (toN g) (toN g) x)) + fun x => c * sp (toN g) (toN g) x) + fun p => G.m (ps p) * sp f f p) p
    obtain ⟨h0, h1⟩ := h _ (ps_pos p)
    --> h0 : 0 < G.m (ps p);  h1 : 1 ≤ G.m (ps p) * (k * (2 * π) * ps p + c)
    have h2 : sp f (toN g) p ≤ _ := re_inner_le_norm (𝕜 := ℂ) (ft f p) (ft (toN g) p)
    --> h2 : sp f (toN g) p ≤ ‖ft f p‖ * ‖ft (toN g) p‖
    simp only [Pi.add_apply, sp_self]
    --> ⊢ 2 * sp f (toN g) p ≤ k * (2 * π * ps p * ‖ft (toN g) p‖ ^ 2) + c * ‖ft (toN g) p‖ ^ 2 + G.m (ps p) * ‖ft f p‖ ^ 2
    refine le_of_mul_le_mul_left ?_ h0
    --> ⊢ G.m (ps p) * (2 * sp f (toN g) p) ≤ G.m (ps p) * (… + G.m (ps p) * ‖ft f p‖ ^ 2)
    nlinarith [sq_nonneg (G.m (ps p) * ‖ft f p‖ - ‖ft (toN g) p‖), mul_le_mul_of_nonneg_right h1 (sq_nonneg ‖ft (toN g) p‖),
      mul_le_mul_of_nonneg_left h2 h0.le]
  --> this : ∫ (x : Space), 2 * sp f (toN g) x ≤ ∫ (x : Space), (((fun x => k * (2 * π * ps x * sp (toN g) (toN g) x)) + fun x => c * sp (toN g) (toN g) x) + fun p => G.m (ps p) * sp f f p) x
  rw [integral_add' ((b.1.const_mul k).add (d.1.const_mul c)) e.1, integral_add' (b.1.const_mul k) (d.1.const_mul c)] at this
  --> this : ∫ (x : Space), 2 * sp f (toN g) x ≤ ((∫ (a : Space), k * (2 * π * ps a * sp (toN g) (toN g) a)) + ∫ (a : Space), c * sp (toN g) (toN g) a) + ∫ (a : Space), G.m (ps a) * sp f f a
  simp only [integral_const_mul, a.2, b.2, d.2, e.2, ON_ov] at this
  --> this : 2 * (ON f) (toN g) ≤ k * (TT g) g + c * (ov g) g + ((G.N f) f - G.c * ((ON f) f - ∫ (p : Space), sp f f p))
  rw [KK_eq]; /-> ⊢ 2 * (ON f) (toN g) ≤ k * (TT g) g + c * (ov g) g + (G.N f) f -/ linarith [mul_nonneg G.c0 (sub_nonneg.2 (bessel f).2)]
end

end HP
end

noncomputable section
open MeasureTheory Finset Real
namespace HP
def av (a b : ℝ) (f : ℝ → ℝ) : ℝ := (∫ x in a..b, f x) / (b - a)
@[fun_prop] lemma av_cont {α : Type*} [TopologicalSpace α] {F : α → ℝ → ℝ} (a b) (h : Continuous F.uncurry) :
    Continuous fun x => av a b fun y => F x y :=
  (intervalIntegral.continuous_parametric_intervalIntegral_of_continuous' h a b).div_const _
section
variable {a b c d : ℝ} {f g : ℝ → ℝ}
lemma av_add (f g : ℝ → ℝ) (hf : Continuous f) (hg : Continuous g) : av a b (fun x => f x + g x) = av a b f + av a b g := by
  rw [av, intervalIntegral.integral_add (hf.intervalIntegrable _ _) (hg.intervalIntegrable _ _), add_div]; /-> ⊢ (∫ (x : ℝ) in a..b, f x) / (b - a) + (∫ (x : ℝ) in a..b, g x) / (b - a) = av a b f + av a b g -/ rfl
lemma av_sub (f g : ℝ → ℝ) (hf : Continuous f) (hg : Continuous g) : av a b (fun x => f x - g x) = av a b f - av a b g := by
  rw [av, intervalIntegral.integral_sub (hf.intervalIntegrable _ _) (hg.intervalIntegrable _ _), sub_div]; /-> ⊢ (∫ (x : ℝ) in a..b, f x) / (b - a) - (∫ (x : ℝ) in a..b, g x) / (b - a) = av a b f - av a b g -/ rfl
lemma av_cmul (c) : av a b (fun x => c * f x) = c * av a b f := by simp [av, mul_div_assoc]
lemma av_const (h : a < b) (c) : av a b (fun _ => c) = c := by simp [av, (sub_pos.2 h).ne']
lemma av_mono (h : a < b) (l : ∀ x, f x ≤ g x) (hf : Continuous f := by fun_prop) (hg : Continuous g := by fun_prop) :
    av a b f ≤ av a b g :=
  div_le_div_of_nonneg_right (intervalIntegral.integral_mono h.le (hf.intervalIntegrable _ _) (hg.intervalIntegrable _ _) l) (sub_pos.2 h).le
lemma av_var (h : a < b) (f : ℝ → ℝ) (hf : Continuous f) :
    av a b (fun x => (f x - av a b f) ^ 2) = av a b (fun x => f x ^ 2) - av a b f ^ 2 := by
  have : ∀ x, (f x - av a b f) ^ 2 = f x ^ 2 - 2 * av a b f * f x + av a b f ^ 2 := fun x => by ring
  simp only [this]
  --> ⊢ (av a b fun x => f x ^ 2 - 2 * av a b f * f x + av a b f ^ 2) = (av a b fun x => f x ^ 2) - av a b f ^ 2
  rw [av_add, av_sub, av_cmul, av_const h]; /-> ⊢ (av a b fun x => f x ^ 2) - 2 * av a b f * av a b f + av a b f ^ 2 = (av a b fun x => f x ^ 2) - av a b f ^ 2 -/ ring
  --> ⊢ Continuous fun x => f x ^ 2
  all_goals fun_prop
lemma av_sq (h : a < b) (f : ℝ → ℝ) (hf : Continuous f) : av a b f ^ 2 ≤ av a b fun x => f x ^ 2 := by
  have := av_mono h fun x => sq_nonneg (f x - av a b f)
  --> this : (av a b fun x => 0) ≤ av a b fun x => (f x - av a b f) ^ 2
  rw [av_const h, av_var h f hf] at this; /-> this : 0 ≤ (av a b fun x => f x ^ 2) - av a b f ^ 2 -/ linarith
lemma av_swap (h : a < b) (k : c < d) (F : ℝ → ℝ → ℝ) (hF : Continuous F.uncurry) :
    av a b (fun x => av c d fun y => F x y) = av c d fun y => av a b fun x => F x y := by
  simp only [av, intervalIntegral.integral_div]; rw [div_right_comm]; congr 2
  --> ⊢ ∫ (x : ℝ) in a..b, ∫ (x_1 : ℝ) in c..d, F x x_1 = ∫ (x : ℝ) in c..d, ∫ (x_1 : ℝ) in a..b, F x_1 x
  simp only [intervalIntegral.integral_of_le h.le, intervalIntegral.integral_of_le k.le, ← integral_Icc_eq_integral_Ioc]
  --> ⊢ ∫ (x : ℝ) in Set.Icc a b, ∫ (x_1 : ℝ) in Set.Icc c d, F x x_1 ∂volume ∂volume = ∫ (x : ℝ) in Set.Icc c d, ∫ (x_1 : ℝ) in Set.Icc a b, F x_1 x ∂volume ∂volume
  refine integral_integral_swap ?_
  --> ⊢ Integrable (Function.uncurry F) ((volume.restrict (Set.Icc a b)).prod (volume.restrict (Set.Icc c d)))
  rw [Measure.prod_restrict]; /-> ⊢ Integrable (Function.uncurry F) ((volume.prod volume).restrict (Set.Icc a b ×ˢ Set.Icc c d)) -/ exact hF.continuousOn.integrableOn_compact (isCompact_Icc.prod isCompact_Icc)

def Pc (a b : ℝ) (f g : ℝ → ℝ) : Prop := av a b (fun x => f x ^ 2) ≤ av a b f ^ 2 + av a b g
lemma poin1 (h : a < b) (hd : ∀ x, HasDerivAt f (g x) x) (hg : Continuous g) {L} (hL : b - a ≤ 3.14 * L) :
    Pc a b f fun x => L ^ 2 * g x ^ 2 := by
  have hf : Continuous f := continuous_iff_continuousAt.2 fun x => (hd x).continuousAt
  have L0 : 0 < L := by linarith
  have ab := sub_pos.2 h
  --> ab : 0 < b - a
  suffices 0 ≤ av a b fun x => L ^ 2 * g x ^ 2 - (f x - av a b f) ^ 2 by
    --> this : 0 ≤ av a b fun x => L ^ 2 * g x ^ 2 - (f x - av a b f) ^ 2
    rw [av_sub _ _ (by fun_prop) (by fun_prop), av_var h f hf] at this; unfold Pc; /-> this : 0 ≤ (av a b fun x => L ^ 2 * g x ^ 2) - ((av a b fun x => f x ^ 2) - av a b f ^ 2)  ⊢ (av a b fun x => f x ^ 2) ≤ av a b f ^ 2 + av a b fun x => L ^ 2 * g x ^ 2 -/ linarith
  refine div_nonneg ?_ ab.le
  --> ⊢ 0 ≤ ∫ (x : ℝ) in a..b, (fun x => L ^ 2 * g x ^ 2 - (f x - av a b f) ^ 2) x
  set m := av a b f with hm
  --> ⊢ 0 ≤ ∫ (x : ℝ) in a..b, (fun x => L ^ 2 * g x ^ 2 - (f x - m) ^ 2) x
  set u := fun x => ∫ y in a..x, (f y - m) with hu
  have du : ∀ x, HasDerivAt u (f x - m) x := fun x => ((hf.sub continuous_const).integral_hasStrictDerivAt a x).hasDerivAt
  have ub : u b = 0 := by
    simp only [hu]; rw [intervalIntegral.integral_sub (hf.intervalIntegrable _ _) (by simp)]
    --> ⊢ (∫ (x : ℝ) in a..b, f x) - ∫ (x : ℝ) in a..b, m = 0
    simp only [intervalIntegral.integral_const, hm, av, smul_eq_mul]; field_simp; /-> ⊢ (∫ (x : ℝ) in a..b, f x) * (1 - 1) = 0 -/ ring
  set T := fun x => tan ((x - (a + b) / 2) / L) with hT
  have dT : ∀ x ∈ Set.Icc a b, HasDerivAt T ((1 + T x ^ 2) / L) x := fun x hx => by
    --> x : ℝ;  hx : x ∈ Set.Icc a b  ⊢ HasDerivAt T ((1 + T x ^ 2) / L) x
    have c : cos ((x - (a + b) / 2) / L) ≠ 0 := (cos_pos_of_mem_Ioo ⟨by
      --> ⊢ -(π / 2) < (x - (a + b) / 2) / L
      rw [lt_div_iff₀ L0]; nlinarith [pi_gt_d2, hx.1], by rw [div_lt_iff₀ L0]; nlinarith [pi_gt_d2, hx.2]⟩).ne'
    refine ((hasDerivAt_tan c).comp x (((hasDerivAt_id' x).sub_const ((a + b) / 2)).div_const L)).congr_deriv ?_
    --> ⊢ 1 / cos ((x - (a + b) / 2) / L) ^ 2 * (1 / L) = (1 + T x ^ 2) / L
    rw [← inv_one_add_tan_sq c]; /-> ⊢ 1 / (1 + tan ((x - (a + b) / 2) / L) ^ 2)⁻¹ * (1 / L) = (1 + T x ^ 2) / L -/ simp [hT, div_eq_mul_inv]
  have D := fun x hx => (du x).fun_mul ((((hd x).sub_const m).const_mul (-2)).fun_sub (((dT x hx).fun_mul (du x)).div_const L))
  --> D : ∀ x ∈ Set.Icc a b, HasDerivAt (fun i => u i * (-2 * (f i - m) - T i * u i / L)) ((f x - m) * (-2 * (f x - m) - T x * u x / L) + u x * (-2 * g x - ((1 + T x ^ 2) / L * u x + T x * (f x - m)) / L)) x
  refine le_trans ?_ (intervalIntegral.sub_le_integral_of_hasDeriv_right_of_le h.le
    (fun x hx => (D x hx).continuousAt.continuousWithinAt) (fun x hx => (D x (Set.Ioo_subset_Icc_self hx)).hasDerivWithinAt)
    (Continuous.integrableOn_Icc (by fun_prop)) fun x _ => ?_)
  --> ⊢ 0 ≤ u b * (-2 * (f b - m) - T b * u b / L) - u a * (-2 * (f a - m) - T a * u a / L)
  · rw [ub]; /-> ⊢ 0 ≤ 0 * (-2 * (f b - m) - T b * 0 / L) - u a * (-2 * (f a - m) - T a * u a / L) -/ simp [hu]
  --> x : ℝ;  x✝ : x ∈ Set.Ioo a b
  --> ⊢ (f x - m) * (-2 * (f x - m) - T x * u x / L) + u x * (-2 * g x - ((1 + T x ^ 2) / L * u x + T x * (f x - m)) / L) ≤ L ^ 2 * g x ^ 2 - (f x - m) ^ 2
  · rw [← sub_nonneg]
    --> ⊢ 0 ≤ L ^ 2 * g x ^ 2 - (f x - m) ^ 2 - (… + …)
    refine (add_nonneg (sq_nonneg (L * g x + u x / L)) (sq_nonneg (f x - m + T x * u x / L))).trans_eq ?_
    --> ⊢ (L * g x + u x / L) ^ 2 + (f x - m + T x * u x / L) ^ 2 = …
    field_simp; /-> ⊢ (L ^ 2 * g x + u x) ^ 2 + (L * (f x - m) + u x * T x) ^ 2 = L ^ 2 * (L ^ 2 * g x ^ 2 - (f x - m) ^ 2) - (L * (f x - m) * (-(L * (f x - m) * 2) - u x * T x) + u x * (-(L ^ 2 * g x * 2) - (u x * (1 + T x ^ 2) + L * (f x - m) * T x))) -/ ring

lemma Pc.avg (h : a < b) (k : c < d) {F G : ℝ → ℝ → ℝ} (p : ∀ y, Pc a b (F · y) (G · y))
    (hF : Continuous F.uncurry := by fun_prop) (hG : Continuous G.uncurry := by fun_prop) :
    Pc a b (fun x => av c d fun y => F x y) fun x => av c d fun y => G x y := by
  simp only [Pc, ← sub_le_iff_le_add'] at p ⊢
  --> p : ∀ (y : ℝ), (av a b fun x => F x y ^ 2) - (av a b fun x => F x y) ^ 2 ≤ av a b fun x => G x y
  --> ⊢ (av a b fun x => (av c d fun y => F x y) ^ 2) - (av a b fun x => av c d fun y => F x y) ^ 2 ≤ av a b fun x => av c d fun y => G x y
  rw [← av_var h _ (by fun_prop), av_swap h k F hF, av_swap h k G hG]
  --> ⊢ (av a b fun x => ((av c d fun y => F x y) - av c d fun y => av a b fun x => F x y) ^ 2) ≤ av c d fun y => av a b fun x => G x y
  refine (av_mono h (g := fun x => av c d fun y => (F x y - av a b fun x => F x y) ^ 2) fun x => ?_).trans ?_
  --> x : ℝ  ⊢ … ≤ av c d fun y => (F x y - av a b fun x => F x y) ^ 2
  · rw [← av_sub _ _ (by fun_prop) (by fun_prop)]; /-> ⊢ (av c d fun x_1 => F x x_1 - av a b fun x => F x x_1) ^ 2 ≤ … -/ exact av_sq k _ (by fun_prop)
  --> ⊢ (av a b fun x => av c d fun y => (F x y - av a b fun x => F x y) ^ 2) ≤ av c d fun y => av a b fun x => G x y
  · rw [av_swap h k _ (by fun_prop)]
    --> ⊢ (av c d fun y => av a b fun x => (F x y - av a b fun x => F x y) ^ 2) ≤ av c d fun y => av a b fun x => G x y
    exact av_mono k fun y => (av_var h (F · y) (by fun_prop)).trans_le (p y)
end

def pt (x y z : ℝ) : Space := !₂[x, y, z]
@[fun_prop] lemma pt_cont {α : Type*} [TopologicalSpace α] {f g h : α → ℝ} (a : Continuous f) (b : Continuous g)
    (c : Continuous h) : Continuous fun x => pt (f x) (g x) (h x) := by unfold pt; /-> ⊢ Continuous fun x => !₂[f x, g x, h x] -/ fun_prop
lemma int3 {F : Space → ℝ} (i : Integrable F) : ∫ x, F x = ∫ x, ∫ y, ∫ z, F (pt x y z) := by
  let e : ℝ × ℝ × ℝ ≃ᵐ Space := (((MeasurableEquiv.refl ℝ).prodCongr MeasurableEquiv.finTwoArrow.symm).trans
    (MeasurableEquiv.piFinSuccAbove (fun _ : Fin 3 => ℝ) 0).symm).trans (MeasurableEquiv.toLp 2 _)
  have m : MeasurePreserving e (volume.prod (volume.prod volume)) volume := (PiLp.volume_preserving_toLp (Fin 3)).comp
    ((volume_preserving_piFinSuccAbove (fun _ : Fin 3 => ℝ) 0).symm.comp ((MeasurePreserving.id _).prod (volume_preserving_finTwoArrow ℝ).symm))
  have j : Integrable (fun x => F (e x)) _ := m.integrable_comp_of_integrable i
  --> j : Integrable (fun x => F (e x)) (volume.prod (volume.prod volume))
  rw [← m.integral_comp', integral_prod _ j]
  --> ⊢ ∫ (x : ℝ), ∫ (y : ℝ × ℝ), F (e (x, y)) ∂volume.prod volume = ∫ (x : ℝ) (y : ℝ) (z : ℝ), F (pt x y z)
  refine integral_congr_ae (j.prod_right_ae.mono fun x h => (integral_prod _ h).trans ?_)
  --> x : ℝ;  h : Integrable (fun y => F (e (x, y))) (volume.prod volume)
  --> ⊢ ∫ (x_1 : ℝ) (y : ℝ), F (e (x, x_1, y)) = (fun x => ∫ (y : ℝ) (z : ℝ), F (pt x y z)) x
  congr with y; congr with z; congr 1; ext k; /-> y z : ℝ;  k : Fin 3  ⊢ (e (x, y, z)).ofLp k = (pt x y z).ofLp k -/ fin_cases k <;> rfl

def ind (a b x : ℝ) : ℝ := if a < x ∧ x ≤ b then 1 else 0
lemma int_ind {a b : ℝ} (h : a ≤ b) (f : ℝ → ℝ) : ∫ x, ind a b x * f x = ∫ x in a..b, f x := by
  rw [intervalIntegral.integral_of_le h, ← integral_indicator measurableSet_Ioc]
  --> ⊢ ∫ (x : ℝ), ind a b x * f x = ∫ (x : ℝ), (Set.Ioc a b).indicator f x ∂volume
  congr with x; /-> x : ℝ  ⊢ ind a b x * f x = (Set.Ioc a b).indicator f x -/ simp [ind, Set.indicator]
structure Bx where
  a : ℕ → ℝ
  b : ℕ → ℝ
def Bx.mem (B : Bx) (x : Space) : Prop := ∀ k : Fin 3, B.a k < x k ∧ x k ≤ B.b k
def Bx.f (B : Bx) (x : Space) : ℝ := ∏ k : Fin 3, ind (B.a k) (B.b k) (x k)
open Classical in
lemma Bx.f_eq (B : Bx) (x) : B.f x = if B.mem x then 1 else 0 := by simp [Bx.f, ind, prod_ite_zero, Bx.mem]; /-> ⊢ (if ∀ (i : Fin 3), B.a ↑i < x.ofLp i ∧ x.ofLp i ≤ B.b ↑i then 1 else 0) = if ∀ (i : Fin 3), B.a ↑i < x.ofLp i ∧ x.ofLp i ≤ B.b ↑i then 1 else 0 -/ congr
lemma ind_int (a b) : Integrable (ind a b) :=
  ((integrableOn_const (s := Set.Ioc a b) (C := (1 : ℝ)) (by simp)).integrable_indicator measurableSet_Ioc).congr
    (.of_forall fun x => by simp [ind, Set.indicator])
def Bx.N (B : Bx) : NS := ⟨B.f, ⟨Finset.measurable_prod _ fun k _ =>
    Measurable.comp (g := ind _ _) (Measurable.ite measurableSet_Ioc measurable_const measurable_const) (by fun_prop),
    1, fun x => by rw [B.f_eq]; /-> ⊢ |if B.mem x then 1 else 0| ≤ 1 -/ split_ifs <;> simp⟩,
  (PiLp.volume_preserving_ofLp (Fin 3)).integrable_comp_of_integrable
    (Integrable.fintype_prod (f := fun k : Fin 3 => ind (B.a k) (B.b k)) fun _ => ind_int _ _)⟩
def Bx.ok (B : Bx) : Prop := ∀ k < 3, B.a k < B.b k
def Bx.vol (B : Bx) : ℝ := ∏ k ∈ range 3, (B.b k - B.a k)
lemma Bx.vol_pos {B : Bx} (h : B.ok) : 0 < B.vol := prod_pos fun k hk => sub_pos.2 (h k (mem_range.1 hk))
lemma Bx.int {B : Bx} (h : B.ok) {F : Space → ℝ} (i : Integrable F) : ∫ x, B.f x * F x =
    B.vol * av (B.a 0) (B.b 0) fun x => av (B.a 1) (B.b 1) fun y => av (B.a 2) (B.b 2) fun z => F (pt x y z) := by
  have e : ∀ k < 3, ∀ f, ∫ x, ind (B.a k) (B.b k) x * f x = (B.b k - B.a k) * av (B.a k) (B.b k) f := fun k hk f => by
    --> k : ℕ;  hk : k < 3;  f : ℝ → ℝ
    --> ⊢ ∫ (x : ℝ), ind (B.a k) (B.b k) x * f x = (B.b k - B.a k) * av (B.a k) (B.b k) f
    rw [int_ind (h k hk).le, av, mul_div_cancel₀ _ (sub_pos.2 (h k hk)).ne']
  have : ∀ x y z, B.f (pt x y z) = ind (B.a 0) (B.b 0) x * ind (B.a 1) (B.b 1) y * ind (B.a 2) (B.b 2) z :=
    fun _ _ _ => Fin.prod_univ_three _
  refine (int3 (F := fun x => B.f x * F x) (B.N.2.1.imul i)).trans ?_
  --> ⊢ ∫ (x : ℝ) (y : ℝ) (z : ℝ), B.f (pt x y z) * F (pt x y z) = …
  simp only [this, mul_assoc, integral_const_mul, e 0 (by norm_num), e 1 (by norm_num), e 2 (by norm_num), av_cmul,
    Bx.vol, prod_range_succ, prod_range_zero, one_mul]

def gr2 (f : SS) : SS := ∑ k, sm (DD k f) (DD k f)
lemma gr2_eq (f x) : gr2 f x = DD 0 f x ^ 2 + DD 1 f x ^ 2 + DD 2 f x ^ 2 := by simp [gr2, Fin.sum_univ_three, sm_eq, sq]
lemma gr2_int (f) : ∫ x, gr2 f x = 2 * TT f f := by
  simp only [gr2, SchwartzMap.sum_apply]
  --> ⊢ ∫ (x : Space), ∑ i, ((sm ((DD i) f)) ((DD i) f)) x = 2 * (TT f) f
  rw [integral_finset_sum _ fun _ _ => SchwartzMap.integrable _]; /-> ⊢ ∑ i, ∫ (a : Space), ((sm ((DD i) f)) ((DD i) f)) a = 2 * (TT f) f -/ simp [TT_eq, ov_eq, sm_eq]

lemma Bx.poin {B : Bx} (h : B.ok) {L : ℝ} (hL : ∀ k < 3, B.b k - B.a k ≤ 3.14 * L) (f : SS) :
    ON B.N (toN (sm f f)) ≤ ON B.N (toN f) ^ 2 / B.vol + ON B.N (toN (L ^ 2 • gr2 f)) := by
  have e := fun g : SS => (ON_eq B.N (toN g)).trans (B.int h g.integrable)
  --> e : ∀ (g : SS), (ON B.N) (toN g) = B.vol * av (B.a 0) (B.b 0) fun x => av (B.a 1) (B.b 1) fun y => av (B.a 2) (B.b 2) fun z => ↑(toN g) (pt x y z)
  have v := B.vol_pos h
  --> v : 0 < B.vol
  have : ∀ x : ℝ, (B.vol * x) ^ 2 / B.vol = B.vol * x ^ 2 := fun x => by field_simp
  rw [e, e, e, this, ← mul_add]; refine mul_le_mul_of_nonneg_left ?_ v.le
  --> ⊢ (av (B.a 0) (B.b 0) fun x => av (B.a 1) (B.b 1) fun y => av (B.a 2) (B.b 2) fun z => ↑(toN ((sm f) f)) (pt x y z)) ≤ (av (B.a 0) (B.b 0) fun x => av (B.a 1) (B.b 1) fun y => av (B.a 2) (B.b 2) fun z => ↑(toN f) (pt x y z)) ^ 2 + av (B.a 0) (B.b 0) fun x => av (B.a 1) (B.b 1) fun y => av (B.a 2) (B.b 2) fun z => ↑(toN (L ^ 2 • gr2 f)) (pt x y z)
  have k2 : ∀ g : SS, (toN g).1 = g := fun _ => rfl
  simp only [k2, sm_eq, ← sq]
  --> ⊢ (av (B.a 0) (B.b 0) fun x => av (B.a 1) (B.b 1) fun y => av (B.a 2) (B.b 2) fun z => f (pt x y z) ^ 2) ≤ (av (B.a 0) (B.b 0) fun x => av (B.a 1) (B.b 1) fun y => av (B.a 2) (B.b 2) fun z => f (pt x y z)) ^ 2 + av (B.a 0) (B.b 0) fun x => av (B.a 1) (B.b 1) fun y => av (B.a 2) (B.b 2) fun z => (L ^ 2 • gr2 f) (pt x y z)
  have h0 := h 0 (by norm_num); have h1 := h 1 (by norm_num); have h2 := h 2 (by norm_num)
  --> h0 : B.a 0 < B.b 0;  h1 : B.a 1 < B.b 1;  h2 : B.a 2 < B.b 2
  have P : ∀ (k : Fin 3) (c : ℝ → Space), (∀ t, c t = c 0 + t • ee k) →
      Pc (B.a k) (B.b k) (fun t => f (c t)) fun t => L ^ 2 * DD k f (c t) ^ 2 := fun k c hc => by
    --> k : Fin 3;  c : ℝ → Space;  hc : ∀ (t : ℝ), c t = c 0 + t • ee k
    --> ⊢ Pc (B.a ↑k) (B.b ↑k) (fun t => f (c t)) fun t => L ^ 2 * ((DD k) f) (c t) ^ 2
    rw [funext hc]; /-> ⊢ Pc (B.a ↑k) (B.b ↑k) (fun t => f ((fun x => c 0 + x • ee k) t)) fun t => L ^ 2 * ((DD k) f) ((fun x => c 0 + x • ee k) t) ^ 2 -/ exact poin1 (h k k.2) (DD_has k f _) (by fun_prop) (hL k k.2)
  have px := fun y z => P 0 (pt · y z) fun t => by ext k; /-> y z t : ℝ;  k : Fin 3  ⊢ (pt t y z).ofLp k = (pt 0 y z + t • ee 0).ofLp k -/ fin_cases k <;> simp [pt, ee]
  --> px : ∀ (y z : ℝ), Pc (B.a ↑0) (B.b ↑0) (fun t => f (pt t y z)) fun t => L ^ 2 * ((DD 0) f) (pt t y z) ^ 2
  have py := fun x z => P 1 (pt x · z) fun t => by ext k; /-> x z t : ℝ;  k : Fin 3  ⊢ (pt x t z).ofLp k = (pt x 0 z + t • ee 1).ofLp k -/ fin_cases k <;> simp [pt, ee]
  --> py : ∀ (x z : ℝ), Pc (B.a ↑1) (B.b ↑1) (fun t => f (pt x t z)) fun t => L ^ 2 * ((DD 1) f) (pt x t z) ^ 2
  have pz := fun x y => P 2 (pt x y ·) fun t => by ext k; /-> x y t : ℝ;  k : Fin 3  ⊢ (pt x y t).ofLp k = (pt x y 0 + t • ee 2).ofLp k -/ fin_cases k <;> simp [pt, ee]
  --> pz : ∀ (x y : ℝ), Pc (B.a ↑2) (B.b ↑2) (fun t => f (pt x y t)) fun t => L ^ 2 * ((DD 2) f) (pt x y t) ^ 2
  change ∀ y z, Pc (B.a 0) (B.b 0) _ _ at px
  --> px : ∀ (y z : ℝ), Pc (B.a 0) (B.b 0) (fun t => f (pt t y z)) fun t => L ^ 2 * ((DD 0) f) (pt t y z) ^ 2
  change ∀ y z, Pc (B.a 1) (B.b 1) _ _ at py
  --> py : ∀ (y z : ℝ), Pc (B.a 1) (B.b 1) (fun t => f (pt y t z)) fun t => L ^ 2 * ((DD 1) f) (pt y t z) ^ 2
  change ∀ y z, Pc (B.a 2) (B.b 2) _ _ at pz
  --> pz : ∀ (y z : ℝ), Pc (B.a 2) (B.b 2) (fun t => f (pt y z t)) fun t => L ^ 2 * ((DD 2) f) (pt y z t) ^ 2
  have qx := Pc.avg h0 h1 fun y => Pc.avg h0 h2 (px y)
  --> qx : Pc (B.a 0) (B.b 0) (fun x => av (B.a 1) (B.b 1) fun y => av (B.a 2) (B.b 2) fun y_1 => f (pt x y y_1)) fun x => av (B.a 1) (B.b 1) fun y => av (B.a 2) (B.b 2) fun y_1 => L ^ 2 * ((DD 0) f) (pt x y y_1) ^ 2
  have qy := fun x => Pc.avg h1 h2 (py x)
  --> qy : ∀ (x : ℝ), Pc (B.a 1) (B.b 1) (fun x_1 => av (B.a 2) (B.b 2) fun y => f (pt x x_1 y)) fun x_1 => av (B.a 2) (B.b 2) fun y => L ^ 2 * ((DD 1) f) (pt x x_1 y) ^ 2
  simp only [Pc] at qx qy pz
  --> pz : ∀ (y z : ℝ), (av (B.a 2) (B.b 2) fun x => f (pt y z x) ^ 2) ≤ (av (B.a 2) (B.b 2) fun t => f (pt y z t)) ^ 2 + av (B.a 2) (B.b 2) …
  --> qx : (av (B.a 0) (B.b 0) fun x => (av (B.a 1) (B.b 1) …) ^ 2) ≤ (av (B.a 0) (B.b 0) fun x => av (B.a 1) (B.b 1) fun y => av (B.a 2) (B.b 2) fun y_1 => f (pt x y y_1)) ^ 2 + av (B.a 0) (B.b 0) …
  --> qy : ∀ (x : ℝ), (av (B.a 1) (B.b 1) fun x_1 => (av (B.a 2) (B.b 2) fun y => f (pt x x_1 y)) ^ 2) ≤ (av (B.a 1) (B.b 1) fun x_1 => …) ^ 2 + av (B.a 1) (B.b 1) …
  have ry := av_mono h0 qy
  --> ry : (av (B.a 0) (B.b 0) fun x => av (B.a 1) (B.b 1) fun x_1 => (av (B.a 2) (B.b 2) fun y => f (pt x x_1 y)) ^ 2) ≤ av (B.a 0) (B.b 0) fun x => (av (B.a 1) (B.b 1) fun x_1 => av (B.a 2) (B.b 2) fun y => f (pt x x_1 y)) ^ 2 + av (B.a 1) (B.b 1) fun x_1 => av (B.a 2) (B.b 2) fun y => L ^ 2 * ((DD 1) f) (pt x x_1 y) ^ 2
  have rz := av_mono h0 fun x => av_mono h1 (pz x)
  --> rz : (av (B.a 0) (B.b 0) fun x => av (B.a 1) (B.b 1) fun x_1 => av (B.a 2) (B.b 2) fun x_2 => f (pt x x_1 x_2) ^ 2) ≤ av (B.a 0) (B.b 0) fun x => av (B.a 1) (B.b 1) fun x_1 => (av (B.a 2) (B.b 2) fun t => f (pt x x_1 t)) ^ 2 + av (B.a 2) (B.b 2) fun t => L ^ 2 * ((DD 2) f) (pt x x_1 t) ^ 2
  have k : ∀ x, (L ^ 2 • gr2 f) x = L ^ 2 * gr2 f x := fun _ => rfl
  simp only [k, gr2_eq, mul_add]
  --> ⊢ … ≤ … + av (B.a 0) (B.b 0) fun x => av (B.a 1) (B.b 1) fun y => av (B.a 2) (B.b 2) fun z => L ^ 2 * ((DD 0) f) (pt x y z) ^ 2 + L ^ 2 * ((DD 1) f) (pt x y z) ^ 2 + L ^ 2 * ((DD 2) f) (pt x y z) ^ 2
  have A2 : ∀ {a b c d} (F G : ℝ → ℝ → ℝ), Continuous F.uncurry → Continuous G.uncurry → (av a b fun x => av c d fun y => F x y + G x y) =
      (av a b fun x => av c d fun y => F x y) + av a b fun x => av c d fun y => G x y := fun F G _ _ => by
    --> F G : ℝ → ℝ → ℝ;  x✝¹ : Continuous (Function.uncurry F);  x✝ : Continuous (Function.uncurry G)
    --> ⊢ (av a✝ b✝ fun x => av c✝ d✝ fun y => F x y + G x y) = (av a✝ b✝ fun x => av c✝ d✝ fun y => F x y) + av a✝ b✝ fun x => av c✝ d✝ fun y => G x y
    rw [← av_add _ _ (by fun_prop) (by fun_prop)]; congr with x; /-> x : ℝ  ⊢ (av c✝ d✝ fun y => F x y + G x y) = (av c✝ d✝ fun y => F x y) + av c✝ d✝ fun y => G x y -/ rw [av_add] <;> fun_prop
  simp (disch := fun_prop) only [av_add]
  --> ⊢ … ≤ … + av (B.a 0) (B.b 0) fun x => av (B.a 1) (B.b 1) fun y => ((av (B.a 2) (B.b 2) fun x_1 => L ^ 2 * ((DD 0) f) (pt x y x_1) ^ 2) + av (B.a 2) (B.b 2) fun x_1 => L ^ 2 * ((DD 1) f) (pt x y x_1) ^ 2) + av (B.a 2) (B.b 2) fun x_1 => L ^ 2 * ((DD 2) f) (pt x y x_1) ^ 2
  rw [av_add _ _ (by fun_prop) (by fun_prop)] at ry
  --> ry : … ≤ (av (B.a 0) (B.b 0) fun x => …) + av (B.a 0) (B.b 0) fun x => …
  rw [A2 _ _ (by fun_prop) (by fun_prop)] at rz ⊢
  --> rz : … ≤ (av (B.a 0) (B.b 0) fun x => av (B.a 1) (B.b 1) fun y => (av (B.a 2) (B.b 2) fun t => f (pt x y t)) ^ 2) + av (B.a 0) (B.b 0) fun x => av (B.a 1) (B.b 1) fun y => av (B.a 2) (B.b 2) fun t => L ^ 2 * ((DD 2) f) (pt x y t) ^ 2
  --> ⊢ … ≤ … + ((av (B.a 0) (B.b 0) fun x => av (B.a 1) (B.b 1) fun y => … + …) + av (B.a 0) (B.b 0) fun x => av (B.a 1) (B.b 1) fun y => …)
  rw [A2 _ _ (by fun_prop) (by fun_prop)]
  --> ⊢ … ≤ … + (((av (B.a 0) (B.b 0) fun x => av (B.a 1) (B.b 1) fun y => av (B.a 2) (B.b 2) …) + av (B.a 0) (B.b 0) fun x => av (B.a 1) (B.b 1) fun y => …) + …)
  linarith

lemma box_bound {n : ℕ} {B : ℕ → Bx} {w L : ℕ → ℝ} {W : Space → ℝ} {k c : ℝ} (k0 : 0 ≤ k) (hW : Bdd W)
    (hB : ∀ i < n, (B i).ok ∧ (∀ d < 3, (B i).b d - (B i).a d ≤ 3.14 * L i) ∧ 0 ≤ w i ∧ w i * L i ^ 2 ≤ k / 2)
    (cov : ∀ x, ∑ i ∈ range n, ((B i).f x + (B i).f (fl x)) ≤ 1)
    (ub : ∀ᵐ x, W x ≤ c + ∑ i ∈ range n, w i * ((B i).f x + (B i).f (fl x))) (f : SS) :
    ∫ x, W x * (f x * f x) ≤ k * TT f f + c * ov f f +
      ∑ i ∈ range n, w i / (B i).vol * (ON (B i).N (toN f) ^ 2 + ON (JN (B i).N) (toN f) ^ 2) := by
  have ev : ∀ (w : ℕ → ℝ) x, (lc n w fun i => (B i).N + JN (B i).N).1 x = ∑ i ∈ range n, w i * ((B i).f x + (B i).f (fl x)) :=
    fun w x => by simp [lc, JN_eq, Bx.N, mul_add]
  have i := fun (b : NS) (g : SS) => b.2.1.imul (g.integrable (μ := volume))
  --> i : ∀ (b : ↥NS) (g : SS), Integrable (fun x => ↑b x * g x) volume
  have a1 : ∫ x, W x * (f x * f x) ≤ c * ov f f + ON (lc n w fun i => (B i).N + JN (B i).N) (toN (sm f f)) := by
    rw [ON_eq, ov_eq, toN_eq, ← integral_const_mul, ← integral_add ((f.imul f).const_mul c) (i _ _)]
    --> ⊢ ∫ (x : Space), W x * (f x * f x) ≤ ∫ (a : Space), c * (f a * f a) + ↑… a * ((sm f) f) a
    refine integral_mono_ae (hW.imul (f.imul f)) (((f.imul f).const_mul c).add (i _ _)) (ub.mono fun x h => ?_)
    --> x : Space;  h : W x ≤ c + ∑ i ∈ range n, w i * ((B i).f x + (B i).f (fl x))
    --> ⊢ (fun x => W x * (f x * f x)) x ≤ (fun a => …) x
    simp only [ev, sm_eq, ← add_mul]; /-> ⊢ W x * (f x * f x) ≤ (c + ∑ i ∈ range n, w i * ((B i).f x + (B i).f (fl x))) * (f x * f x) -/ exact mul_le_mul_of_nonneg_right h (mul_self_nonneg _)
  have g0 : ∀ f x, 0 ≤ gr2 f x := fun f x => by rw [gr2_eq]; /-> a1 : ∫ (x : Space), W x * (f✝ x * f✝ x) ≤ c * (ov f✝) f✝ + … (toN ((sm f✝) f✝));  x : Space  ⊢ 0 ≤ ((DD 0) f) x ^ 2 + ((DD 1) f) x ^ 2 + ((DD 2) f) x ^ 2 -/ positivity
  have mv : ∀ b g, ON (JN b) (toN g) = ON b (toN (JS g)) := fun b g => by rw [← ON_inv, JN_JN, toN_JS]
  have gJ : JS (gr2 f) = gr2 (JS f) := by ext x; /-> x : Space  ⊢ (JS (gr2 f)) x = (gr2 (JS f)) x -/ simp [JS_eq, gr2_eq, DD_JS]
  have a2 : ON (lc n (fun _ => 1) fun i => (B i).N + JN (B i).N) (toN (gr2 f)) ≤ 2 * TT f f := by
    rw [ON_eq, ← gr2_int]
    --> ⊢ ∫ (x : Space), ↑… x * ↑(toN (gr2 f)) x ≤ ∫ (x : Space), (gr2 f) x
    exact integral_mono (i _ _) (gr2 f).integrable fun x => mul_le_of_le_one_left (g0 f x) (by simpa only [ev, one_mul] using cov x)
  --> a2 : (ON (lc n (fun x => 1) fun i => (B i).N + JN (B i).N)) (toN (gr2 f)) ≤ 2 * (TT f) f
  have a3 : ∀ i < n, ∀ f, w i * ON (B i).N (toN (sm f f)) ≤ w i / (B i).vol * ON (B i).N (toN f) ^ 2 + k / 2 * ON (B i).N (toN (gr2 f)) := by
    intro i hi f
    --> a1 : ∫ (x : Space), W x * (f✝ x * f✝ x) ≤ c * (ov f✝) f✝ + … (toN ((sm f✝) f✝))
    --> gJ : JS (gr2 f✝) = gr2 (JS f✝)
    --> a2 : (ON (lc n (fun x => 1) fun i => (B i).N + JN (B i).N)) (toN (gr2 f✝)) ≤ 2 * (TT f✝) f✝;  i : ℕ
    --> hi : i < n
    obtain ⟨o, l, w0, w1⟩ := hB i hi
    --> o : (B i).ok;  l : ∀ d < 3, (B i).b d - (B i).a d ≤ 3.14 * L i;  w0 : 0 ≤ w i
    --> w1 : w i * L i ^ 2 ≤ k / 2
    have p : 0 ≤ ON (B i).N (toN (gr2 f)) := by
      rw [ON_eq]; /-> ⊢ 0 ≤ ∫ (x : Space), ↑(B i).N x * ↑(toN (gr2 f)) x -/ exact integral_nonneg fun x => mul_nonneg (by simp only [Bx.N, Bx.f_eq]; split_ifs <;> simp) (g0 f x)
    have := mul_le_mul_of_nonneg_left (Bx.poin o l f) w0
    --> this : w i * (ON (B i).N) (toN ((sm f) f)) ≤ w i * ((ON (B i).N) (toN f) ^ 2 / (B i).vol + (ON (B i).N) (toN (L i ^ 2 • gr2 f)))
    simp only [map_smul, smul_eq_mul] at this
    --> this : w i * (ON (B i).N) (toN ((sm f) f)) ≤ w i * (… + L i ^ 2 * (ON (B i).N) (toN (gr2 f)))
    linear_combination this + mul_le_mul_of_nonneg_right w1 p
  have a4 := sum_rle fun i hi => add_le_add (a3 i hi f) (a3 i hi (JS f))
  --> a4 : ∑ i ∈ range n, (w i * (ON (B i).N) (toN ((sm f) f)) + w i * (ON (B i).N) (toN ((sm (JS f)) (JS f)))) ≤ ∑ i ∈ range n, (w i / (B i).vol * (ON (B i).N) (toN f) ^ 2 + k / 2 * (ON (B i).N) (toN (gr2 f)) + (w i / (B i).vol * (ON (B i).N) (toN (JS f)) ^ 2 + k / 2 * (ON (B i).N) (toN (gr2 (JS f)))))
  simp only [lc_l, LinearMap.map_add₂, mv, JS_sm, gJ, mul_add, one_mul, sum_add_distrib, ← mul_sum] at a1 a2 a4 ⊢
  --> a1 : ∫ (x : Space), W x * (f x * f x) ≤ c * (ov f) f + (∑ x ∈ range n, w x * (ON (B x).N) (toN ((sm f) f)) + ∑ x ∈ range n, w x * (ON (B x).N) (toN ((sm (JS f)) (JS f))))
  --> a2 : ∑ x ∈ range n, (ON (B x).N) (toN (gr2 f)) + ∑ x ∈ range n, (ON (B x).N) (toN (gr2 (JS f))) ≤ 2 * (TT f) f
  --> a4 : ∑ x ∈ range n, w x * (ON (B x).N) (toN ((sm f) f)) + ∑ x ∈ range n, w x * (ON (B x).N) (toN ((sm (JS f)) (JS f))) ≤ ∑ x ∈ range n, w x / (B x).vol * (ON (B x).N) (toN f) ^ 2 + k / 2 * ∑ i ∈ range n, (ON (B i).N) (toN (gr2 f)) + (∑ x ∈ range n, w x / (B x).vol * (ON (B x).N) (toN (JS f)) ^ 2 + k / 2 * ∑ i ∈ range n, (ON (B i).N) (toN (gr2 (JS f))))
  --> ⊢ ∫ (x : Space), W x * (f x * f x) ≤ k * (TT f) f + c * (ov f) f + (∑ x ∈ range n, w x / (B x).vol * (ON (B x).N) (toN f) ^ 2 + ∑ x ∈ range n, w x / (B x).vol * (ON (B x).N) (toN (JS f)) ^ 2)
  linarith [mul_le_mul_of_nonneg_left a2 k0]

def E1 (k u : ℝ) : ℝ := Numerics.erf (k * u) / 2
def E2 (k u : ℝ) : ℝ := u * E1 k u + exp (-(k * u) ^ 2) / (2 * √π * k)
lemma E1_has (k u) : HasDerivAt (E1 k) (k / √π * exp (-(k * u) ^ 2)) u := by
  have := ((Continuous.integral_hasStrictDerivAt (f := fun t : ℝ => exp (-t ^ 2)) (by fun_prop) 0 (k * u)).hasDerivAt.comp u
    ((hasDerivAt_id' u).const_mul k))
  --> this : HasDerivAt ((fun u => ∫ (x : ℝ) in 0..u, rexp (-x ^ 2)) ∘ HMul.hMul k) (rexp (-(k * u) ^ 2) * (k * 1)) u
  exact ((this.const_mul (2 / √π)).div_const 2).congr_deriv (by ring)
@[fun_prop] lemma E1_cont (k) : Continuous (E1 k) := continuous_iff_continuousAt.2 fun x => (E1_has k x).continuousAt
lemma E2_has {k} (h : 0 < k) (u) : HasDerivAt (E2 k) (E1 k u) u := by
  have i := hasDerivAt_id' u
  --> i : HasDerivAt (fun x => x) 1 u
  refine ((i.fun_mul (E1_has k u)).fun_add ((((i.const_mul k).fun_pow 2).fun_neg.exp).div_const (2 * √π * k))).congr_deriv ?_
  --> ⊢ 1 * E1 k u + u * (k / √π * rexp (-(k * u) ^ 2)) + rexp (-(k * u) ^ 2) * -(↑2 * (k * u) ^ (2 - 1) * (k * 1)) / (2 * √π * k) = E1 k u
  have := sqrt_pos.2 pi_pos
  --> this : 0 < √π
  norm_num; field_simp; /-> ⊢ E1 k u * √π + u * k * rexp (-(u ^ 2 * k ^ 2)) + -(u * k * rexp (-(u ^ 2 * k ^ 2))) = E1 k u * √π -/ ring
lemma Bx.sep {B : Bx} (h : B.ok) (g : Fin 3 → ℝ → ℝ) :
    ∫ x : Space, (∏ k, g k (x k)) * B.N.1 x = ∏ k : Fin 3, ∫ x in B.a k..B.b k, g k x := by
  simp only [Bx.N, Bx.f, ← prod_mul_distrib, mul_comm (g _ _)]
  --> ⊢ ∫ (x : Space), ∏ x_1, ind (B.a ↑x_1) (B.b ↑x_1) (x.ofLp x_1) * g x_1 (x.ofLp x_1) = …
  rw [← (PiLp.volume_preserving_toLp (Fin 3)).integral_comp (MeasurableEquiv.toLp 2 _).measurableEmbedding]
  --> ⊢ ∫ (x : Fin 3 → ℝ), ∏ x_1, ind (B.a ↑x_1) (B.b ↑x_1) ((WithLp.toLp 2 x).ofLp x_1) * g x_1 ((WithLp.toLp 2 x).ofLp x_1) ∂volume = …
  exact (integral_fintype_prod_volume_eq_prod fun (k : Fin 3) x => ind (B.a k) (B.b k) x * g k x).trans
    (prod_congr rfl fun k _ => int_ind (h k k.2).le _)
lemma Bx.hk {B : Bx} (h : B.ok) {t} (t0 : 0 < t) (z : Space) :
    ∫ x, hk t (nd x z) * B.N.1 x = ∏ k : Fin 3, (E1 √(π / t) (B.b k - z k) - E1 √(π / t) (B.a k - z k)) := by
  have : ∀ x, HP.hk t (nd x z) = ∏ k : Fin 3, √(π / t) / √π * exp (-(√(π / t) * (x k - z k)) ^ 2) := fun x => by
    --> x : Space  ⊢ HP.hk t (nd x z) = ∏ k, √(π / t) / √π * rexp (-(√(π / t) * (x.ofLp k - z.ofLp k)) ^ 2)
    have : √(π / t) / √π = √(1 / t) := by rw [← sqrt_div (by positivity)]; congr 1; /-> ⊢ π / t / π = 1 / t -/ field_simp
    rw [prod_mul_distrib, ← exp_sum, this, Fin.prod_univ_three, mul_self_sqrt (by positivity), HP.hk, mul_assoc, mul_comm]
    --> ⊢ 1 / t * √(1 / t) * rexp (nd x z * (1 / t)) = 1 / t * √(1 / t) * rexp (∑ x_1, -(√(π / t) * (x.ofLp x_1 - z.ofLp x_1)) ^ 2)
    congr 2; simp only [mul_pow, sq_sqrt (by positivity : 0 ≤ π / t), nd_eq, Fin.sum_univ_three]; /-> ⊢ -π * ((x.ofLp 0 - z.ofLp 0) ^ 2 + (x.ofLp 1 - z.ofLp 1) ^ 2 + (x.ofLp 2 - z.ofLp 2) ^ 2) * (1 / t) = -(π / t * (x.ofLp 0 - z.ofLp 0) ^ 2) + -(π / t * (x.ofLp 1 - z.ofLp 1) ^ 2) + -(π / t * (x.ofLp 2 - z.ofLp 2) ^ 2) -/ ring
  simp only [this]
  --> ⊢ ∫ (x : Space), (∏ x_1, √(π / t) / √π * rexp (-(√(π / t) * (x.ofLp x_1 - z.ofLp x_1)) ^ 2)) * ↑B.N x = ∏ x, (E1 (√(π / t)) (B.b ↑x - z.ofLp x) - E1 (√(π / t)) (B.a ↑x - z.ofLp x))
  refine (B.sep h fun k x => √(π / t) / √π * exp (-(√(π / t) * (x - z k)) ^ 2)).trans (prod_congr rfl fun k _ => ?_)
  --> k : Fin 3;  x✝ : k ∈ univ
  --> ⊢ ∫ (x : ℝ) in B.a ↑k..B.b ↑k, √(π / t) / √π * rexp (-(√(π / t) * (x - z.ofLp k)) ^ 2) = E1 (√(π / t)) (B.b ↑k - z.ofLp k) - E1 (√(π / t)) (B.a ↑k - z.ofLp k)
  exact intervalIntegral.integral_eq_sub_of_hasDerivAt (fun x _ => (E1_has _ _).comp_sub_const x (z k))
    (Continuous.intervalIntegrable (by fun_prop) _ _)
def ms (e k : ℕ) : ℝ := if e = 1 ∧ k < 2 then -1 else 1
def JE (e : ℕ) (f : NS) : NS := if e = 1 then JN f else f
lemma Bx.CN {A B : Bx} (a : A.ok) (b : B.ok) {t} (t0 : 0 < t) (e) : CN (fun s => HP.hk (t + s)) (JE e A.N) B.N =
    ∏ k ∈ range 3, ms e k * (E2 √(π / t) (B.b k - ms e k * A.a k) - E2 √(π / t) (B.b k - ms e k * A.b k) -
      E2 √(π / t) (B.a k - ms e k * A.a k) + E2 √(π / t) (B.a k - ms e k * A.b k)) := by
  rw [CN_it (.hk t0), prod_range]; simp only [add_zero, B.hk b t0]
  --> ⊢ ∫ (x : Space), (∏ x_1, (E1 (√(π / t)) (B.b ↑x_1 - x.ofLp x_1) - E1 (√(π / t)) (B.a ↑x_1 - x.ofLp x_1))) * ↑(JE e A.N) x = ∏ i, ms e ↑i * (E2 (√(π / t)) (B.b ↑i - ms e ↑i * A.a ↑i) - E2 (√(π / t)) (B.b ↑i - ms e ↑i * A.b ↑i) - E2 (√(π / t)) (B.a ↑i - ms e ↑i * A.a ↑i) + E2 (√(π / t)) (B.a ↑i - ms e ↑i * A.b ↑i))
  refine Eq.trans ?_ ((A.sep a fun k x => E1 √(π / t) (B.b k - ms e k * x) - E1 √(π / t) (B.a k - ms e k * x)).trans
    (prod_congr rfl fun k _ => ?_))
  --> ⊢ … = ∫ (x : Space), (∏ k, (E1 (√(π / t)) (B.b ↑k - ms e ↑k * x.ofLp k) - E1 (√(π / t)) (B.a ↑k - ms e ↑k * x.ofLp k))) * ↑A.N x
  · by_cases h : e = 1
    --> h : e = 1
    · rw [← int_fl]; simp only [JE, h, if_true, JN_eq, fl_fl]; /-> ⊢ ∫ (x : Space), (∏ x_1, (E1 (√(π / t)) (B.b ↑x_1 - (fl x).ofLp x_1) - E1 (√(π / t)) (B.a ↑x_1 - (fl x).ofLp x_1))) * ↑A.N x = ∫ (x : Space), (∏ x_1, (E1 (√(π / t)) (B.b ↑x_1 - ms 1 ↑x_1 * x.ofLp x_1) - E1 (√(π / t)) (B.a ↑x_1 - ms 1 ↑x_1 * x.ofLp x_1))) * ↑A.N x -/ simp [Fin.prod_univ_three, ms, fl]
    --> h : ¬e = 1
    · simp [JE, h, ms]
  --> k : Fin 3;  x✝ : k ∈ univ
  --> ⊢ ∫ (x : ℝ) in A.a ↑k..A.b ↑k, E1 (√(π / t)) (B.b ↑k - ms e ↑k * x) - E1 (√(π / t)) (B.a ↑k - ms e ↑k * x) = ms e ↑k * (E2 (√(π / t)) (B.b ↑k - ms e ↑k * A.a ↑k) - E2 (√(π / t)) (B.b ↑k - ms e ↑k * A.b ↑k) - E2 (√(π / t)) (B.a ↑k - ms e ↑k * A.a ↑k) + E2 (√(π / t)) (B.a ↑k - ms e ↑k * A.b ↑k))
  have s : ms e k * ms e k = 1 := by unfold ms; /-> ⊢ ((if e = 1 ∧ ↑k < 2 then -1 else 1) * if e = 1 ∧ ↑k < 2 then -1 else 1) = 1 -/ split_ifs <;> norm_num
  have D := fun c x => (E2_has (k := √(π / t)) (by positivity) _).comp x (((hasDerivAt_id' x).const_mul (ms e k)).const_sub c)
  --> D : ∀ (c x : ℝ), HasDerivAt (E2 √(π / t) ∘ fun x => c - ms e ↑k * x) (E1 (√(π / t)) (c - ms e ↑k * x) * -(ms e ↑k * 1)) x
  rw [intervalIntegral.integral_eq_sub_of_hasDerivAt (fun x _ => (((D (B.a k) x).fun_sub (D (B.b k) x)).const_mul (ms e k)).congr_deriv ?_)
    (Continuous.intervalIntegrable (by fun_prop) _ _)]
  --> ⊢ ms e ↑k * ((E2 √(π / t) ∘ fun x => B.a ↑k - ms e ↑k * x) (A.b ↑k) - (E2 √(π / t) ∘ fun x => B.b ↑k - ms e ↑k * x) (A.b ↑k)) - ms e ↑k * ((E2 √(π / t) ∘ fun x => B.a ↑k - ms e ↑k * x) (A.a ↑k) - (E2 √(π / t) ∘ fun x => B.b ↑k - ms e ↑k * x) (A.a ↑k)) = …
  · simp only [Function.comp]; /-> ⊢ ms e ↑k * (… - E2 (√(π / t)) (B.b ↑k - ms e ↑k * A.b ↑k)) - ms e ↑k * (E2 (√(π / t)) (B.a ↑k - ms e ↑k * A.a ↑k) - E2 (√(π / t)) (B.b ↑k - ms e ↑k * A.a ↑k)) = ms e ↑k * (E2 (√(π / t)) (B.b ↑k - ms e ↑k * A.a ↑k) - E2 (√(π / t)) (B.b ↑k - ms e ↑k * A.b ↑k) - E2 (√(π / t)) (B.a ↑k - ms e ↑k * A.a ↑k) + E2 (√(π / t)) (B.a ↑k - ms e ↑k * A.b ↑k)) -/ ring
  --> x : ℝ;  x✝ : x ∈ Set.uIcc (A.a ↑k) (A.b ↑k)
  --> ⊢ ms e ↑k * (… * -(ms e ↑k * 1) - E1 (√(π / t)) (B.b ↑k - ms e ↑k * x) * -(ms e ↑k * 1)) = E1 (√(π / t)) (B.b ↑k - ms e ↑k * x) - E1 (√(π / t)) (B.a ↑k - ms e ↑k * x)
  · linear_combination (E1 √(π / t) (B.b k - ms e k * x) - E1 √(π / t) (B.a k - ms e k * x)) * s

end HP
end

noncomputable section
open MeasureTheory Finset
namespace HP
lemma ip_cr' (s f u v) : ip u (cr s f v) = ip (an s f u) v := by rw [ipPS.symm, ip_cr, ipPS.symm]
def g1 (Ψ : V) (f g : SS) : ℝ := ∑ s, ip (an s f Ψ) (an s g Ψ)
def g2 (Ψ : V) (f g h k : SS) : ℝ := ∑ s, ∑ t, ip (an t g (an s f Ψ)) (an t k (an s h Ψ))
macro "car" "[" ts:Lean.Parser.Tactic.simpLemma,* "]" : tactic => `(tactic|
  simp only [g1, g2, Fin.sum_univ_two, ip_cr, ip_cr', an_cr, map_add, map_sub, map_neg, map_smul, LinearMap.add_apply,
    LinearMap.sub_apply, LinearMap.neg_apply, LinearMap.smul_apply, smul_eq_mul, if_true, if_false, zero_ne_one, one_ne_zero,
    zero_smul, zero_sub, $ts,*])
lemma lin_lc {E : Type*} [AddCommGroup E] [Module ℝ E] (F : E → ℝ) (a : ∀ u v, F (u + v) = F u + F v)
    (m : ∀ (c : ℝ) u, F (c • u) = c * F u) (n c v) : F (lc n c v) = ∑ i ∈ range n, c i * F (v i) := lc_r ⟨⟨F, a⟩, m⟩ n c v
def Orth (M : ℕ) (φ : ℕ → SS) : Prop := ∀ p < M, ∀ q < M, ov (φ p) (φ q) = if p = q then 1 else 0
lemma Orth.mono {M n φ} (o : Orth M φ) (h : n ≤ M) : Orth n φ := fun p _ q _ => o p (by omega) q (by omega)
lemma Orth.sum {M φ p} (o : Orth M φ) (h : p < M) (F : ℕ → ℝ) : ∑ q ∈ range M, ov (φ p) (φ q) * F q = F p := by
  rw [sum_rc fun q hq => by rw [o p h q hq]]; /-> ⊢ ∑ i ∈ range M, (if p = i then 1 else 0) * F i = F p -/ simp [h]
lemma Orth.lc1 {M φ p} (o : Orth M φ) (h : p < M) (x) : ov (φ p) (lc M x φ) = x p := by
  simp only [lc_r, mul_comm (x _), o.sum h]
lemma Orth.lc2 {M φ} (o : Orth M φ) (x y) : ov (lc M x φ) (lc M y φ) = ∑ p ∈ range M, x p * y p := by
  rw [lc_l]; /-> ⊢ ∑ i ∈ range M, x i * (ov (φ i)) (lc M y φ) = ∑ p ∈ range M, x p * y p -/ exact sum_rc fun p h => by rw [o.lc1 h]

section
variable (Ψ : V) (φ : ℕ → SS) (M : ℕ)
lemma g1_s (f g) : g1 Ψ f g = g1 Ψ g f := sum_congr rfl fun _ _ => ipPS.symm _ _
lemma g2_s (f g h k) : g2 Ψ f g h k = g2 Ψ h k f g := by unfold g2; scongr; /-> x✝³ : Fin 2;  x✝² : x✝³ ∈ univ;  x✝¹ : Fin 2;  x✝ : x✝¹ ∈ univ  ⊢ (ip (((an x✝¹) g) (((an x✝³) f) Ψ))) (((an x✝¹) k) (((an x✝³) h) Ψ)) = (ip (((an x✝¹) k) (((an x✝³) h) Ψ))) (((an x✝¹) g) (((an x✝³) f) Ψ)) -/ exact ipPS.symm _ _
lemma g2_w (f g h k) : g2 Ψ f g h k = g2 Ψ g f k h := by car [an_an _ _ f g, an_an _ _ h k]; ring
lemma g1_l (n c v g) : g1 Ψ (lc n c v) g = ∑ i ∈ range n, c i * g1 Ψ (v i) g := by
  apply lin_lc (g1 Ψ · g) <;> intros <;> car [] <;> ring
lemma g1_r (n c v g) : g1 Ψ g (lc n c v) = ∑ i ∈ range n, c i * g1 Ψ g (v i) := by simp only [g1_s Ψ g, g1_l]
lemma g2_1 (n c v g h k) : g2 Ψ (lc n c v) g h k = ∑ i ∈ range n, c i * g2 Ψ (v i) g h k := by
  apply lin_lc (g2 Ψ · g h k) <;> intros <;> car [] <;> ring
lemma g2_2 (n c v g h k) : g2 Ψ g (lc n c v) h k = ∑ i ∈ range n, c i * g2 Ψ g (v i) h k := by simp only [g2_w Ψ g, g2_1]
lemma g2_3 (n c v g h k) : g2 Ψ g h (lc n c v) k = ∑ i ∈ range n, c i * g2 Ψ g h (v i) k := by simp only [g2_s Ψ g, g2_1]
lemma g2_4 (n c v g h k) : g2 Ψ g h k (lc n c v) = ∑ i ∈ range n, c i * g2 Ψ g h k (v i) := by simp only [g2_s Ψ g, g2_2]

def EE (s t : Fin 2) (f g : SS) : V := cr s f (an t g Ψ)
def E0 (f g : SS) : V := EE Ψ 0 0 f g + EE Ψ 1 1 f g
lemma fG0 (f g) : ip Ψ (E0 Ψ f g) = g1 Ψ f g := by car [E0, EE]
lemma fG1 (f g h k) : ip (E0 Ψ f g) (E0 Ψ h k) = ov f h * g1 Ψ g k + g2 Ψ g h f k := by
  car [E0, EE, an_an _ _ k f, ovPS.symm h]; ring
lemma fGa (f g h k) : ∑ s, ∑ t, ip (EE Ψ s t f g) (EE Ψ s t h k) = ov f h * (2 * g1 Ψ g k) - g2 Ψ g h k f := by
  car [EE, ovPS.symm h]; ring
lemma fH (f g) : ∑ s, ip (cr s f Ψ) (cr s g Ψ) = 2 * ov f g * ip Ψ Ψ - g1 Ψ g f := by car [ovPS.symm g]; /-> ⊢ (ov f) g * (ip Ψ) Ψ - (ip (((an 0) g) Ψ)) (((an 0) f) Ψ) + ((ov f) g * (ip Ψ) Ψ - (ip (((an 1) g) Ψ)) (((an 1) f) Ψ)) = 2 * (ov f) g * (ip Ψ) Ψ - ((ip (((an 0) g) Ψ)) (((an 0) f) Ψ) + (ip (((an 1) g) Ψ)) (((an 1) f) Ψ)) -/ ring
lemma fQ (f g h k) : ∑ s, ∑ t, ip (cr s f (cr t g Ψ)) (cr s h (cr t k Ψ)) = g2 Ψ f g h k +
    ov f h * (ov g k * (4 * ip Ψ Ψ) - 2 * g1 Ψ g k) + ov g h * (g1 Ψ f k - ov f k * (2 * ip Ψ Ψ)) +
    ov f k * g1 Ψ g h - ov g k * (2 * g1 Ψ f h) := by
  simp only [g1_s Ψ f, g1_s Ψ g, g2_s Ψ f]; car [an_an _ _ g f, an_an _ _ k h, ovPS.symm h, ovPS.symm k]; ring
def th (s : Fin 2) (f g h : SS) : V := E0 (an s h Ψ) f g
def td (s : Fin 2) (f g h : SS) : V := cr s h (E0 Ψ g f)
lemma fT (f g h F G H) : ∑ s, ip (th Ψ s f g h) (th Ψ s F G H) + ∑ s, ip (td Ψ s f g h) (td Ψ s F G H) =
    ov f F * g2 Ψ g h G H + ov g G * (ov h H * (2 * g1 Ψ f F) - g2 Ψ f H F h) - ov h G * (ov g H * g1 Ψ f F + g2 Ψ F g H f) +
      ov h H * (2 * g2 Ψ f G g F) - ov g H * g2 Ψ f G h F := by
  simp only [ipPS.symm (td Ψ _ f g h), g1_s Ψ f, g2_s Ψ f]
  --> ⊢ … + ∑ x, (ip (td Ψ x F G H)) (td Ψ x f g h) = (ov f) F * g2 Ψ g h G H + (ov g) G * ((ov h) H * (2 * g1 Ψ F f) - g2 Ψ F h f H) - (ov h) G * ((ov g) H * g1 Ψ F f + g2 Ψ F g H f) + (ov h) H * (2 * g2 Ψ g F f G) - (ov g) H * g2 Ψ h F f G
  car [th, td, E0, EE, an_an _ _ h g, an_an _ _ g F, an_an _ _ h F, an_an _ _ H G, an_an _ _ G f, an_an _ _ H f,
    ovPS.symm G, ovPS.symm H, ovPS.symm F]
  ring
lemma fTx (x f g h) : ∑ s, ip (an s x Ψ) (th Ψ s f g h) = g2 Ψ x f h g := by car [th, E0, EE]
lemma fTy (x f g h) : ∑ s, ip (td Ψ s f g h) (cr s x Ψ) = ov h x * (2 * g1 Ψ f g) - ov g x * g1 Ψ f h - g2 Ψ x f h g := by
  car [td, E0, EE, an_an _ _ x f, ovPS.symm x]; ring

def S2 (n : ℕ) {A : Type*} [AddCommMonoid A] (f : ℕ → ℕ → A) : A := ∑ p ∈ range n, ∑ q ∈ range n, f p q
def S4 (f : ℕ → ℕ → ℕ → ℕ → ℝ) : ℝ := ∑ p ∈ range M, ∑ q ∈ range M, ∑ r ∈ range M, ∑ s ∈ range M, f p q r s
lemma S2_c (f : ℕ → ℕ → ℝ) : S2 M f = S2 M fun a b => f b a := sum_comm
lemma S4_1 (f) : S4 M f = S4 M fun a b c d => f b a c d := sum_comm
lemma S4_2 (f) : S4 M f = S4 M fun a b c d => f a c b d := sum_rc fun _ _ => sum_comm
lemma S4_3 (f) : S4 M f = S4 M fun a b c d => f a b d c := sum_rc fun _ _ => sum_rc fun _ _ => sum_comm
lemma ip_S2 (u v : ℕ → ℕ → V) : ip (S2 M u) (S2 M v) = S4 M fun a b c d => ip (u a b) (v c d) := by
  rw [S2]; simp only [LinearMap.map_sum₂]; /-> ⊢ ∑ x ∈ range M, ∑ i ∈ range M, (ip (u x i)) (S2 M v) = S4 M fun a b c d => (ip (u a b)) (v c d) -/ simp only [S2, map_sum, S4]
lemma S4_spin (f : Fin 2 → ℕ → ℕ → ℕ → ℕ → ℝ) : ∑ s, S4 M (f s) = S4 M fun a b c d => ∑ s, f s a b c d := by
  simp only [Fin.sum_univ_two, S4, sum_add_distrib]
def L1 (e : ℕ → ℕ → ℝ) : ℝ := S2 M fun p q => e p q * g1 Ψ (φ p) (φ q)
def L2 (e : ℕ → ℕ → ℕ → ℕ → ℝ) : ℝ := S4 M fun p q r s => e p q r s * g2 Ψ (φ p) (φ q) (φ r) (φ s)
lemma L1_add (e f) : L1 Ψ φ M (fun p q => e p q + f p q) = L1 Ψ φ M e + L1 Ψ φ M f := by simp only [L1, S2, add_mul, sum_add_distrib]
lemma L1_sub (e f) : L1 Ψ φ M (fun p q => e p q - f p q) = L1 Ψ φ M e - L1 Ψ φ M f := by simp only [L1, S2, sub_mul, sum_sub_distrib]
lemma L1_mul (e) (c : ℝ) : L1 Ψ φ M (fun p q => c * e p q) = c * L1 Ψ φ M e := by simp only [L1, S2, mul_sum, mul_assoc]
lemma L1_diag (d : ℕ → ℝ) : L1 Ψ φ M (fun p q => if p = q then d p else 0) = ∑ p ∈ range M, d p * g1 Ψ (φ p) (φ p) :=
  sum_rc fun p h => by simp [h]
lemma L2_add (e f) : L2 Ψ φ M (fun p q r s => e p q r s + f p q r s) = L2 Ψ φ M e + L2 Ψ φ M f := by
  simp only [L2, S4, add_mul, sum_add_distrib]
lemma L2_sub (e f) : L2 Ψ φ M (fun p q r s => e p q r s - f p q r s) = L2 Ψ φ M e - L2 Ψ φ M f := by
  simp only [L2, S4, sub_mul, sum_sub_distrib]
lemma L2_mul (e) (c : ℝ) : L2 Ψ φ M (fun p q r s => c * e p q r s) = c * L2 Ψ φ M e := by simp only [L2, S4, mul_sum, mul_assoc]
lemma L1_sum (n) (e : ℕ → ℕ → ℕ → ℝ) : L1 Ψ φ M (fun p q => ∑ u ∈ range n, e u p q) = ∑ u ∈ range n, L1 Ψ φ M (e u) := by
  induction n with
  --> ⊢ (L1 Ψ φ M fun p q => ∑ u ∈ range 0, e u p q) = ∑ u ∈ range 0, L1 Ψ φ M (e u)
  | zero => simp [L1, S2]
  --> h : (L1 Ψ φ M fun p q => ∑ u ∈ range n, e u p q) = ∑ u ∈ range n, L1 Ψ φ M (e u)
  --> ⊢ (L1 Ψ φ M fun p q => ∑ u ∈ range (n + 1), e u p q) = ∑ u ∈ range (n + 1), L1 Ψ φ M (e u)
  | succ n h => simp only [sum_range_succ, L1_add, h]
lemma L2_sum (n) (e : ℕ → ℕ → ℕ → ℕ → ℕ → ℝ) :
    L2 Ψ φ M (fun p q r s => ∑ u ∈ range n, e u p q r s) = ∑ u ∈ range n, L2 Ψ φ M (e u) := by
  induction n with
  --> ⊢ (L2 Ψ φ M fun p q r s => ∑ u ∈ range 0, e u p q r s) = ∑ u ∈ range 0, L2 Ψ φ M (e u)
  | zero => simp [L2, S4]
  --> h : (L2 Ψ φ M fun p q r s => ∑ u ∈ range n, e u p q r s) = ∑ u ∈ range n, L2 Ψ φ M (e u)
  --> ⊢ (L2 Ψ φ M fun p q r s => ∑ u ∈ range (n + 1), e u p q r s) = ∑ u ∈ range (n + 1), L2 Ψ φ M (e u)
  | succ n h => simp only [sum_range_succ, L2_add, h]
lemma L1_rank (x y : ℕ → ℝ) : L1 Ψ φ M (fun p q => x p * y q) = g1 Ψ (lc M x φ) (lc M y φ) := by
  rw [g1_l]; /-> ⊢ (L1 Ψ φ M fun p q => x p * y q) = ∑ i ∈ range M, x i * g1 Ψ (φ i) (lc M y φ) -/ simp only [g1_r, L1, S2, mul_sum, mul_assoc]
lemma L1_col (x : ℕ → ℕ → ℝ) : L1 Ψ φ M x = ∑ q ∈ range M, g1 Ψ (lc M (x · q) φ) (φ q) := by
  simp only [g1_l, L1, S2]; /-> ⊢ ∑ x_1 ∈ range M, ∑ x_2 ∈ range M, x x_1 x_2 * g1 Ψ (φ x_1) (φ x_2) = ∑ x_1 ∈ range M, ∑ i ∈ range M, x i x_1 * g1 Ψ (φ i) (φ x_1) -/ rw [sum_comm]

def T0 (g h : ℕ → ℕ → SS) : ℝ := S4 M fun q r Q R => ov (g q r) (h Q R) * g2 Ψ (φ q) (φ r) (φ Q) (φ R)
def Bq (g : ℕ → ℕ → SS) : ℝ := S2 M fun q r => 2 * g1 Ψ (g q r) (g q r) - g1 Ψ (g q r) (g r q)
def Xa (g h : ℕ → SS) : ℝ := S2 M fun q Q => g2 Ψ (g q) (φ Q) (φ q) (h Q)
def Xb (g : ℕ → SS) : ℝ := S2 M fun q Q => g2 Ψ (g q) (φ Q) (g Q) (φ q)
def Xq (g : ℕ → ℕ → SS) : ℝ := ∑ u ∈ range M, (2 * Xa Ψ φ M (g · u) (g · u) - 2 * Xa Ψ φ M (g u) (g · u) - Xb Ψ φ M (g u))
def Lx (x : SS) (g : ℕ → ℕ → SS) : ℝ := S2 M fun q r => g2 Ψ x (g q r) (φ r) (φ q)
def Ly (y : ℕ → ℝ) (g : ℕ → ℕ → SS) : ℝ := ∑ r ∈ range M, y r * ∑ q ∈ range M, (2 * g1 Ψ (g q r) (φ q) - g1 Ψ (g r q) (φ q))
def TH (s : Fin 2) (g : ℕ → ℕ → SS) (x : ℕ → ℝ) : V := (S2 M fun q r => th Ψ s (g q r) (φ q) (φ r)) + an s (lc M x φ) Ψ

lemma Xa_eq (x y : ℕ → ℕ → ℝ) : L2 Ψ φ M (fun a b c d => x a c * y d b) = Xa Ψ φ M (fun q => lc M (x · q) φ) fun q => lc M (y · q) φ := by
  rw [L2, S4_2, S4_1, S4_2]; simp only [Xa, g2_1]; /-> ⊢ (S4 M fun a b c d => x c a * y d b * g2 Ψ (φ c) (φ b) (φ a) (φ d)) = S2 M fun q Q => ∑ i ∈ range M, x i q * g2 Ψ (φ i) (φ Q) (φ q) (lc M (fun x => y x Q) φ) -/ simp only [g2_4, S4, S2, mul_sum, mul_assoc]
lemma Xb_eq (x : ℕ → ℕ → ℝ) : L2 Ψ φ M (fun a b c d => x a d * x c b) = Xb Ψ φ M fun q => lc M (x · q) φ := by
  rw [L2, S4_3, S4_2, S4_1, S4_2]; simp only [Xb, g2_1]; /-> ⊢ (S4 M fun a b c d => x c a * x d b * g2 Ψ (φ c) (φ b) (φ d) (φ a)) = S2 M fun q Q => ∑ i ∈ range M, x i q * g2 Ψ (φ i) (φ Q) (lc M (fun x_1 => x x_1 Q) φ) (φ q) -/ simp only [g2_3, S4, S2, mul_sum, mul_assoc]
lemma Lx_eq (x : ℕ → ℝ) (t : ℕ → ℕ → ℕ → ℝ) :
    L2 Ψ φ M (fun a b c d => x a * t b d c) = Lx Ψ φ M (lc M x φ) fun q r => lc M (t · q r) φ := by
  rw [L2, S4_3, S4_2, S4_1, S4_3, S4_2]; simp only [Lx, g2_1]; /-> ⊢ (S4 M fun a b c d => x c * t d a b * g2 Ψ (φ c) (φ d) (φ b) (φ a)) = S2 M fun q r => ∑ i ∈ range M, x i * g2 Ψ (φ i) (lc M (fun x => t x q r) φ) (φ r) (φ q) -/ simp only [g2_2, S4, S2, mul_sum, mul_assoc]

def DE (s t : Fin 2) (g : ℕ → SS) : V := ∑ q ∈ range M, EE Ψ s t (φ q) (g q)
def D0 (g : ℕ → SS) : V := ∑ q ∈ range M, E0 Ψ (φ q) (g q)
lemma D0_eq (g) : D0 Ψ φ M g = DE Ψ φ M 0 0 g + DE Ψ φ M 1 1 g := by simp only [D0, DE, E0, sum_add_distrib]
lemma D0_lin (g) : ip Ψ (D0 Ψ φ M g) = ∑ q ∈ range M, g1 Ψ (g q) (φ q) := by simp only [D0, map_sum, fG0, g1_s Ψ (φ _)]
lemma ip_sums (u v : ℕ → V) : ip (∑ i ∈ range M, u i) (∑ i ∈ range M, v i) = S2 M fun i j => ip (u i) (v j) := by
  rw [LinearMap.map_sum₂]; /-> ⊢ ∑ i ∈ range M, (ip (u i)) (∑ i ∈ range M, v i) = S2 M fun i j => (ip (u i)) (v j) -/ simp only [map_sum, S2]
lemma ip_add_self (u v : V) : ip (u + v) (u + v) = ip u u + 2 * ip u v + ip v v := by
  simp only [map_add, LinearMap.add_apply, ipPS.symm v u]; /-> ⊢ (ip u) u + (ip u) v + ((ip u) v + (ip v) v) = (ip u) u + 2 * (ip u) v + (ip v) v -/ ring

variable {φ M} (o : Orth M φ)
include o
lemma D0_ip (g h) : ip (D0 Ψ φ M g) (D0 Ψ φ M h) = ∑ q ∈ range M, g1 Ψ (g q) (h q) + Xa Ψ φ M g h := by
  simp only [D0, ip_sums, fG1, S2, sum_add_distrib, Xa]; congr 1; /-> ⊢ ∑ x ∈ range M, ∑ x_1 ∈ range M, (ov (φ x)) (φ x_1) * g1 Ψ (g x) (h x_1) = ∑ q ∈ range M, g1 Ψ (g q) (h q) -/ exact sum_rc fun q h => o.sum h _
lemma DE_ip (g) : ∑ s, ∑ t, ip (DE Ψ φ M s t g) (DE Ψ φ M s t g) = 2 * ∑ q ∈ range M, g1 Ψ (g q) (g q) - Xb Ψ φ M g := by
  refine Eq.trans (b := S2 M fun q Q => ∑ s, ∑ t, ip (EE Ψ s t (φ q) (g q)) (EE Ψ s t (φ Q) (g Q))) ?_ ?_
  --> ⊢ … = S2 M fun q Q => ∑ s, ∑ t, (ip (EE Ψ s t (φ q) (g q))) (EE Ψ s t (φ Q) (g Q))
  · simp only [DE, ip_sums, Fin.sum_univ_two, S2, sum_add_distrib]
  --> ⊢ (S2 M fun q Q => ∑ s, ∑ t, (ip (EE Ψ s t (φ q) (g q))) (EE Ψ s t (φ Q) (g Q))) = …
  simp only [fGa, S2, sum_sub_distrib, Xb, mul_sum]; congr 1; /-> ⊢ ∑ x ∈ range M, ∑ x_1 ∈ range M, (ov (φ x)) (φ x_1) * (2 * g1 Ψ (g x) (g x_1)) = ∑ i ∈ range M, 2 * g1 Ψ (g i) (g i) -/ exact sum_rc fun q h => o.sum h _

lemma T2_main (g x y) : ∑ s, ip (TH Ψ φ M s g x) (TH Ψ φ M s g x) ≤ T0 Ψ φ M g g + Bq Ψ M g + Xq Ψ φ M g +
    2 * (Lx Ψ φ M (lc M x φ) g - Lx Ψ φ M (lc M y φ) g) + 2 * Ly Ψ φ M y g +
    g1 Ψ (lc M x φ) (lc M x φ) - g1 Ψ (lc M y φ) (lc M y φ) + 2 * (∑ p ∈ range M, y p * y p) * ip Ψ Ψ := by
  set A := fun s => S2 M fun q r => th Ψ s (g q r) (φ q) (φ r) with hA
  set B := fun s => S2 M fun q r => td Ψ s (g q r) (φ q) (φ r) with hB
  have p := sum_nonneg (s := univ) fun s _ => ipPS.pos (B s + cr s (lc M y φ) Ψ)
  --> p : 0 ≤ ∑ i, (ip (B i + ((cr i) (lc M y φ)) Ψ)) (B i + ((cr i) (lc M y φ)) Ψ)
  have e1 : ∑ s, ip (A s) (A s) + ∑ s, ip (B s) (B s) = T0 Ψ φ M g g + Bq Ψ M g + Xq Ψ φ M g := by
    simp only [hA, hB, ip_S2, S4_spin]
    --> ⊢ ((S4 M fun a b c d => ∑ s, (ip (th Ψ s (g a b) (φ a) (φ b))) (th Ψ s (g c d) (φ c) (φ d))) + S4 M fun a b c d => ∑ s, (ip (td Ψ s (g a b) (φ a) (φ b))) (td Ψ s (g c d) (φ c) (φ d))) = …
    simp only [S4, ← sum_add_distrib (s := range M), fT]
    have a : ∀ q ∈ range M, ∀ F : ℕ → ℝ, ∑ Q ∈ range M, ov (φ q) (φ Q) * F Q = F q := fun q h => o.sum (mem_range.1 h)
    simp +contextual only [sum_add_distrib, sum_sub_distrib, ← mul_sum, a, T0, S4, Bq, Xq, Xa, Xb, S2]
    have c1 := S2_c M fun q u => ∑ Q ∈ range M, g2 Ψ (g q u) (φ Q) (φ q) (g Q u)
    --> c1 : (S2 M fun q u => ∑ Q ∈ range M, g2 Ψ (g q u) (φ Q) (φ q) (g Q u)) = S2 M fun a b => ∑ Q ∈ range M, g2 Ψ (g b a) (φ Q) (φ b) (g Q a)
    --> ⊢ (long)
    have c2 := (S2_c M fun q u => ∑ Q ∈ range M, g2 Ψ (g u Q) (φ q) (φ Q) (g q u)).trans (sum_rc fun _ _ => sum_comm)
    --> c2 : (S2 M fun q u => ∑ Q ∈ range M, g2 Ψ (g u Q) (φ q) (φ Q) (g q u)) = ∑ i ∈ range M, ∑ y ∈ range M, ∑ x ∈ range M, g2 Ψ (g i y) (φ x) (φ y) (g x i)
    --> ⊢ (long)
    simp only [S2] at c1 c2; /-> c1 : ∑ x ∈ range M, ∑ x_1 ∈ range M, ∑ Q ∈ range M, g2 Ψ (g x x_1) (φ Q) (φ x) (g Q x_1) = ∑ x ∈ range M, ∑ x_1 ∈ range M, ∑ Q ∈ range M, g2 Ψ (g x_1 x) (φ Q) (φ x_1) (g Q x);  c2 : ∑ x ∈ range M, ∑ x_1 ∈ range M, ∑ Q ∈ range M, g2 Ψ (g x_1 Q) (φ x) (φ Q) (g x x_1) = …  ⊢ (long) -/ linarith
  have e2 : ∑ s, ip (A s) (an s (lc M x φ) Ψ) = Lx Ψ φ M (lc M x φ) g := by
    simp only [ipPS.symm (A _)]; /-> ⊢ ∑ x_1, (ip (((an x_1) (lc M x φ)) Ψ)) (A x_1) = Lx Ψ φ M (lc M x φ) g -/ simp only [hA, Lx, ← fTx, S2, map_sum, Fin.sum_univ_two, sum_add_distrib]
  have e3 : ∑ s, ip (B s) (cr s (lc M y φ) Ψ) = Ly Ψ φ M y g - Lx Ψ φ M (lc M y φ) g := by
    refine Eq.trans (b := S2 M fun q r => ∑ s, ip (td Ψ s (g q r) (φ q) (φ r)) (cr s (lc M y φ) Ψ)) ?_ ?_
    --> ⊢ … = S2 M fun q r => ∑ s, (ip (td Ψ s (g q r) (φ q) (φ r))) (((cr s) (lc M y φ)) Ψ)
    · simp only [hB, S2, LinearMap.map_sum₂, Fin.sum_univ_two, sum_add_distrib]
    --> ⊢ (S2 M fun q r => ∑ s, (ip (td Ψ s (g q r) (φ q) (φ r))) (((cr s) (lc M y φ)) Ψ)) = …
    have a : ∀ q ∈ range M, ov (φ q) (lc M y φ) = y q := fun q h => o.lc1 (mem_range.1 h) _
    simp +contextual only [fTy, S2, a, sum_sub_distrib, Lx, Ly, mul_sub, mul_sum]
    --> ⊢ ∑ x ∈ range M, ∑ x_1 ∈ range M, y x_1 * (2 * g1 Ψ (g x x_1) (φ x)) - ∑ x ∈ range M, ∑ x_1 ∈ range M, y x * g1 Ψ (g x x_1) (φ x_1) - ∑ x ∈ range M, ∑ x_1 ∈ range M, g2 Ψ (lc M y φ) (g x x_1) (φ x_1) (φ x) = ∑ x ∈ range M, ∑ i ∈ range M, y x * (2 * g1 Ψ (g i x) (φ i)) - ∑ x ∈ range M, ∑ i ∈ range M, y x * g1 Ψ (g x i) (φ i) - ∑ x ∈ range M, ∑ x_1 ∈ range M, g2 Ψ (lc M y φ) (g x x_1) (φ x_1) (φ x)
    congr 2; /-> ⊢ ∑ x ∈ range M, ∑ x_1 ∈ range M, y x_1 * (2 * g1 Ψ (g x x_1) (φ x)) = ∑ x ∈ range M, ∑ i ∈ range M, y x * (2 * g1 Ψ (g i x) (φ i)) -/ exact sum_comm
  have e4 := fH Ψ (lc M y φ) (lc M y φ)
  --> e4 : ∑ s, (ip (((cr s) (lc M y φ)) Ψ)) (((cr s) (lc M y φ)) Ψ) = 2 * (ov (lc M y φ)) (lc M y φ) * (ip Ψ) Ψ - g1 Ψ (lc M y φ) (lc M y φ)
  rw [o.lc2] at e4
  --> e4 : … = (2 * ∑ p ∈ range M, y p * y p) * (ip Ψ) Ψ - g1 Ψ (lc M y φ) (lc M y φ)
  change ∑ s, ip (A s + _) (A s + _) ≤ _
  --> ⊢ ∑ s, (ip (A s + ((an s) (lc M x φ)) Ψ)) (A s + ((an s) (lc M x φ)) Ψ) ≤ …
  simp only [ip_add_self, sum_add_distrib, ← mul_sum] at p ⊢
  --> p : 0 ≤ ∑ x, (ip (B x)) (B x) + 2 * ∑ i, (ip (B i)) (((cr i) (lc M y φ)) Ψ) + ∑ x, (ip (((cr x) (lc M y φ)) Ψ)) (((cr x) (lc M y φ)) Ψ)
  --> ⊢ ∑ x, (ip (A x)) (A x) + 2 * ∑ i, (ip (A i)) (((an i) (lc M x φ)) Ψ) + ∑ x_1, (ip (((an x_1) (lc M x φ)) Ψ)) (((an x_1) (lc M x φ)) Ψ) ≤ …
  rw [← g1]; /-> ⊢ … + g1 Ψ (lc M x φ) (lc M x φ) ≤ … -/ linarith

lemma cT2 (t : ℕ → ℕ → ℕ → ℝ) (x y : ℕ → ℝ) : 0 ≤ 2 * (∑ p ∈ range M, y p * y p) * ip Ψ Ψ +
    L1 Ψ φ M (fun a b => (∑ q ∈ range M, ∑ r ∈ range M, (2 * (t a q r * t b q r) - t a q r * t b r q)) + x a * x b - y a * y b +
      2 * ∑ r ∈ range M, (2 * (y r * t a b r) - y r * t a r b)) +
    L2 Ψ φ M (fun a b c d => ∑ u ∈ range M, t u a b * t u c d + (2 * ∑ u ∈ range M, t a c u * t d b u -
      2 * ∑ u ∈ range M, t a u c * t d b u - ∑ u ∈ range M, t a u d * t c u b) + 2 * (x a * t b d c - y a * t b d c)) := by
  refine (sum_nonneg fun _ _ => ipPS.pos _).trans ((T2_main Ψ o (fun q r => lc M (t · q r) φ) x y).trans_eq ?_)
  have e : T0 Ψ φ M (fun q r => lc M (t · q r) φ) (fun q r => lc M (t · q r) φ) =
      L2 Ψ φ M fun a b c d => ∑ u ∈ range M, t u a b * t u c d := by simp only [T0, o.lc2, L2]
  have b := fun u => Xb_eq Ψ φ M fun a d => t a u d
  --> b : ∀ (u : ℕ), (L2 Ψ φ M fun a b c d => t a u d * t c u b) = Xb Ψ φ M fun q => lc M (fun x => t x u q) φ
  --> ⊢ (long)
  simp only [e, L2_add, L2_sub, L2_mul, L2_sum, L1_add, L1_sub, L1_mul, L1_sum, L1_rank, Xa_eq, b, Lx_eq Ψ φ M _ t]
  simp only [L1_col, Bq, Xq, Ly, S2, sum_sub_distrib, mul_sub, ← mul_sum, mul_left_comm (y _) 2]; ring

lemma cG1 (F : ℕ → ℕ → ℝ) (z : ℝ) : 0 ≤ z * z * ip Ψ Ψ + L1 Ψ φ M (fun a b => ∑ u ∈ range M, F u a * F u b + 2 * (z * F b a)) +
    L2 Ψ φ M fun a b c d => F c a * F b d := by
  refine (ipPS.pos (z • Ψ + D0 Ψ φ M fun q => lc M (F q) φ)).trans_eq ?_
  --> ⊢ (ip (z • Ψ + D0 Ψ φ M fun q => lc M (F q) φ)) (z • Ψ + D0 Ψ φ M fun q => lc M (F q) φ) = …
  rw [ip_add_self]
  --> ⊢ (ip (z • Ψ)) (z • Ψ) + 2 * (ip (z • Ψ)) (D0 Ψ φ M fun q => lc M (F q) φ) + (ip (D0 Ψ φ M fun q => lc M (F q) φ)) (D0 Ψ φ M fun q => lc M (F q) φ) = …
  simp only [L1_add, L1_mul, L1_sum, L1_rank, Xa_eq, D0_ip Ψ o, map_smul, LinearMap.smul_apply, D0_lin, smul_eq_mul]
  --> ⊢ z * (z * (ip Ψ) Ψ) + 2 * (z * ∑ q ∈ range M, g1 Ψ (lc M (F q) φ) (φ q)) + (∑ q ∈ range M, g1 Ψ (lc M (F q) φ) (lc M (F q) φ) + Xa Ψ φ M (fun q => lc M (F q) φ) fun q => lc M (F q) φ) = z * z * (ip Ψ) Ψ + (∑ q ∈ range M, g1 Ψ (lc M (F q) φ) (lc M (F q) φ) + 2 * (z * L1 Ψ φ M fun p q => F q p)) + Xa Ψ φ M (fun q => lc M (fun x => F q x) φ) fun q => lc M (fun x => F q x) φ
  simp only [L1_col]; /-> ⊢ … = z * z * (ip Ψ) Ψ + (… + 2 * (z * ∑ q ∈ range M, g1 Ψ (lc M (fun x => F q x) φ) (φ q))) + … -/ ring
lemma cG3 (F : ℕ → ℕ → ℝ) : 0 ≤ L1 Ψ φ M (fun a b => 3 * ∑ u ∈ range M, F u a * F u b) -
    L2 Ψ φ M fun a b c d => F c a * F b d + 2 * (F d a * F b c) := by
  have a := DE_ip Ψ o fun q => lc M (F q) φ
  --> a : ∑ s, ∑ t, (ip (DE Ψ φ M s t fun q => lc M (F q) φ)) (DE Ψ φ M s t fun q => lc M (F q) φ) = 2 * ∑ q ∈ range M, g1 Ψ (lc M (F q) φ) (lc M (F q) φ) - Xb Ψ φ M fun q => lc M (F q) φ
  have b := D0_ip Ψ o (fun q => lc M (F q) φ) fun q => lc M (F q) φ
  --> b : (ip (D0 Ψ φ M fun q => lc M (F q) φ)) (D0 Ψ φ M fun q => lc M (F q) φ) = ∑ q ∈ range M, g1 Ψ (lc M (F q) φ) (lc M (F q) φ) + Xa Ψ φ M (fun q => lc M (F q) φ) fun q => lc M (F q) φ
  have c := ipPS.two_le (DE Ψ φ M 0 0 fun q => lc M (F q) φ) (DE Ψ φ M 1 1 fun q => lc M (F q) φ) one_pos
  --> c : 2 * (ip (DE Ψ φ M 0 0 fun q => lc M (F q) φ)) (DE Ψ φ M 1 1 fun q => lc M (F q) φ) ≤ (ip (DE Ψ φ M 0 0 fun q => lc M (F q) φ)) (DE Ψ φ M 0 0 fun q => lc M (F q) φ) / 1 + 1 * (ip (DE Ψ φ M 1 1 fun q => lc M (F q) φ)) (DE Ψ φ M 1 1 fun q => lc M (F q) φ)
  simp only [L2_add, L2_mul, L1_mul, L1_sum, L1_rank, Xa_eq, Xb_eq Ψ φ M fun a d => F d a]
  --> ⊢ 0 ≤ 3 * ∑ x ∈ range M, g1 Ψ (lc M (F x) φ) (lc M (F x) φ) - ((Xa Ψ φ M (fun q => lc M (fun x => F q x) φ) fun q => lc M (fun x => F q x) φ) + 2 * Xb Ψ φ M fun q => lc M (fun x => F q x) φ)
  simp only [Fin.sum_univ_two, D0_eq, ip_add_self] at a b
  --> a : (ip (DE Ψ φ M 0 0 fun q => lc M (F q) φ)) (DE Ψ φ M 0 0 fun q => lc M (F q) φ) + (ip (DE Ψ φ M 0 1 fun q => lc M (F q) φ)) (DE Ψ φ M 0 1 fun q => lc M (F q) φ) + ((ip (DE Ψ φ M 1 0 fun q => lc M (F q) φ)) (DE Ψ φ M 1 0 fun q => lc M (F q) φ) + (ip (DE Ψ φ M 1 1 fun q => lc M (F q) φ)) (DE Ψ φ M 1 1 fun q => lc M (F q) φ)) = …
  --> b : (ip (DE Ψ φ M 0 0 fun q => lc M (F q) φ)) (DE Ψ φ M 0 0 fun q => lc M (F q) φ) + 2 * (ip (DE Ψ φ M 0 0 fun q => lc M (F q) φ)) (DE Ψ φ M 1 1 fun q => lc M (F q) φ) + (ip (DE Ψ φ M 1 1 fun q => lc M (F q) φ)) (DE Ψ φ M 1 1 fun q => lc M (F q) φ) = …
  linarith [ipPS.pos (DE Ψ φ M 0 1 fun q => lc M (F q) φ), ipPS.pos (DE Ψ φ M 1 0 fun q => lc M (F q) φ)]
lemma cQ (F : ℕ → ℕ → ℝ) : 0 ≤ (∑ a ∈ range M, ∑ b ∈ range M, (4 * (F a b * F a b) - 2 * (F a b * F b a))) * ip Ψ Ψ +
    L1 Ψ φ M (fun a b => ∑ u ∈ range M, (F a u * F u b + F u a * F b u - 2 * (F u a * F u b + F a u * F b u))) +
    L2 Ψ φ M fun a b c d => F a b * F c d := by
  refine (sum_nonneg (s := univ) fun s _ => sum_nonneg (s := univ) fun t _ =>
    ipPS.pos (S2 M fun a b => F a b • cr s (φ a) (cr t (φ b) Ψ))).trans_eq ?_
  --> ⊢ ∑ i, ∑ i_1, (ip (S2 M fun a b => F a b • ((cr i) (φ a)) (((cr i_1) (φ b)) Ψ))) (S2 M fun a b => F a b • ((cr i) (φ a)) (((cr i_1) (φ b)) Ψ)) = …
  simp only [ip_S2, S4_spin, map_smul, LinearMap.smul_apply, smul_eq_mul, ← mul_sum, fQ]
  --> ⊢ (S4 M fun a b c d => F c d * (F a b * (g2 Ψ (φ a) (φ b) (φ c) (φ d) + (ov (φ a)) (φ c) * ((ov (φ b)) (φ d) * (4 * (ip Ψ) Ψ) - 2 * g1 Ψ (φ b) (φ d)) + (ov (φ b)) (φ c) * (g1 Ψ (φ a) (φ d) - (ov (φ a)) (φ d) * (2 * (ip Ψ) Ψ)) + (ov (φ a)) (φ d) * g1 Ψ (φ b) (φ c) - (ov (φ b)) (φ d) * (2 * g1 Ψ (φ a) (φ c))))) = …
  have a : ∀ q ∈ range M, ∀ r ∈ range M, ov (φ q) (φ r) = if q = r then 1 else 0 := fun q h r k => o q (mem_range.1 h) r (mem_range.1 k)
  refine Eq.trans (b := (S2 M fun a b => (4 * (F a b * F a b) - 2 * (F a b * F b a)) * ip Ψ Ψ) +
    ((S2 M fun a u => ∑ b ∈ range M, (F a u * F u b - 2 * (F a u * F b u)) * g1 Ψ (φ a) (φ b)) +
    S2 M fun u a => ∑ b ∈ range M, (F u a * F b u - 2 * (F u a * F u b)) * g1 Ψ (φ a) (φ b)) + L2 Ψ φ M fun a b c d => F a b * F c d) ?_ ?_
  --> ⊢ … = (S2 M fun a b => … * (ip Ψ) Ψ) + ((S2 M fun a u => ∑ b ∈ range M, (F a u * F u b - 2 * (F a u * F b u)) * g1 Ψ (φ a) (φ b)) + S2 M fun u a => ∑ b ∈ range M, (F u a * F b u - 2 * (F u a * F u b)) * g1 Ψ (φ a) (φ b)) + …
  · simp only [L2, S4, S2, ← sum_add_distrib]
    refine sum_congr rfl fun p hp => sum_congr rfl fun q hq => ?_
    --> p : ℕ;  hp : p ∈ range M;  q : ℕ;  hq : q ∈ range M  ⊢ (long)
    simp +contextual only [a p hp, a q hq, mul_add, mul_sub, ite_mul, mul_ite, one_mul, zero_mul, mul_zero, sum_add_distrib,
      sum_sub_distrib, sum_ite_irrel, sum_const_zero, sum_ite_eq, hp, hq, if_true, sub_mul]
    simp only [mul_comm, mul_left_comm, mul_assoc]; ring
  congr 2
  --> ⊢ (S2 M fun a b => … * (ip Ψ) Ψ) = (∑ a ∈ range M, ∑ b ∈ range M, (4 * (F a b * F a b) - 2 * (F a b * F b a))) * (ip Ψ) Ψ
  · simp only [S2, sum_mul]
  --> ⊢ ((S2 M fun a u => ∑ b ∈ range M, (F a u * F u b - 2 * (F a u * F b u)) * g1 Ψ (φ a) (φ b)) + S2 M fun u a => ∑ b ∈ range M, (F u a * F b u - 2 * (F u a * F u b)) * g1 Ψ (φ a) (φ b)) = …
  · rw [add_comm, S2_c]; simp only [L1, S2, ← sum_add_distrib, sum_mul]
    --> ⊢ ∑ x ∈ range M, ∑ x_1 ∈ range M, ∑ x_2 ∈ range M, ((F x_1 x * F x_2 x_1 - 2 * (F x_1 x * F x_1 x_2)) * g1 Ψ (φ x) (φ x_2) + (F x x_1 * F x_1 x_2 - 2 * (F x x_1 * F x_2 x_1)) * g1 Ψ (φ x) (φ x_2)) = ∑ x ∈ range M, ∑ x_1 ∈ range M, ∑ i ∈ range M, (F x i * F i x_1 + F i x * F x_1 i - 2 * (F i x * F i x_1 + F x i * F x_1 i)) * g1 Ψ (φ x) (φ x_1)
    refine sum_rc fun _ _ => sum_comm.trans ?_
    --> x✝ : x✝¹ < M
    --> ⊢ ∑ y ∈ range M, ∑ x ∈ range M, ((F x x✝¹ * F y x - 2 * (F x x✝¹ * F x y)) * g1 Ψ (φ x✝¹) (φ y) + (F x✝¹ x * F x y - 2 * (F x✝¹ x * F y x)) * g1 Ψ (φ x✝¹) (φ y)) = ∑ x ∈ range M, ∑ i ∈ range M, (F x✝¹ i * F i x + F i x✝¹ * F x i - 2 * (F i x✝¹ * F i x + F x✝¹ i * F x i)) * g1 Ψ (φ x✝¹) (φ x)
    scongr; /-> x✝⁴ : x✝⁵ < M;  x✝² : x✝³ ∈ range M;  x✝ : x✝¹ ∈ range M  ⊢ (F x✝¹ x✝⁵ * F x✝³ x✝¹ - 2 * (F x✝¹ x✝⁵ * F x✝¹ x✝³)) * g1 Ψ (φ x✝⁵) (φ x✝³) + (F x✝⁵ x✝¹ * F x✝¹ x✝³ - 2 * (F x✝⁵ x✝¹ * F x✝³ x✝¹)) * g1 Ψ (φ x✝⁵) (φ x✝³) = (F x✝⁵ x✝¹ * F x✝¹ x✝³ + F x✝¹ x✝⁵ * F x✝³ x✝¹ - 2 * (F x✝¹ x✝⁵ * F x✝¹ x✝³ + F x✝⁵ x✝¹ * F x✝³ x✝¹)) * g1 Ψ (φ x✝⁵) (φ x✝³) -/ ring

omit o in
def Nop (φ : ℕ → SS) (M : ℕ) : V →ₗ[ℝ] V := ∑ p ∈ range M, ∑ s, cr s (φ p) ∘ₗ an s (φ p)
omit o in
lemma Nop_ip (u v) : ip u (Nop φ M v) = ∑ p ∈ range M, ∑ s, ip (an s (φ p) u) (an s (φ p) v) := by
  simp only [Nop, LinearMap.sum_apply, map_sum, LinearMap.comp_apply, ip_cr']
omit o in
lemma Nop_s (u v) : ip (Nop φ M u) v = ip u (Nop φ M v) := by rw [ipPS.symm, Nop_ip, Nop_ip]; scongr; /-> x✝² : x✝³ ∈ range M;  x✝¹ : Fin 2;  x✝ : x✝¹ ∈ univ  ⊢ (ip (((an x✝¹) (φ x✝³)) v)) (((an x✝¹) (φ x✝³)) u) = (ip (((an x✝¹) (φ x✝³)) u)) (((an x✝¹) (φ x✝³)) v) -/ exact ipPS.symm _ _
lemma Nop_an {p} (h : p ∈ range M) (s v) : Nop φ M (an s (φ p) v) = an s (φ p) (Nop φ M v - v) := by
  have a : ∀ r ∈ range M, ov (φ p) (φ r) = if p = r then 1 else 0 := fun r k => o p (mem_range.1 h) r (mem_range.1 k)
  have e : ∀ t f, an s (φ p) (cr t f (an t f v)) = (if s = t then ov (φ p) f else 0) • an t f v + cr t f (an t f (an s (φ p) v)) :=
    fun t f => by rw [an_cr, an_an, map_neg, sub_neg_eq_add]
  simp +contextual only [Nop, LinearMap.sum_apply, map_sub, map_sum, LinearMap.comp_apply, e, a, sum_add_distrib, ite_smul,
    zero_smul, sum_ite_eq, mem_univ, h, if_true, one_smul, add_sub_cancel_left]
lemma cN1 (k : ℕ) (v : V) (h : Le k v.f) : ip v (Nop φ M v) ≤ k * ip v v := by
  induction k generalizing v with
  --> h : Le 0 v.f  ⊢ (ip v) ((Nop φ M) v) ≤ ↑0 * (ip v) v
  | zero => simp [Nop_ip, Le_zero h]
  | succ k ih =>
    --> ih : ∀ (v : V), Le k v.f → (ip v) ((Nop φ M) v) ≤ ↑k * (ip v) v;  h : Le (k + 1) v.f
    --> ⊢ (ip v) ((Nop φ M) v) ≤ ↑(k + 1) * (ip v) v
    have := sum_le_sum (s := range M) fun p _ => sum_le_sum (s := univ) fun s _ => ih (an s (φ p) v) (Le_an h)
    --> this : ∑ i ∈ range M, ∑ i_1, (ip (((an i_1) (φ i)) v)) ((Nop φ M) (((an i_1) (φ i)) v)) ≤ ∑ i ∈ range M, ∑ i_1, ↑k * (ip (((an i_1) (φ i)) v)) (((an i_1) (φ i)) v)
    simp +contextual only [Nop_an o, ← mul_sum, ← Nop_ip] at this
    --> this : (ip v) ((Nop φ M) ((Nop φ M) v - v)) ≤ ↑k * (ip v) ((Nop φ M) v)
    have p := ipPS.pos ((k + 1 : ℝ) • v - Nop φ M v)
    --> p : 0 ≤ (ip ((↑k + 1) • v - (Nop φ M) v)) ((↑k + 1) • v - (Nop φ M) v)
    simp only [map_sub, map_smul, LinearMap.sub_apply, LinearMap.smul_apply, Nop_s, smul_eq_mul] at this p
    --> this : (ip v) ((Nop φ M) ((Nop φ M) v)) - (ip v) ((Nop φ M) v) ≤ ↑k * (ip v) ((Nop φ M) v)
    --> p : 0 ≤ (↑k + 1) * ((↑k + 1) * (ip v) v - (ip v) ((Nop φ M) v)) - ((↑k + 1) * (ip v) ((Nop φ M) v) - (ip v) ((Nop φ M) ((Nop φ M) v)))
    push_cast; refine le_of_mul_le_mul_left ?_ (by positivity : (0 : ℝ) < k + 1); /-> ⊢ (↑k + 1) * (ip v) ((Nop φ M) v) ≤ (↑k + 1) * ((↑k + 1) * (ip v) v) -/ linarith
omit o in
def LeS (k : ℕ) : Submodule ℝ V where
  carrier := {v | Le k v.f}
  zero_mem' _ _ := rfl
  add_mem' {u v} a b l h := show u.f l + v.f l = 0 by rw [a l h, b l h, add_zero]
  smul_mem' c u a l h := show c * u.f l = 0 by rw [a l h, mul_zero]
lemma cN3 (k : ℕ) (v : V) (h : Le (k + 1) v.f) :
    (2 * k + 1) * ip v (Nop φ M v) ≤ k * (k + 1) * ip v v + ip v (Nop φ M (Nop φ M v)) := by
  induction k generalizing v with
  | zero =>
    --> h : Le (0 + 1) v.f
    --> ⊢ (2 * ↑0 + 1) * (ip v) ((Nop φ M) v) ≤ ↑0 * (↑0 + 1) * (ip v) v + (ip v) ((Nop φ M) ((Nop φ M) v))
    have := sum_le_sum (s := range M) fun p _ => sum_le_sum (s := univ) fun s _ =>
      show 0 ≤ ip (an s (φ p) v) (Nop φ M (an s (φ p) v)) by simp [Nop_ip, Le_zero (Le_an h)]
    --> this : ∑ i ∈ range M, ∑ i, 0 ≤ ∑ i ∈ range M, ∑ i_1, (ip (((an i_1) (φ i)) v)) ((Nop φ M) (((an i_1) (φ i)) v))
    simp +contextual only [Nop_an o] at this
    --> this : ∑ i ∈ range M, ∑ i, 0 ≤ ∑ x ∈ range M, ∑ x_1, (ip (((an x_1) (φ x)) v)) (((an x_1) (φ x)) ((Nop φ M) v - v))
    rw [← Nop_ip] at this
    --> this : ∑ i ∈ range M, ∑ i, 0 ≤ (ip v) ((Nop φ M) ((Nop φ M) v - v))
    simpa using this
  | succ k ih =>
    --> ih : ∀ (v : V), Le (k + 1) v.f → (2 * ↑k + 1) * (ip v) ((Nop φ M) v) ≤ ↑k * (↑k + 1) * (ip v) v + (ip v) ((Nop φ M) ((Nop φ M) v))
    --> h : Le (k + 1 + 1) v.f
    --> ⊢ (2 * ↑(k + 1) + 1) * (ip v) ((Nop φ M) v) ≤ ↑(k + 1) * (↑(k + 1) + 1) * (ip v) v + (ip v) ((Nop φ M) ((Nop φ M) v))
    have := sum_le_sum (s := range M) fun p _ => sum_le_sum (s := univ) fun s _ => ih (an s (φ p) v) (Le_an h)
    --> this : ∑ i ∈ range M, ∑ i_1, (2 * ↑k + 1) * (ip (((an i_1) (φ i)) v)) ((Nop φ M) (((an i_1) (φ i)) v)) ≤ ∑ i ∈ range M, ∑ i_1, (↑k * (↑k + 1) * (ip (((an i_1) (φ i)) v)) (((an i_1) (φ i)) v) + (ip (((an i_1) (φ i)) v)) ((Nop φ M) ((Nop φ M) (((an i_1) (φ i)) v))))
    simp +contextual only [Nop_an o, sum_add_distrib, ← mul_sum, ← Nop_ip] at this
    --> this : (2 * ↑k + 1) * (ip v) ((Nop φ M) ((Nop φ M) v - v)) ≤ ↑k * (↑k + 1) * (ip v) ((Nop φ M) v) + (ip v) ((Nop φ M) ((Nop φ M) ((Nop φ M) v - v) - ((Nop φ M) v - v)))
    have p := cN1 o (k + 2) ((k + 1 : ℝ) • v - Nop φ M v) ((LeS _).sub_mem ((LeS _).smul_mem _ h) (by
      --> ⊢ (Nop φ M) v ∈ LeS (k + 2)
      simp only [Nop, LinearMap.sum_apply]
      --> ⊢ ∑ x ∈ range M, ∑ d, ((cr d) (φ x) ∘ₗ (an d) (φ x)) v ∈ LeS (k + 2)
      exact Submodule.sum_mem _ fun _ _ => Submodule.sum_mem _ fun _ _ => Le_cr (Le_an h)))
    --> p : (ip ((↑k + 1) • v - (Nop φ M) v)) ((Nop φ M) ((↑k + 1) • v - (Nop φ M) v)) ≤ ↑(k + 2) * (ip ((↑k + 1) • v - (Nop φ M) v)) ((↑k + 1) • v - (Nop φ M) v)
    simp only [map_sub, map_smul, LinearMap.sub_apply, LinearMap.smul_apply, Nop_s, smul_eq_mul] at this p
    --> this : (2 * ↑k + 1) * ((ip v) ((Nop φ M) ((Nop φ M) v)) - (ip v) ((Nop φ M) v)) ≤ … + ((ip v) ((Nop φ M) ((Nop φ M) ((Nop φ M) v))) - (ip v) ((Nop φ M) ((Nop φ M) v)) - ((ip v) ((Nop φ M) ((Nop φ M) v)) - (ip v) ((Nop φ M) v)))
    --> p : (↑k + 1) * ((↑k + 1) * (ip v) ((Nop φ M) v) - (ip v) ((Nop φ M) ((Nop φ M) v))) - ((↑k + 1) * (ip v) ((Nop φ M) ((Nop φ M) v)) - (ip v) ((Nop φ M) ((Nop φ M) ((Nop φ M) v)))) ≤ ↑(k + 2) * ((↑k + 1) * ((↑k + 1) * (ip v) v - (ip v) ((Nop φ M) v)) - ((↑k + 1) * (ip v) ((Nop φ M) v) - (ip v) ((Nop φ M) ((Nop φ M) v))))
    push_cast at p ⊢; refine le_of_mul_le_mul_left ?_ (by positivity : (0 : ℝ) < k + 1); /-> p : … ≤ (↑k + 2) * …  ⊢ (↑k + 1) * ((2 * (↑k + 1) + 1) * (ip v) ((Nop φ M) v)) ≤ (↑k + 1) * ((↑k + 1) * (↑k + 1 + 1) * (ip v) v + (ip v) ((Nop φ M) ((Nop φ M) v))) -/ linarith

omit o in
lemma L1_pos {m} (h : Numerics.psd M m) : 0 ≤ L1 Ψ φ M m := by
  simpa only [L1, S2, g1, Fin.sum_univ_two, mul_add, sum_add_distrib] using
    add_nonneg (ipPS.pair h fun p => an 0 (φ p) Ψ) (ipPS.pair h fun p => an 1 (φ p) Ψ)
lemma cN (l : Le 18 Ψ.f) (x y w : ℕ → ℝ) (z : ℝ) :
    0 ≤ (36 * ∑ p ∈ range M, y p * y p + 306 * (z * z) + 2 * ∑ p ∈ range M, w p * w p) * ip Ψ Ψ +
    L1 Ψ φ M (fun a b => 17 * (x a * x b - y a * y b) - w a * w b - if a = b then 2 * ∑ p ∈ range M, y p * y p + 34 * (z * z) else 0) +
    L2 Ψ φ M fun a b c d => if b = d then y a * y c - x a * x c + if a = c then z * z else 0 else 0 := by
  set C := fun f g => ∑ q ∈ range M, g2 Ψ f (φ q) g (φ q) with hC
  have N : ip Ψ (Nop φ M Ψ) = ∑ p ∈ range M, g1 Ψ (φ p) (φ p) := Nop_ip _ _
  have c : ∀ f, ∑ s, ip (an s f Ψ) (Nop φ M (an s f Ψ)) = C f f := fun f => by simp only [Nop_ip]; /-> f : SS  ⊢ ∑ x, ∑ p ∈ range M, ∑ s, (ip (((an s) (φ p)) (((an x) f) Ψ))) (((an s) (φ p)) (((an x) f) Ψ)) = C f f -/ exact sum_comm
  have e : ∀ x, C (lc M x φ) (lc M x φ) = S2 M fun a c => x a * x c * C (φ a) (φ c) := fun x => by
    --> ⊢ C (lc M x φ) (lc M x φ) = S2 M fun a c => x a * x c * C (φ a) (φ c)
    simp only [hC, g2_1]; simp only [g2_3, mul_sum, S2, mul_assoc]; /-> ⊢ ∑ x_1 ∈ range M, ∑ x_2 ∈ range M, ∑ i ∈ range M, x x_2 * (x i * g2 Ψ (φ x_2) (φ x_1) (φ i) (φ x_1)) = ∑ x_1 ∈ range M, ∑ x_2 ∈ range M, ∑ x_3 ∈ range M, x x_1 * (x x_2 * g2 Ψ (φ x_1) (φ x_3) (φ x_2) (φ x_3)) -/ exact sum_comm.trans (sum_rc fun _ _ => sum_comm)
  have d : ∀ m : ℕ → ℕ → ℝ, (L2 Ψ φ M fun a b c d => if b = d then m a c else 0) = S2 M fun a c => m a c * C (φ a) (φ c) := fun m => by
    --> m : ℕ → ℕ → ℝ
    --> ⊢ (L2 Ψ φ M fun a b c d => if b = d then m a c else 0) = S2 M fun a c => m a c * C (φ a) (φ c)
    simp +contextual only [L2, S4, ite_mul, zero_mul, sum_ite_eq, if_true, hC, mul_sum]; /-> ⊢ ∑ x ∈ range M, ∑ x_1 ∈ range M, ∑ x_2 ∈ range M, m x x_2 * g2 Ψ (φ x) (φ x_1) (φ x_2) (φ x_1) = S2 M fun a c => ∑ i ∈ range M, m a c * g2 Ψ (φ a) (φ i) (φ c) (φ i) -/ exact sum_rc fun _ _ => sum_comm
  have h1 := sum_le_sum (s := univ) fun s _ => cN1 o 17 (an s (lc M x φ) Ψ) (Le_an l)
  --> h1 : ∑ i, (ip (((an i) (lc M x φ)) Ψ)) ((Nop φ M) (((an i) (lc M x φ)) Ψ)) ≤ ∑ i, ↑17 * (ip (((an i) (lc M x φ)) Ψ)) (((an i) (lc M x φ)) Ψ)
  have h2 := sum_le_sum (s := univ) fun s _ => cN1 o 19 (cr s (lc M y φ) Ψ) (Le_cr l)
  --> h2 : ∑ i, (ip (((cr i) (lc M y φ)) Ψ)) ((Nop φ M) (((cr i) (lc M y φ)) Ψ)) ≤ ∑ i, ↑19 * (ip (((cr i) (lc M y φ)) Ψ)) (((cr i) (lc M y φ)) Ψ)
  have h3 := cN3 o 17 Ψ l
  --> h3 : (2 * ↑17 + 1) * (ip Ψ) ((Nop φ M) Ψ) ≤ ↑17 * (↑17 + 1) * (ip Ψ) Ψ + (ip Ψ) ((Nop φ M) ((Nop φ M) Ψ))
  have h4 := sum_nonneg (s := univ) fun s _ => ipPS.pos (cr s (lc M w φ) Ψ)
  --> h4 : 0 ≤ ∑ i, (ip (((cr i) (lc M w φ)) Ψ)) (((cr i) (lc M w φ)) Ψ)
  have k : ∀ f g, ∑ s, ∑ t, ip (an t g (cr s f Ψ)) (an t g (cr s f Ψ)) =
      2 * ip Ψ Ψ * (ov g f * ov g f) - ov g f * g1 Ψ f g - ov g f * g1 Ψ g f + 2 * ov f f * g1 Ψ g g - g2 Ψ f g f g := fun f g => by
    --> f g : SS
    --> ⊢ ∑ s, ∑ t, (ip (((an t) g) (((cr s) f) Ψ))) (((an t) g) (((cr s) f) Ψ)) = 2 * (ip Ψ) Ψ * ((ov g) f * (ov g) f) - (ov g) f * g1 Ψ f g - (ov g) f * g1 Ψ g f + 2 * (ov f) f * g1 Ψ g g - g2 Ψ f g f g
    rw [g2_w]; car []; ring
  have a : ∀ q ∈ range M, ov (φ q) (lc M y φ) = y q := fun q h => o.lc1 (mem_range.1 h) _
  have k3 : ∑ p ∈ range M, C (φ p) (φ p) = ip Ψ (Nop φ M (Nop φ M Ψ - Ψ)) := by simp +contextual only [← c, Nop_an o, ← Nop_ip]
  rw [c, ← mul_sum, ← g1] at h1
  --> h1 : C (lc M x φ) (lc M x φ) ≤ ↑17 * g1 Ψ (lc M x φ) (lc M x φ)
  simp only [Nop_ip] at h2; rw [sum_comm] at h2
  --> h2 : ∑ y_1 ∈ range M, ∑ x, ∑ s, (ip (((an s) (φ y_1)) (((cr x) (lc M y φ)) Ψ))) (((an s) (φ y_1)) (((cr x) (lc M y φ)) Ψ)) ≤ …
  simp +contextual only [k, a, sum_add_distrib, sum_sub_distrib, ← mul_sum, ← g1_l, ← g1_r, fH, o.lc2] at h2 h4
  --> h2 : 2 * (ip Ψ) Ψ * ∑ i ∈ range M, y i * y i - g1 Ψ (lc M y φ) (lc M y φ) - g1 Ψ (lc M y φ) (lc M y φ) + (2 * ∑ i ∈ range M, y i * y i) * ∑ i ∈ range M, g1 Ψ (φ i) (φ i) - ∑ x ∈ range M, g2 Ψ (lc M y φ) (φ x) (lc M y φ) (φ x) ≤ ↑19 * ((2 * ∑ i ∈ range M, y i * y i) * (ip Ψ) Ψ - g1 Ψ (lc M y φ) (lc M y φ))
  --> h4 : 0 ≤ (2 * ∑ p ∈ range M, w p * w p) * (ip Ψ) Ψ - g1 Ψ (lc M w φ) (lc M w φ)
  simp only [d, L1_sub, L1_mul, L1_rank, L1_diag, ← mul_sum]
  --> ⊢ 0 ≤ … + (17 * (g1 Ψ (lc M x φ) (lc M x φ) - g1 Ψ (lc M y φ) (lc M y φ)) - g1 Ψ (lc M w φ) (lc M w φ) - (2 * ∑ p ∈ range M, y p * y p + 34 * (z * z)) * ∑ i ∈ range M, g1 Ψ (φ i) (φ i)) + S2 M fun a c => (y a * y c - x a * x c + if a = c then z * z else 0) * C (φ a) (φ c)
  simp only [map_sub, N] at k3 h3
  --> k3 : ∑ p ∈ range M, C (φ p) (φ p) = (ip Ψ) ((Nop φ M) ((Nop φ M) Ψ)) - ∑ p ∈ range M, g1 Ψ (φ p) (φ p)
  --> h3 : (2 * ↑17 + 1) * ∑ p ∈ range M, g1 Ψ (φ p) (φ p) ≤ …
  change _ - C _ _ ≤ _ at h2
  --> h2 : … - C (lc M y φ) (lc M y φ) ≤ …
  simp only [e, S2] at h1 h2
  --> h1 : ∑ x_1 ∈ range M, ∑ x_2 ∈ range M, x x_1 * x x_2 * C (φ x_1) (φ x_2) ≤ ↑17 * g1 Ψ (lc M x φ) (lc M x φ)
  --> h2 : … - ∑ x ∈ range M, ∑ x_1 ∈ range M, y x * y x_1 * C (φ x) (φ x_1) ≤ …
  simp +contextual only [S2, add_mul, sub_mul, sum_add_distrib, sum_sub_distrib, ite_mul, zero_mul, sum_ite_eq, if_true, ← mul_sum, k3]
  push_cast at h1 h2 h3; linarith [mul_le_mul_of_nonneg_left h3 (mul_self_nonneg z)]
end

abbrev Ker := ℕ → ℕ → ℝ
abbrev K4 := ℕ → ℕ → ℕ → ℕ → ℝ
lemma gram_sum (F : Ker → ℝ) (a : ∀ A B : Ker, F (fun i j => A i j + B i j) = F A + F B) (n) (x : Ker) :
    F (fun i j => ∑ k ∈ range n, x k i * x k j) = ∑ k ∈ range n, F fun i j => x k i * x k j := by
  induction n with
  --> ⊢ (F fun i j => ∑ k ∈ range 0, x k i * x k j) = ∑ k ∈ range 0, F fun i j => x k i * x k j
  | zero => simpa using a (fun _ _ => 0) fun _ _ => 0
  --> h : (F fun i j => ∑ k ∈ range n, x k i * x k j) = ∑ k ∈ range n, F fun i j => x k i * x k j
  --> ⊢ (F fun i j => ∑ k ∈ range (n + 1), x k i * x k j) = ∑ k ∈ range (n + 1), F fun i j => x k i * x k j
  | succ n h => simp only [sum_range_succ, a, h]
def Gram (A : Ker) : Prop := ∃ (n : ℕ) (x : Ker), A = fun i j => ∑ k ∈ range n, x k i * x k j
lemma Gram.pos {A} (h : Gram A) (F : Ker → ℝ) (a : ∀ A B : Ker, F (fun i j => A i j + B i j) = F A + F B)
    (p : ∀ x : ℕ → ℝ, 0 ≤ F fun i j => x i * x j) : 0 ≤ F A := by
  obtain ⟨n, x, rfl⟩ := h
  --> n : ℕ;  x : Ker  ⊢ 0 ≤ F fun i j => ∑ k ∈ range n, x k i * x k j
  rw [gram_sum F a]; /-> ⊢ 0 ≤ ∑ k ∈ range n, F fun i j => x k i * x k j -/ exact sum_nonneg fun _ _ => p _
def Lf (Ψ : V) (φ : ℕ → SS) (M : ℕ) (e : ℝ) (a : Ker) (b : K4) : ℝ := e * ip Ψ Ψ + L1 Ψ φ M a + L2 Ψ φ M b
lemma Lf_add {Ψ φ M e a b e1 a1 b1 e2 a2 b2} (h0 : e = e1 + e2) (h1 : ∀ p q, a p q = a1 p q + a2 p q)
    (h2 : ∀ p q r s, b p q r s = b1 p q r s + b2 p q r s) : Lf Ψ φ M e a b = Lf Ψ φ M e1 a1 b1 + Lf Ψ φ M e2 a2 b2 := by
  rw [h0, funext₂ h1, funext₂ fun p q => funext₂ (h2 p q)]; simp only [Lf, L1_add, L2_add]; /-> ⊢ (e1 + e2) * (ip Ψ) Ψ + (L1 Ψ φ M a1 + L1 Ψ φ M a2) + (L2 Ψ φ M b1 + L2 Ψ φ M b2) = e1 * (ip Ψ) Ψ + L1 Ψ φ M a1 + L2 Ψ φ M b1 + (e2 * (ip Ψ) Ψ + L1 Ψ φ M a2 + L2 Ψ φ M b2) -/ ring
lemma Lf_mask {Ψ φ M e a b} (o : Orth M φ) (h : ∀ φ, Orth M φ → 0 ≤ Lf Ψ φ M e a b) :
    0 ≤ Lf Ψ φ M e (fun p q => if (p + q) % 2 = 0 then a p q else 0) fun p q r s => if (p + q + r + s) % 2 = 0 then b p q r s else 0 := by
  have h1 := h (fun p => sg p • φ p) fun p hp q hq => by
    --> p : ℕ;  hp : p < M;  q : ℕ;  hq : q < M
    --> ⊢ (ov ((fun p => sg p • φ p) p)) ((fun p => sg p • φ p) q) = if p = q then 1 else 0
    simp only [map_smul, LinearMap.smul_apply, o p hp q hq]; unfold sg; /-> ⊢ ((if q % 2 = 0 then 1 else -1) • (if p % 2 = 0 then 1 else -1) • if p = q then 1 else 0) = if p = q then 1 else 0 -/ split_ifs <;> first | omega | norm_num
  --> h1 : 0 ≤ Lf Ψ (fun p => sg p • φ p) M e a b
  have k : ∀ n (x : ℝ), (if n % 2 = 0 then x else 0) = 1 / 2 * (x + sg n * x) := fun n x => by unfold sg; /-> n : ℕ;  x : ℝ  ⊢ (if n % 2 = 0 then x else 0) = 1 / 2 * (x + (if n % 2 = 0 then 1 else -1) * x) -/ split_ifs <;> ring
  have e1 : L1 Ψ (fun p => sg p • φ p) M a = L1 Ψ φ M fun p q => sg (p + q) * a p q := by
    unfold L1 S2; scongr; car [sg_add]; /-> x✝² : x✝³ ∈ range M;  x✝ : x✝¹ ∈ range M  ⊢ a x✝³ x✝¹ * (sg x✝¹ * (sg x✝³ * (ip (((an 0) (φ x✝³)) Ψ)) (((an 0) (φ x✝¹)) Ψ)) + sg x✝¹ * (sg x✝³ * (ip (((an 1) (φ x✝³)) Ψ)) (((an 1) (φ x✝¹)) Ψ))) = sg x✝³ * sg x✝¹ * a x✝³ x✝¹ * ((ip (((an 0) (φ x✝³)) Ψ)) (((an 0) (φ x✝¹)) Ψ) + (ip (((an 1) (φ x✝³)) Ψ)) (((an 1) (φ x✝¹)) Ψ)) -/ ring
  have e2 : L2 Ψ (fun p => sg p • φ p) M b = L2 Ψ φ M fun p q r s => sg (p + q + r + s) * b p q r s := by
    unfold L2 S4; scongr; car [sg_add]; /-> x✝⁶ : x✝⁷ ∈ range M;  x✝⁴ : x✝⁵ ∈ range M;  x✝² : x✝³ ∈ range M;  x✝ : x✝¹ ∈ range M  ⊢ (long) -/ ring
  have h2 := h φ o
  --> h2 : 0 ≤ Lf Ψ φ M e a b
  simp only [Lf, k, L1_mul, L2_mul, L1_add, L2_add] at *; /-> h : ∀ (φ : ℕ → SS), Orth M φ → 0 ≤ e * (ip Ψ) Ψ + L1 Ψ φ M a + L2 Ψ φ M b;  h1 : 0 ≤ e * (ip Ψ) Ψ + L1 Ψ (fun p => sg p • φ p) M a + L2 Ψ (fun p => sg p • φ p) M b;  h2 : 0 ≤ e * (ip Ψ) Ψ + L1 Ψ φ M a + L2 Ψ φ M b;  k : ∀ (n : ℕ) (x : ℝ), True  ⊢ 0 ≤ e * (ip Ψ) Ψ + 1 / 2 * (L1 Ψ φ M a + L1 Ψ φ M fun p q => sg (p + q) * a p q) + 1 / 2 * (L2 Ψ φ M b + L2 Ψ φ M fun p q r s => sg (p + q + r + s) * b p q r s) -/ linarith

end HP
end

noncomputable section
open MeasureTheory Finset
namespace HP
section
variable {E W : Type*} [AddCommGroup E] [Module ℝ E] [AddCommGroup W] [Module ℝ W]
def Lin (f : E → W) : Prop := ∀ (c : ℝ) u v, f (u + c • v) = f u + c • f v
lemma Lin.lc {f : E → W} (h : Lin f) (n c v) : f (lc n c v) = lc n c fun i => f (v i) := by
  unfold HP.lc
  --> ⊢ f (∑ i ∈ range n, c i • v i) = ∑ i ∈ range n, c i • (fun i => f (v i)) i
  induction n with
  --> ⊢ f (∑ i ∈ range 0, c i • v i) = ∑ i ∈ range 0, c i • (fun i => f (v i)) i
  | zero => simpa using h 1 0 0
  --> i : f (∑ i ∈ range n, c i • v i) = ∑ i ∈ range n, c i • (fun i => f (v i)) i
  --> ⊢ f (∑ i ∈ range (n + 1), c i • v i) = ∑ i ∈ range (n + 1), c i • (fun i => f (v i)) i
  | succ n i => rw [sum_range_succ, sum_range_succ, h, i]
lemma Lin.add {f : E → W} (h : Lin f) (u v) : f (u + v) = f u + f v := by simpa using h 1 u v
lemma Lin.sub {f : E → W} (h : Lin f) (u v) : f (u - v) = f u - f v := by simpa [sub_eq_add_neg] using h (-1) u v
lemma lc_lin (n) (v : ℕ → E) : Lin fun c => lc n c v := fun c x y => by
  --> ⊢ (fun c => lc n c v) (x + c • y) = (fun c => lc n c v) x + c • (fun c => lc n c v) y
  simp [lc, add_smul, sum_add_distrib, smul_sum, mul_smul]
def Bil (Q : E → E → ℝ) : Prop := ∀ n b e, Q (lc n b e) (lc n b e) = qf n (fun i j => Q (e i) (e j)) b
lemma Bil.of (B : BF W) {f g : E → W} (a : Lin f) (b : Lin g) : Bil fun u v => B (f u) (g v) := fun n c e => by
  --> ⊢ (fun u v => (B (f u)) (g v)) (lc n c e) (lc n c e) = qf n (fun i j => (fun u v => (B (f u)) (g v)) (e i) (e j)) c
  simp only [a.lc, b.lc, qf_B]
lemma Bil.add {P Q : E → E → ℝ} (a : Bil P) (b : Bil Q) : Bil fun u v => P u v + Q u v := fun n c e => by
  --> ⊢ (fun u v => P u v + Q u v) (lc n c e) (lc n c e) = qf n (fun i j => (fun u v => P u v + Q u v) (e i) (e j)) c
  simp only [qf_add, a n, b n]
lemma Bil.sub {P Q : E → E → ℝ} (a : Bil P) (b : Bil Q) : Bil fun u v => P u v - Q u v := fun n c e => by
  --> ⊢ (fun u v => P u v - Q u v) (lc n c e) (lc n c e) = qf n (fun i j => (fun u v => P u v - Q u v) (e i) (e j)) c
  simp only [qf_sub, a n, b n]
lemma Bil.cmul {P : E → E → ℝ} (a : Bil P) (c) : Bil fun u v => c * P u v := fun n c e => by simp only [qf_mul, a n]
lemma Bil.mulc {P : E → E → ℝ} (a : Bil P) (c) : Bil fun u v => P u v * c := by simpa only [mul_comm] using a.cmul c
lemma Bil.sum {P : ℕ → E → E → ℝ} {m} (a : ∀ k, Bil (P k)) : Bil fun u v => ∑ k ∈ range m, P k u v := fun n c e => by
  --> ⊢ (fun u v => ∑ k ∈ range m, P k u v) (lc n c e) (lc n c e) = qf n (fun i j => (fun u v => ∑ k ∈ range m, P k u v) (e i) (e j)) c
  simp only [qf_sum, a _ n]
lemma Bil.spin {P : Fin 2 → E → E → ℝ} (a : ∀ k, Bil (P k)) : Bil fun u v => ∑ k, P k u v := by
  simpa only [Fin.sum_univ_two] using (a 0).add (a 1)
def tr (n : ℕ) (G : Ker) (Q : E → E → ℝ) (e : ℕ → E) : ℝ := ∑ i ∈ range n, ∑ j ∈ range n, G i j * Q (e i) (e j)
lemma Bil.tr {Q : E → E → ℝ} (h : Bil Q) {n r} {G F : Ker} (g : ∀ i < n, ∀ j < n, G i j = ∑ k ∈ range r, F k i * F k j) (e) :
    tr n G Q e = ∑ k ∈ range r, Q (lc n (F k) e) (lc n (F k) e) := by
  simp only [h n, qf]; symm
  --> ⊢ ∑ x ∈ range r, ∑ x_1 ∈ range n, ∑ x_2 ∈ range n, F x x_1 * Q (e x_1) (e x_2) * F x x_2 = HP.tr n G Q e
  rw [sum_comm]; refine sum_rc fun i hi => ?_
  --> i : ℕ;  hi : i < n
  --> ⊢ ∑ x ∈ range r, ∑ x_1 ∈ range n, F x i * Q (e i) (e x_1) * F x x_1 = ∑ j ∈ range n, G i j * Q (e i) (e j)
  rw [sum_comm]; refine sum_rc fun j hj => ?_
  --> j : ℕ;  hj : j < n  ⊢ ∑ x ∈ range r, F x i * Q (e i) (e j) * F x j = G i j * Q (e i) (e j)
  rw [g i hi j hj, sum_mul]; scongr; /-> x✝ : x✝¹ ∈ range r  ⊢ F x✝¹ i * Q (e i) (e j) * F x✝¹ j = F x✝¹ i * F x✝¹ j * Q (e i) (e j) -/ ring
lemma Bil.mono {Q : E → E → ℝ} (h : Bil Q) (s : ∀ u v, Q u v = Q v u) (p : ∀ u, 0 ≤ Q u u) {n G H}
    (l : ∀ x, qf n G x ≤ qf n H x) (e) : HP.tr n G Q e ≤ HP.tr n H Q e := by
  have := psd_pair (n := n) (A := fun i j => Q (e i) (e j)) (Q := fun i j => H i j - G i j) (fun x => (p _).trans_eq (h n x e))
    (fun _ _ _ _ => s _ _) fun x => (sub_nonneg.2 (l x)).trans_eq (qf_sub _ _ _ _).symm
  --> this : 0 ≤ ∑ i ∈ range n, ∑ j ∈ range n, (H i j - G i j) * Q (e i) (e j)
  simpa only [sub_mul, sum_sub_distrib, sub_nonneg, HP.tr] using this
lemma PS.add_le {B : BF E} (h : PS B) (u v) {s : ℝ} (p : 0 < s) : B (u + v) (u + v) ≤ (1 + s) * B u u + (1 + 1 / s) * B v v := by
  have := h.two_le v u p
  --> this : 2 * (B v) u ≤ (B v) v / s + s * (B u) u
  simp only [map_add, LinearMap.add_apply, h.symm u v]; /-> ⊢ (B u) u + (B v) u + ((B v) u + (B v) v) ≤ (1 + s) * (B u) u + (1 + 1 / s) * (B v) v -/ linear_combination this
lemma PS.add_ge {B : BF E} (h : PS B) (u v) {s : ℝ} (p : 0 < s) : (1 - s) * B u u + (1 - 1 / s) * B v v ≤ B (u + v) (u + v) := by
  have := h.two_le (-v) u p
  --> this : 2 * (B (-v)) u ≤ (B (-v)) (-v) / s + s * (B u) u
  simp only [map_add, LinearMap.add_apply, h.symm u v, map_neg, LinearMap.neg_apply] at this ⊢; /-> this : 2 * -(B v) u ≤ - -(B v) v / s + s * (B u) u  ⊢ (1 - s) * (B u) u + (1 - 1 / s) * (B v) v ≤ (B u) u + (B v) u + ((B v) u + (B v) v) -/ linear_combination this

def NN (B : BF E) (m : ℕ) (w : ℕ → ℝ) (g h : ℕ → ℕ → E) : ℝ :=
  S2 m fun q r => w q * w r * (3 * B (g q r) (h q r) - 2 * B (g q r) (h r q))
lemma NN_bil (B : BF E) (m w) : Bil (NN B m w) := .sum fun _ => .sum fun _ =>
  (((Bil.of B (fun _ _ _ => rfl) fun _ _ _ => rfl).cmul 3).sub ((Bil.of B (fun _ _ _ => rfl) fun _ _ _ => rfl).cmul 2)).cmul _
lemma NN_ge {B : BF E} (h : PS B) (m) {w : ℕ → ℝ} (w1 : ∀ q, 1 ≤ w q) (g : ℕ → ℕ → E) {a b c : ℝ} (a0 : 0 ≤ a) (b0 : 0 ≤ b) (c0 : 0 ≤ c)
    (l : c ≤ a + b) : ∑ u ∈ range m, (a * ∑ q ∈ range m, w q * B (g q u) (g q u) + b * ∑ q ∈ range m, w q * B (g u q) (g u q) +
      c * ∑ q ∈ range m, w q * B (g q u - g u q) (g q u - g u q)) ≤ (a + b) * NN B m w g g := by
  have e := S2_c m fun q r => w q * w r * B (g q r) (g q r)
  --> e : (S2 m fun q r => w q * w r * (B (g q r)) (g q r)) = S2 m fun a b => w b * w a * (B (g b a)) (g b a)
  rw [← add_zero (_ * NN B m w g g), ← mul_zero (2 * a + b), ← sub_eq_zero.2 e.symm]
  --> ⊢ … ≤ (a + b) * NN B m w g g + (2 * a + b) * ((S2 m fun a b => w b * w a * (B (g b a)) (g b a)) - S2 m fun q r => w q * w r * (B (g q r)) (g q r))
  simp only [NN, S2, mul_sum, ← sum_add_distrib, ← sum_sub_distrib]
  --> ⊢ ∑ x ∈ range m, ∑ x_1 ∈ range m, (a * (w x_1 * (B (g x_1 x)) (g x_1 x)) + b * (w x_1 * (B (g x x_1)) (g x x_1)) + c * (w x_1 * (B (g x_1 x - g x x_1)) (g x_1 x - g x x_1))) ≤ ∑ x ∈ range m, ∑ x_1 ∈ range m, ((a + b) * (w x * w x_1 * (3 * (B (g x x_1)) (g x x_1) - 2 * (B (g x x_1)) (g x_1 x))) + (2 * a + b) * (w x_1 * w x * (B (g x_1 x)) (g x_1 x) - w x * w x_1 * (B (g x x_1)) (g x x_1)))
  refine sum_rle fun u _ => sum_rle fun q _ => ?_
  --> u : ℕ;  x✝¹ : u < m;  q : ℕ;  x✝ : q < m
  --> ⊢ a * (w q * (B (g q u)) (g q u)) + b * (w q * (B (g u q)) (g u q)) + c * (w q * (B (g q u - g u q)) (g q u - g u q)) ≤ (a + b) * (w u * w q * (3 * (B (g u q)) (g u q) - 2 * (B (g u q)) (g q u))) + (2 * a + b) * (w q * w u * (B (g q u)) (g q u) - w u * w q * (B (g u q)) (g u q))
  have p1 := h.pos (g q u); have p2 := h.pos (g u q); have p3 := h.pos (g q u - g u q)
  --> p1 : 0 ≤ (B (g q u)) (g q u);  p2 : 0 ≤ (B (g u q)) (g u q)
  --> p3 : 0 ≤ (B (g q u - g u q)) (g q u - g u q)
  have w0 : 0 ≤ w q := by linarith [w1 q]
  calc _ = 1 * (w q * (a * B (g q u) (g q u) + b * B (g u q) (g u q) + c * B (g q u - g u q) (g q u - g u q))) := by ring
    _ ≤ w u * (w q * (a * B (g q u) (g q u) + b * B (g u q) (g u q) + (a + b) * B (g q u - g u q) (g q u - g u q))) := by
      have := w1 u; /-> this : 1 ≤ w u -/ gcongr
    _ = _ := by simp only [map_sub, LinearMap.sub_apply, h.symm (g q u) (g u q)]; /-> ⊢ w u * (w q * (… + (a + b) * ((B (g q u)) (g q u) - (B (g u q)) (g q u) - ((B (g u q)) (g q u) - (B (g u q)) (g u q))))) = … -/ ring
end

def MB (n : ℕ) (A : Ker) : BF (ℕ → ℝ) :=
  ∑ i ∈ range n, ∑ j ∈ range n, A i j • (LinearMap.mul ℝ ℝ).compl₁₂ (.proj i) (.proj j)
lemma MB_eq (n A x y) : MB n A x y = ∑ i ∈ range n, ∑ j ∈ range n, x i * A i j * y j := by
  simp [MB]; scongr; /-> x✝² : x✝³ ∈ range n;  x✝ : x✝¹ ∈ range n  ⊢ A x✝³ x✝¹ * (x x✝³ * y x✝¹) = x x✝³ * A x✝³ x✝¹ * y x✝¹ -/ ring
lemma MBPS {n A} (h : Numerics.psd n A) (s : ∀ i j, A i j = A j i) : PS (MB n A) :=
  ⟨fun x y => by rw [MB_eq, MB_eq, sum_comm]; scongr; rw [s]; ring, fun x => by rw [MB_eq]; exact h x⟩

abbrev EG := (ℕ → ℕ → SS) × (ℕ → ℝ)
section
variable (Ψ : V) (φ : ℕ → SS) (m : ℕ)
def CC (u : ℕ) (s t : Fin 2) (e : EG) : V :=
  (if s = t then 1 else 0 : ℝ) • (D0 Ψ φ m (e.1 · u) + e.2 u • Ψ) - DE Ψ φ m s t (e.1 u)
def AA (e f : EG) : ℝ := ∑ u ∈ range m, ∑ s, ∑ t, ip (CC Ψ φ m u s t e) (CC Ψ φ m u s t f)
def BB (e f : EG) : ℝ := S2 m fun q r => g1 Ψ (e.1 q r) (f.1 q r) + 1 / 2 * g1 Ψ (e.1 q r - e.1 r q) (f.1 q r - f.1 r q)
def NT (e f : EG) : ℝ := ∑ s, ip (TH Ψ φ m s e.1 e.2) (TH Ψ φ m s f.1 f.2)
def dd (u : ℕ) (e : EG) : ℝ := 2 * ∑ q ∈ range m, ov (e.1 q u) (φ q) - ∑ q ∈ range m, ov (e.1 u q) (φ q) + e.2 u
def DQ (e f : EG) : ℝ := ∑ u ∈ range m, dd φ m u e * dd φ m u f
lemma CC_lin (u s t) : Lin (CC Ψ φ m u s t) := fun c e f => by
  --> ⊢ CC Ψ φ m u s t (e + c • f) = CC Ψ φ m u s t e + c • CC Ψ φ m u s t f
  simp only [CC, D0_eq, DE, EE, Prod.fst_add, Prod.snd_add, Prod.smul_fst, Prod.smul_snd, Pi.add_apply, Pi.smul_apply, map_add, map_smul,
    LinearMap.add_apply, LinearMap.smul_apply, sum_add_distrib, ← smul_sum, smul_eq_mul]; module
lemma TH_lin (s) : Lin fun e : EG => TH Ψ φ m s e.1 e.2 := fun c e f => by
  --> ⊢ (fun e => TH Ψ φ m s e.1 e.2) (e + c • f) = (fun e => TH Ψ φ m s e.1 e.2) e + c • (fun e => TH Ψ φ m s e.1 e.2) f
  have := lc_lin m φ c
  --> this : ∀ (u v : ℕ → ℝ), (fun c => lc m c φ) (u + c • v) = (fun c => lc m c φ) u + c • (fun c => lc m c φ) v
  simp only at this
  --> this : ∀ (u v : ℕ → ℝ), lc m (u + c • v) φ = lc m u φ + c • lc m v φ
  simp only [TH, th, E0, EE, S2, Prod.fst_add, Prod.snd_add, Prod.smul_fst, Prod.smul_snd, Pi.add_apply, Pi.smul_apply, map_add, map_smul,
    LinearMap.add_apply, LinearMap.smul_apply, sum_add_distrib, ← smul_sum, this]; module
def G1 : BF SS := ∑ s, ip.compl₁₂ ((an s).flip Ψ) ((an s).flip Ψ)
lemma G1_eq (f g) : g1 Ψ f g = G1 Ψ f g := by simp [G1, g1]
lemma G1PS : PS (G1 Ψ) := ⟨fun f g => by simp only [← G1_eq, g1_s Ψ f], fun f => by rw [← G1_eq]; /-> ⊢ 0 ≤ g1 Ψ f f -/ exact sum_nonneg fun _ _ => ipPS.pos _⟩
lemma AA_bil : Bil (AA Ψ φ m) := .sum fun _ => .spin fun _ => .spin fun _ => .of ip (CC_lin _ _ _ _ _ _) (CC_lin _ _ _ _ _ _)
lemma NT_bil : Bil (NT Ψ φ m) := .spin fun _ => .of ip (TH_lin _ _ _ _) (TH_lin _ _ _ _)
lemma BB_bil : Bil (BB Ψ m) := by
  unfold BB; simp only [G1_eq]
  --> ⊢ Bil fun e f => S2 m fun q r => ((G1 Ψ) (e.1 q r)) (f.1 q r) + 1 / 2 * ((G1 Ψ) (e.1 q r - e.1 r q)) (f.1 q r - f.1 r q)
  have : ∀ q r, Lin fun e : EG => e.1 q r - e.1 r q := fun q r c e f => by simp; /-> q r : ℕ;  c : ℝ;  e f : EG  ⊢ e.1 q r + c • f.1 q r - (e.1 r q + c • f.1 r q) = e.1 q r - e.1 r q + c • (f.1 q r - f.1 r q) -/ module
  exact .sum fun q => .sum fun r => (Bil.of _ (fun _ _ _ => rfl) fun _ _ _ => rfl).add ((Bil.of _ (this q r) (this q r)).cmul _)
lemma DQ_bil : Bil (DQ φ m) := by
  have : ∀ u, Lin (dd φ m u) := fun u c e f => by simp [dd, sum_add_distrib, ← mul_sum]; /-> u : ℕ;  c : ℝ;  e f : EG  ⊢ 2 * (∑ x ∈ range m, (ov (e.1 x u)) (φ x) + c * ∑ i ∈ range m, (ov (f.1 i u)) (φ i)) - (∑ x ∈ range m, (ov (e.1 u x)) (φ x) + c * ∑ i ∈ range m, (ov (f.1 u i)) (φ i)) + (e.2 u + c * f.2 u) = 2 * ∑ x ∈ range m, (ov (e.1 x u)) (φ x) - ∑ x ∈ range m, (ov (e.1 u x)) (φ x) + e.2 u + c * (2 * ∑ i ∈ range m, (ov (f.1 i u)) (φ i) - ∑ i ∈ range m, (ov (f.1 u i)) (φ i) + f.2 u) -/ ring
  exact .sum fun u => Bil.of (LinearMap.mul ℝ ℝ) (this u) (this u)
lemma AA_le (e f) {s : ℝ} (p : 0 < s) : AA Ψ φ m (e + f) (e + f) ≤ (1 + s) * AA Ψ φ m e e + (1 + 1 / s) * AA Ψ φ m f f := by
  simp only [AA, mul_sum, ← sum_add_distrib, (CC_lin _ _ _ _ _ _).add]; gcongr; /-> a✝² : x✝¹ ∈ range m;  x✝ : Fin 2;  a✝¹ : x✝ ∈ univ;  x : Fin 2;  a✝ : x ∈ univ  ⊢ (ip (CC Ψ φ m x✝¹ x✝ x e + CC Ψ φ m x✝¹ x✝ x f)) (CC Ψ φ m x✝¹ x✝ x e + CC Ψ φ m x✝¹ x✝ x f) ≤ (1 + s) * (ip (CC Ψ φ m x✝¹ x✝ x e)) (CC Ψ φ m x✝¹ x✝ x e) + (1 + 1 / s) * (ip (CC Ψ φ m x✝¹ x✝ x f)) (CC Ψ φ m x✝¹ x✝ x f) -/ exact ipPS.add_le _ _ p
lemma BB_ge (e f) {s : ℝ} (p : 0 < s) : (1 - s) * BB Ψ m e e + (1 - 1 / s) * BB Ψ m f f ≤ BB Ψ m (e + f) (e + f) := by
  simp only [BB, S2, mul_sum, ← sum_add_distrib, G1_eq, Prod.fst_add, Pi.add_apply, add_sub_add_comm]
  refine sum_rle fun q _ => sum_rle fun r _ => ?_
  --> q : ℕ;  x✝¹ : q < m;  r : ℕ;  x✝ : r < m
  --> ⊢ (1 - s) * (((G1 Ψ) (e.1 q r)) (e.1 q r) + 1 / 2 * ((G1 Ψ) (e.1 q r - e.1 r q)) (e.1 q r - e.1 r q)) + (1 - 1 / s) * (((G1 Ψ) (f.1 q r)) (f.1 q r) + 1 / 2 * ((G1 Ψ) (f.1 q r - f.1 r q)) (f.1 q r - f.1 r q)) ≤ ((G1 Ψ) (e.1 q r + f.1 q r)) (e.1 q r + f.1 q r) + 1 / 2 * ((G1 Ψ) (e.1 q r - e.1 r q + (f.1 q r - f.1 r q))) (e.1 q r - e.1 r q + (f.1 q r - f.1 r q))
  linarith [(G1PS Ψ).add_ge (e.1 q r) (f.1 q r) p, (G1PS Ψ).add_ge (e.1 q r - e.1 r q) (f.1 q r - f.1 r q) p]
lemma BB_eq (e) : BB Ψ m e e = Bq Ψ m e.1 := by
  have a := S2_c m fun q r => G1 Ψ (e.1 q r) (e.1 q r)
  --> a : (S2 m fun q r => ((G1 Ψ) (e.1 q r)) (e.1 q r)) = S2 m fun a b => ((G1 Ψ) (e.1 b a)) (e.1 b a)
  have b := S2_c m fun q r => G1 Ψ (e.1 q r) (e.1 r q)
  --> b : (S2 m fun q r => ((G1 Ψ) (e.1 q r)) (e.1 r q)) = S2 m fun a b => ((G1 Ψ) (e.1 b a)) (e.1 a b)
  simp only [BB, Bq, G1_eq, map_sub, LinearMap.sub_apply, S2, sum_add_distrib, sum_sub_distrib, ← mul_sum] at *; /-> a : ∑ x ∈ range m, ∑ x_1 ∈ range m, ((G1 Ψ) (e.1 x x_1)) (e.1 x x_1) = ∑ x ∈ range m, ∑ x_1 ∈ range m, ((G1 Ψ) (e.1 x_1 x)) (e.1 x_1 x);  b : ∑ x ∈ range m, ∑ x_1 ∈ range m, ((G1 Ψ) (e.1 x x_1)) (e.1 x_1 x) = ∑ x ∈ range m, ∑ x_1 ∈ range m, ((G1 Ψ) (e.1 x_1 x)) (e.1 x x_1)  ⊢ (long) -/ linarith

lemma spin_bound (a b : Fin 2 → Fin 2 → V) (ρ : Fin 2 → Fin 2 → ℝ) {x y z R : ℝ} (ha : ∀ s t, ip (a s t) (a s t) ≤ x * ρ s t)
    (hb : ∀ s t, ip (b s t) (b s t) ≤ y * ρ s t) (hc : ∀ s t, ip (a s t - b s t) (a s t - b s t) ≤ z * ρ s t)
    (r1 : ρ 0 0 + ρ 1 1 = R) (r2 : ρ 0 1 + ρ 1 0 = R) :
    ∑ s, ∑ t, ip ((if s = t then 1 else 0 : ℝ) • (a 0 0 + a 1 1) - b s t) ((if s = t then 1 else 0 : ℝ) • (a 0 0 + a 1 1) - b s t) ≤
      (1.625 * x + 1 * y + 2.6 * z) * R := by
  have h0 := ipPS.add_le (a 1 1) (a 0 0 - b 0 0) (s := 5 / 8) (by norm_num)
  --> h0 : (ip (a 1 1 + (a 0 0 - b 0 0))) (a 1 1 + (a 0 0 - b 0 0)) ≤ (1 + 5 / 8) * (ip (a 1 1)) (a 1 1) + (1 + 1 / (5 / 8)) * (ip (a 0 0 - b 0 0)) (a 0 0 - b 0 0)
  have h1 := ipPS.add_le (a 0 0) (a 1 1 - b 1 1) (s := 5 / 8) (by norm_num)
  --> h1 : (ip (a 0 0 + (a 1 1 - b 1 1))) (a 0 0 + (a 1 1 - b 1 1)) ≤ (1 + 5 / 8) * (ip (a 0 0)) (a 0 0) + (1 + 1 / (5 / 8)) * (ip (a 1 1 - b 1 1)) (a 1 1 - b 1 1)
  rw [← add_sub_assoc] at h0 h1; rw [add_comm (a 1 1)] at h0
  --> h0 : (ip (a 0 0 + a 1 1 - b 0 0)) (a 0 0 + a 1 1 - b 0 0) ≤ …
  --> h1 : (ip (a 0 0 + a 1 1 - b 1 1)) (a 0 0 + a 1 1 - b 1 1) ≤ …
  simp only [Fin.sum_univ_two, if_true, zero_ne_one, one_ne_zero, if_false, one_smul, zero_smul, zero_sub, map_neg, LinearMap.neg_apply]
  --> ⊢ (ip (a 0 0 + a 1 1 - b 0 0)) (a 0 0 + a 1 1 - b 0 0) + - -(ip (b 0 1)) (b 0 1) + (- -(ip (b 1 0)) (b 1 0) + (ip (a 0 0 + a 1 1 - b 1 1)) (a 0 0 + a 1 1 - b 1 1)) ≤ (1.625 * x + 1 * y + 2.6 * z) * R
  linear_combination h0 + h1 + 1.625 * (ha 0 0 + ha 1 1) + 2.6 * (hc 0 0 + hc 1 1) + hb 0 1 + hb 1 0 + (1.625 * x + 2.6 * z) * r1 + y * r2
lemma an_le (s f v) : ip (an s f v) (an s f v) ≤ ov f f * ip v v := by
  have := ipPS.pos (cr s f v); revert this; car []; intro; /-> this✝ : 0 ≤ (ov f) f * (ip v) v - (ip (((an s) f) v)) (((an s) f) v) -/ linarith

variable {φ m} (o : Orth m φ)
include o
lemma AA_eq (e) : AA Ψ φ m e e = 2 * Bq Ψ m e.1 + Xq Ψ φ m e.1 + 2 * Ly Ψ φ m e.2 e.1 + 2 * (∑ p ∈ range m, e.2 p * e.2 p) * ip Ψ Ψ := by
  have : ∀ u, ∑ s, ∑ t, ip (CC Ψ φ m u s t e) (CC Ψ φ m u s t e) =
      2 * ip (D0 Ψ φ m (e.1 · u)) (D0 Ψ φ m (e.1 · u)) - 2 * ip (D0 Ψ φ m (e.1 u)) (D0 Ψ φ m (e.1 · u)) +
      ∑ s, ∑ t, ip (DE Ψ φ m s t (e.1 u)) (DE Ψ φ m s t (e.1 u)) +
      2 * (e.2 u * (2 * ip Ψ (D0 Ψ φ m (e.1 · u)) - ip Ψ (D0 Ψ φ m (e.1 u)))) + 2 * ip Ψ Ψ * (e.2 u * e.2 u) := fun u => by
    --> u : ℕ
    --> ⊢ ∑ s, ∑ t, (ip (CC Ψ φ m u s t e)) (CC Ψ φ m u s t e) = 2 * (ip (D0 Ψ φ m fun x => e.1 x u)) (D0 Ψ φ m fun x => e.1 x u) - 2 * (ip (D0 Ψ φ m (e.1 u))) (D0 Ψ φ m fun x => e.1 x u) + ∑ s, ∑ t, (ip (DE Ψ φ m s t (e.1 u))) (DE Ψ φ m s t (e.1 u)) + 2 * (e.2 u * (2 * (ip Ψ) (D0 Ψ φ m fun x => e.1 x u) - (ip Ψ) (D0 Ψ φ m (e.1 u)))) + 2 * (ip Ψ) Ψ * (e.2 u * e.2 u)
    rw [D0_eq _ _ _ (e.1 u)]; unfold CC; generalize D0 Ψ φ m (e.1 · u) = a
    --> a : V
    --> ⊢ ∑ s, ∑ t, (ip ((if s = t then 1 else 0) • (a + e.2 u • Ψ) - DE Ψ φ m s t (e.1 u))) ((if s = t then 1 else 0) • (a + e.2 u • Ψ) - DE Ψ φ m s t (e.1 u)) = 2 * (ip a) a - 2 * (ip (DE Ψ φ m 0 0 (e.1 u) + DE Ψ φ m 1 1 (e.1 u))) a + … + 2 * (e.2 u * (2 * (ip Ψ) a - (ip Ψ) (DE Ψ φ m 0 0 (e.1 u) + DE Ψ φ m 1 1 (e.1 u)))) + 2 * (ip Ψ) Ψ * (e.2 u * e.2 u)
    car [ipPS.symm a (DE ..), ipPS.symm a Ψ, ipPS.symm (DE ..) Ψ, ipPS.symm a (DE Ψ φ m 1 1 _), ipPS.symm (DE Ψ φ m 1 1 _) Ψ]; ring
  have a := S2_c m fun q r => g1 Ψ (e.1 q r) (e.1 q r)
  --> a : (S2 m fun q r => g1 Ψ (e.1 q r) (e.1 q r)) = S2 m fun a b => g1 Ψ (e.1 b a) (e.1 b a)
  simp only [AA, this, D0_ip Ψ o, DE_ip Ψ o, D0_lin, Bq, Xq, Ly, S2, sum_add_distrib, sum_sub_distrib, ← mul_sum] at a ⊢; /-> a : ∑ x ∈ range m, ∑ x_1 ∈ range m, g1 Ψ (e.1 x x_1) (e.1 x x_1) = ∑ x ∈ range m, ∑ x_1 ∈ range m, g1 Ψ (e.1 x_1 x) (e.1 x_1 x)  ⊢ (long) -/ linarith
lemma NT_le (e) : NT Ψ φ m e e ≤ T0 Ψ φ m e.1 e.1 + AA Ψ φ m e e - BB Ψ m e e := by
  rw [AA_eq Ψ o, BB_eq]; /-> ⊢ NT Ψ φ m e e ≤ T0 Ψ φ m e.1 e.1 + (2 * Bq Ψ m e.1 + Xq Ψ φ m e.1 + 2 * Ly Ψ φ m e.2 e.1 + (2 * ∑ p ∈ range m, e.2 p * e.2 p) * (ip Ψ) Ψ) - Bq Ψ m e.1 -/ exact (T2_main Ψ o e.1 e.2 e.2).trans_eq (by ring)

lemma AA_hole {w : ℕ → ℝ} (w1 : ∀ q, 1 ≤ w q) {c : ℝ} (c0 : 0 < c) (e) : AA Ψ φ m e e ≤
    (1 + c) * 2.625 * (∑ q ∈ range m, (2 * ip Ψ Ψ - g1 Ψ (φ q) (φ q)) / w q) * NN ov m w e.1 e.1 + (1 + 1 / c) * 2 * ip Ψ Ψ * DQ φ m e e := by
  have w0 : ∀ q, 0 < w q := fun q => by linarith [w1 q]
  set ρ := fun s => ∑ q ∈ range m, ip (cr s (φ q) Ψ) (cr s (φ q) Ψ) / w q with hρ
  have r0 : ∀ s, 0 ≤ ρ s := fun s => sum_nonneg fun q _ => div_nonneg (ipPS.pos _) (w0 q).le
  have hR : ρ 0 + ρ 1 = ∑ q ∈ range m, (2 * ip Ψ Ψ - g1 Ψ (φ q) (φ q)) / w q := by
    simp only [hρ, ← sum_add_distrib, ← add_div]; refine sum_rc fun q h => ?_
    --> q : ℕ;  h : q < m
    --> ⊢ ((ip (((cr 0) (φ q)) Ψ)) (((cr 0) (φ q)) Ψ) + (ip (((cr 1) (φ q)) Ψ)) (((cr 1) (φ q)) Ψ)) / w q = …
    have := fH Ψ (φ q) (φ q); rw [Fin.sum_univ_two, o q h q h] at this; /-> this : (ip (((cr 0) (φ q)) Ψ)) (((cr 0) (φ q)) Ψ) + (ip (((cr 1) (φ q)) Ψ)) (((cr 1) (φ q)) Ψ) = (2 * if q = q then 1 else 0) * (ip Ψ) Ψ - g1 Ψ (φ q) (φ q) -/ simp [this]
  set D := fun (g : ℕ → SS) s t => -∑ q ∈ range m, an t (g q) (cr s (φ q) Ψ) with hD
  have b : ∀ g s t, ip (D g s t) (D g s t) ≤ (∑ q ∈ range m, w q * ov (g q) (g q)) * ρ s := fun g s t => by
    --> g : ℕ → SS;  s t : Fin 2  ⊢ (ip (D g s t)) (D g s t) ≤ (∑ q ∈ range m, w q * (ov (g q)) (g q)) * ρ s
    simp only [hD, map_neg, LinearMap.neg_apply, neg_neg]
    --> ⊢ (ip (∑ q ∈ range m, ((an t) (g q)) (((cr s) (φ q)) Ψ))) (∑ q ∈ range m, ((an t) (g q)) (((cr s) (φ q)) Ψ)) ≤ …
    exact ipPS.wcs _ _ _ _ (fun q _ => mul_nonneg (w0 q).le (ovPS.pos _)) (fun q _ => div_nonneg (ipPS.pos _) (w0 q).le)
      fun q _ => (an_le ..).trans_eq (by have := w0 q; /-> q : ℕ;  x✝ : q ∈ range m;  this : 0 < w q  ⊢ (ov (g q)) (g q) * (ip (((cr s) (φ q)) Ψ)) (((cr s) (φ q)) Ψ) = w q * (ov (g q)) (g q) * ((ip (((cr s) (φ q)) Ψ)) (((cr s) (φ q)) Ψ) / w q) -/ field_simp)
  have k := fun u => spin_bound (D (e.1 · u)) (D (e.1 u)) (fun s _ => ρ s) (b _) (b _)
    (fun s t => le_of_eq_of_le (by
      --> u : ℕ;  s t : Fin 2
      --> ⊢ (ip (D (fun x => e.1 x u) s t - D (e.1 u) s t)) (D (fun x => e.1 x u) s t - D (e.1 u) s t) = (ip (D (fun q => e.1 q u - e.1 u q) s t)) (D (fun q => e.1 q u - e.1 u q) s t)
      congr 2 <;> simp only [hD, map_sub, LinearMap.sub_apply, sum_sub_distrib] <;> abel) (b (fun q => e.1 q u - e.1 u q) s t)) rfl rfl
  have d : ∀ u s t, CC Ψ φ m u s t e = ((if s = t then 1 else 0 : ℝ) • (D (e.1 · u) 0 0 + D (e.1 · u) 1 1) - D (e.1 u) s t) +
      (if s = t then dd φ m u e else 0) • Ψ := fun u s t => by
    --> u : ℕ;  s t : Fin 2
    --> ⊢ CC Ψ φ m u s t e = (if s = t then 1 else 0) • (D (fun x => e.1 x u) 0 0 + D (fun x => e.1 x u) 1 1) - D (e.1 u) s t + (if s = t then dd φ m u e else 0) • Ψ
    simp only [CC, hD, an_cr, D0_eq, DE, EE, dd, if_true, eq_comm (a := t)]
    split_ifs <;> simp only [sum_sub_distrib, ← sum_smul, sum_const_zero] <;> module
  have h1 := (sum_rle (n := m) fun u _ => k u).trans ((sum_mul ..).symm.trans_le (mul_le_mul_of_nonneg_right
    (NN_ge ovPS m w1 e.1 (by norm_num) (by norm_num) (by norm_num) (by norm_num)) (add_nonneg (r0 0) (r0 1))))
  --> h1 : ∑ i ∈ range m, ∑ s, ∑ t, (ip ((if s = t then 1 else 0) • (D (fun x => e.1 x i) 0 0 + D (fun x => e.1 x i) 1 1) - D (e.1 i) s t)) ((if s = t then 1 else 0) • (D (fun x => e.1 x i) 0 0 + D (fun x => e.1 x i) 1 1) - D (e.1 i) s t) ≤ (1.625 + 1) * NN ov m w e.1 e.1 * (ρ 0 + ρ 1)
  simp only [AA, d, ← hR]
  --> ⊢ ∑ x ∈ range m, ∑ x_1, ∑ x_2, (ip ((if x_1 = x_2 then 1 else 0) • (D (fun x_3 => e.1 x_3 x) 0 0 + D (fun x_3 => e.1 x_3 x) 1 1) - D (e.1 x) x_1 x_2 + (if x_1 = x_2 then dd φ m x e else 0) • Ψ)) ((if x_1 = x_2 then 1 else 0) • (D (fun x_3 => e.1 x_3 x) 0 0 + D (fun x_3 => e.1 x_3 x) 1 1) - D (e.1 x) x_1 x_2 + (if x_1 = x_2 then dd φ m x e else 0) • Ψ) ≤ (1 + c) * 2.625 * (ρ 0 + ρ 1) * NN ov m w e.1 e.1 + …
  refine (sum_rle fun u _ => sum_le_sum fun s _ => sum_le_sum fun t _ => ipPS.add_le _ _ c0).trans ?_
  --> ⊢ ∑ i ∈ range m, ∑ i_1, ∑ i_2, ((1 + c) * (ip ((if i_1 = i_2 then 1 else 0) • (D (fun x => e.1 x i) 0 0 + D (fun x => e.1 x i) 1 1) - D (e.1 i) i_1 i_2)) ((if i_1 = i_2 then 1 else 0) • (D (fun x => e.1 x i) 0 0 + D (fun x => e.1 x i) 1 1) - D (e.1 i) i_1 i_2) + (1 + 1 / c) * (ip ((if i_1 = i_2 then dd φ m i e else 0) • Ψ)) ((if i_1 = i_2 then dd φ m i e else 0) • Ψ)) ≤ …
  simp only [sum_add_distrib, ← mul_sum]
  --> ⊢ (1 + c) * ∑ i ∈ range m, ∑ i_1, ∑ i_2, … + (1 + 1 / c) * ∑ i ∈ range m, ∑ i_1, ∑ i_2, … ≤ …
  refine add_le_add ((mul_le_mul_of_nonneg_left h1 (by positivity)).trans_eq (by ring)) (le_of_eq ?_)
  --> ⊢ (1 + 1 / c) * ∑ i ∈ range m, ∑ i_1, ∑ i_2, (ip ((if i_1 = i_2 then dd φ m i e else 0) • Ψ)) ((if i_1 = i_2 then dd φ m i e else 0) • Ψ) = (1 + 1 / c) * 2 * (ip Ψ) Ψ * DQ φ m e e
  simp only [DQ, mul_sum (range m)]; scongr; simp [Fin.sum_univ_two]; /-> x✝ : x✝¹ ∈ range m  ⊢ (1 + c⁻¹) * (dd φ m x✝¹ e * (dd φ m x✝¹ e * (ip Ψ) Ψ) + dd φ m x✝¹ e * (dd φ m x✝¹ e * (ip Ψ) Ψ)) = (1 + c⁻¹) * 2 * (ip Ψ) Ψ * (dd φ m x✝¹ e * dd φ m x✝¹ e) -/ ring

omit o in
lemma quad_le {a t R : ℝ} (t0 : 0 ≤ t) (h : ∀ l, 2 * l * a - l ^ 2 * (t * a) ≤ R) : a ≤ t * R := by
  rcases t0.eq_or_lt with rfl | t0
  --> t0 : 0 ≤ 0;  h : ∀ (l : ℝ), 2 * l * a - l ^ 2 * (0 * a) ≤ R  ⊢ a ≤ 0 * R
  · by_contra k; simp at k
    --> k : 0 < a  ⊢ False
    have := h ((R + 1) / 2 / a); field_simp at this; /-> this : (R + 1) * (2 ^ 2 * a - (R + 1) * 0) ≤ 2 ^ 2 * R * a -/ nlinarith
  --> t0 : 0 < t
  · have := h (1 / t); field_simp at this; /-> this : a * (2 - 1) ≤ t * R -/ linarith

lemma QQ_bound {n} {G : Ker} (hG : PS (MB n G)) {f : ℕ → SS} {R : Fin 2 → ℝ}
    (hR : ∀ s θ, 2 * ∑ i ∈ range n, ip (an s (f i) Ψ) (θ i) - tr n G (ip · ·) θ ≤ R s) (z : ℕ → ℕ → ℕ → ℝ) :
    let e : EG := (fun q r => lc n (z q r) f, 0)
    AA Ψ φ m e e ≤ 2.625 * NN (MB n G) m 1 z z * (R 0 + R 1) ∧ BB Ψ m e e ≤ NN (MB n G) m 1 z z * (R 0 + R 1) := by
  intro e
  --> e : EG
  --> ⊢ AA Ψ φ m e e ≤ 2.625 * NN (MB n G) m 1 z z * (R 0 + R 1) ∧ BB Ψ m e e ≤ NN (MB n G) m 1 z z * (R 0 + R 1)
  have R0 : ∀ s, 0 ≤ R s := fun s => by simpa [tr] using hR s 0
  have key : ∀ s k (x : Ker) (w : ℕ → V), 2 * ∑ j ∈ range k, ip (an s (lc n (x j) f) Ψ) (w j) -
      (S2 k fun i j => MB n G (x i) (x j) * ip (w i) (w j)) ≤ R s := fun s k x w => by
    --> s : Fin 2;  k : ℕ;  x : Ker;  w : ℕ → V
    --> ⊢ (2 * ∑ j ∈ range k, (ip (((an s) (lc n (x j) f)) Ψ)) (w j) - S2 k fun i j => ((MB n G) (x i)) (x j) * (ip (w i)) (w j)) ≤ R s
    refine le_of_eq_of_le ?_ (hR s fun i => lc k (x · i) w)
    --> ⊢ … = 2 * ∑ i ∈ range n, (ip (((an s) (f i)) Ψ)) (lc k (fun x_1 => x x_1 i) w) - tr n G (fun x1 x2 => (ip x1) x2) fun i => lc k (fun x_1 => x x_1 i) w
    congr 1
    --> ⊢ 2 * ∑ j ∈ range k, (ip (((an s) (lc n (x j) f)) Ψ)) (w j) = 2 * ∑ i ∈ range n, (ip (((an s) (f i)) Ψ)) (lc k (fun x_1 => x x_1 i) w)
    · simp [lc]; /-> ⊢ ∑ x_1 ∈ range k, ∑ x_2 ∈ range n, x x_1 x_2 * (ip (((an s) (f x_2)) Ψ)) (w x_1) = ∑ x_1 ∈ range n, ∑ x_2 ∈ range k, x x_2 x_1 * (ip (((an s) (f x_1)) Ψ)) (w x_2) -/ exact sum_comm
    --> ⊢ (S2 k fun i j => ((MB n G) (x i)) (x j) * (ip (w i)) (w j)) = tr n G (fun x1 x2 => (ip x1) x2) fun i => lc k (fun x_1 => x x_1 i) w
    · simp only [tr, lc_l]; simp only [lc_r, S2, MB_eq, mul_sum, sum_mul]
      --> ⊢ ∑ x_1 ∈ range k, ∑ x_2 ∈ range k, ∑ x_3 ∈ range n, ∑ i ∈ range n, x x_1 x_3 * G x_3 i * x x_2 i * (ip (w x_1)) (w x_2) = ∑ x_1 ∈ range n, ∑ x_2 ∈ range n, ∑ x_3 ∈ range k, ∑ i ∈ range k, G x_1 x_2 * (x x_3 x_1 * (x i x_2 * (ip (w x_3)) (w i)))
      simp only [sum_comm (s := range k) (t := range n)]; scongr; /-> x✝⁶ : x✝⁷ ∈ range n;  x✝⁴ : x✝⁵ ∈ range n;  x✝² : x✝³ ∈ range k;  x✝ : x✝¹ ∈ range k  ⊢ x x✝³ x✝⁷ * G x✝⁷ x✝⁵ * x x✝¹ x✝⁵ * (ip (w x✝³)) (w x✝¹) = G x✝⁷ x✝⁵ * (x x✝³ x✝⁷ * (x x✝¹ x✝⁵ * (ip (w x✝³)) (w x✝¹))) -/ ring
  have b : ∀ (x : Ker) s t, ip (DE Ψ φ m s t fun q => lc n (x q) f) (DE Ψ φ m s t fun q => lc n (x q) f) ≤
      (∑ q ∈ range m, (1 : ℕ → ℝ) q * MB n G (x q) (x q)) * R t := fun x s t => by
    --> x : Ker;  s t : Fin 2
    --> ⊢ (ip (DE Ψ φ m s t fun q => lc n (x q) f)) (DE Ψ φ m s t fun q => lc n (x q) f) ≤ (∑ q ∈ range m, 1 q * ((MB n G) (x q)) (x q)) * R t
    simp only [Pi.one_apply, one_mul]
    --> ⊢ … ≤ (∑ x_1 ∈ range m, ((MB n G) (x x_1)) (x x_1)) * R t
    refine quad_le (sum_nonneg fun _ _ => hG.pos _) fun l => ?_
    --> l : ℝ
    --> ⊢ 2 * l * … - l ^ 2 * (… * (ip (DE Ψ φ m s t fun q => lc n (x q) f)) (DE Ψ φ m s t fun q => lc n (x q) f)) ≤ R t
    generalize hv : (DE Ψ φ m s t fun q => lc n (x q) f) = v
    --> v : V;  hv : (DE Ψ φ m s t fun q => lc n (x q) f) = v
    --> ⊢ 2 * l * (ip v) v - l ^ 2 * ((∑ x_1 ∈ range m, ((MB n G) (x x_1)) (x x_1)) * (ip v) v) ≤ R t
    have a : ip v v = ∑ j ∈ range m, ip (an t (lc n (x j) f) Ψ) (an s (φ j) v) := by
      nth_rw 1 [← hv]; /-> ⊢ (ip (DE Ψ φ m s t fun q => lc n (x q) f)) v = … -/ simp only [DE, EE, LinearMap.map_sum₂, ip_cr]
    have p := ipPS.pair (hG.psd m x) fun q => cr s (φ q) v
    --> p : 0 ≤ ∑ i ∈ range m, ∑ j ∈ range m, ((MB n G) (x i)) (x j) * (ip (((cr s) (φ i)) v)) (((cr s) (φ j)) v)
    have c : ∀ i ∈ range m, ∀ j ∈ range m, ip (cr s (φ i) v) (cr s (φ j) v) = (if i = j then ip v v else 0) - ip (an s (φ i) v) (an s (φ j) v) :=
      fun i hi j hj => by rw [ipPS.symm (an s (φ i) v)]; car [o j (mem_range.1 hj) i (mem_range.1 hi)]; /-> i : ℕ;  hi : i ∈ range m;  j : ℕ;  hj : j ∈ range m  ⊢ (if j = i then 1 else 0) * (ip v) v - (ip (((an s) (φ j)) v)) (((an s) (φ i)) v) = (if i = j then (ip v) v else 0) - (ip (((an s) (φ j)) v)) (((an s) (φ i)) v) -/ simp [eq_comm (a := j)]
    simp +contextual only [c, mul_sub, sum_sub_distrib, mul_ite, mul_zero, sum_ite_eq, if_true] at p
    --> p : 0 ≤ ∑ x_1 ∈ range m, ((MB n G) (x x_1)) (x x_1) * (ip v) v - ∑ x_1 ∈ range m, ∑ x_2 ∈ range m, ((MB n G) (x x_1)) (x x_2) * (ip (((an s) (φ x_1)) v)) (((an s) (φ x_2)) v)
    rw [← sum_mul] at p
    --> p : 0 ≤ (∑ i ∈ range m, ((MB n G) (x i)) (x i)) * (ip v) v - …
    have := key t m x fun j => l • an s (φ j) v
    --> this : (2 * ∑ j ∈ range m, (ip (((an t) (lc n (x j) f)) Ψ)) (l • ((an s) (φ j)) v) - S2 m fun i j => ((MB n G) (x i)) (x j) * (ip (l • ((an s) (φ i)) v)) (l • ((an s) (φ j)) v)) ≤ R t
    simp only [map_smul, LinearMap.smul_apply, smul_eq_mul, S2, mul_left_comm (MB _ _ _ _) l, ← mul_sum, ← a] at this
    --> this : 2 * (l * (ip v) v) - l * (l * ∑ i ∈ range m, ∑ i_1 ∈ range m, ((MB n G) (x i)) (x i_1) * (ip (((an s) (φ i)) v)) (((an s) (φ i_1)) v)) ≤ R t
    linarith [mul_nonneg (sq_nonneg l) p]
  have c : ∀ x, g1 Ψ (lc n x f) (lc n x f) ≤ MB n G x x * (R 0 + R 1) := fun x => by
    --> x : ℕ → ℝ  ⊢ g1 Ψ (lc n x f) (lc n x f) ≤ ((MB n G) x) x * (R 0 + R 1)
    have : ∀ s, ip (an s (lc n x f) Ψ) (an s (lc n x f) Ψ) ≤ MB n G x x * R s := fun s => quad_le (hG.pos _) fun l => by
      --> s : Fin 2;  l : ℝ
      --> ⊢ 2 * l * (ip (((an s) (lc n x f)) Ψ)) (((an s) (lc n x f)) Ψ) - l ^ 2 * (((MB n G) x) x * (ip (((an s) (lc n x f)) Ψ)) (((an s) (lc n x f)) Ψ)) ≤ R s
      have := key s 1 (fun _ => x) fun _ => l • an s (lc n x f) Ψ
      --> this : (2 * ∑ j ∈ range 1, (ip (((an s) (lc n x f)) Ψ)) (l • ((an s) (lc n x f)) Ψ) - S2 1 fun i j => ((MB n G) x) x * (ip (l • ((an s) (lc n x f)) Ψ)) (l • ((an s) (lc n x f)) Ψ)) ≤ R s
      simp [S2] at this; /-> this : 2 * (l * (ip (((an s) (lc n x f)) Ψ)) (((an s) (lc n x f)) Ψ)) ≤ R s + ((MB n G) x) x * (l * (l * (ip (((an s) (lc n x f)) Ψ)) (((an s) (lc n x f)) Ψ))) -/ linarith
    rw [g1, Fin.sum_univ_two]; /-> ⊢ (ip (((an 0) (lc n x f)) Ψ)) (((an 0) (lc n x f)) Ψ) + (ip (((an 1) (lc n x f)) Ψ)) (((an 1) (lc n x f)) Ψ) ≤ ((MB n G) x) x * (R 0 + R 1) -/ linarith [this 0, this 1]
  have sb := (lc_lin n f).sub
  --> sb : ∀ (u v : ℕ → ℝ), lc n (u - v) f = lc n u f - lc n v f
  have RR := add_nonneg (R0 0) (R0 1)
  --> RR : 0 ≤ R 0 + R 1
  constructor
  --> ⊢ AA Ψ φ m e e ≤ 2.625 * NN (MB n G) m 1 z z * (R 0 + R 1)
  · have k := fun u => spin_bound _ _ (fun _ t => R t) (b (z · u)) (b (z u)) (fun s t => le_of_eq_of_le (by
      --> u : ℕ;  s t : Fin 2
      --> ⊢ (ip ((DE Ψ φ m s t fun q => lc n (z q u) f) - DE Ψ φ m s t fun q => lc n (z u q) f)) ((DE Ψ φ m s t fun q => lc n (z q u) f) - DE Ψ φ m s t fun q => lc n (z u q) f) = (ip (DE Ψ φ m s t fun q => lc n (z q u - z u q) f)) (DE Ψ φ m s t fun q => lc n (z q u - z u q) f)
      simp only [sb, DE, EE, map_sub, LinearMap.sub_apply, sum_sub_distrib]) (b (fun q => z q u - z u q) s t)) rfl (add_comm _ _)
    have h1 := (sum_rle (n := m) fun u _ => k u).trans ((sum_mul ..).symm.trans_le (mul_le_mul_of_nonneg_right
      (NN_ge hG m (w := 1) (fun _ => le_rfl) z (by norm_num) (by norm_num) (by norm_num) (by norm_num)) RR))
    --> h1 : ∑ i ∈ range m, ∑ s, ∑ t, (ip ((if s = t then 1 else 0) • ((DE Ψ φ m 0 0 fun q => lc n (z q i) f) + DE Ψ φ m 1 1 fun q => lc n (z q i) f) - DE Ψ φ m s t fun q => lc n (z i q) f)) ((if s = t then 1 else 0) • ((DE Ψ φ m 0 0 fun q => lc n (z q i) f) + DE Ψ φ m 1 1 fun q => lc n (z q i) f) - DE Ψ φ m s t fun q => lc n (z i q) f) ≤ (1.625 + 1) * NN (MB n G) m 1 z z * (R 0 + R 1)
    refine le_of_eq_of_le ?_ (h1.trans_eq (by ring))
    --> ⊢ AA Ψ φ m e e = ∑ i ∈ range m, ∑ s, ∑ t, (ip ((if s = t then 1 else 0) • ((DE Ψ φ m 0 0 fun q => lc n (z q i) f) + DE Ψ φ m 1 1 fun q => lc n (z q i) f) - DE Ψ φ m s t fun q => lc n (z i q) f)) ((if s = t then 1 else 0) • ((DE Ψ φ m 0 0 fun q => lc n (z q i) f) + DE Ψ φ m 1 1 fun q => lc n (z q i) f) - DE Ψ φ m s t fun q => lc n (z i q) f)
    simp only [AA, CC, e, D0_eq, Pi.zero_apply, zero_smul, add_zero]
  --> ⊢ BB Ψ m e e ≤ NN (MB n G) m 1 z z * (R 0 + R 1)
  · refine le_trans ?_ ((mul_le_mul_of_nonneg_right (NN_ge hG m (w := 1) (fun _ => le_rfl) z (a := 0) (b := 1) (c := 1 / 2)
      (by norm_num) (by norm_num) (by norm_num) (by norm_num)) RR).trans_eq (by ring))
    --> ⊢ BB Ψ m e e ≤ (∑ u ∈ range m, (0 * ∑ q ∈ range m, 1 q * ((MB n G) (z q u)) (z q u) + 1 * ∑ q ∈ range m, 1 q * ((MB n G) (z u q)) (z u q) + 1 / 2 * ∑ q ∈ range m, 1 q * ((MB n G) (z q u - z u q)) (z q u - z u q))) * (R 0 + R 1)
    simp only [BB, S2, mul_sum, ← sum_add_distrib, sum_mul, e, ← sb, Pi.one_apply]
    --> ⊢ ∑ x ∈ range m, ∑ x_1 ∈ range m, (g1 Ψ (lc n (z x x_1) f) (lc n (z x x_1) f) + 1 / 2 * g1 Ψ (lc n (z x x_1 - z x_1 x) f) (lc n (z x x_1 - z x_1 x) f)) ≤ ∑ x ∈ range m, ∑ i ∈ range m, (0 * (1 * ((MB n G) (z i x)) (z i x)) + 1 * (1 * ((MB n G) (z x i)) (z x i)) + 1 / 2 * (1 * ((MB n G) (z i x - z x i)) (z i x - z x i))) * (R 0 + R 1)
    exact sum_rle fun q _ => sum_rle fun r _ => by
      --> q : ℕ;  x✝¹ : q < m;  r : ℕ;  x✝ : r < m
      --> ⊢ g1 Ψ (lc n (z q r) f) (lc n (z q r) f) + 1 / 2 * g1 Ψ (lc n (z q r - z r q) f) (lc n (z q r - z r q) f) ≤ (0 * (1 * ((MB n G) (z r q)) (z r q)) + 1 * (1 * ((MB n G) (z q r)) (z q r)) + 1 / 2 * (1 * ((MB n G) (z r q - z q r)) (z r q - z q r))) * (R 0 + R 1)
      have := c (z q r - z r q)
      --> this : g1 Ψ (lc n (z q r - z r q) f) (lc n (z q r - z r q) f) ≤ ((MB n G) (z q r - z r q)) (z q r - z r q) * (R 0 + R 1)
      simp only [map_sub, LinearMap.sub_apply] at this ⊢; /-> this : … ≤ (((MB n G) (z q r)) (z q r) - ((MB n G) (z r q)) (z q r) - (((MB n G) (z q r)) (z r q) - ((MB n G) (z r q)) (z r q))) * (R 0 + R 1)  ⊢ … ≤ (… + 1 / 2 * (1 * (((MB n G) (z r q)) (z r q) - ((MB n G) (z q r)) (z r q) - (((MB n G) (z r q)) (z q r) - ((MB n G) (z q r)) (z q r))))) * (R 0 + R 1) -/ linarith [c (z q r)]

omit o in
def TS (φ : ℕ → SS) (m n : ℕ) (S : Ker) (z w : ℕ → ℕ → ℕ → ℝ) : ℝ :=
  S4 m fun q r Q R => MB n S (z q r) (w Q R) * g2 Ψ (φ q) (φ r) (φ Q) (φ R)
omit o in
def mkE (n : ℕ) (f : ℕ → SS) (z : K4) (y : Ker) (i : ℕ) : EG := (fun q r => lc n (z i q r) f, y i)
omit o in
lemma mkE_lc (n f z y b) : lc n b (mkE n f z y) = (fun q r => lc n (lc n b z q r) f, lc n b y) := by
  refine Prod.ext (funext₂ fun q r => ?_) (Lin.lc (f := Prod.snd) (fun _ _ _ => rfl) ..)
  --> q r : ℕ  ⊢ (lc n b (mkE n f z y)).1 q r = (fun q r => lc n (lc n b z q r) f, lc n b y).1 q r
  exact (Lin.lc (f := fun e : EG => e.1 q r) (fun _ _ _ => rfl) ..).trans
    (Lin.lc (f := fun z : ℕ → ℕ → ℕ → ℝ => lc n (z q r) f) (fun c _ _ => lc_lin n f c _ _) n b z).symm

theorem thc_main {n r} {G GR S v : Ker} (sG : ∀ i j, G i j = G j i) (sR : ∀ i j, GR i j = GR j i) (pR : Numerics.psd n GR)
    (lo : ∀ x, qf n (fun i j => ∑ k ∈ range r, v k i * v k j) x ≤ qf n G x)
    (hi : ∀ x, qf n G x ≤ qf n (fun i j => GR i j + ∑ k ∈ range r, v k i * v k j) x)
    {f P : ℕ → SS} {R : Fin 2 → ℝ} (hR : ∀ s θ, 2 * ∑ i ∈ range n, ip (an s (f i) Ψ) (θ i) - tr n G (ip · ·) θ ≤ R s)
    (hS : ∀ x, qf n (fun i j => ov (P i + (1 / 2 : ℝ) • f i) (P j + (1 / 2 : ℝ) • f j)) x ≤ qf n S x)
    {w : ℕ → ℝ} (w1 : ∀ q, 1 ≤ w q) {a b c : ℝ} (a0 : 0 < a) (b0 : 0 < b) (b1 : b ≤ 1) (c0 : 0 < c) (z : K4) (y : Ker) :
    tr n G (NT Ψ φ m) (mkE n (fun i => P i + (1 / 2 : ℝ) • f i) z y) ≤ tr n G (TS Ψ φ m n S) z +
      ((1 + 1 / a) * 2.625 + (1 / b - 1)) / 4 * tr n G (NN (MB n G) m 1) z * (R 0 + R 1) +
      (1 + a) * ((1 + c) * 2.625 * (∑ q ∈ range m, (2 * ip Ψ Ψ - g1 Ψ (φ q) (φ q)) / w q) * tr n GR (NN ov m w) (fun i => (mkE n P z y i).1) +
        (1 + 1 / c) * 2 * ip Ψ Ψ * tr n GR (DQ φ m) (mkE n P z y)) +
      ∑ k ∈ range r, ((1 + a) * AA Ψ φ m (lc n (v k) (mkE n P z y)) (lc n (v k) (mkE n P z y)) -
        (1 - b) * BB Ψ m (lc n (v k) (mkE n P z y)) (lc n (v k) (mkE n P z y))) := by
  have pG : Numerics.psd n G := fun x => le_trans (by simp only [qf_sum, qf_rank]; exact sum_nonneg fun _ _ => mul_self_nonneg _) (lo x)
  obtain ⟨F, hF⟩ := psd_factor pG fun _ _ _ _ => sG _ _
  --> F : ℕ → ℕ → ℝ;  hF : ∀ i < n, ∀ j < n, G i j = ∑ k ∈ range n, F k i * F k j
  obtain ⟨H, hH⟩ := psd_factor pR fun _ _ _ _ => sR _ _
  --> H : ℕ → ℕ → ℝ;  hH : ∀ i < n, ∀ j < n, GR i j = ∑ k ∈ range n, H k i * H k j
  have bS : Bil (TS Ψ φ m n S) := .sum fun _ => .sum fun _ => .sum fun _ => .sum fun _ =>
    (Bil.of _ (fun _ _ _ => rfl) fun _ _ _ => rfl).mulc _
  have k : ∀ (z : ℕ → ℕ → ℕ → ℝ) (y : ℕ → ℝ), let e : EG := (fun q r => lc n (z q r) fun i => P i + (1 / 2 : ℝ) • f i, y)
      let p : EG := (fun q r => lc n (z q r) P, y)
      NT Ψ φ m e e ≤ TS Ψ φ m n S z z + ((1 + 1 / a) * 2.625 + (1 / b - 1)) / 4 * (R 0 + R 1) * NN (MB n G) m 1 z z +
        (1 + a) * AA Ψ φ m p p - (1 - b) * BB Ψ m p p := by
    intro z y e p
    --> z : ℕ → ℕ → ℕ → ℝ;  y : ℕ → ℝ;  e p : EG
    --> ⊢ NT Ψ φ m e e ≤ TS Ψ φ m n S z z + ((1 + 1 / a) * 2.625 + (1 / b - 1)) / 4 * (R 0 + R 1) * NN (MB n G) m 1 z z + (1 + a) * AA Ψ φ m p p - (1 - b) * BB Ψ m p p
    obtain ⟨q1, q2⟩ := QQ_bound Ψ o (MBPS pG sG) hR ((1 / 2 : ℝ) • z)
    --> q1 : AA Ψ φ m (fun q r => lc n (((1 / 2) • z) q r) f, 0) (fun q r => lc n (((1 / 2) • z) q r) f, 0) ≤ 2.625 * NN (MB n G) m 1 ((1 / 2) • z) ((1 / 2) • z) * (R 0 + R 1)
    --> q2 : BB Ψ m (fun q r => lc n (((1 / 2) • z) q r) f, 0) (fun q r => lc n (((1 / 2) • z) q r) f, 0) ≤ NN (MB n G) m 1 ((1 / 2) • z) ((1 / 2) • z) * (R 0 + R 1)
    have e1 : e = p + (fun q r => lc n (((1 / 2 : ℝ) • z) q r) f, 0) := Prod.ext (funext₂ fun q r => by
      --> lo : ∀ (x : ℕ → ℝ), qf n (fun i j => ∑ k ∈ range r✝, v k i * v k j) x ≤ qf n G x
      --> hi : ∀ (x : ℕ → ℝ), qf n G x ≤ qf n (fun i j => GR i j + ∑ k ∈ range r✝, v k i * v k j) x;  q : ℕ
      --> ⊢ e.1 q r = (p + (fun q r => lc n (((1 / 2) • z) q r) f, 0)).1 q r
      simp [e, p, lc, sum_add_distrib, smul_smul, mul_comm]) (add_zero _).symm
    generalize ((fun q r => lc n (((1 / 2 : ℝ) • z) q r) f, 0) : EG) = q at *
    --> q : (ℕ → ℕ → SS) × (ℕ → ℝ)
    --> q1 : AA Ψ φ m q q ≤ 2.625 * NN (MB n G) m 1 ((1 / 2) • z) ((1 / 2) • z) * (R 0 + R 1)
    --> q2 : BB Ψ m q q ≤ NN (MB n G) m 1 ((1 / 2) • z) ((1 / 2) • z) * (R 0 + R 1);  e1 : e = p + q
    have e2 : NN (MB n G) m 1 ((1 / 2 : ℝ) • z) ((1 / 2 : ℝ) • z) = NN (MB n G) m 1 z z / 4 := by
      simp only [NN, S2, sum_div]; scongr; simp; /-> x✝² : x✝³ ∈ range m;  x✝ : x✝¹ ∈ range m  ⊢ 3 * (2⁻¹ * (2⁻¹ * ((MB n G) (z x✝³ x✝¹)) (z x✝³ x✝¹))) - 2⁻¹ * ((MB n G) (z x✝³ x✝¹)) (z x✝¹ x✝³) = (3 * ((MB n G) (z x✝³ x✝¹)) (z x✝³ x✝¹) - 2 * ((MB n G) (z x✝³ x✝¹)) (z x✝¹ x✝³)) / 4 -/ ring
    have h1 := AA_le Ψ φ m p q a0; have h2 := BB_ge Ψ m p q b0
    --> h1 : AA Ψ φ m (p + q) (p + q) ≤ (1 + a) * AA Ψ φ m p p + (1 + 1 / a) * AA Ψ φ m q q
    --> h2 : (1 - b) * BB Ψ m p p + (1 - 1 / b) * BB Ψ m q q ≤ BB Ψ m (p + q) (p + q)
    rw [← e1] at h1 h2; rw [e2] at q1 q2
    --> q1 : AA Ψ φ m q q ≤ 2.625 * (NN (MB n G) m 1 z z / 4) * (R 0 + R 1)
    --> q2 : BB Ψ m q q ≤ NN (MB n G) m 1 z z / 4 * (R 0 + R 1)
    --> h1 : AA Ψ φ m e e ≤ (1 + a) * AA Ψ φ m p p + (1 + 1 / a) * AA Ψ φ m q q
    --> h2 : (1 - b) * BB Ψ m p p + (1 - 1 / b) * BB Ψ m q q ≤ BB Ψ m e e
    have h3 : T0 Ψ φ m e.1 e.1 ≤ TS Ψ φ m n S z z := by
      have t : ∀ S, TS Ψ φ m n S z z = ∑ s, ∑ t, tr n S (ip · ·) fun i => S2 m fun q r => z q r i • an t (φ r) (an s (φ q) Ψ) := fun S => by
        --> hS : ∀ (x : ℕ → ℝ), qf n (fun i j => (ov (P i + (1 / 2) • f i)) (P j + (1 / 2) • f j)) x ≤ qf n S✝ x
        --> bS : Bil (TS Ψ φ m n S✝)
        --> ⊢ TS Ψ φ m n S z z = ∑ s, ∑ t, tr n S (fun x1 x2 => (ip x1) x2) fun i => S2 m fun q r => z q r i • ((an t) (φ r)) (((an s) (φ q)) Ψ)
        simp only [tr, ip_S2, TS, MB_eq, S4, mul_sum, sum_mul, sum_comm (s := range n) (t := range m), Fin.sum_univ_two, ← sum_add_distrib]
        scongr; car []; /-> x✝¹⁰ : x✝¹¹ ∈ range m;  x✝⁸ : x✝⁹ ∈ range m;  x✝⁶ : x✝⁷ ∈ range m;  x✝⁴ : x✝⁵ ∈ range m;  x✝² : x✝³ ∈ range n;  x✝ : x✝¹ ∈ range n  ⊢ (long) -/ ring
      refine le_of_eq_of_le (b := TS Ψ φ m n (fun i j => ov (P i + (1 / 2 : ℝ) • f i) (P j + (1 / 2 : ℝ) • f j)) z z) ?_ ?_
      --> ⊢ T0 Ψ φ m e.1 e.1 = TS Ψ φ m n (fun i j => (ov (P i + (1 / 2) • f i)) (P j + (1 / 2) • f j)) z z
      · unfold T0 TS S4; scongr; simp only [e]; congr 1
        --> x✝⁶ : x✝⁷ ∈ range m;  x✝⁴ : x✝⁵ ∈ range m;  x✝² : x✝³ ∈ range m;  x✝ : x✝¹ ∈ range m
        --> ⊢ (ov (lc n (z x✝⁷ x✝⁵) fun i => P i + (1 / 2) • f i)) (lc n (z x✝³ x✝¹) fun i => P i + (1 / 2) • f i) = ((MB n fun i j => …) (z x✝⁷ x✝⁵)) (z x✝³ x✝¹)
        rw [lc_l, MB_eq]; simp only [lc_r, mul_sum]; scongr; /-> x✝¹⁰ : x✝¹¹ ∈ range m;  x✝⁸ : x✝⁹ ∈ range m;  x✝² : x✝³ ∈ range n;  x✝ : x✝¹ ∈ range n  ⊢ z x✝¹¹ x✝⁹ x✝³ * (z x✝⁷ x✝⁵ x✝¹ * (ov (P x✝³ + (1 / 2) • f x✝³)) (P x✝¹ + (1 / 2) • f x✝¹)) = z x✝¹¹ x✝⁹ x✝³ * (ov (P x✝³ + (1 / 2) • f x✝³)) (P x✝¹ + (1 / 2) • f x✝¹) * z x✝⁷ x✝⁵ x✝¹ -/ ring
      --> ⊢ TS Ψ φ m n (fun i j => (ov (P i + (1 / 2) • f i)) (P j + (1 / 2) • f j)) z z ≤ TS Ψ φ m n S z z
      rw [t, t]; gcongr
      --> s : Fin 2;  a✝¹ : s ∈ univ;  t : Fin 2;  a✝ : t ∈ univ
      --> ⊢ (tr n … (fun x1 x2 => (ip x1) x2) fun i => S2 m fun q r => z q r i • ((an t) (φ r)) (((an s) (φ q)) Ψ)) ≤ tr n S (fun x1 x2 => (ip x1) x2) fun i => S2 m fun q r => z q r i • ((an t) (φ r)) (((an s) (φ q)) Ψ)
      exact (Bil.of ip (f := id) (g := id) (fun _ _ _ => rfl) fun _ _ _ => rfl).mono ipPS.symm ipPS.pos hS _
    linarith [NT_le Ψ o e, mul_le_mul_of_nonneg_left q1 (by positivity : 0 ≤ 1 + 1 / a),
      mul_le_mul_of_nonneg_left q2 (sub_nonneg.2 ((one_le_div b0).2 b1))]
  have h1 := sum_rle (n := n) fun j _ => k (lc n (F j) z) (lc n (F j) y)
  simp only [← mkE_lc, sum_add_distrib, sum_sub_distrib, ← mul_sum, ← (NT_bil _ _ _).tr hF, ← (AA_bil _ _ _).tr hF, ← (BB_bil _ _).tr hF,
    ← bS.tr hF, ← (NN_bil _ _ _).tr hF] at h1
  --> h1 : tr n G (NT Ψ φ m) (mkE n (fun i => P i + (1 / 2) • f i) z y) ≤ tr n G (TS Ψ φ m n S) z + ((1 + 1 / a) * 2.625 + (1 / b - 1)) / 4 * (R 0 + R 1) * tr n G (NN (MB n G) m 1) z + (1 + a) * tr n G (AA Ψ φ m) (mkE n P z y) - (1 - b) * tr n G (BB Ψ m) (mkE n P z y)
  have h2 := (AA_bil Ψ φ m).mono (fun _ _ => by unfold AA; scongr; /-> x✝⁷ x✝⁶ : EG;  x✝⁴ : x✝⁵ ∈ range m;  x✝³ : Fin 2;  x✝² : x✝³ ∈ univ;  x✝¹ : Fin 2;  x✝ : x✝¹ ∈ univ  ⊢ (ip (CC Ψ φ m x✝⁵ x✝³ x✝¹ x✝⁷)) (CC Ψ φ m x✝⁵ x✝³ x✝¹ x✝⁶) = (ip (CC Ψ φ m x✝⁵ x✝³ x✝¹ x✝⁶)) (CC Ψ φ m x✝⁵ x✝³ x✝¹ x✝⁷) -/ exact ipPS.symm _ _)
    (fun _ => sum_nonneg fun _ _ => sum_nonneg fun _ _ => sum_nonneg fun _ _ => ipPS.pos _) hi (mkE n P z y)
  --> h2 : tr n G (AA Ψ φ m) (mkE n P z y) ≤ tr n (fun i j => GR i j + ∑ k ∈ range r, v k i * v k j) (AA Ψ φ m) (mkE n P z y)
  have h3 := (BB_bil Ψ m).mono (fun e _ => by simp only [BB, g1_s Ψ (e.1 _ _), g1_s Ψ (e.1 _ _ - _)])
    (fun _ => by
      --> x✝ : EG  ⊢ 0 ≤ BB Ψ m x✝ x✝
      simp only [BB, S2, G1_eq]; exact sum_nonneg fun _ _ => sum_nonneg fun _ _ => add_nonneg ((G1PS Ψ).pos _) (mul_nonneg (by norm_num) ((G1PS Ψ).pos _))) lo (mkE n P z y)
  --> h3 : tr n (fun i j => ∑ k ∈ range r, v k i * v k j) (BB Ψ m) (mkE n P z y) ≤ tr n G (BB Ψ m) (mkE n P z y)
  have ta : ∀ (A B : Ker) Q (e : ℕ → EG), tr n (fun i j => A i j + B i j) Q e = tr n A Q e + tr n B Q e := by
    simp only [tr, add_mul, sum_add_distrib, implies_true]
  rw [ta, (AA_bil _ _ _).tr (F := v) (r := r) (G := fun i j => ∑ k ∈ range r, v k i * v k j) fun _ _ _ _ => rfl] at h2
  --> h2 : tr n G (AA Ψ φ m) (mkE n P z y) ≤ tr n GR (AA Ψ φ m) (mkE n P z y) + ∑ k ∈ range r, AA Ψ φ m (lc n (v k) (mkE n P z y)) (lc n (v k) (mkE n P z y))
  rw [(BB_bil _ _).tr (F := v) fun _ _ _ _ => rfl] at h3
  --> h3 : ∑ k ∈ range r, BB Ψ m (lc n (v k) (mkE n P z y)) (lc n (v k) (mkE n P z y)) ≤ tr n G (BB Ψ m) (mkE n P z y)
  have h4 := sum_rle (n := n) fun j _ => AA_hole Ψ o w1 c0 (lc n (H j) (mkE n P z y))
  --> h4 : ∑ i ∈ range n, AA Ψ φ m (lc n (H i) (mkE n P z y)) (lc n (H i) (mkE n P z y)) ≤ ∑ i ∈ range n, (((1 + c) * 2.625 * ∑ q ∈ range m, (2 * (ip Ψ) Ψ - g1 Ψ (φ q) (φ q)) / w q) * NN ov m w (lc n (H i) (mkE n P z y)).1 (lc n (H i) (mkE n P z y)).1 + (1 + 1 / c) * 2 * (ip Ψ) Ψ * DQ φ m (lc n (H i) (mkE n P z y)) (lc n (H i) (mkE n P z y)))
  simp only [sum_add_distrib, ← mul_sum, ← (AA_bil _ _ _).tr hH, ← (DQ_bil _ _).tr hH,
    Lin.lc (f := fun e : EG => e.1) fun _ _ _ => rfl, ← (NN_bil _ _ _).tr hH] at h4
  --> h4 : tr n GR (AA Ψ φ m) (mkE n P z y) ≤ (… * tr n GR (NN ov m w) fun i => (mkE n P z y i).1) + (1 + 1 / c) * 2 * (ip Ψ) Ψ * tr n GR (DQ φ m) (mkE n P z y)
  simp only [sum_sub_distrib, ← mul_sum]
  --> ⊢ … ≤ … + ((1 + a) * ∑ i ∈ range r, AA Ψ φ m (lc n (v i) (mkE n P z y)) (lc n (v i) (mkE n P z y)) - (1 - b) * ∑ i ∈ range r, BB Ψ m (lc n (v i) (mkE n P z y)) (lc n (v i) (mkE n P z y)))
  linarith [mul_le_mul_of_nonneg_left (add_le_add h2 h4) (by positivity : 0 ≤ 1 + a), mul_le_mul_of_nonneg_left h3 (sub_nonneg.2 b1)]
end

end HP
end

noncomputable section
open MeasureTheory Finset
namespace HP
structure CS {α : Type*} [TopologicalSpace α] (H : α → ℝ) : Prop where
  c : Continuous H
  s : HasCompactSupport H
section
variable {α : Type*} [TopologicalSpace α] {f g : α → ℝ}
lemma CS.mul (h : CS f) (c : Continuous g) : CS fun x => g x * f x := ⟨c.mul h.c, h.s.mul_left⟩
lemma CS.sq (h : CS f) : CS fun x => f x ^ 2 := by simpa only [_root_.sq] using h.mul h.c
lemma CS.add (h : CS f) (k : CS g) : CS fun x => f x + g x := ⟨h.c.add k.c, h.s.add k.s⟩
lemma CS.int [MeasurableSpace α] [OpensMeasurableSpace α] {μ : Measure α} [IsFiniteMeasureOnCompacts μ] (h : CS f) :
    Integrable f μ := h.c.integrable_of_hasCompactSupport h.s
end

section
variable {N : ℕ}
abbrev Cf (N : ℕ) := Fin N → Space
structure Sm (f : Cf N → ℝ) : Prop where
  d : ContDiff ℝ (⊤ : ℕ∞) f
  s : HasCompactSupport f
variable {f : Cf N → ℝ}
lemma Sm.cs (h : Sm f) : CS f := ⟨h.d.continuous, h.s⟩
lemma Sm.df (h : Sm f) (x) : DifferentiableAt ℝ f x := h.d.differentiable (by simp) x
def pd (i : Fin N) (k : Fin 3) (f : Cf N → ℝ) (x : Cf N) : ℝ := deriv (fun t : ℝ => f (x + t • (Pi.single i (ee k) : Cf N))) 0
lemma Sm.pd_eq (h : Sm f) (i k x) : pd i k f x = fderiv ℝ f x (Pi.single i (ee k)) := (h.df x).lineDeriv_eq_fderiv
lemma Sm.pd_cs (h : Sm f) (i k) : CS (pd i k f) := by
  rw [funext (h.pd_eq i k)]; /-> ⊢ CS fun x => (fderiv ℝ f x) (Pi.single i (ee k)) -/ exact ⟨(h.d.continuous_fderiv (by simp)).clm_apply continuous_const, h.s.fderiv_apply ℝ _⟩
lemma Sm.pd_int (h : Sm f) (i k) : ∫ x, pd i k f x = 0 := by
  have := integral_mul_fderiv_eq_neg_fderiv_mul_of_integrable (μ := volume) (f := fun _ => (1 : ℝ)) (g := f) (v := Pi.single i (ee k))
    (by simp) (by simpa [← h.pd_eq] using (h.pd_cs i k).int) (by simpa using h.cs.int) (by simp) (fun _ _ => h.df _)
  --> this : ∫ (x : Cf N), 1 * (fderiv ℝ f x) (Pi.single i (ee k)) = -∫ (x : Cf N), (fderiv ℝ (fun x => 1) x) (Pi.single i (ee k)) * f x
  simpa [h.pd_eq] using this
def kin (i : Fin N) (f : Cf N → ℝ) (x : Cf N) : ℝ := 1 / 2 * ∑ k, pd i k f x ^ 2
lemma Sm.kin_cs (h : Sm f) (i) : CS (kin i f) := by
  unfold kin; simp only [Fin.sum_univ_three]
  --> ⊢ CS fun x => 1 / 2 * (pd i 0 f x ^ 2 + pd i 1 f x ^ 2 + pd i 2 f x ^ 2)
  exact (((h.pd_cs i 0).sq.add (h.pd_cs i 1).sq).add (h.pd_cs i 2).sq).mul continuous_const

lemma ae_ne (L : Cf N →ₗ[ℝ] Space) (h : Function.Surjective L) (R) : ∀ᵐ x, L x ≠ R :=
  (ae_comp_linearMap_mem_iff L volume volume h (s := {R}ᶜ) (by simp)).2 (by simp [ae_iff])
lemma ae_nuc (i : Fin N) (R) : ∀ᵐ x : Cf N, x i ≠ R := ae_ne (.proj i) (fun y => ⟨fun _ => y, rfl⟩) R

lemma hardy (h : Sm f) (i R) : Integrable (fun x => f x ^ 2 / ‖x i - R‖ ^ 2) ∧ ∫ x, f x ^ 2 / ‖x i - R‖ ^ 2 ≤ 8 * ∫ x, kin i f x := by
  have k : ∀ a : ℝ, 0 < a → Integrable (fun x => f x ^ 2 / (‖x i - R‖ ^ 2 + a)) ∧ ∫ x, f x ^ 2 / (‖x i - R‖ ^ 2 + a) ≤ 8 * ∫ x, kin i f x := by
    intro a a0
    --> a : ℝ;  a0 : 0 < a
    have D : ∀ x : Cf N, 0 < ‖x i - R‖ ^ 2 + a := fun x => by positivity
    have cD : ContDiff ℝ (⊤ : ℕ∞) fun x : Cf N => ‖x i - R‖ ^ 2 + a := (ContDiff.norm_sq ℝ (by fun_prop)).add contDiff_const
    have i1 : Integrable fun x => f x ^ 2 / (‖x i - R‖ ^ 2 + a) := by
      simp only [div_eq_inv_mul]; /-> ⊢ Integrable (fun x => (‖x i - R‖ ^ 2 + a)⁻¹ * f x ^ 2) volume -/ exact (h.cs.sq.mul (cD.continuous.inv₀ fun x => (D x).ne')).int
    set g := fun (k : Fin 3) (x : Cf N) => (x i k - R k) / (‖x i - R‖ ^ 2 + a) * f x ^ 2 with hg
    have sg : ∀ k, Sm (g k) := fun k => ⟨(ContDiff.div (((contDiff_euclidean.1 (contDiff_apply ℝ Space i)) k).sub contDiff_const)
      cD fun x => (D x).ne').mul (h.d.pow 2), h.cs.sq.s.mul_left⟩
    have dg : ∀ k x, pd i k (g k) x = (1 / (‖x i - R‖ ^ 2 + a) - 2 * ((x i k - R k) / (‖x i - R‖ ^ 2 + a)) ^ 2) * f x ^ 2 +
        (x i k - R k) / (‖x i - R‖ ^ 2 + a) * 2 * f x * pd i k f x := fun k x => by
      --> k : Fin 3;  x : Cf N
      --> ⊢ pd i k (g k) x = (1 / (‖x i - R‖ ^ 2 + a) - 2 * (((x i).ofLp k - R.ofLp k) / (‖x i - R‖ ^ 2 + a)) ^ 2) * f x ^ 2 + ((x i).ofLp k - R.ofLp k) / (‖x i - R‖ ^ 2 + a) * 2 * f x * pd i k f x
      have e1 : ∀ t : ℝ, (x + t • (Pi.single i (ee k) : Cf N) : Cf N) i k = x i k + t := by simp [ee]
      have e2 : ∀ t : ℝ, ‖(x + t • (Pi.single i (ee k) : Cf N) : Cf N) i - R‖ ^ 2 = ‖x i - R‖ ^ 2 + t * (t + 2 * (x i k - R k)) := fun t => by
        --> t : ℝ
        --> ⊢ ‖(x + t • Pi.single i (ee k)) i - R‖ ^ 2 = ‖x i - R‖ ^ 2 + t * (t + 2 * ((x i).ofLp k - R.ofLp k))
        simp only [EuclideanSpace.norm_sq_eq, Fin.sum_univ_three]; /-> ⊢ ‖((x + t • Pi.single i (ee k)) i - R).ofLp 0‖ ^ 2 + ‖((x + t • Pi.single i (ee k)) i - R).ofLp 1‖ ^ 2 + ‖((x + t • Pi.single i (ee k)) i - R).ofLp 2‖ ^ 2 = ‖(x i - R).ofLp 0‖ ^ 2 + ‖(x i - R).ofLp 1‖ ^ 2 + ‖(x i - R).ofLp 2‖ ^ 2 + … -/ fin_cases k <;> simp [ee] <;> ring
      have t := hasDerivAt_id' (0 : ℝ)
      --> t : HasDerivAt (fun x => x) 1 0
      have d : HasDerivAt (fun t : ℝ => f (x + t • (Pi.single i (ee k) : Cf N))) (pd i k f x) 0 := (h.df x).lineDifferentiableAt.hasLineDerivAt
      rw [pd]; simp only [hg, e1, e2]
      --> ⊢ deriv (fun t => ((x i).ofLp k + t - R.ofLp k) / (‖x i - R‖ ^ 2 + t * (t + 2 * ((x i).ofLp k - R.ofLp k)) + a) * f (x + t • Pi.single i (ee k)) ^ 2) 0 = …
      refine ((((t.const_add _).sub_const _).fun_div (((t.fun_mul (t.add_const _)).const_add _).add_const a)
        (by simpa using (D x).ne')).fun_mul (d.fun_pow 2)).deriv.trans ?_
      --> ⊢ (1 * (‖x i - R‖ ^ 2 + 0 * (0 + 2 * ((x i).ofLp k - R.ofLp k)) + a) - ((x i).ofLp k + 0 - R.ofLp k) * (1 * (0 + 2 * ((x i).ofLp k - R.ofLp k)) + 0 * 1)) / (‖x i - R‖ ^ 2 + 0 * (0 + 2 * ((x i).ofLp k - R.ofLp k)) + a) ^ 2 * f (x + 0 • Pi.single i (ee k)) ^ 2 + ((x i).ofLp k + 0 - R.ofLp k) / (‖x i - R‖ ^ 2 + 0 * (0 + 2 * ((x i).ofLp k - R.ofLp k)) + a) * (↑2 * f (x + 0 • Pi.single i (ee k)) ^ (2 - 1) * pd i k f x) = …
      have := D x; norm_num; /-> this : 0 < ‖x i - R‖ ^ 2 + a  ⊢ (‖x i - R‖ ^ 2 + a - ((x i).ofLp k - R.ofLp k) * (2 * ((x i).ofLp k - R.ofLp k))) / (‖x i - R‖ ^ 2 + a) ^ 2 * f x ^ 2 + … * (2 * f x * pd i k f x) = ((‖x i - R‖ ^ 2 + a)⁻¹ - 2 * (((x i).ofLp k - R.ofLp k) / (‖x i - R‖ ^ 2 + a)) ^ 2) * f x ^ 2 + ((x i).ofLp k - R.ofLp k) / (‖x i - R‖ ^ 2 + a) * 2 * f x * pd i k f x -/ field_simp
    have i2 := (integrable_finset_sum (μ := volume) univ fun k _ => ((sg k).pd_cs i k).int).const_mul 2
    --> i2 : Integrable (fun x => 2 * ∑ i_1, pd i i_1 (g i_1) x) volume
    have i3 := ((h.kin_cs i).int (μ := volume)).const_mul 8
    --> i3 : Integrable (fun x => 8 * kin i f x) volume
    refine ⟨i1, (integral_mono i1 (i3.add i2) fun x => ?_).trans_eq ?_⟩
    --> x : Cf N
    --> ⊢ f x ^ 2 / (‖x i - R‖ ^ 2 + a) ≤ ((fun x => 8 * kin i f x) + fun x => 2 * ∑ i_1, pd i i_1 (g i_1) x) x
    · have l : ∑ k, ((x i k - R k) / (‖x i - R‖ ^ 2 + a)) ^ 2 ≤ 1 / (‖x i - R‖ ^ 2 + a) := by
        have e : ∑ k, (x i k - R k) ^ 2 = ‖x i - R‖ ^ 2 := by simp [EuclideanSpace.norm_sq_eq]
        simp only [div_pow, ← sum_div, e]; have := D x; field_simp; /-> this : 0 < ‖x i - R‖ ^ 2 + a  ⊢ ‖x i - R‖ ^ 2 ≤ ‖x i - R‖ ^ 2 + a -/ linarith
      have p := fun k => sq_nonneg (2 * pd i k f x + (x i k - R k) / (‖x i - R‖ ^ 2 + a) * f x)
      --> p : ∀ (k : Fin 3), 0 ≤ (2 * pd i k f x + ((x i).ofLp k - R.ofLp k) / (‖x i - R‖ ^ 2 + a) * f x) ^ 2
      simp only [Pi.add_apply, kin, dg, Fin.sum_univ_three] at l ⊢
      --> l : (((x i).ofLp 0 - R.ofLp 0) / (‖x i - R‖ ^ 2 + a)) ^ 2 + (((x i).ofLp 1 - R.ofLp 1) / (‖x i - R‖ ^ 2 + a)) ^ 2 + (((x i).ofLp 2 - R.ofLp 2) / (‖x i - R‖ ^ 2 + a)) ^ 2 ≤ 1 / (‖x i - R‖ ^ 2 + a)
      --> ⊢ (long)
      generalize ‖x i - R‖ ^ 2 + a = d at l p ⊢
      --> d : ℝ
      --> l : (((x i).ofLp 0 - R.ofLp 0) / d) ^ 2 + (((x i).ofLp 1 - R.ofLp 1) / d) ^ 2 + (((x i).ofLp 2 - R.ofLp 2) / d) ^ 2 ≤ 1 / d
      --> p : ∀ (k : Fin 3), 0 ≤ (2 * pd i k f x + ((x i).ofLp k - R.ofLp k) / d * f x) ^ 2  ⊢ (long)
      linear_combination p 0 + p 1 + p 2 + 5 * mul_le_mul_of_nonneg_right l (sq_nonneg (f x))
    --> ⊢ ∫ (x : Cf N), ((fun x => 8 * kin i f x) + fun x => 2 * ∑ i_1, pd i i_1 (g i_1) x) x = 8 * ∫ (x : Cf N), kin i f x
    · rw [integral_add' i3 i2, integral_const_mul, integral_const_mul, integral_finset_sum _ fun k _ => ((sg k).pd_cs i k).int]
      --> ⊢ (8 * ∫ (a : Cf N), kin i f a) + 2 * ∑ i_1, ∫ (a : Cf N), pd i i_1 (g i_1) a ∂volume = 8 * ∫ (x : Cf N), kin i f x
      simp [(sg _).pd_int]
  have p : ∀ n : ℕ, (0 : ℝ) < 1 / (n + 1) := fun n => by positivity
  refine fatou (fun n => (k _ (p n)).1) (fun n x => by positivity) (fun n => (k _ (p n)).2) ((ae_nuc i R).mono fun x hx => ?_)
  --> x : Cf N;  hx : x i ≠ R
  --> ⊢ Filter.Tendsto (fun x_1 => f x ^ 2 / (‖x i - R‖ ^ 2 + 1 / (↑x_1 + 1))) Filter.atTop (nhds (f x ^ 2 / ‖x i - R‖ ^ 2))
  refine tendsto_const_nhds.div ?_ (by simpa [sub_eq_zero])
  --> ⊢ Filter.Tendsto (fun x_1 => ‖x i - R‖ ^ 2 + 1 / (↑x_1 + 1)) Filter.atTop (nhds (‖x i - R‖ ^ 2))
  simpa using (tendsto_one_div_add_atTop_nhds_zero_nat (𝕜 := ℝ)).const_add (‖x i - R‖ ^ 2)

def pot (v : Space → ℝ) (w : Space → Space → ℝ) (x : Cf N) : ℝ := ∑ i, (v (x i) + (∑ j, w (x i) (x j) - w (x i) (x i)) / 2)
lemma soften (h : Sm f) {L : List (ℝ × Space)} {Z : ℕ → ℝ} {R : ℕ → Space} (Z0 : ∀ A, 0 ≤ Z A) {v w} (cv : Continuous v)
    (cw : Continuous (Function.uncurry w)) (sw : ∀ x y, w x y = w y x) (lw : ∀ x y, x ≠ y → w x y ≤ 1 / ‖x - y‖)
    (lv : ∀ x, (∀ A, x ≠ R A) → v x + (L.map fun n => n.1 / ‖x - n.2‖).sum ≤ ∑ A ∈ range 4, Z A / ‖x - R A‖ ^ 2) {E : ℝ} (E0 : E ≤ 0)
    (b : E * ∫ x, f x ^ 2 ≤ (1 - 8 * ∑ A ∈ range 4, Z A) * (∑ i, ∫ x, kin i f x) + ∫ x, pot v w x * f x ^ 2) :
    E * ∫ x, f x ^ 2 ≤ ∫ x, (kinetic f x + potential L x * f x ^ 2) := by
  by_cases i0 : Integrable fun x => kinetic f x + potential L x * f x ^ 2
  swap
  --> i0 : ¬Integrable (fun x => kinetic f x + potential L x * f x ^ 2) volume
  · rw [integral_undef i0]; /-> ⊢ E * ∫ (x : Cf N), f x ^ 2 ≤ 0 -/ exact mul_nonpos_of_nonpos_of_nonneg E0 (integral_nonneg fun _ => sq_nonneg _)
  --> i0 : Integrable (fun x => kinetic f x + potential L x * f x ^ 2) volume
  have i1 := fun i A (_ : A ∈ range 4) => (hardy h i (R A)).1.const_mul (Z A)
  --> i1 : ∀ (i : Fin N), ∀ A ∈ range 4, Integrable (fun x => Z A * (f x ^ 2 / ‖x i - R A‖ ^ 2)) volume
  have i2 := fun i => integrable_finset_sum _ (i1 i)
  --> i2 : ∀ (i : Fin N), Integrable (fun a => ∑ i_1 ∈ range 4, Z i_1 * (f a ^ 2 / ‖a i - R i_1‖ ^ 2)) volume
  have i3 : ∀ i ∈ univ, Integrable fun x => kin i f x - ∑ A ∈ range 4, Z A * (f x ^ 2 / ‖x i - R A‖ ^ 2) := fun i _ => (h.kin_cs i).int.sub (i2 i)
  have i4 : Integrable fun x => pot v w x * f x ^ 2 := (h.cs.sq.mul (by unfold pot; fun_prop)).int
  refine b.trans (le_trans ?_ (integral_mono_ae ((integrable_finset_sum _ i3).add i4) i0 ?_))
  --> ⊢ ((1 - 8 * ∑ A ∈ range 4, Z A) * ∑ i, ∫ (x : Cf N), kin i f x) + ∫ (x : Cf N), pot v w x * f x ^ 2 ≤ ∫ (x : Fin N → Space), ((fun a => ∑ i, (kin i f a - ∑ A ∈ range 4, Z A * (f a ^ 2 / ‖a i - R A‖ ^ 2))) + fun x => pot v w x * f x ^ 2) x
  · rw [integral_add' (integrable_finset_sum _ i3) i4, integral_finset_sum _ i3, mul_sum univ]
    --> ⊢ (∑ i, (1 - 8 * ∑ A ∈ range 4, Z A) * ∫ (x : Cf N), kin i f x) + ∫ (x : Cf N), pot v w x * f x ^ 2 ≤ ∑ i, ∫ (a : Cf N), kin i f a - … ∂volume + ∫ (a : Cf N), pot v w a * f a ^ 2 ∂volume
    gcongr with i
    --> i : Fin N;  a✝ : i ∈ univ
    --> ⊢ (1 - 8 * ∑ A ∈ range 4, Z A) * ∫ (x : Cf N), kin i f x ≤ ∫ (a : Cf N), kin i f a - ∑ A ∈ range 4, Z A * (f a ^ 2 / ‖a i - R A‖ ^ 2) ∂volume
    rw [integral_sub (h.kin_cs i).int (i2 i), integral_finset_sum _ (i1 i)]
    --> ⊢ … ≤ ∫ (a : Cf N), kin i f a ∂volume - ∑ i_1 ∈ range 4, ∫ (a : Cf N), Z i_1 * (f a ^ 2 / ‖a i - R i_1‖ ^ 2)
    have := sum_rle (n := 4) fun A _ => mul_le_mul_of_nonneg_left (hardy h i (R A)).2 (Z0 A)
    --> this : ∑ i_1 ∈ range 4, Z i_1 * ∫ (x : Cf N), f x ^ 2 / ‖x i - R i_1‖ ^ 2 ≤ ∑ i_1 ∈ range 4, Z i_1 * (8 * ∫ (x : Cf N), kin i f x)
    simp only [integral_const_mul]; rw [← sum_mul] at this; /-> this : … ≤ (∑ i ∈ range 4, Z i) * (8 * ∫ (x : Cf N), kin i f x)  ⊢ … ≤ ∫ (x : Cf N), kin i f x ∂volume - ∑ x ∈ range 4, Z x * ∫ (a : Cf N), f a ^ 2 / ‖a i - R x‖ ^ 2 -/ linarith
  --> ⊢ ((fun a => ∑ i, (kin i f a - ∑ A ∈ range 4, Z A * (f a ^ 2 / ‖a i - R A‖ ^ 2))) + fun x => pot v w x * f x ^ 2) ≤ᵐ[volume] fun x => …
  have a2 : ∀ i j : Fin N, ∀ᵐ x : Cf N, j ≠ i → x i ≠ x j := fun i j => Filter.eventually_imp_distrib_left.2 fun e =>
    (ae_ne ((.proj i : Cf N →ₗ[ℝ] Space) - (.proj j : Cf N →ₗ[ℝ] Space)) (fun y => ⟨Pi.single i y, by simp [e]⟩) 0).mono fun x h => sub_ne_zero.1 h
  filter_upwards [ae_all_iff.2 fun i : Fin N => ae_all_iff.2 fun A => ae_nuc i (R A), ae_all_iff.2 fun i => ae_all_iff.2 (a2 i)] with x a1 a2
  --> x : Fin N → Space;  a1 : ∀ (i : Fin N) (i_1 : ℕ), x i ≠ R i_1
  --> a2 : ∀ (i i_1 : Fin N), i_1 ≠ i → x i ≠ x i_1
  --> ⊢ ((fun a => ∑ i, (kin i f a - ∑ A ∈ range 4, Z A * (f a ^ 2 / ‖a i - R A‖ ^ 2))) + fun x => pot v w x * f x ^ 2) x ≤ kinetic f x + potential L x * f x ^ 2
  have k : kinetic f x = ∑ i, kin i f x := by simp only [kinetic, kin, h.pd_eq, mul_sum, ee]; scongr; /-> x✝³ : Fin N;  x✝² : x✝³ ∈ univ;  x✝¹ : Fin 3;  x✝ : x✝¹ ∈ univ  ⊢ (fderiv ℝ f x) (Pi.single x✝³ (EuclideanSpace.single x✝¹ 1)) ^ 2 / 2 = 1 / 2 * (fderiv ℝ f x) (Pi.single x✝³ (EuclideanSpace.single x✝¹ 1)) ^ 2 -/ ring
  have s : ∑ i, (∑ j, w (x i) (x j) - w (x i) (x i)) = 2 * ∑ i, ∑ j ∈ Iio i, w (x i) (x j) := by
    have : ∀ i j, w (x i) (x j) = (if j < i then w (x i) (x j) else 0) + (if i < j then w (x j) (x i) else 0) + if i = j then w (x i) (x i) else 0 :=
      fun i j => by rcases lt_trichotomy i j with h | h | h <;> [simp [h, h.ne, h.not_gt, sw (x i)]; simp [h]; simp [h, h.ne', h.not_gt]]
    rw [sum_sub_distrib, sum_congr rfl fun i _ => sum_congr rfl fun j _ => this i j]
    --> ⊢ ∑ i, ∑ j, (((if j < i then w (x i) (x j) else 0) + if i < j then w (x j) (x i) else 0) + if i = j then w (x i) (x i) else 0) - ∑ x_1, w (x x_1) (x x_1) = 2 * ∑ i, ∑ j < i, w (x i) (x j)
    simp only [sum_add_distrib, sum_ite_eq, mem_univ, if_true, add_sub_cancel_right]
    --> ⊢ ((∑ x_1, ∑ x_2, if x_2 < x_1 then w (x x_1) (x x_2) else 0) + ∑ x_1, ∑ x_2, if x_1 < x_2 then w (x x_2) (x x_1) else 0) = 2 * ∑ i, ∑ j < i, w (x i) (x j)
    rw [sum_comm (f := fun i j => if i < j then w (x j) (x i) else 0), two_mul]; /-> ⊢ (… + ∑ y, ∑ x_1, if x_1 < y then w (x y) (x x_1) else 0) = ∑ i, ∑ j < i, w (x i) (x j) + ∑ i, ∑ j < i, w (x i) (x j) -/ simp only [← sum_filter, filter_gt_eq_Iio]
  have l1 := sum_le_sum (s := univ) fun i _ => lv (x i) (a1 i)
  --> l1 : ∑ i, (v (x i) + (List.map (fun n => n.1 / ‖x i - n.2‖) L).sum) ≤ ∑ i, ∑ A ∈ range 4, Z A / ‖x i - R A‖ ^ 2
  have l2 := sum_le_sum (s := univ) fun i _ => sum_le_sum (s := Iio i) fun j hj => lw _ _ (a2 i j (mem_Iio.1 hj).ne)
  --> l2 : ∑ i, ∑ i_1 < i, w (x i) (x i_1) ≤ ∑ i, ∑ i_1 < i, 1 / ‖x i - x i_1‖
  have l : pot v w x - ∑ i, ∑ A ∈ range 4, Z A / ‖x i - R A‖ ^ 2 ≤ potential L x := by
    rw [pot, sum_add_distrib, ← sum_div, s, potential, sum_sub_distrib]; rw [sum_add_distrib] at l1; /-> l1 : ∑ x_1, v (x x_1) + ∑ x_1, (List.map (fun n => n.1 / ‖x x_1 - n.2‖) L).sum ≤ …  ⊢ ∑ x_1, v (x x_1) + (2 * ∑ i, ∑ j < i, w (x i) (x j)) / 2 - … ≤ ∑ x_1, ∑ j < x_1, 1 / ‖x x_1 - x j‖ - ∑ x_1, (List.map (fun n => n.1 / ‖x x_1 - n.2‖) L).sum -/ linarith
  have := mul_le_mul_of_nonneg_right l (sq_nonneg (f x))
  --> this : (pot v w x - ∑ i, ∑ A ∈ range 4, Z A / ‖x i - R A‖ ^ 2) * f x ^ 2 ≤ potential L x * f x ^ 2
  simp only [sub_mul, sum_mul, div_mul_eq_mul_div, mul_div_assoc] at this
  --> this : pot v w x * f x ^ 2 - ∑ x_1, ∑ x_2 ∈ range 4, Z x_2 * (f x ^ 2 / ‖x x_1 - R x_2‖ ^ 2) ≤ potential L x * f x ^ 2
  simp only [Pi.add_apply, k, sum_sub_distrib]; /-> ⊢ ∑ x_1, kin x_1 f x - ∑ x_1, ∑ A ∈ range 4, Z A * (f x ^ 2 / ‖x x_1 - R A‖ ^ 2) + pot v w x * f x ^ 2 ≤ ∑ x_1, kin x_1 f x + potential L x * f x ^ 2 -/ linarith

lemma int_perm (σ : Equiv.Perm (Fin N)) (F : Cf N → ℝ) : ∫ x : Cf N, F (x ∘ σ) = ∫ x, F x :=
  (volume_measurePreserving_piCongrLeft (fun _ => Space) σ).symm.integral_comp' F
lemma kin_perm (σ : Equiv.Perm (Fin N)) (c : ℝ) (i) : ∫ x, kin (σ i) (fun x => c * f (x ∘ σ)) x = c ^ 2 * ∫ x, kin i f x := by
  rw [← int_perm σ (kin i f), ← integral_const_mul]; congr with x
  --> x : Cf N  ⊢ kin (σ i) (fun x => c * f (x ∘ ⇑σ)) x = c ^ 2 * kin i f (x ∘ ⇑σ)
  have : ∀ (t : ℝ) k, (x + t • (Pi.single (σ i) (ee k) : Cf N) : Cf N) ∘ σ = x ∘ σ + t • (Pi.single i (ee k) : Cf N) := fun t k => by
    --> t : ℝ;  k : Fin 3  ⊢ (x + t • Pi.single (σ i) (ee k)) ∘ ⇑σ = x ∘ ⇑σ + t • Pi.single i (ee k)
    funext j; /-> j : Fin N  ⊢ ((x + t • Pi.single (σ i) (ee k)) ∘ ⇑σ) j = (x ∘ ⇑σ + t • Pi.single i (ee k)) j -/ simp [Pi.single_apply]
  simp only [kin, pd, this, deriv_const_mul_field, mul_pow, ← mul_sum]; /-> ⊢ 1 / 2 * (c ^ 2 * ∑ i_1, deriv (fun y => f (x ∘ ⇑σ + y • Pi.single i (ee i_1))) 0 ^ 2) = c ^ 2 * (1 / 2 * ∑ k, deriv (fun t => f (x ∘ ⇑σ + t • Pi.single i (ee k))) 0 ^ 2) -/ ring

abbrev Fam (N : ℕ) := (Fin N → Fin 2) → Cf N → ℝ
def gx (N : ℕ) (l : List X) : Cf N := fun i => (l.getD i 0).1
def gσ (N : ℕ) (l : List X) : Fin N → Fin 2 := fun i => (l.getD i 0).2
def ofC (H : Fam N) : FF := fun l => if l.length = N then H (gσ N l) (gx N l) else 0
def Sup (k : ℕ) (F : FF) : Prop := ∀ l, l.length ≠ k → F l = 0
lemma Sup.II {k F} (h : Sup k F) : II F = IK k F / k.factorial :=
  tsum_eq_single k fun j hj => by simp [IK, fun v : Fin j → X => h (List.ofFn v) (by simpa)]
lemma Sup.integ {k F} (h : Sup (k + 1) F) : Sup k fun l => ∫ x, F (x :: l) ∂μX := fun l hl => by
  --> ⊢ (fun l => ∫ (x : X), F (x :: l) ∂μX) l = 0
  simp [fun x => h (x :: l) (by simpa)]
lemma Has.integ {k F r} (a : Has F r) (h : Sup (k + 1) F) : Has (fun l => ∫ x, F (x :: l) ∂μX) ((k + 1) * r) :=
  ⟨a.1.integ, by rw [← a.2, h.II, h.integ.II, a.1.IK_in, Nat.factorial_succ]; push_cast; /-> ⊢ (IK k fun l => ∫ (x : X), F (x :: l) ∂μX) / ↑k.factorial = (↑k + 1) * ((IK k fun l => ∫ (x : X), F (x :: l) ∂μX) / ((↑k + 1) * ↑k.factorial)) -/ field_simp⟩
lemma ofC_sup (H : Fam N) : Sup N (ofC H) := fun _ h => if_neg h
def IS (H : Fam N) : ℝ := (∑ s, ∫ x, H s x) / N.factorial
lemma ofC_has {H : Fam N} (h : ∀ s, CS (H s)) : Has (ofC H) (IS H) := by
  have m : Measurable fun p : Cf N × (Fin N → Fin 2) => H p.2 p.1 := measurable_from_prod_countable_left fun s => (h s).c.measurable
  have g : Good (ofC H) := by
    refine ⟨fun Ω _ l hl => ?_, ?_, N, fun l hl => if_neg hl.ne'⟩
    --> Ω : Type;  x✝ : MeasurableSpace Ω;  l : List (Ω → X);  hl : ∀ f ∈ l, Measurable f
    --> ⊢ Measurable fun ω => (fun x => ofC H) ω (List.map (fun x => x ω) l)
    · by_cases e : l.length = N
      swap; /-> e : ¬l.length = N -/ · simp [ofC, e]
      --> e : l.length = N
      have : ∀ i : Fin N, Measurable fun ω => (l.map (· ω)).getD i 0 := fun i => by
        --> i : Fin N  ⊢ Measurable fun ω => (List.map (fun x => x ω) l).getD (↑i) 0
        have k : i.1 < l.length := by omega
        simpa [k] using hl l[i.1] (by simp)
      simp only [ofC, List.length_map, e, if_true]
      --> ⊢ Measurable fun ω => H (gσ N (List.map (fun x => x ω) l)) (gx N (List.map (fun x => x ω) l))
      exact m.comp ((measurable_pi_lambda _ fun i => (this i).fst).prodMk (measurable_pi_lambda _ fun i => (this i).snd))
    --> ⊢ ∃ C, 0 ≤ C ∧ ∀ (l : List X), |ofC H l| ≤ C * Wt l
    have := fun s => (fun k : CS _ => k.c.bounded_above_of_compact_support k.s) ((h s).mul (g := fun x => ∏ i, (1 + ‖x i‖) ^ 4) (by fun_prop))
    --> this : ∀ (s : Fin N → Fin 2), ∃ C, ∀ (x : Cf N), ‖(∏ i, (1 + ‖x i‖) ^ 4) * H s x‖ ≤ C
    choose C c using this
    --> C : (Fin N → Fin 2) → ℝ;  c : ∀ (s : Fin N → Fin 2) (x : Cf N), ‖(∏ i, (1 + ‖x i‖) ^ 4) * H s x‖ ≤ C s
    have c0 := fun s => (norm_nonneg _).trans (c s 0)
    --> c0 : ∀ (s : Fin N → Fin 2), 0 ≤ C s
    refine ⟨∑ s, C s, sum_nonneg fun s _ => c0 s, fun l => ?_⟩
    --> l : List X  ⊢ |ofC H l| ≤ (∑ s, C s) * Wt l
    unfold ofC; split_ifs with e
    --> e : l.length = N  ⊢ |H (gσ N l) (gx N l)| ≤ (∑ s, C s) * Wt l
    · have : Wt l = (∏ i, (1 + ‖gx N l i‖) ^ 4)⁻¹ := by
        subst e; rw [Wt, ← Fin.prod_univ_fun_getElem]; /-> H : Fam l.length;  h : ∀ (s : Fin l.length → Fin 2), CS (H s);  C : (Fin l.length → Fin 2) → ℝ;  c : ∀ (s : Fin l.length → Fin 2) (x : Cf l.length), ‖(∏ i, (1 + ‖x i‖) ^ 4) * H s x‖ ≤ C s;  c0 : ∀ (s : Fin l.length → Fin 2), 0 ≤ C s  ⊢ ∏ i, wt l[↑i] = (∏ i, (1 + ‖gx l.length l i‖) ^ 4)⁻¹ -/ simp [gx, wt]
      rw [this, le_mul_inv_iff₀' (by positivity)]
      --> ⊢ (∏ i, (1 + ‖gx N l i‖) ^ 4) * |H (gσ N l) (gx N l)| ≤ ∑ s, C s
      refine le_trans ?_ ((c (gσ N l) (gx N l)).trans (single_le_sum (fun s _ => c0 s) (mem_univ _)))
      --> ⊢ (∏ i, (1 + ‖gx N l i‖) ^ 4) * |H (gσ N l) (gx N l)| ≤ ‖(∏ i, (1 + ‖gx N l i‖) ^ 4) * H (gσ N l) (gx N l)‖
      rw [norm_mul, Real.norm_of_nonneg (by positivity)]; /-> ⊢ (∏ i, (1 + ‖gx N l i‖) ^ 4) * |H (gσ N l) (gx N l)| ≤ (∏ i, (1 + ‖gx N l i‖) ^ 4) * ‖H (gσ N l) (gx N l)‖ -/ rfl
    --> e : ¬l.length = N  ⊢ |0| ≤ (∑ s, C s) * Wt l
    · simpa using mul_nonneg (sum_nonneg fun s _ => c0 s) (Wt_pos l).le
  refine ⟨g, ?_⟩
  --> ⊢ II (ofC H) = IS H
  rw [(ofC_sup H).II, IS]; congr 1
  --> ⊢ IK N (ofC H) = ∑ s, ∫ (x : Cf N), H s x
  have p := (measurePreserving_arrowProdEquivProdArrow Space (Fin 2) (Fin N) (fun _ => volume) fun _ => .count).symm
  --> p : MeasurePreserving (⇑(MeasurableEquiv.arrowProdEquivProdArrow Space (Fin 2) (Fin N)).symm) ((Measure.pi fun i => volume).prod (Measure.pi fun i => Measure.count)) (Measure.pi fun i => volume.prod Measure.count)
  have e : ∀ v : Fin N → X, ofC H (List.ofFn v) = H (fun i => (v i).2) fun i => (v i).1 := fun v => by unfold ofC gσ gx; /-> v : Fin N → X  ⊢ (if (List.ofFn v).length = N then H (fun i => ((List.ofFn v).getD (↑i) 0).2) fun i => ((List.ofFn v).getD (↑i) 0).1 else 0) = H (fun i => (v i).2) fun i => (v i).1 -/ simp
  have i := p.integrable_comp_of_integrable (g.intk N)
  --> i : Integrable ((fun v => ofC H (List.ofFn v)) ∘ ⇑(MeasurableEquiv.arrowProdEquivProdArrow Space (Fin 2) (Fin N)).symm) ((Measure.pi fun i => volume).prod (Measure.pi fun i => Measure.count))
  refine (p.integral_comp' _).symm.trans ((integral_prod_symm _ i).trans ?_)
  --> ⊢ (∫ (y : Fin N → Fin 2), ∫ (x : Fin N → Space), ((fun v => ofC H (List.ofFn v)) ∘ ⇑(MeasurableEquiv.arrowProdEquivProdArrow Space (Fin 2) (Fin N)).symm) (x, y) ∂Measure.pi fun i => volume ∂Measure.pi fun i => Measure.count) = ∑ s, ∫ (x : Cf N), H s x
  rw [integral_fintype .of_finite]; refine sum_congr rfl fun s _ => ?_
  --> s : Fin N → Fin 2;  x✝ : s ∈ univ
  --> ⊢ ((Measure.pi fun i => Measure.count).real {s} • ∫ (x : Fin N → Space), … (x, s) ∂Measure.pi fun i => volume) = ∫ (x : Cf N), H s x
  simp only [Function.comp, e, Measure.real, Measure.pi_singleton]; simp; /-> ⊢ (∫ (x : Fin N → Space), H (fun i => (… (x, s) i).2) fun i => ((MeasurableEquiv.arrowProdEquivProdArrow Space (Fin 2) (Fin N)).symm (x, s) i).1 ∂Measure.pi fun i => volume) = ∫ (x : Cf N), H s x -/ rfl

def D1 (w : Space → ℝ) (l : List X) : ℝ := (l.map fun x => w x.1).sum
lemma D1_eq {l : List X} (h : l.length = N) (w) : D1 w l = ∑ i, w (gx N l i) := by
  subst h; rw [D1, ← Fin.sum_univ_fun_getElem]; /-> ⊢ ∑ i, w l[↑i].1 = ∑ i, w (gx l.length l i) -/ simp [gx]
end

structure St (N : ℕ) where
  Ψ : V
  sup : Sup N Ψ.f
  sl : Fin 2 → List X → SS
  hsl : ∀ s l x, sl s l x = Ψ.f ((x, s) :: l)
  Ek : Fin 2 → ℝ
  hk : ∀ s, Has (fun l => TT (sl s l) (sl s l)) (Ek s)
  P1 : Fin 2 → (Space → ℝ) → ℝ
  h1 : ∀ s w, Continuous w → Has (fun l => ∫ x, w x * sl s l x ^ 2) (P1 s w)
  d1 : ∀ w, Continuous w → Has (fun l => D1 w l * Ψ.f l ^ 2) (P1 0 w + P1 1 w)
  P2 : (Space → Space → ℝ) → ℝ
  c2 : ∀ s t l, CS fun p : Space × Space => Ψ.f ((p.1, s) :: (p.2, t) :: l)
  h2 : ∀ w, Continuous (Function.uncurry w) →
    Has (fun l => ∑ s, ∑ t, ∫ p, w p.1 p.2 * Ψ.f ((p.1, s) :: (p.2, t) :: l) ^ 2 ∂volume.prod volume) (P2 w)
  d2 : ∀ w, Continuous (Function.uncurry w) → Has (fun l => (D1 (fun x => D1 (w x) l) l - D1 (fun x => w x x) l) * Ψ.f l ^ 2) (P2 w)
def St.En {N} (S : St N) (k : ℝ) (v : Space → ℝ) (w : Space → Space → ℝ) : ℝ :=
  k * (S.Ek 0 + S.Ek 1) + (S.P1 0 v + S.P1 1 v) + S.P2 w / 2

lemma mkSt {n : ℕ} {Φ : Fam (n + 2)} (h : ∀ s, Sm (Φ s))
    (a : ∀ (σ : Equiv.Perm _) s x, Φ s x = (σ.sign : ℤ) * Φ (s ∘ σ) (x ∘ σ)) (k : ℝ) {v w} (cv : Continuous v)
    (cw : Continuous (Function.uncurry w)) : ∃ S : St (n + 2), ip S.Ψ S.Ψ = IS (fun s x => Φ s x ^ 2) ∧
    S.En k v w = k * ∑ i, IS (fun s => kin i (Φ s)) + IS fun s x => pot v w x * Φ s x ^ 2 := by
  have s2 : ∀ σ : Equiv.Perm (Fin (n + 2)), ((σ.sign : ℤ) : ℝ) ^ 2 = 1 := fun σ => by
    --> σ : Equiv.Perm (Fin (n + 2))  ⊢ ↑↑(Equiv.Perm.sign σ) ^ 2 = 1
    rcases Int.units_eq_one_or σ.sign with e | e <;> simp [e]
  have sp : ∀ (σ : Equiv.Perm (Fin (n + 2))) (F : (Fin (n + 2) → Fin 2) → ℝ), ∑ s : Fin (n + 2) → Fin 2, F (s ∘ σ) = ∑ s, F s :=
    fun σ F => (σ.symm.arrowCongr (.refl _)).sum_comp F
  obtain ⟨J, hJ⟩ : ∃ J : (Cf (n + 2) → ℝ) → ℝ, ∀ u, J u = IS fun s x => u x * Φ s x ^ 2 := ⟨_, fun _ => rfl⟩
  have Jp : ∀ (σ : Equiv.Perm (Fin (n + 2))) u, J (fun x => u (x ∘ σ)) = J u := fun σ u => by
    --> σ : Equiv.Perm (Fin (n + 2));  u : Cf (n + 2) → ℝ  ⊢ (J fun x => u (x ∘ ⇑σ)) = J u
    simp only [hJ, IS]; congr 1; symm; rw [← sp σ]; refine sum_congr rfl fun s _ => ?_
    --> s : Fin (n + 2) → Fin 2;  x✝ : s ∈ univ
    --> ⊢ ∫ (x : Cf (n + 2)), u x * Φ (s ∘ ⇑σ) x ^ 2 = ∫ (x : Cf (n + 2)), u (x ∘ ⇑σ) * Φ s x ^ 2
    rw [← int_perm σ]; /-> ⊢ ∫ (x : Cf (n + 2)), u (x ∘ ⇑σ) * Φ (s ∘ ⇑σ) (x ∘ ⇑σ) ^ 2 = ∫ (x : Cf (n + 2)), u (x ∘ ⇑σ) * Φ s x ^ 2 -/ simp only [a σ s, mul_pow, s2, one_mul]
  have Kp : ∀ i, IS (fun s => kin i (Φ s)) = IS fun s => kin 0 (Φ s) := fun i => by
    --> i : Fin (n + 2)  ⊢ (IS fun s => kin i (Φ s)) = IS fun s => kin 0 (Φ s)
    simp only [IS]; congr 1; symm; rw [← sp (.swap 0 i)]; refine sum_congr rfl fun s _ => ?_
    --> s : Fin (n + 2) → Fin 2;  x✝ : s ∈ univ
    --> ⊢ ∫ (x : Cf (n + 2)), kin 0 (Φ (s ∘ ⇑(Equiv.swap 0 i))) x = ∫ (x : Cf (n + 2)), kin i (Φ s) x
    have := kin_perm (f := Φ (s ∘ Equiv.swap 0 i)) (.swap 0 i) ((Equiv.Perm.sign (.swap 0 i) : ℤ) : ℝ) 0
    --> this : ∫ (x : Cf (n + 2)), kin ((Equiv.swap 0 i) 0) (fun x => ↑↑(Equiv.Perm.sign (Equiv.swap 0 i)) * Φ (s ∘ ⇑(Equiv.swap 0 i)) (x ∘ ⇑(Equiv.swap 0 i))) x = ↑↑(Equiv.Perm.sign (Equiv.swap 0 i)) ^ 2 * ∫ (x : Cf (n + 2)), kin 0 (Φ (s ∘ ⇑(Equiv.swap 0 i))) x
    simp only [← a, s2, one_mul, Equiv.swap_apply_left] at this; /-> this : ∫ (x : Cf (n + 2)), kin i (fun x => Φ s x) x = ∫ (x : Cf (n + 2)), kin 0 (Φ (s ∘ ⇑(Equiv.swap 0 i))) x -/ exact this.symm
  have an : Anti (ofC Φ) := fun m x y l => by
    --> m : List X;  x y : X;  l : List X  ⊢ ofC Φ (m ++ x :: y :: l) = -ofC Φ (m ++ y :: x :: l)
    simp only [ofC, List.length_append, List.length_cons]; split_ifs with e
    swap; /-> e : ¬m.length + (l.length + 1 + 1) = n + 2  ⊢ 0 = -0 -/ · simp
    --> e : m.length + (l.length + 1 + 1) = n + 2
    --> ⊢ Φ (gσ (n + 2) (m ++ x :: y :: l)) (gx (n + 2) (m ++ x :: y :: l)) = -Φ (gσ (n + 2) (m ++ y :: x :: l)) (gx (n + 2) (m ++ y :: x :: l))
    have : ∀ i : Fin (n + 2), (m ++ x :: y :: l).getD (Equiv.swap ⟨m.length, by omega⟩ ⟨m.length + 1, by omega⟩ i : Fin (n + 2)) 0 =
        (m ++ y :: x :: l).getD i 0 := fun i => by
      --> i : Fin (n + 2)
      --> ⊢ (m ++ x :: y :: l).getD (↑((Equiv.swap ⟨m.length, ⋯⟩ ⟨m.length + 1, ⋯⟩) i)) 0 = (m ++ y :: x :: l).getD (↑i) 0
      simp only [Equiv.swap_apply_def, Fin.ext_iff, List.getD_eq_getElem?_getD]; /-> ⊢ (m ++ x :: y :: l)[↑(if ↑i = m.length then ⟨m.length + 1, ⋯⟩ else if ↑i = m.length + 1 then ⟨m.length, ⋯⟩ else i)]?.getD 0 = (m ++ y :: x :: l)[↑i]?.getD 0 -/ split_ifs <;> grind
    rw [a (.swap ⟨m.length, by omega⟩ ⟨m.length + 1, by omega⟩), Equiv.Perm.sign_swap (by simp)]
    --> ⊢ ↑↑(-1) * Φ (gσ (n + 2) (m ++ x :: y :: l) ∘ ⇑(Equiv.swap ⟨m.length, ⋯⟩ ⟨m.length + 1, ⋯⟩)) (gx (n + 2) (m ++ x :: y :: l) ∘ ⇑(Equiv.swap ⟨m.length, ⋯⟩ ⟨m.length + 1, ⋯⟩)) = …
    unfold gσ gx; simp only [Function.comp_def, this]; /-> ⊢ (↑↑(-1) * Φ (fun x_1 => ((m ++ y :: x :: l).getD (↑x_1) 0).2) fun x_1 => ((m ++ y :: x :: l).getD (↑x_1) 0).1) = -Φ (fun i => ((m ++ y :: x :: l).getD (↑i) 0).2) fun i => ((m ++ y :: x :: l).getD (↑i) 0).1 -/ simp
  set Ψ : V := .mk _ (ofC_has fun s => (h s).cs).1 an
  have hΨ : Ψ.f = ofC Φ := rfl
  clear_value Ψ
  have HJ : ∀ u, Continuous u → Has (fun l => u (gx _ l) * Ψ.f l ^ 2) (J u) := fun u c =>
    (ofC_has fun s => (h s).cs.sq.mul c).congr (fun l => by simp only [hΨ, ofC]; split_ifs <;> simp) (hJ u).symm
  --> HJ : ∀ (u : Cf (n + 2) → ℝ), Continuous u → Has (fun l => u (gx (n + 2) l) * Ψ.f l ^ 2) (J u)
  have J1 : ∀ w, Continuous w → Has (fun l => D1 w l * Ψ.f l ^ 2) ((n + 2) * J fun x => w (x 0)) := fun w c => by
    --> cw : Continuous (Function.uncurry w✝);  w : Space → ℝ;  c : Continuous w
    --> ⊢ Has (fun l => D1 w l * Ψ.f l ^ 2) ((↑n + 2) * J fun x => w (x 0))
    refine (Has.sum univ fun i => (HJ (fun x => w (x i)) (by fun_prop)).congr (fun _ => rfl) (t := J fun x => w (x 0)) ?_).congr (fun l => ?_) (by simp)
    --> i : Fin (n + 2)  ⊢ (J fun x => w (x i)) = J fun x => w (x 0)
    · simpa using Jp (.swap 0 i) fun x => w (x 0)
    --> l : List X  ⊢ ∑ i, w (gx (n + 2) l i) * Ψ.f l ^ 2 = D1 w l * Ψ.f l ^ 2
    · by_cases e : l.length = n + 2
      --> e : l.length = n + 2
      · rw [D1_eq e, sum_mul]
      --> e : ¬l.length = n + 2
      · simp [hΨ, ofC, e]
  have J2 : ∀ w : Space → Space → ℝ, Continuous (Function.uncurry w) → Has (fun l => (D1 (fun x => D1 (w x) l) l - D1 (fun x => w x x) l) * Ψ.f l ^ 2)
      ((n + 2) * ((n + 1) * J fun x => w (x 0) (x 1))) := fun w c => by
    --> cw : Continuous (Function.uncurry w✝);  c : Continuous (Function.uncurry w)
    --> ⊢ Has (fun l => (D1 (fun x => D1 (w x) l) l - D1 (fun x => w x x) l) * Ψ.f l ^ 2) ((↑n + 2) * ((↑n + 1) * J fun x => w (x 0) (x 1)))
    refine (Has.sum univ fun i : Fin (n + 2) => Has.sum univ fun j => (HJ (fun x => w (x i) (x (i.succAbove j))) (by fun_prop)).congr
      (fun _ => rfl) (t := J fun x => w (x 0) (x 1)) ?_).congr (fun l => ?_) (by simp)
    --> i : Fin (n + 2);  j : Fin (n + 1)
    --> ⊢ (J fun x => w (x i) (x (i.succAbove j))) = J fun x => w (x 0) (x 1)
    · have ne : (0 : Fin (n + 2)) ≠ Equiv.swap 0 i (i.succAbove j) := .symm (by simp [Equiv.swap_apply_eq_iff])
      simpa [Equiv.swap_apply_of_ne_of_ne zero_ne_one ne] using Jp (.swap 0 i * .swap 1 (Equiv.swap 0 i (i.succAbove j))) fun x => w (x 0) (x 1)
    --> l : List X  ⊢ ∑ i, ∑ i_1, w (gx (n + 2) l i) (gx (n + 2) l (i.succAbove i_1)) * Ψ.f l ^ 2 = …
    · by_cases e : l.length = n + 2
      --> e : l.length = n + 2
      · simp only [D1_eq e, ← sum_mul, ← sum_sub_distrib]; congr 1
        --> ⊢ ∑ i, ∑ i_1, … = ∑ x, (∑ i, w (gx (n + 2) l x) (gx (n + 2) l i) - w (gx (n + 2) l x) (gx (n + 2) l x))
        exact sum_congr rfl fun i _ => by rw [Fin.sum_univ_succAbove _ i, add_sub_cancel_left]
      --> e : ¬l.length = n + 2
      · simp [hΨ, ofC, e]
  obtain ⟨X0, ux⟩ : ∃ X0 : List X → Cf (n + 2), ∀ x s l, gx (n + 2) ((x, s) :: l) = Function.update (X0 l) 0 x :=
    ⟨fun l => gx _ (0 :: l), fun x s l => by funext i; /-> x : Space;  s : Fin 2;  l : List X;  i : Fin (n + 2)  ⊢ gx (n + 2) ((x, s) :: l) i = Function.update ((fun l => gx (n + 2) (0 :: l)) l) 0 x i -/ refine Fin.cases ?_ (fun i => ?_) i <;> simp [gx]⟩
  obtain ⟨S0, us⟩ : ∃ S0 : List X → Fin (n + 2) → Fin 2, ∀ x s l, gσ (n + 2) ((x, s) :: l) = Function.update (S0 l) 0 s :=
    ⟨fun l => gσ _ (0 :: l), fun x s l => by funext i; /-> x : Space;  s : Fin 2;  l : List X;  i : Fin (n + 2)  ⊢ gσ (n + 2) ((x, s) :: l) i = Function.update ((fun l => gσ (n + 2) (0 :: l)) l) 0 s i -/ refine Fin.cases ?_ (fun i => ?_) i <;> simp [gσ]⟩
  have : ∀ s l, ∃ f : SS, ∀ x, f x = Ψ.f ((x, s) :: l) := fun s l => by
    --> s : Fin 2;  l : List X  ⊢ ∃ f, ∀ (x : Space), f x = Ψ.f ((x, s) :: l)
    simp only [hΨ, ofC, ux, us, List.length_cons]; split_ifs
    --> h✝ : l.length + 1 = n + 2
    --> ⊢ ∃ f, ∀ (x : Space), f x = Φ (Function.update (S0 l) 0 s) (Function.update (X0 l) 0 x)
    · exact ⟨((h _).s.comp_isClosedEmbedding (isClosedEmbedding_update _ 0)).toSchwartzMap ((h _).d.comp (contDiff_update _ _ 0)), fun _ => rfl⟩
    --> h✝ : ¬l.length + 1 = n + 2  ⊢ ∃ f, ∀ (x : Space), f x = 0
    · exact ⟨0, fun _ => rfl⟩
  choose sl hsl using this
  --> sl : Fin 2 → List X → SS
  --> hsl : ∀ (s : Fin 2) (l : List X) (x : Space), (sl s l) x = Ψ.f ((x, s) :: l)
  have H1 : ∀ H : Fam (n + 2), ∃ r : Fin 2 → ℝ, (∀ s, CS (H s)) → (∀ s, Has (fun l => ∫ x, ofC H ((x, s) :: l)) (r s)) ∧ r 0 + r 1 = (n + 2) * IS H := by
    refine fun H => ⟨fun t => (n + 2) * IS fun s x => (if s 0 = t then 1 else 0) * H s x, fun c => ⟨fun t => ?_, ?_⟩⟩
    --> H : Fam (n + 2);  c : ∀ (s : Fin (n + 2) → Fin 2), CS (H s);  t : Fin 2
    --> ⊢ Has (fun l => ∫ (x : Space), ofC H ((x, t) :: l)) ((fun t => (↑n + 2) * IS fun s x => (if s 0 = t then 1 else 0) * H s x) t)
    · have := ofC_has fun s => (c s).mul (continuous_const (y := if s 0 = t then 1 else 0))
      --> this : Has (ofC fun s x => (if s 0 = t then 1 else 0) * H s x) (IS fun s x => (if s 0 = t then 1 else 0) * H s x)
      refine (this.integ (ofC_sup _)).congr (fun l => ?_) (by push_cast; /-> ⊢ ((↑n + 1 + 1) * …) = (↑n + 2) * IS fun s x => (if s 0 = t then 1 else 0) * H s x -/ ring)
      --> l : List X
      --> ⊢ ∫ (x : X), ofC (fun s x => (if s 0 = t then 1 else 0) * H s x) (x :: l) ∂μX = ∫ (x : Space), ofC H ((x, t) :: l)
      rw [int_X (this.1.head l).int, sum_eq_single t] <;> simp +contextual [ofC, us]
    --> H : Fam (n + 2);  c : ∀ (s : Fin (n + 2) → Fin 2), CS (H s)
    --> ⊢ (fun t => (↑n + 2) * IS fun s x => (if s 0 = t then 1 else 0) * H s x) 0 + (fun t => (↑n + 2) * IS fun s x => (if s 0 = t then 1 else 0) * H s x) 1 = (↑n + 2) * IS H
    · simp only [IS, integral_const_mul, ← mul_add, ← add_div, ← sum_add_distrib]; congr 2
      --> ⊢ ∑ x, (((if x 0 = 0 then 1 else 0) * ∫ (a : Cf (n + 2)), H x a) + (if x 0 = 1 then 1 else 0) * ∫ (a : Cf (n + 2)), H x a) = ∑ s, ∫ (x : Cf (n + 2)), H s x
      refine sum_congr rfl fun s _ => ?_
      --> s : Fin (n + 2) → Fin 2;  x✝ : s ∈ univ
      --> ⊢ ((if s 0 = 0 then 1 else 0) * ∫ (a : Cf (n + 2)), H s a) + (if s 0 = 1 then 1 else 0) * ∫ (a : Cf (n + 2)), H s a = ∫ (x : Cf (n + 2)), H s x
      generalize s 0 = t; /-> t : Fin 2  ⊢ ((if t = 0 then 1 else 0) * ∫ (a : Cf (n + 2)), H s a) + (if t = 1 then 1 else 0) * ∫ (a : Cf (n + 2)), H s a = ∫ (x : Cf (n + 2)), H s x -/ fin_cases t <;> simp
  choose r hr using H1
  --> r : Fam (n + 2) → Fin 2 → ℝ
  --> hr : ∀ (H : Fam (n + 2)), (∀ (s : Fin (n + 2) → Fin 2), CS (H s)) → (∀ (s : Fin 2), Has (fun l => ∫ (x : Space), ofC H ((x, s) :: l)) (r H s)) ∧ r H 0 + r H 1 = (↑n + 2) * IS H
  have c2 : ∀ s t l, CS fun p : Space × Space => Ψ.f ((p.1, s) :: (p.2, t) :: l) := fun s t l => by
    --> s t : Fin 2;  l : List X  ⊢ CS fun p => Ψ.f ((p.1, s) :: (p.2, t) :: l)
    obtain ⟨σ, e1⟩ : ∃ σ, ∀ x y, gσ (n + 2) ((x, s) :: (y, t) :: l) = σ := ⟨gσ _ ((0, s) :: (0, t) :: l), fun x y => by
      --> x y : Space  ⊢ gσ (n + 2) ((x, s) :: (y, t) :: l) = gσ (n + 2) ((0, s) :: (0, t) :: l)
      funext ⟨i, _⟩; /-> i : ℕ;  isLt✝ : i < n + 2  ⊢ gσ (n + 2) ((x, s) :: (y, t) :: l) ⟨i, isLt✝⟩ = gσ (n + 2) ((0, s) :: (0, t) :: l) ⟨i, isLt✝⟩ -/ rcases i with _ | _ | i <;> simp [gσ]⟩
    obtain ⟨z, e2⟩ : ∃ z, ∀ x y, gx (n + 2) ((x, s) :: (y, t) :: l) = Function.update (Function.update z 1 y) 0 x := ⟨gx _ (0 :: 0 :: l), fun x y => by
      --> x y : Space
      --> ⊢ gx (n + 2) ((x, s) :: (y, t) :: l) = Function.update (Function.update (gx (n + 2) (0 :: 0 :: l)) 1 y) 0 x
      funext ⟨i, _⟩; /-> i : ℕ;  isLt✝ : i < n + 2  ⊢ gx (n + 2) ((x, s) :: (y, t) :: l) ⟨i, isLt✝⟩ = Function.update … 0 x ⟨i, isLt✝⟩ -/ rcases i with _ | _ | i <;> simp [gx, Function.update_apply, Fin.ext_iff]⟩
    simp only [hΨ, ofC, List.length_cons, e1, e2]; split_ifs
    swap; /-> h✝ : ¬l.length + 1 + 1 = n + 2  ⊢ CS fun p => 0 -/ · exact ⟨continuous_const, .zero⟩
    --> h✝ : l.length + 1 + 1 = n + 2  ⊢ CS fun p => Φ σ (Function.update (Function.update z 1 p.2) 0 p.1)
    refine ⟨(h σ).cs.c.comp (by fun_prop), .intro ((h σ).s.isCompact.image (f := fun x : Cf (n + 2) => (x 0, x 1)) (by fun_prop)) fun p hp => ?_⟩
    --> p : Space × Space;  hp : p ∉ (fun x => (x 0, x 1)) '' tsupport (Φ σ)
    --> ⊢ Φ σ (Function.update (Function.update z 1 p.2) 0 p.1) = 0
    by_contra k; /-> k : ¬Φ σ (Function.update (Function.update z 1 p.2) 0 p.1) = 0  ⊢ False -/ exact hp ⟨_, subset_tsupport _ k, by simp⟩
  have hk := hr _ fun s => (h s).kin_cs 0
  --> hk : (∀ (s : Fin 2), Has (fun l => ∫ (x : Space), ofC (fun s => kin 0 (Φ s)) ((x, s) :: l)) (r (fun s => kin 0 (Φ s)) s)) ∧ r (fun s => kin 0 (Φ s)) 0 + r (fun s => kin 0 (Φ s)) 1 = (↑n + 2) * IS fun s => kin 0 (Φ s)
  have hp := fun (w : Space → ℝ) (c : Continuous w) => hr _ fun s => (h s).cs.sq.mul (g := fun x => w (x 0)) (by fun_prop)
  --> hp : ∀ (w : Space → ℝ), Continuous w → (∀ (s : Fin 2), Has (fun l => ∫ (x : Space), ofC (fun s x => w (x 0) * Φ s x ^ 2) ((x, s) :: l)) (r (fun s x => w (x 0) * Φ s x ^ 2) s)) ∧ r (fun s x => w (x 0) * Φ s x ^ 2) 0 + r (fun s x => w (x 0) * Φ s x ^ 2) 1 = (↑n + 2) * IS fun s x => w (x 0) * Φ s x ^ 2
  simp only [← hJ] at hp
  --> hp : ∀ (w : Space → ℝ), Continuous w → … ∧ … = (↑n + 2) * J fun x => w (x 0)
  refine ⟨⟨Ψ, hΨ ▸ ofC_sup _, sl, hsl, _, fun s => (hk.1 s).congr (fun l => ?_) rfl, fun s w => r (fun s x => w (x 0) * Φ s x ^ 2) s,
    fun s w c => ((hp w c).1 s).congr (fun l => ?_) rfl, fun w c => (hp w c).2 ▸ J1 w c, _, c2, fun w c => ?_, J2⟩, ?_, ?_⟩
  --> s : Fin 2;  l : List X
  --> ⊢ ∫ (x : Space), ofC (fun s => kin 0 (Φ s)) ((x, s) :: l) = (TT (sl s l)) (sl s l)
  · simp only [TT_eq, ov_eq]
    --> ⊢ … = 1 / 2 * ∑ k, ∫ (x : Space), ((DD k) (sl s l)) x * ((DD k) (sl s l)) x
    rw [← integral_finset_sum _ fun _ _ => SS.imul _ _, ← integral_const_mul]; congr with x
    --> x : Space
    --> ⊢ ofC (fun s => kin 0 (Φ s)) ((x, s) :: l) = 1 / 2 * ∑ i, ((DD i) (sl s l)) x * ((DD i) (sl s l)) x
    have : ∀ (y : Cf (n + 2)) (t : ℝ) k, Function.update y 0 (x + t • ee k) = Function.update y 0 x + t • (Pi.single 0 (ee k) : Cf (n + 2)) := fun y t k => by
      --> y : Cf (n + 2);  t : ℝ;  k : Fin 3
      --> ⊢ Function.update y 0 (x + t • ee k) = Function.update y 0 x + t • Pi.single 0 (ee k)
      funext i; /-> i : Fin (n + 2)  ⊢ Function.update y 0 (x + t • ee k) i = (Function.update y 0 x + t • Pi.single 0 (ee k)) i -/ by_cases e : i = 0 <;> simp [e]
    simp only [DD_line, hsl, hΨ, ofC, ux, us, List.length_cons, kin, pd, this, sq]; split_ifs <;> simp
  --> cw : Continuous (Function.uncurry w✝);  s : Fin 2;  w : Space → ℝ;  c : Continuous w;  l : List X
  --> ⊢ ∫ (x : Space), ofC (fun s x => w (x 0) * Φ s x ^ 2) ((x, s) :: l) = ∫ (x : Space), w x * (sl s l) x ^ 2
  · congr with x; simp only [hsl, hΨ, ofC, ux]; /-> x : Space  ⊢ (if ((x, s) :: l).length = n + 2 then w (Function.update (X0 l) 0 x 0) * Φ (gσ (n + 2) ((x, s) :: l)) (Function.update (X0 l) 0 x) ^ 2 else 0) = w x * (if ((x, s) :: l).length = n + 2 then Φ (gσ (n + 2) ((x, s) :: l)) (Function.update (X0 l) 0 x) else 0) ^ 2 -/ split_ifs <;> simp
  --> cw : Continuous (Function.uncurry w✝);  c : Continuous (Function.uncurry w)
  --> ⊢ Has (fun l => ∑ s, ∑ t, ∫ (p : Space × Space), w p.1 p.2 * Ψ.f ((p.1, s) :: (p.2, t) :: l) ^ 2 ∂volume.prod volume) ((↑n + 2) * ((↑n + 1) * J fun x => w (x 0) (x 1)))
  · have a := HJ (fun x => w (x 0) (x 1)) (by fun_prop)
    --> a : Has (fun l => w (gx (n + 2) l 0) (gx (n + 2) l 1) * Ψ.f l ^ 2) (J fun x => w (x 0) (x 1))
    have s : Sup (n + 2) fun l => w (gx (n + 2) l 0) (gx (n + 2) l 1) * Ψ.f l ^ 2 := fun l e => by simp [hΨ, ofC, e]
    refine ((a.integ s).integ s.integ).congr (fun l => ?_) (by push_cast; /-> ⊢ (↑n + 1) * ((↑n + 1 + 1) * J fun x => w (x 0) (x 1)) = (↑n + 2) * ((↑n + 1) * J fun x => w (x 0) (x 1)) -/ ring)
    --> l : List X
    --> ⊢ ∫ (x : X), ∫ (x_1 : X), w (gx (n + 2) (x_1 :: x :: l) 0) (gx (n + 2) (x_1 :: x :: l) 1) * Ψ.f (x_1 :: x :: l) ^ 2 ∂μX ∂μX = …
    have i := fun s t => ((c2 s t l).sq.mul (g := fun p : Space × Space => w p.1 p.2) c).int (μ := volume.prod volume)
    --> i : ∀ (s t : Fin 2), Integrable (fun x => w x.1 x.2 * Ψ.f ((x.1, s) :: (x.2, t) :: l) ^ 2) (volume.prod volume)
    rw [int_X (a.1.integ.head l).int, sum_comm]; refine sum_congr rfl fun t _ => ?_
    --> t : Fin 2;  x✝ : t ∈ univ
    --> ⊢ ∫ (x : Space), ∫ (x_1 : X), w (gx (n + 2) (x_1 :: (x, t) :: l) 0) (gx (n + 2) (x_1 :: (x, t) :: l) 1) * Ψ.f (x_1 :: (x, t) :: l) ^ 2 ∂μX = ∑ x, ∫ (p : Space × Space), w p.1 p.2 * Ψ.f ((p.1, x) :: (p.2, t) :: l) ^ 2 ∂volume.prod volume
    simp only [fun l => int_X (a.1.head l).int, fun s => integral_prod_symm _ (i s t)]
    --> ⊢ ∫ (x : Space), ∑ s, ∫ (x_1 : Space), w (gx (n + 2) ((x_1, s) :: (x, t) :: l) 0) (gx (n + 2) ((x_1, s) :: (x, t) :: l) 1) * Ψ.f ((x_1, s) :: (x, t) :: l) ^ 2 = ∑ x, ∫ (y : Space) (x_1 : Space), w x_1 y * Ψ.f ((x_1, x) :: (y, t) :: l) ^ 2
    rw [← integral_finset_sum _ fun s _ => (i s t).integral_prod_right]; /-> ⊢ … = ∫ (a : Space), ∑ i, ∫ (x : Space), w (x, a).1 (x, a).2 * Ψ.f (((x, a).1, i) :: ((x, a).2, t) :: l) ^ 2 -/ simp [gx]
  · refine (Has.ip Ψ Ψ).2.symm.trans ?_
    --> ⊢ (II fun l => Ψ.f l * Ψ.f l) = IS fun s x => Φ s x ^ 2
    simpa [hJ, sq] using (HJ (fun _ => 1) continuous_const).2
  --> ⊢ { Ψ := Ψ, sup := ⋯, sl := sl, hsl := hsl, Ek := r fun s => kin 0 (Φ s), hk := ⋯, P1 := fun s w => r (fun s x => w (x 0) * Φ s x ^ 2) s, h1 := ⋯, d1 := ⋯, P2 := fun w => (↑n + 2) * ((↑n + 1) * J fun x => w (x 0) (x 1)), c2 := c2, h2 := ⋯, d2 := J2 }.En k v w = …
  · simp only [St.En, hk.2, (hp v cv).2, Kp, ← hJ, add_assoc]; congr 1; /-> ⊢ k * ((↑n + 2) * IS fun s => kin 0 (Φ s)) = k * ∑ x, IS fun s => kin 0 (Φ s) -/ · simp
    --> ⊢ ((↑n + 2) * J fun x => v (x 0)) + (↑n + 2) * ((↑n + 1) * J fun x => w (x 0) (x 1)) / 2 = J (pot v w)
    refine (((J1 v cv).add ((J2 w cw).cmul (1 / 2))).congr (fun l => ?_) (by ring)).2.symm.trans (HJ (pot v w) (by unfold pot; fun_prop)).2
    --> l : List X
    --> ⊢ D1 v l * Ψ.f l ^ 2 + 1 / 2 * ((D1 (fun x => D1 (w x) l) l - D1 (fun x => w x x) l) * Ψ.f l ^ 2) = pot v w (gx (n + 2) l) * Ψ.f l ^ 2
    by_cases e : l.length = n + 2
    --> e : l.length = n + 2
    · simp only [D1_eq e, pot, sum_add_distrib, ← sum_div, sum_sub_distrib]; /-> ⊢ (∑ i, v (gx (n + 2) l i)) * Ψ.f l ^ 2 + 1 / 2 * ((∑ i, ∑ i_1, w (gx (n + 2) l i) (gx (n + 2) l i_1) - ∑ i, w (gx (n + 2) l i) (gx (n + 2) l i)) * Ψ.f l ^ 2) = (∑ i, v (gx (n + 2) l i) + (∑ i, ∑ i_1, w (gx (n + 2) l i) (gx (n + 2) l i_1) - ∑ i, w (gx (n + 2) l i) (gx (n + 2) l i)) / 2) * Ψ.f l ^ 2 -/ ring
    --> e : ¬l.length = n + 2
    · simp [hΨ, ofC, e]

lemma reduce {n up : ℕ} {f : Cf (n + 2) → ℝ} (h : Sm f)
    (a : ∀ i j : Fin (n + 2), i ≠ j → (i.val < up ↔ j.val < up) → ∀ x, f (x ∘ Equiv.swap i j) = -f x) {k E : ℝ} {v w}
    (cv : Continuous v) (cw : Continuous (Function.uncurry w)) (b : ∀ S : St (n + 2), E * ip S.Ψ S.Ψ ≤ S.En k v w) :
    E * ∫ x, f x ^ 2 ≤ k * (∑ i, ∫ x, kin i f x) + ∫ x, pot v w x * f x ^ 2 := by
  classical
  set s0 : Fin (n + 2) → Fin 2 := fun i => if i.val < up then 0 else 1 with hs
  obtain ⟨e, he⟩ : ∃ e : Equiv.Perm (Fin (n + 2)) → ℝ, ∀ σ, e σ = (σ.sign : ℤ) := ⟨_, fun _ => rfl⟩
  have em : ∀ σ τ, e (σ * τ) = e σ * e τ := by simp [he]
  have st : ∀ σ : Equiv.Perm (Fin (n + 2)), s0 ∘ σ = s0 → ∀ x, e σ * f (x ∘ σ) = f x := fun σ => by
    --> σ : Equiv.Perm (Fin (n + 2))  ⊢ s0 ∘ ⇑σ = s0 → ∀ (x : Fin (n + 2) → Space), e σ * f (x ∘ ⇑σ) = f x
    induction' c : σ.support.card using Nat.strong_induction_on with m ih generalizing σ
    --> m : ℕ
    --> ih : ∀ m_1 < m, ∀ (σ : Equiv.Perm (Fin (n + 2))), #σ.support = m_1 → s0 ∘ ⇑σ = s0 → ∀ (x : Fin (n + 2) → Space), e σ * f (x ∘ ⇑σ) = f x
    --> c : #σ.support = m
    intro hσ x
    --> hσ : s0 ∘ ⇑σ = s0;  x : Fin (n + 2) → Space
    by_cases o : σ = 1; /-> o : σ = 1 -/ · simp [o, he]
    --> o : ¬σ = 1
    obtain ⟨i, hi⟩ : ∃ i, σ i ≠ i := by by_contra! k; /-> b : ∀ (S : St (n + 2)), E * (ip S.Ψ) S.Ψ ≤ S.En k✝ v w;  k : ∀ (i : Fin (n + 2)), σ i = i  ⊢ False -/ exact o (Equiv.ext k)
    have si : s0 (σ i) = s0 i := congrFun hσ i
    have := ih _ (c ▸ Equiv.Perm.card_support_swap_mul hi) (Equiv.swap i (σ i) * σ) rfl
      (funext fun j => (Equiv.apply_swap_eq_self si.symm _).trans (congrFun hσ j)) (x ∘ Equiv.swap i (σ i))
    --> this : e (Equiv.swap i (σ i) * σ) * f ((x ∘ ⇑(Equiv.swap i (σ i))) ∘ ⇑(Equiv.swap i (σ i) * σ)) = f (x ∘ ⇑(Equiv.swap i (σ i)))
    rw [a i (σ i) hi.symm (by simp only [hs] at si; split_ifs at si <;> omega), em, he (.swap _ _), Equiv.Perm.sign_swap hi.symm] at this
    --> this : ↑↑(-1) * e σ * f ((x ∘ ⇑(Equiv.swap i (σ i))) ∘ ⇑(Equiv.swap i (σ i) * σ)) = -f x
    simpa [Function.comp_def] using this
  set Φ : Fam (n + 2) := fun s x => ∑ σ : Equiv.Perm (Fin (n + 2)), if s ∘ σ = s0 then e σ * f (x ∘ σ) else 0 with hΦ
  have an : ∀ (σ : Equiv.Perm _) s x, Φ s x = e σ * Φ (s ∘ σ) (x ∘ σ) := fun σ s x => by
    --> σ : Equiv.Perm (Fin (n + 2));  s : Fin (n + 2) → Fin 2;  x : Cf (n + 2)
    --> ⊢ Φ s x = e σ * Φ (s ∘ ⇑σ) (x ∘ ⇑σ)
    simp only [hΦ, mul_sum]; rw [← Equiv.sum_comp (Equiv.mulLeft σ)]; /-> ⊢ (∑ i, if s ∘ ⇑((Equiv.mulLeft σ) i) = s0 then e ((Equiv.mulLeft σ) i) * f (x ∘ ⇑((Equiv.mulLeft σ) i)) else 0) = ∑ i, e σ * if (s ∘ ⇑σ) ∘ ⇑i = s0 then e i * f ((x ∘ ⇑σ) ∘ ⇑i) else 0 -/ simp [em, Function.comp_assoc, mul_assoc]
  --> an : ∀ (σ : Equiv.Perm (Fin (n + 2))) (s : Fin (n + 2) → Fin 2) (x : Cf (n + 2)), Φ s x = e σ * Φ (s ∘ ⇑σ) (x ∘ ⇑σ)
  set C : ℝ := ∑ σ : Equiv.Perm (Fin (n + 2)), if s0 ∘ σ = s0 then 1 else 0 with hC
  have C0 : 0 < C := sum_pos' (fun _ _ => by positivity) ⟨1, by simp⟩
  have P0 : ∀ x, Φ s0 x = C * f x := fun x => by
    --> x : Cf (n + 2)  ⊢ Φ s0 x = C * f x
    simp only [hΦ, hC, sum_mul]; refine sum_congr rfl fun σ _ => ?_
    --> σ : Equiv.Perm (Fin (n + 2));  x✝ : σ ∈ univ
    --> ⊢ (if s0 ∘ ⇑σ = s0 then e σ * f (x ∘ ⇑σ) else 0) = (if s0 ∘ ⇑σ = s0 then 1 else 0) * f x
    split_ifs with k <;> simp [st σ, k]
  have : ∀ s, ∃ (c : ℝ) (σ : Equiv.Perm (Fin (n + 2))), (Φ s = fun x => c * f (x ∘ σ)) ∧ (s = s0 → 0 < c) := fun s => by
    --> s : Fin (n + 2) → Fin 2  ⊢ ∃ c σ, (Φ s = fun x => c * f (x ∘ ⇑σ)) ∧ (s = s0 → 0 < c)
    by_cases k : s = s0; /-> b : ∀ (S : St (n + 2)), E * (ip S.Ψ) S.Ψ ≤ S.En k✝ v w;  k : s = s0 -/ · exact ⟨C, 1, k ▸ funext P0, fun _ => C0⟩
    --> b : ∀ (S : St (n + 2)), E * (ip S.Ψ) S.Ψ ≤ S.En k✝ v w;  k : ¬s = s0
    by_cases! l : ∃ σ : Equiv.Perm (Fin (n + 2)), s ∘ σ = s0
    --> l : ∃ σ, s ∘ ⇑σ = s0
    · obtain ⟨σ, l⟩ := l; /-> σ : Equiv.Perm (Fin (n + 2));  l : s ∘ ⇑σ = s0 -/ exact ⟨e σ * C, σ, funext fun x => by rw [an σ, l, P0, mul_assoc], by simp [k]⟩
    --> l : ∀ (σ : Equiv.Perm (Fin (n + 2))), s ∘ ⇑σ ≠ s0
    · exact ⟨0, 1, by simp [hΦ, l], by simp [k]⟩
  choose c σ hc c0 using this
  --> c : (Fin (n + 2) → Fin 2) → ℝ;  σ : (Fin (n + 2) → Fin 2) → Equiv.Perm (Fin (n + 2))
  --> hc : ∀ (s : Fin (n + 2) → Fin 2), Φ s = fun x => c s * f (x ∘ ⇑(σ s))
  --> c0 : ∀ (s : Fin (n + 2) → Fin 2), s = s0 → 0 < c s
  clear_value Φ
  obtain ⟨S, e1, e2⟩ := mkSt (Φ := Φ) (fun s => hc s ▸ ⟨contDiff_const.mul (h.d.comp (contDiff_pi.2 fun i => contDiff_apply ℝ Space (σ s i))),
    (h.s.comp_homeomorph (Homeomorph.piCongrLeft (Y := fun _ => Space) (σ s)).symm).mul_left⟩) (by simpa only [he] using an) k cv cw
  --> S : St (n + 2);  e1 : (ip S.Ψ) S.Ψ = IS fun s x => Φ s x ^ 2
  --> e2 : S.En k v w = (k * ∑ i, IS fun s => kin i (Φ s)) + IS fun s x => pot v w x * Φ s x ^ 2
  have k1 : ∀ u : Cf (n + 2) → ℝ, (∀ (σ : Equiv.Perm (Fin (n + 2))) x, u (x ∘ σ) = u x) → ∀ s, ∫ x, u x * Φ s x ^ 2 = c s ^ 2 * ∫ x, u x * f x ^ 2 := fun u k s => by
    --> b : ∀ (S : St (n + 2)), E * (ip S.Ψ) S.Ψ ≤ S.En k✝ v w
    --> e2 : S.En k✝ v w = (k✝ * ∑ i, IS fun s => kin i (Φ s)) + IS fun s x => pot v w x * Φ s x ^ 2
    --> u : Cf (n + 2) → ℝ;  k : ∀ (σ : Equiv.Perm (Fin (n + 2))) (x : Fin (n + 2) → Space), u (x ∘ ⇑σ) = u x
    --> s : Fin (n + 2) → Fin 2
    --> ⊢ ∫ (x : Cf (n + 2)), u x * Φ s x ^ 2 = c s ^ 2 * ∫ (x : Cf (n + 2)), u x * f x ^ 2
    rw [← int_perm (σ s) fun x => u x * f x ^ 2, ← integral_const_mul, hc]; congr with x; rw [k]; /-> x : Cf (n + 2)  ⊢ u x * (fun x => c s * f (x ∘ ⇑(σ s))) x ^ 2 = c s ^ 2 * (u x * f (x ∘ ⇑(σ s)) ^ 2) -/ ring
  have k2 := k1 (pot v w) fun σ x => by
    --> hc : ∀ (s : Fin (n + 2) → Fin 2), Φ s = fun x => c s * f (x ∘ ⇑(σ✝ s));  σ : Equiv.Perm (Fin (n + 2))
    --> x : Fin (n + 2) → Space  ⊢ pot v w (x ∘ ⇑σ) = pot v w x
    simp only [pot, Function.comp, fun y => Equiv.sum_comp σ fun j => w y (x j)]
    --> ⊢ ∑ x_1, (v (x (σ x_1)) + (∑ i, w (x (σ x_1)) (x i) - w (x (σ x_1)) (x (σ x_1))) / 2) = ∑ i, (v (x i) + (∑ j, w (x i) (x j) - w (x i) (x i)) / 2)
    exact Equiv.sum_comp σ fun i => v (x i) + (∑ j, w (x i) (x j) - w (x i) (x i)) / 2
  --> k2 : ∀ (s : Fin (n + 2) → Fin 2), ∫ (x : Cf (n + 2)), pot v w x * Φ s x ^ 2 = c s ^ 2 * ∫ (x : Cf (n + 2)), pot v w x * f x ^ 2
  have k3 := k1 (fun _ => 1) fun _ _ => rfl
  --> k3 : ∀ (s : Fin (n + 2) → Fin 2), ∫ (x : Cf (n + 2)), 1 * Φ s x ^ 2 = c s ^ 2 * ∫ (x : Cf (n + 2)), 1 * f x ^ 2
  have k4 : ∀ s, ∑ i, ∫ x, kin i (Φ s) x = c s ^ 2 * ∑ i, ∫ x, kin i f x := fun s => by
    --> s : Fin (n + 2) → Fin 2
    --> ⊢ ∑ i, ∫ (x : Cf (n + 2)), kin i (Φ s) x = c s ^ 2 * ∑ i, ∫ (x : Cf (n + 2)), kin i f x
    rw [← Equiv.sum_comp (σ s), hc]; /-> ⊢ ∑ i, ∫ (x : Cf (n + 2)), kin ((σ s) i) (fun x => c s * f (x ∘ ⇑(σ s))) x = … -/ simp only [kin_perm, mul_sum]
  have := b S
  --> this : E * (ip S.Ψ) S.Ψ ≤ S.En k v w
  simp only [one_mul] at k3
  --> k3 : ∀ (s : Fin (n + 2) → Fin 2), ∫ (x : Cf (n + 2)), Φ s x ^ 2 = c s ^ 2 * ∫ (x : Cf (n + 2)), f x ^ 2
  simp only [e1, e2, IS, k2, k3, ← sum_div] at this
  --> this : E * ((∑ x, c x ^ 2 * ∫ (x : Cf (n + 2)), f x ^ 2) / ↑(n + 2).factorial) ≤ k * ((∑ i, ∑ x, ∫ (x_1 : Cf (n + 2)), kin i (Φ x) x_1) / ↑(n + 2).factorial) + (∑ x, c x ^ 2 * ∫ (x : Cf (n + 2)), pot v w x * f x ^ 2) / ↑(n + 2).factorial
  rw [sum_comm] at this; simp only [k4, ← sum_mul] at this
  --> this : E * (((∑ i, c i ^ 2) * ∫ (x : Cf (n + 2)), f x ^ 2) / ↑(n + 2).factorial) ≤ k * (((∑ i, c i ^ 2) * ∑ i, ∫ (x : Cf (n + 2)), kin i f x) / ↑(n + 2).factorial) + ((∑ i, c i ^ 2) * …) / ↑(n + 2).factorial
  have p : 0 < (∑ s, c s ^ 2) / (n + 2).factorial := div_pos (sum_pos' (fun _ _ => sq_nonneg _) ⟨s0, mem_univ _, pow_pos (c0 _ rfl) 2⟩) (by positivity)
  refine le_of_mul_le_mul_left ?_ p; /-> ⊢ (∑ s, c s ^ 2) / ↑(n + 2).factorial * (E * ∫ (x : Cf (n + 2)), f x ^ 2) ≤ (∑ s, c s ^ 2) / ↑(n + 2).factorial * (… + …) -/ linear_combination this

end HP
end

noncomputable section
open MeasureTheory Finset
namespace HP
open scoped TensorProduct
lemma Has.qf {n A} {u : ℕ → V} : Has (fun l => qf n A fun i => (u i).f l) (tr n A (HP.ip · ·) u) :=
  .sum _ fun i => .sum _ fun j => ((Has.ip (u i) (u j)).cmul (A i j)).congr (fun _ => by ring) rfl
lemma St.an1 {N} (S : St N) (s f l) : ov f (S.sl s l) = (an s f S.Ψ).f l := by simp only [ov_eq, an_f, S.hsl]
@[simp] lemma D1_nil (w) : D1 w [] = 0 := rfl
@[simp] lemma D1_cons (w x l) : D1 w (x :: l) = w x.1 + D1 w l := rfl

def dG (F : SS) (v : V) : V := .mk (fun l => D1 F l * v.f l) (v.good.bmul (fun Ω _ l h => by
    --> ⊢ Measurable fun ω => (fun x => D1 ⇑F) ω (List.map (fun x => x ω) l)
    induction l with
    --> h : ∀ f ∈ [], Measurable f  ⊢ Measurable fun ω => (fun x => D1 ⇑F) ω (List.map (fun x => x ω) [])
    | nil => exact measurable_const (a := (0 : ℝ))
    --> x : Ω → X
    --> i : (∀ f ∈ l, Measurable f) → Measurable fun ω => (fun x => D1 ⇑F) ω (List.map (fun x => x ω) l)
    --> h : ∀ f ∈ x :: l, Measurable f
    --> ⊢ Measurable fun ω => (fun x => D1 ⇑F) ω (List.map (fun x => x ω) (x :: l))
    | cons x l i => rw [List.forall_mem_cons] at h; exact (F.continuous.measurable.comp h.1.fst).add (i h.2)) fun k => by
    --> ⊢ ∃ D, ∀ (l : List X), l.length ≤ k → |D1 (⇑F) l| ≤ D
    obtain ⟨C, c⟩ := F.bdd.2
    --> C : ℝ;  c : ∀ (x : Space), |F x| ≤ C
    have c0 := (abs_nonneg _).trans (c 0)
    --> c0 : 0 ≤ C
    refine ⟨k * C, fun l h => le_trans (b := l.length * C) ?_ (by gcongr)⟩
    --> l : List X;  h : l.length ≤ k  ⊢ |D1 (⇑F) l| ≤ ↑l.length * C
    clear h
    induction l with
    --> ⊢ |D1 ⇑F []| ≤ ↑[].length * C
    | nil => simp
    --> x : X;  i : |D1 (⇑F) l| ≤ ↑l.length * C  ⊢ |D1 (⇑F) (x :: l)| ≤ ↑(x :: l).length * C
    | cons x l i => simp; /-> ⊢ |F x.1 + D1 (⇑F) l| ≤ (↑l.length + 1) * C -/ linarith [abs_add_le (F x.1) (D1 F l), c x.1])
  fun m x y l => by simp only [D1, v.anti m x y]; /-> ⊢ (List.map (fun x => F x.1) (m ++ x :: y :: l)).sum * -v.f (m ++ y :: x :: l) = -((List.map (fun x => F x.1) (m ++ y :: x :: l)).sum * v.f (m ++ y :: x :: l)) -/ simp [add_left_comm (F x.1)]
lemma dG_f (F v l) : (dG F v).f l = D1 F l * v.f l := rfl
lemma dG_has (F : SS) (u v : V) : Has (fun l => D1 F l * (u.f l * v.f l)) (ip (dG F u) v) :=
  (Has.ip _ _).congr (fun _ => mul_assoc _ _ _) rfl
lemma dG_an (F s f v) : an s f (dG F v) = an s (sm F f) v + dG F (an s f v) := V.ext fun l => by
  --> ⊢ (((an s) f) (dG F v)).f l = (((an s) ((sm F) f)) v + dG F (((an s) f) v)).f l
  change _ = (an s (sm F f) v).f l + (dG F (an s f v)).f l
  --> ⊢ (((an s) f) (dG F v)).f l = (((an s) ((sm F) f)) v).f l + (dG F (((an s) f) v)).f l
  obtain ⟨m, C, c0, c⟩ := v.good.head l
  --> m : Measurable fun x => v.f (x :: l);  C : ℝ;  c0 : 0 ≤ C;  c : ∀ (x : X), |v.f (x :: l)| ≤ C * wt x
  have i : ∀ g : SS, Integrable fun x => g x * v.f ((x, s) :: l) := fun g => g.integrable.mul_bdd (c := C)
    (m.comp measurable_prodMk_right).aestronglyMeasurable (.of_forall fun x => (c _).trans (mul_le_of_le_one_right c0 (wt_le _)))
  simp only [an_f, dG_f]; rw [← integral_const_mul, ← integral_add (i _) ((i _).const_mul _)]
  --> ⊢ ∫ (x : Space), f x * (D1 (⇑F) ((x, s) :: l) * v.f ((x, s) :: l)) = ∫ (a : Space), ((sm F) f) a * v.f ((a, s) :: l) + D1 (⇑F) l * (f a * v.f ((a, s) :: l)) ∂volume
  congr with x; simp [sm_eq]; /-> x : Space  ⊢ f x * ((F x + D1 (⇑F) l) * v.f ((x, s) :: l)) = F x * f x * v.f ((x, s) :: l) + D1 (⇑F) l * (f x * v.f ((x, s) :: l)) -/ ring

lemma ons_pt (n) {w t : ℕ → ℝ} (w0 : ∀ k, 0 ≤ w k) (t0 : ∀ k, 0 < t k) (nq) (q : ℕ → ℝ) (c : ℕ → Ga) (nz) (z : ℕ → Space)
    (u : ℕ → ℝ) (ψ : ℝ) (l) : let F := hs n w t
    0 ≤ ψ ^ 2 * (D1 (fun x => D1 (fun y => F 0 (nd x y)) l) l - 2 * D1 (fun x => ∑ j ∈ range nq, q j * F (c j).t (nd x (c j).z)) l +
      qf nq (fun i j => F ((c i).t + (c j).t) (nd (c i).z (c j).z)) q) +
      2 * ψ * ∑ a ∈ range nz, u a * (D1 (fun x => F 0 (nd (z a) x)) l - ∑ j ∈ range nq, q j * F (c j).t (nd (z a) (c j).z)) +
      qf nz (fun a b => F 0 (nd (z a) (z b))) u := by
  intro F
  --> F : ℝ → ℝ → ℝ
  --> ⊢ 0 ≤ ψ ^ 2 * (D1 (fun x => D1 (fun y => F 0 (nd x y)) l) l - 2 * D1 (fun x => ∑ j ∈ range nq, q j * F (c j).t (nd x (c j).z)) l + qf nq (fun i j => F ((c i).t + (c j).t) (nd (c i).z (c j).z)) q) + 2 * ψ * ∑ a ∈ range nz, u a * (D1 (fun x => F 0 (nd (z a) x)) l - ∑ j ∈ range nq, q j * F (c j).t (nd (z a) (c j).z)) + qf nz (fun a b => F 0 (nd (z a) (z b))) u
  obtain ⟨B, k, h, e⟩ : ∃ (B : BF (ℕ → SS)) (k : ℝ → Space → ℕ → SS), PS B ∧ ∀ a b x y, B (k a x) (k b y) = F (|a| + |b|) (nd x y) := by
    refine ⟨∑ k ∈ range n, w k • ov.compl₁₂ (.proj k) (.proj k), fun a x k => gs ⟨t k / 2 + |a|, x, by have := t0 k; /-> a : ℝ;  x : Space;  k : ℕ;  this : 0 < t k  ⊢ 0 < t k / 2 + |a| -/ positivity⟩,
      ⟨fun u v => by simp [ovPS.symm (u _)], fun u => ?_⟩, fun a b x y => ?_⟩
    --> u : ℕ → SS
    --> ⊢ 0 ≤ ((∑ k ∈ range n, w k • LinearMap.compl₁₂ ov (LinearMap.proj k) (LinearMap.proj k)) u) u
    · simpa using sum_nonneg fun k _ => mul_nonneg (w0 k) (ovPS.pos (u k))
    --> a b : ℝ;  x y : Space
    --> ⊢ ((∑ k ∈ range n, w k • LinearMap.compl₁₂ ov (LinearMap.proj k) (LinearMap.proj k)) ((fun a x k => gs { t := t k / 2 + |a|, z := x, pos := ⋯ }) a x)) ((fun a x k => gs { t := t k / 2 + |a|, z := x, pos := ⋯ }) b y) = F (|a| + |b|) (nd x y)
    · simp [ov_gs, Ga.ov, F, hs]; scongr; /-> x✝ : x✝¹ ∈ range n  ⊢ w x✝¹ * hk (t x✝¹ / 2 + |a| + (t x✝¹ / 2 + |b|)) (nd x y) = w x✝¹ * hk (t x✝¹ + (|a| + |b|)) (nd x y) -/ ring_nf
  have d : ∀ L : (ℕ → SS) →ₗ[ℝ] ℝ, L (l.map fun x => k 0 x.1).sum = D1 (fun x => L (k 0 x)) l := fun L => by
    --> L : (ℕ → SS) →ₗ[ℝ] ℝ  ⊢ L (List.map (fun x => k 0 x.1) l).sum = D1 (fun x => L (k 0 x)) l
    simp [map_list_sum, D1, Function.comp_def]
  generalize (l.map fun x => k 0 x.1).sum = X at d
  --> X : ℕ → SS;  d : ∀ (L : (ℕ → SS) →ₗ[ℝ] ℝ), L X = D1 (fun x => L (k 0 x)) l
  have d' : ∀ v, B X v = D1 (fun x => B (k 0 x) v) l := fun v => d (B.flip v)
  have : ∀ X Q U, 0 ≤ ψ ^ 2 * (B X X - 2 * B X Q + B Q Q) + 2 * ψ * B U (X - Q) + B U U := fun X Q U =>
    (h.pos (ψ • (X - Q) + U)).trans_eq (by simp [h.symm Q X, h.symm X U, h.symm Q U]; /-> d : ∀ (L : (ℕ → SS) →ₗ[ℝ] ℝ), L X✝ = D1 (fun x => L (k 0 x)) l;  d' : ∀ (v : ℕ → SS), (B X✝) v = D1 (fun x => (B (k 0 x)) v) l;  Q U : ℕ → SS  ⊢ ψ * (ψ * ((B X) X - (B X) Q) + (B U) X - (ψ * ((B X) Q - (B Q) Q) + (B U) Q)) + (ψ * ((B U) X - (B U) Q) + (B U) U) = ψ ^ 2 * ((B X) X - 2 * (B X) Q + (B Q) Q) + 2 * ψ * ((B U) X - (B U) Q) + (B U) U -/ ring)
  have := this X (lc nq q fun j => k (c j).t (c j).z) (lc nz u fun a => k 0 (z a))
  --> this : 0 ≤ ψ ^ 2 * ((B X) X - 2 * (B X) (lc nq q fun j => k (c j).t (c j).z) + (B (lc nq q fun j => k (c j).t (c j).z)) (lc nq q fun j => k (c j).t (c j).z)) + 2 * ψ * (B (lc nz u fun a => k 0 (z a))) (X - lc nq q fun j => k (c j).t (c j).z) + (B (lc nz u fun a => k 0 (z a))) (lc nz u fun a => k 0 (z a))
  rw [← qf_B, ← qf_B, d', d', lc_l] at this
  --> this : 0 ≤ ψ ^ 2 * (D1 (fun x => (B (k 0 x)) X) l - 2 * D1 (fun x => (B (k 0 x)) …) l + qf nq (fun i j => (B (k (c i).t (c i).z)) (k (c j).t (c j).z)) q) + 2 * ψ * ∑ i ∈ range nz, u i * (B (k 0 (z i))) … + qf nz (fun i j => (B (k 0 (z i))) (k 0 (z j))) u
  simpa only [map_sub, d, lc_r, e, abs_zero, zero_add, abs_of_pos (Ga.pos _)] using this

lemma D1_add (v w l) : D1 (fun x => v x + w x) l = D1 v l + D1 w l := List.sum_map_add
lemma D1_const (c l) : D1 (fun _ => c) l = l.length * c := by simp [D1]
lemma St.Pc {N} (S : St N) (c) : Has (fun l => D1 (fun _ => c) l * S.Ψ.f l ^ 2) (N * c * ip S.Ψ S.Ψ) :=
  ((Has.ip S.Ψ S.Ψ).cmul (N * c)).congr (fun l => by
    --> ⊢ ↑N * c * (S.Ψ.f l * S.Ψ.f l) = D1 (fun x => c) l * S.Ψ.f l ^ 2
    by_cases e : l.length = N
    --> e : l.length = N
    · rw [D1_const, e, sq]
    --> e : ¬l.length = N
    · simp [S.sup l e]) rfl

lemma onsager {N} (S : St N) {M φ} (o : Orth M φ) {n1 n} (hn : n1 ≤ n) {w t : ℕ → ℝ} (w0 : ∀ k, 0 ≤ w k) (t0 : ∀ k, 0 < t k)
    (nq) (q : ℕ → ℝ) (c : ℕ → Ga) {nz} {z : ℕ → Space} {L : Ker} {F : ℕ → SS} {A : ℕ → Ker}
    (hF : ∀ a < nz, ∀ x, F a x = hs n1 w t 0 (nd (z a) x)) (hA : ∀ j < nz, ∀ p < M, ∀ q < M, A j p q = -A j q p)
    (hL : ∀ u : ℕ → ℝ, qf nz (fun a b => hs n1 w t 0 (nd (z a) (z b))) (fun a => ∑ j ∈ range nz, u j * L j a) ≤ ∑ j ∈ range nz, u j * u j) :
    let J := fun x => ∑ j ∈ range nq, q j * hs n w t (c j).t (nd x (c j).z)
    2 * (S.P1 0 J + S.P1 1 J) ≤ S.P2 (fun x y => hs n w t 0 (nd x y)) +
      (N * hs n w t 0 0 + qf nq (fun i j => hs n w t ((c i).t + (c j).t) (nd (c i).z (c j).z)) q) * ip S.Ψ S.Ψ +
      2 * ∑ q ∈ range M, g1 S.Ψ (∑ j ∈ range nz, sm (lc nz (L j) F) (lc M (A j · q) φ)) (φ q) +
      (L1 S.Ψ φ M (fun a b => ∑ u ∈ range M, ∑ j ∈ range nz, A j u a * A j u b) +
        L2 S.Ψ φ M fun a b c d => ∑ j ∈ range nz, A j c a * A j b d) := by
  intro J
  --> J : Space → ℝ
  --> ⊢ 2 * (S.P1 0 J + S.P1 1 J) ≤ (S.P2 fun x y => hs n w t 0 (nd x y)) + (↑N * hs n w t 0 0 + qf nq (fun i j => hs n w t ((c i).t + (c j).t) (nd (c i).z (c j).z)) q) * (ip S.Ψ) S.Ψ + 2 * ∑ q ∈ range M, g1 S.Ψ (∑ j ∈ range nz, (sm (lc nz (L j) F)) (lc M (fun x => A j x q) φ)) (φ q) + ((L1 S.Ψ φ M fun a b => ∑ u ∈ range M, ∑ j ∈ range nz, A j u a * A j u b) + L2 S.Ψ φ M fun a b c d => ∑ j ∈ range nz, A j c a * A j b d)
  obtain ⟨n2, rfl⟩ := Nat.exists_eq_add_of_le hn
  --> n2 : ℕ;  hn : n1 ≤ n1 + n2
  --> ⊢ 2 * (S.P1 0 J + S.P1 1 J) ≤ (S.P2 fun x y => hs (n1 + n2) w t 0 (nd x y)) + (↑N * hs (n1 + n2) w t 0 0 + qf nq (fun i j => hs (n1 + n2) w t ((c i).t + (c j).t) (nd (c i).z (c j).z)) q) * (ip S.Ψ) S.Ψ + … + …
  set U := fun j => D0 S.Ψ φ M fun p => lc M (A j p) φ with hU
  have as : ∀ j < nz, ∀ B : Ker, (∀ p q, B p q = B q p) → ∑ p ∈ range M, ∑ q ∈ range M, A j p q * B p q = 0 := fun j hj B s => by
    --> j : ℕ;  hj : j < nz;  B : Ker;  s : ∀ (p q : ℕ), B p q = B q p
    --> ⊢ ∑ p ∈ range M, ∑ q ∈ range M, A j p q * B p q = 0
    rw [← self_eq_neg]; nth_rw 1 [sum_comm]; simp only [← sum_neg_distrib]
    --> ⊢ ∑ y ∈ range M, ∑ x ∈ range M, A j x y * B x y = ∑ x ∈ range M, ∑ x_1 ∈ range M, -(A j x x_1 * B x x_1)
    exact sum_rc fun p hp => sum_rc fun q hq => by rw [hA j hj q hq p hp, s]; /-> p : ℕ;  hp : p < M;  q : ℕ;  hq : q < M  ⊢ -A j p q * B p q = -(A j p q * B p q) -/ ring
  have u0 : ∀ j < nz, ip S.Ψ (U j) = 0 := fun j hj => by simp only [hU, D0_lin, g1_l]; /-> j : ℕ;  hj : j < nz  ⊢ ∑ x ∈ range M, ∑ i ∈ range M, A j x i * g1 S.Ψ (φ i) (φ x) = 0 -/ exact as j hj _ fun _ _ => g1_s ..
  have u1 : ∀ j < nz, ∀ F, ip (dG F S.Ψ) (U j) = ∑ q ∈ range M, g1 S.Ψ (sm F (lc M (A j · q) φ)) (φ q) := fun j hj F => by
    --> hF : ∀ a < nz, ∀ (x : Space), (F✝ a) x = hs n1 w t 0 (nd (z a) x);  j : ℕ;  hj : j < nz;  F : SS
    --> ⊢ (ip (dG F S.Ψ)) (U j) = ∑ q ∈ range M, g1 S.Ψ ((sm F) (lc M (fun x => A j x q) φ)) (φ q)
    have e : ∀ f g, ip (dG F S.Ψ) (E0 S.Ψ f (lc M g φ)) =
        ∑ q ∈ range M, g q * (g1 S.Ψ (sm F f) (φ q) + ∑ s, ip (dG F (an s f S.Ψ)) (an s (φ q) S.Ψ)) := fun f g => by
      --> f : SS;  g : ℕ → ℝ
      --> ⊢ (ip (dG F S.Ψ)) (E0 S.Ψ f (lc M g φ)) = ∑ q ∈ range M, g q * (g1 S.Ψ ((sm F) f) (φ q) + ∑ s, (ip (dG F (((an s) f) S.Ψ))) (((an s) (φ q)) S.Ψ))
      rw [lin_lc fun g => ip (dG F S.Ψ) (E0 S.Ψ f g)] <;> intros <;> scongr <;> car [E0, EE, dG_an] <;> ring
    simp only [hU, D0, map_sum, e, mul_add, sum_add_distrib]
    --> ⊢ ∑ x ∈ range M, ∑ x_1 ∈ range M, A j x x_1 * g1 S.Ψ ((sm F) (φ x)) (φ x_1) + ∑ x ∈ range M, ∑ x_1 ∈ range M, A j x x_1 * ∑ s, (ip (dG F (((an s) (φ x)) S.Ψ))) (((an s) (φ x_1)) S.Ψ) = …
    rw [as j hj (fun p q => ∑ s, _) fun _ _ => sum_congr rfl fun _ _ => (dG_has ..).2.symm.trans
      ((dG_has ..).congr (fun _ => by ring) rfl).2, add_zero, sum_comm]
    --> ⊢ ∑ y ∈ range M, ∑ x ∈ range M, A j x y * g1 S.Ψ ((sm F) (φ x)) (φ y) = …
    refine sum_rc fun q _ => (lin_lc (fun g => g1 S.Ψ (sm F g) (φ q)) ?_ ?_ ..).symm <;> intros <;> car [] <;> ring
  have u2 : ∑ j ∈ range nz, ip (U j) (U j) = L1 S.Ψ φ M (fun a b => ∑ u ∈ range M, ∑ j ∈ range nz, A j u a * A j u b) +
      L2 S.Ψ φ M fun a b c d => ∑ j ∈ range nz, A j c a * A j b d := by
    simp only [hU, D0_ip _ o, L1_sum, L2_sum, L1_rank, Xa_eq, sum_add_distrib]; /-> ⊢ (∑ x ∈ range nz, ∑ q ∈ range M, g1 S.Ψ (lc M (A x q) φ) (lc M (A x q) φ) + ∑ x ∈ range nz, Xa S.Ψ φ M (fun p => lc M (A x p) φ) fun p => lc M (A x p) φ) = ∑ x ∈ range M, ∑ x_1 ∈ range nz, g1 S.Ψ (lc M (A x_1 x) φ) (lc M (A x_1 x) φ) + ∑ x ∈ range nz, Xa S.Ψ φ M (fun q => lc M (fun x_1 => A x q x_1) φ) fun q => lc M (fun x_1 => A x q x_1) φ -/ rw [sum_comm]
  clear_value U
  have G := GS.hs (n1 + n2) w t0
  --> G : GS (hs (n1 + n2) w t)
  have a1 := S.d2 (fun x y => hs (n1 + n2) w t 0 (nd x y)) ((G.cont 0).comp (nd_cont continuous_fst continuous_snd))
  --> a1 : Has (fun l => (D1 (fun x => D1 (fun y => hs (n1 + n2) w t 0 (nd x y)) l) l - D1 (fun x => hs (n1 + n2) w t 0 (nd x x)) l) * S.Ψ.f l ^ 2) (S.P2 fun x y => hs (n1 + n2) w t 0 (nd x y))
  have a2 := S.d1 J (continuous_finset_sum _ fun j _ => continuous_const.mul ((G.cont _).comp (by fun_prop)))
  --> a2 : Has (fun l => D1 J l * S.Ψ.f l ^ 2) (S.P1 0 J + S.P1 1 J)
  set K := fun j => ∑ a ∈ range nz, L j a * ∑ j ∈ range nq, q j * hs n1 w t (c j).t (nd (z a) (c j).z) with hK
  have a3 := Has.sum (range nz) fun j => (dG_has (lc nz (L j) F) S.Ψ (U j)).sub ((Has.ip S.Ψ (U j)).cmul (K j))
  --> a3 : Has (fun l => ∑ i ∈ range nz, (D1 (⇑(lc nz (L i) F)) l * (S.Ψ.f l * (U i).f l) - K i * (S.Ψ.f l * (U i).f l))) (∑ i ∈ range nz, ((ip (dG (lc nz (L i) F) S.Ψ)) (U i) - K i * (ip S.Ψ) (U i)))
  refine ((a2.cmul 2).le ((((a1.add (S.Pc (hs (n1 + n2) w t 0 0))).add ((Has.ip S.Ψ S.Ψ).cmul
    (qf nq (fun i j => hs (n1 + n2) w t ((c i).t + (c j).t) (nd (c i).z (c j).z)) q))).add (a3.cmul 2)).add
    (Has.sum (range nz) fun j => .ip (U j) (U j))) fun l => ?_).trans_eq ?_
  --> l : List X
  --> ⊢ 2 * (D1 J l * S.Ψ.f l ^ 2) ≤ (D1 (fun x => D1 (fun y => hs (n1 + n2) w t 0 (nd x y)) l) l - D1 (fun x => hs (n1 + n2) w t 0 (nd x x)) l) * S.Ψ.f l ^ 2 + D1 (fun x => hs (n1 + n2) w t 0 0) l * S.Ψ.f l ^ 2 + … * (S.Ψ.f l * S.Ψ.f l) + 2 * ∑ i ∈ range nz, (D1 (⇑(lc nz (L i) F)) l * (S.Ψ.f l * (U i).f l) - K i * (S.Ψ.f l * (U i).f l)) + ∑ i ∈ range nz, (U i).f l * (U i).f l
  · have p1 := ons_pt n1 w0 t0 nq q c nz z (fun a => ∑ j ∈ range nz, (U j).f l * L j a) (S.Ψ.f l) l
    have p2 := ons_pt n2 (fun k => w0 (n1 + k)) (fun k => t0 (n1 + k)) nq q c 0 z 0 (S.Ψ.f l) l
    have sp : ∀ a d, hs (n1 + n2) w t a d = hs n1 w t a d + hs n2 (fun k => w (n1 + k)) (fun k => t (n1 + k)) a d := fun _ _ => sum_range_add ..
    have dl : ∀ x, D1 (lc nz x F : SS) l = ∑ a ∈ range nz, x a * D1 (fun x => hs n1 w t 0 (nd (z a) x)) l := fun x => by
      --> x : ℕ → ℝ  ⊢ D1 (⇑(lc nz x F)) l = ∑ a ∈ range nz, x a * D1 (fun x => hs n1 w t 0 (nd (z a) x)) l
      exact (lin_lc (fun f : SS => D1 f l) (fun u v => D1_add u v l) (fun c u => List.sum_map_mul_left ..) ..).trans
        (sum_rc fun a h => by simp only [← hF a h])
    have e : ∑ j ∈ range nz, (D1 (lc nz (L j) F : SS) l * (S.Ψ.f l * (U j).f l) - K j * (S.Ψ.f l * (U j).f l)) = S.Ψ.f l * ∑ a ∈ range nz,
        (∑ j ∈ range nz, (U j).f l * L j a) * (D1 (fun x => hs n1 w t 0 (nd (z a) x)) l - ∑ j ∈ range nq, q j * hs n1 w t (c j).t (nd (z a) (c j).z)) := by
      simp only [dl, hK, sum_mul (range nz), mul_sum (range nz), ← sum_sub_distrib]; rw [sum_comm]; scongr; /-> x✝² : x✝³ ∈ range nz;  x✝ : x✝¹ ∈ range nz  ⊢ L x✝¹ x✝³ * D1 (fun x => hs n1 w t 0 (nd (z x✝³) x)) l * (S.Ψ.f l * (U x✝¹).f l) - (L x✝¹ x✝³ * ∑ j ∈ range nq, q j * hs n1 w t (c j).t (nd (z x✝³) (c j).z)) * (S.Ψ.f l * (U x✝¹).f l) = S.Ψ.f l * ((U x✝¹).f l * L x✝¹ x✝³ * (D1 (fun x => hs n1 w t 0 (nd (z x✝³) x)) l - ∑ j ∈ range nq, q j * hs n1 w t (c j).t (nd (z x✝³) (c j).z))) -/ ring
    have n0 : ∀ x, nd x x = 0 := by simp [nd]
    have q0 : ∀ A x, qf 0 A x = 0 := fun _ _ => rfl
    simp only [e, J, sp, mul_add (q _), sum_add_distrib, D1_add, qf_add, n0, sum_range_zero, q0] at p1 p2 ⊢
    --> p2 : 0 ≤ S.Ψ.f l ^ 2 * (D1 (fun x => D1 (fun y => hs n2 (fun k => w (n1 + k)) (fun k => t (n1 + k)) 0 (nd x y)) l) l - 2 * D1 (fun x => ∑ j ∈ range nq, q j * hs n2 (fun k => w (n1 + k)) (fun k => t (n1 + k)) (c j).t (nd x (c j).z)) l + qf nq (fun i j => hs n2 (fun k => w (n1 + k)) (fun k => t (n1 + k)) ((c i).t + (c j).t) (nd (c i).z (c j).z)) q) + 2 * S.Ψ.f l * 0 + 0
    --> ⊢ (long)
    linarith [hL fun j => (U j).f l]
  --> ⊢ … + ↑N * hs (n1 + n2) w t 0 0 * (ip S.Ψ) S.Ψ + … * (ip S.Ψ) S.Ψ + 2 * ∑ i ∈ range nz, ((ip (dG (lc nz (L i) F) S.Ψ)) (U i) - K i * (ip S.Ψ) (U i)) + ∑ i ∈ range nz, (ip (U i)) (U i) = (S.P2 fun x y => hs (n1 + n2) w t 0 (nd x y)) + (↑N * hs (n1 + n2) w t 0 0 + qf nq (fun i j => hs (n1 + n2) w t ((c i).t + (c j).t) (nd (c i).z (c j).z)) q) * (ip S.Ψ) S.Ψ + … + …
  · rw [u2, sum_rc (n := nz) fun j hj => by rw [u0 j hj, u1 j hj, mul_zero, sub_zero], sum_comm]
    simp only [G1_eq, LinearMap.map_sum₂]; ring

abbrev PP := SS ⊗[ℝ] SS
def UU (U : ℝ → ℝ → ℝ) : BF PP := TensorProduct.lift (LinearMap.mk₂ ℝ (fun f g => TensorProduct.lift ((CK U).compl₁₂ (sm f) (sm g)))
  (by intros; ext; simp) (by intros; ext; simp) (by intros; ext; simp) (by intros; ext; /-> c✝ : ℝ;  m✝ n✝ x✝ y✝ : SS  ⊢ ((TensorProduct.AlgebraTensorModule.curry (TensorProduct.lift (LinearMap.compl₁₂ (CK U) (sm m✝) (sm (c✝ • n✝))))) x✝) y✝ = ((TensorProduct.AlgebraTensorModule.curry (c✝ • TensorProduct.lift (LinearMap.compl₁₂ (CK U) (sm m✝) (sm n✝)))) x✝) y✝ -/ simp))
lemma UU_eq (U f g h k) : UU U (f ⊗ₜ g) (h ⊗ₜ k) = CK U (sm f h) (sm g k) := rfl
attribute [irreducible] UU

lemma bazley {N} (S : St N) {U} (G : GS U) (p : ∀ x y, 0 < U 0 (nd x y)) (s t l) : ∃ X : PP →ₗ[ℝ] ℝ,
    (∀ f g, X (f ⊗ₜ g) = (an t g (an s f S.Ψ)).f l) ∧
    ∀ u, 2 * X u - UU U u u ≤ ∫ p, 1 / U 0 (nd p.1 p.2) * S.Ψ.f ((p.1, s) :: (p.2, t) :: l) ^ 2 ∂volume.prod volume := by
  let ev : V →ₗ[ℝ] ℝ := ⟨⟨fun v => v.f l, fun _ _ => rfl⟩, fun _ _ => rfl⟩
  obtain ⟨X, hX⟩ : ∃ X : PP →ₗ[ℝ] ℝ, ∀ f g, X (f ⊗ₜ g) = (an t g (an s f S.Ψ)).f l :=
    ⟨ev ∘ₗ TensorProduct.lift ((an t).flip ∘ₗ (an s).flip S.Ψ), fun _ _ => rfl⟩
  refine ⟨X, hX, fun u => ?_⟩
  --> u : PP
  obtain ⟨I, rfl⟩ := u.exists_finset
  --> I : Finset (SS × SS)
  --> ⊢ 2 * X (∑ i ∈ I, i.1 ⊗ₜ[ℝ] i.2) - ((UU U) (∑ i ∈ I, i.1 ⊗ₜ[ℝ] i.2)) (∑ i ∈ I, i.1 ⊗ₜ[ℝ] i.2) ≤ …
  have c := S.c2 s t l
  --> c : CS fun p => S.Ψ.f ((p.1, s) :: (p.2, t) :: l)
  have b : Bdd fun p : Space × Space => S.Ψ.f ((p.1, s) :: (p.2, t) :: l) := ⟨c.c.measurable, c.c.bounded_above_of_compact_support c.s⟩
  have i : ∀ f g : SS, Integrable (fun p : Space × Space => f p.1 * g p.2) (volume.prod volume) := fun f g => f.integrable.mul_prod g.integrable
  have x : ∀ f g, X (f ⊗ₜ g) = ∫ p, S.Ψ.f ((p.1, s) :: (p.2, t) :: l) * (f p.1 * g p.2) ∂volume.prod volume := fun f g => by
    --> f g : SS
    --> ⊢ X (f ⊗ₜ[ℝ] g) = ∫ (p : Space × Space), S.Ψ.f ((p.1, s) :: (p.2, t) :: l) * (f p.1 * g p.2) ∂volume.prod volume
    rw [integral_prod_symm _ (b.imul (i f g))]; simp only [hX, an_f, ← integral_const_mul]; congr with y; congr with x; /-> y x : Space  ⊢ g y * (f x * S.Ψ.f ((x, s) :: (y, t) :: l)) = S.Ψ.f ((x, s) :: (y, t) :: l) * (f x * g y) -/ ring
  have i1 := fun a (_ : a ∈ I) => b.imul (i a.1 a.2)
  --> i1 : ∀ a ∈ I, Integrable (fun x => S.Ψ.f ((x.1, s) :: (x.2, t) :: l) * (a.1 x.1 * a.2 x.2)) (volume.prod volume)
  have i2 := fun (a : SS × SS) d (_ : d ∈ I) => G.bdd2.imul (i (sm d.1 a.1) (sm d.2 a.2))
  --> i2 : ∀ (a d : SS × SS), d ∈ I → Integrable (fun x => U 0 (nd x.1 x.2) * (((sm d.1) a.1) x.1 * ((sm d.2) a.2) x.2)) (volume.prod volume)
  have i3 := fun a (_ : a ∈ I) => integrable_finset_sum _ (i2 a)
  --> i3 : ∀ a ∈ I, Integrable (fun a_1 => ∑ i ∈ I, U 0 (nd a_1.1 a_1.2) * (((sm i.1) a.1) a_1.1 * ((sm i.2) a.2) a_1.2)) (volume.prod volume)
  simp only [map_sum, LinearMap.sum_apply, x, UU_eq, CK, LinearMap.compl₁₂_apply, CN_eq G, toN_eq, ← integral_finset_sum _ (i2 _)]
  --> ⊢ 2 * ∑ x ∈ I, ∫ (p : Space × Space), S.Ψ.f ((p.1, s) :: (p.2, t) :: l) * (x.1 p.1 * x.2 p.2) ∂volume.prod volume - ∑ x ∈ I, ∫ (a : Space × Space), ∑ i ∈ I, U 0 (nd a.1 a.2) * (((sm i.1) x.1) a.1 * ((sm i.2) x.2) a.2) ∂volume.prod volume ≤ …
  have j1 := (integrable_finset_sum _ i1).const_mul 2
  --> j1 : Integrable (fun x => 2 * ∑ i ∈ I, S.Ψ.f ((x.1, s) :: (x.2, t) :: l) * (i.1 x.1 * i.2 x.2)) (volume.prod volume)
  have j3 := integrable_finset_sum _ i3
  --> j3 : Integrable (fun a => ∑ i ∈ I, ∑ i_1 ∈ I, U 0 (nd a.1 a.2) * (((sm i_1.1) i.1) a.1 * ((sm i_1.2) i.2) a.2)) (volume.prod volume)
  rw [← integral_finset_sum _ i1, ← integral_finset_sum _ i3, ← integral_const_mul, ← integral_sub j1 j3]
  --> ⊢ ∫ (a : Space × Space), 2 * ∑ i ∈ I, S.Ψ.f ((a.1, s) :: (a.2, t) :: l) * (i.1 a.1 * i.2 a.2) - ∑ i ∈ I, ∑ i_1 ∈ I, U 0 (nd a.1 a.2) * (((sm i_1.1) i.1) a.1 * ((sm i_1.2) i.2) a.2) ∂volume.prod volume ≤ …
  refine integral_mono (j1.sub j3) (c.sq.mul (continuous_const.div ((G.cont 0).comp (nd_cont continuous_fst continuous_snd)) fun _ => (p _ _).ne')).int fun z => ?_
  --> z : Space × Space
  --> ⊢ 2 * ∑ i ∈ I, S.Ψ.f ((z.1, s) :: (z.2, t) :: l) * (i.1 z.1 * i.2 z.2) - ∑ i ∈ I, ∑ i_1 ∈ I, U 0 (nd z.1 z.2) * (((sm i_1.1) i.1) z.1 * ((sm i_1.2) i.2) z.2) ≤ 1 / U 0 (nd z.1 z.2) * S.Ψ.f ((z.1, s) :: (z.2, t) :: l) ^ 2
  have : ∑ a ∈ I, ∑ d ∈ I, sm d.1 a.1 z.1 * sm d.2 a.2 z.2 = (∑ a ∈ I, a.1 z.1 * a.2 z.2) ^ 2 := by
    rw [sq, sum_mul_sum]; scongr; simp only [sm_eq]; /-> x✝³ : SS × SS;  x✝² : x✝³ ∈ I;  x✝¹ : SS × SS;  x✝ : x✝¹ ∈ I  ⊢ x✝¹.1 z.1 * x✝³.1 z.1 * (x✝¹.2 z.2 * x✝³.2 z.2) = x✝³.1 z.1 * x✝³.2 z.2 * (x✝¹.1 z.1 * x✝¹.2 z.2) -/ ring
  simp only [← mul_sum, this]
  --> ⊢ 2 * (S.Ψ.f ((z.1, s) :: (z.2, t) :: l) * ∑ i ∈ I, i.1 z.1 * i.2 z.2) - U 0 (nd z.1 z.2) * (∑ i ∈ I, i.1 z.1 * i.2 z.2) ^ 2 ≤ …
  have := p z.1 z.2
  --> this : 0 < U 0 (nd z.1 z.2)
  rw [one_div, inv_mul_eq_div, le_div_iff₀ this]
  --> ⊢ (… - …) * U 0 (nd z.1 z.2) ≤ …
  linarith [sq_nonneg (S.Ψ.f ((z.1, s) :: (z.2, t) :: l) - U 0 (nd z.1 z.2) * ∑ a ∈ I, a.1 z.1 * a.2 z.2)]

lemma many {N} (S : St N) {M n na} {φ f ρ : ℕ → SS} {G h : Ker} {Y : K4} {e : ℕ → EG} {U} (gU : GS U) (pU : ∀ x y, 0 < U 0 (nd x y))
    {v} (cv : Continuous v) {k ζ τ C : ℝ} (z0 : 0 < ζ) (z1 : 1 / ζ + ζ * τ ≤ 1)
    (OB : ∀ ψ θ, qf M h (fun p => ov (φ p) ψ) + 2 * ∑ i ∈ range n, ov (f i) ψ * (θ i + ov (lc na (e i).2 φ) ψ) - qf n G θ +
      ∑ q ∈ range M, ov (ρ q) ψ * ov (φ q) ψ ≤ k * TT ψ ψ + ∫ x, v x * ψ x ^ 2)
    (TB : ∀ (X : PP →ₗ[ℝ] ℝ) I, (∀ u, 2 * X u - UU U u u ≤ I) → (S4 M fun p q r s => Y p q r s * (X (φ p ⊗ₜ φ q) * X (φ r ⊗ₜ φ s))) +
      2 * ∑ i ∈ range n, (S2 na fun q r => X (f i ⊗ₜ (e i).1 q r) * X (φ r ⊗ₜ φ q) + X ((e i).1 q r ⊗ₜ f i) * X (φ q ⊗ₜ φ r)) ≤ I)
    (TH' : ∀ R : Fin 2 → ℝ, (∀ s θ, 2 * ∑ i ∈ range n, ip (an s (f i) S.Ψ) (θ i) - tr n G (ip · ·) θ ≤ R s) →
      tr n G (NT S.Ψ φ na) e ≤ C + τ * (R 0 + R 1)) :
    L1 S.Ψ φ M h + L2 S.Ψ φ M Y / 2 + ∑ q ∈ range M, g1 S.Ψ (ρ q) (φ q) - ζ * C ≤ S.En k v fun x y => 1 / U 0 (nd x y) := by
  set R := fun s => k * S.Ek s + S.P1 s v - tr M h (ip · ·) (fun p => an s (φ p) S.Ψ) - ∑ q ∈ range M, ip (an s (ρ q) S.Ψ) (an s (φ q) S.Ψ) -
    2 * ∑ i ∈ range n, ip (an s (f i) S.Ψ) (an s (lc na (e i).2 φ) S.Ψ) with hR
  have r : ∀ s θ, 2 * ∑ i ∈ range n, ip (an s (f i) S.Ψ) (θ i) - tr n G (ip · ·) θ ≤ R s := fun s θ => by
    --> s : Fin 2;  θ : ℕ → V
    --> ⊢ 2 * ∑ i ∈ range n, (ip (((an s) (f i)) S.Ψ)) (θ i) - tr n G (fun x1 x2 => (ip x1) x2) θ ≤ R s
    have := ((((Has.qf (n := M) (A := h) (u := fun p => an s (φ p) S.Ψ)).add ((Has.sum (range n) fun i => (Has.ip (an s (f i) S.Ψ) (θ i)).add
      (Has.ip (an s (f i) S.Ψ) (an s (lc na (e i).2 φ) S.Ψ))).cmul 2)).sub (Has.qf (n := n) (A := G) (u := θ))).add
      (Has.sum (range M) fun q => .ip (an s (ρ q) S.Ψ) (an s (φ q) S.Ψ))).le (((S.hk s).cmul k).add (S.h1 s v cv)) fun l => by
        --> l : List X
        --> ⊢ ((qf M h fun i => (((an s) (φ i)) S.Ψ).f l) + 2 * ∑ i ∈ range n, ((((an s) (f i)) S.Ψ).f l * (θ i).f l + (((an s) (f i)) S.Ψ).f l * (((an s) (lc na (e i).2 φ)) S.Ψ).f l) - qf n G fun i => (θ i).f l) + ∑ i ∈ range M, (((an s) (ρ i)) S.Ψ).f l * (((an s) (φ i)) S.Ψ).f l ≤ k * (TT (S.sl s l)) (S.sl s l) + ∫ (x : Space), v x * (S.sl s l) x ^ 2
        simpa only [S.an1, mul_add] using OB (S.sl s l) fun i => (θ i).f l
    --> this : (tr M h (fun x1 x2 => (ip x1) x2) fun p => ((an s) (φ p)) S.Ψ) + 2 * ∑ i ∈ range n, ((ip (((an s) (f i)) S.Ψ)) (θ i) + (ip (((an s) (f i)) S.Ψ)) (((an s) (lc na (e i).2 φ)) S.Ψ)) - tr n G (fun x1 x2 => (ip x1) x2) θ + ∑ i ∈ range M, (ip (((an s) (ρ i)) S.Ψ)) (((an s) (φ i)) S.Ψ) ≤ k * S.Ek s + S.P1 s v
    simp only [hR, sum_add_distrib] at this ⊢; linarith
  have r0 : ∀ s, 0 ≤ R s := fun s => by simpa [tr] using r s 0
  have r1 : ∀ s, 0 ≤ 1 / ζ * R s + 2 * ∑ i ∈ range n, ip (an s (f i) S.Ψ) (TH S.Ψ φ na s (e i).1 (e i).2) +
      ζ * tr n G (ip · ·) fun i => TH S.Ψ φ na s (e i).1 (e i).2 := fun s => by
    --> s : Fin 2
    --> ⊢ 0 ≤ 1 / ζ * R s + 2 * ∑ i ∈ range n, (ip (((an s) (f i)) S.Ψ)) (TH S.Ψ φ na s (e i).1 (e i).2) + ζ * tr n G (fun x1 x2 => (ip x1) x2) fun i => TH S.Ψ φ na s (e i).1 (e i).2
    have := r s fun i => (-ζ) • TH S.Ψ φ na s (e i).1 (e i).2
    --> this : (2 * ∑ i ∈ range n, (ip (((an s) (f i)) S.Ψ)) (-ζ • TH S.Ψ φ na s (e i).1 (e i).2) - tr n G (fun x1 x2 => (ip x1) x2) fun i => -ζ • TH S.Ψ φ na s (e i).1 (e i).2) ≤ R s
    simp only [tr, map_smul, LinearMap.smul_apply, smul_eq_mul, mul_left_comm (G _ _) (-ζ), ← mul_sum] at this ⊢
    --> this : 2 * (-ζ * ∑ i ∈ range n, (ip (((an s) (f i)) S.Ψ)) (TH S.Ψ φ na s (e i).1 (e i).2)) - -ζ * (-ζ * ∑ i ∈ range n, ∑ i_1 ∈ range n, G i i_1 * (ip (TH S.Ψ φ na s (e i).1 (e i).2)) (TH S.Ψ φ na s (e i_1).1 (e i_1).2)) ≤ R s
    --> ⊢ 0 ≤ … + ζ * ∑ x ∈ range n, ∑ x_1 ∈ range n, G x x_1 * (ip (TH S.Ψ φ na s (e x).1 (e x).2)) (TH S.Ψ φ na s (e x_1).1 (e x_1).2)
    refine le_of_mul_le_mul_left ?_ z0; field_simp; /-> ⊢ ζ * 0 ≤ R s + ζ * 2 * … + ζ ^ 2 * … -/ linarith
  have r2 : ∀ i, ∑ s, ip (an s (f i) S.Ψ) (TH S.Ψ φ na s (e i).1 (e i).2) = Lx S.Ψ φ na (f i) (e i).1 + g1 S.Ψ (f i) (lc na (e i).2 φ) := fun i => by
    --> i : ℕ
    --> ⊢ ∑ s, (ip (((an s) (f i)) S.Ψ)) (TH S.Ψ φ na s (e i).1 (e i).2) = Lx S.Ψ φ na (f i) (e i).1 + g1 S.Ψ (f i) (lc na (e i).2 φ)
    simp only [TH, Lx, ← fTx, S2, map_sum, map_add, Fin.sum_univ_two, sum_add_distrib, g1]
  have h2 : ∀ f g h k, Has (fun l => ∑ s, ∑ t, (an t g (an s f S.Ψ)).f l * (an t k (an s h S.Ψ)).f l) (g2 S.Ψ f g h k) :=
    fun _ _ _ _ => .sum _ fun _ => .sum _ fun _ => .ip _ _
  have t : L2 S.Ψ φ M Y + 2 * ∑ i ∈ range n, (S2 na fun q r => g2 S.Ψ (f i) ((e i).1 q r) (φ r) (φ q) + g2 S.Ψ ((e i).1 q r) (f i) (φ q) (φ r)) ≤
      S.P2 fun x y => 1 / U 0 (nd x y) := by
    unfold L2 S4 S2
    --> ⊢ ∑ p ∈ range M, ∑ q ∈ range M, ∑ r ∈ range M, ∑ s ∈ range M, (fun p q r s => Y p q r s * g2 S.Ψ (φ p) (φ q) (φ r) (φ s)) p q r s + 2 * ∑ i ∈ range n, ∑ p ∈ range na, ∑ q ∈ range na, (fun q r => …) p q ≤ S.P2 fun x y => 1 / U 0 (nd x y)
    refine Has.le (.add (.sum _ fun _ => .sum _ fun _ => .sum _ fun _ => .sum _ fun _ => .cmul _ (h2 ..))
      (.cmul 2 (.sum _ fun _ => .sum _ fun _ => .sum _ fun _ => (h2 ..).add (h2 ..))))
      (S.h2 _ (continuous_const.div ((gU.cont 0).comp (nd_cont continuous_fst continuous_snd)) fun _ => (pU _ _).ne')) fun l => ?_
    --> l : List X  ⊢ (long)
    choose X hX b using fun s t => bazley S gU pU s t l
    --> X : Fin 2 → Fin 2 → PP →ₗ[ℝ] ℝ
    --> hX : ∀ (s t : Fin 2) (f g : SS), (X s t) (f ⊗ₜ[ℝ] g) = (((an t) g) (((an s) f) S.Ψ)).f l
    --> b : ∀ (s t : Fin 2) (u : PP), 2 * (X s t) u - ((UU U) u) u ≤ ∫ (p : Space × Space), 1 / U 0 (nd p.1 p.2) * S.Ψ.f ((p.1, s) :: (p.2, t) :: l) ^ 2 ∂volume.prod volume
    --> ⊢ (long)
    refine le_of_eq_of_le ?_ (sum_le_sum fun s _ => sum_le_sum fun t _ => TB _ _ (b s t))
    simp only [hX, Fin.sum_univ_two, S4, S2, mul_add, sum_add_distrib]
  have t1 := mul_le_mul_of_nonneg_left (TH' R r) z0.le
  --> t1 : ζ * tr n G (NT S.Ψ φ na) e ≤ ζ * (C + τ * (R 0 + R 1))
  have t2 := mul_le_mul_of_nonneg_right z1 (add_nonneg (r0 0) (r0 1))
  --> t2 : (1 / ζ + ζ * τ) * (R 0 + R 1) ≤ 1 * (R 0 + R 1)
  have t3 := sum_rc (n := n) fun i _ => r2 i
  --> t3 : ∑ i ∈ range n, ∑ s, (ip (((an s) (f i)) S.Ψ)) (TH S.Ψ φ na s (e i).1 (e i).2) = ∑ i ∈ range n, (Lx S.Ψ φ na (f i) (e i).1 + g1 S.Ψ (f i) (lc na (e i).2 φ))
  have a := r1 0; have b := r1 1
  --> a : 0 ≤ 1 / ζ * R 0 + 2 * ∑ i ∈ range n, (ip (((an 0) (f i)) S.Ψ)) (TH S.Ψ φ na 0 (e i).1 (e i).2) + ζ * tr n G (fun x1 x2 => (ip x1) x2) fun i => TH S.Ψ φ na 0 (e i).1 (e i).2
  --> b : 0 ≤ 1 / ζ * R 1 + 2 * ∑ i ∈ range n, (ip (((an 1) (f i)) S.Ψ)) (TH S.Ψ φ na 1 (e i).1 (e i).2) + ζ * tr n G (fun x1 x2 => (ip x1) x2) fun i => TH S.Ψ φ na 1 (e i).1 (e i).2
  simp only [g2_w _ ((e _).1 _ _) (f _), S2, sum_add_distrib] at t
  --> t : L2 S.Ψ φ M Y + 2 * (∑ x ∈ range n, ∑ x_1 ∈ range na, ∑ x_2 ∈ range na, g2 S.Ψ (f x) ((e x).1 x_1 x_2) (φ x_2) (φ x_1) + ∑ x ∈ range n, ∑ x_1 ∈ range na, ∑ x_2 ∈ range na, g2 S.Ψ (f x) ((e x).1 x_1 x_2) (φ x_2) (φ x_1)) ≤ S.P2 fun x y => 1 / U 0 (nd x y)
  simp only [hR, tr, NT, L1, S2, g1, St.En, Lx, Fin.sum_univ_two, mul_add, sum_add_distrib] at t1 t2 t3 a b ⊢
  --> t3 : ∑ x ∈ range n, (ip (((an 0) (f x)) S.Ψ)) (TH S.Ψ φ na 0 (e x).1 (e x).2) + ∑ x ∈ range n, (ip (((an 1) (f x)) S.Ψ)) (TH S.Ψ φ na 1 (e x).1 (e x).2) = ∑ x ∈ range n, ∑ x_1 ∈ range na, ∑ x_2 ∈ range na, g2 S.Ψ (f x) ((e x).1 x_1 x_2) (φ x_2) (φ x_1) + (∑ x ∈ range n, (ip (((an 0) (f x)) S.Ψ)) (((an 0) (lc na (e x).2 φ)) S.Ψ) + ∑ x ∈ range n, (ip (((an 1) (f x)) S.Ψ)) (((an 1) (lc na (e x).2 φ)) S.Ψ))
  --> a : 0 ≤ 1 / ζ * (k * S.Ek 0 + S.P1 0 v - ∑ x ∈ range M, ∑ x_1 ∈ range M, h x x_1 * (ip (((an 0) (φ x)) S.Ψ)) (((an 0) (φ x_1)) S.Ψ) - ∑ q ∈ range M, (ip (((an 0) (ρ q)) S.Ψ)) (((an 0) (φ q)) S.Ψ) - 2 * ∑ i ∈ range n, (ip (((an 0) (f i)) S.Ψ)) (((an 0) (lc na (e i).2 φ)) S.Ψ)) + … + ζ * ∑ x ∈ range n, ∑ x_1 ∈ range n, G x x_1 * (ip (TH S.Ψ φ na 0 (e x).1 (e x).2)) (TH S.Ψ φ na 0 (e x_1).1 (e x_1).2)
  --> b : 0 ≤ 1 / ζ * (k * S.Ek 1 + S.P1 1 v - ∑ x ∈ range M, ∑ x_1 ∈ range M, h x x_1 * (ip (((an 1) (φ x)) S.Ψ)) (((an 1) (φ x_1)) S.Ψ) - ∑ q ∈ range M, (ip (((an 1) (ρ q)) S.Ψ)) (((an 1) (φ q)) S.Ψ) - 2 * ∑ i ∈ range n, (ip (((an 1) (f i)) S.Ψ)) (((an 1) (lc na (e i).2 φ)) S.Ψ)) + … + ζ * ∑ x ∈ range n, ∑ x_1 ∈ range n, G x x_1 * (ip (TH S.Ψ φ na 1 (e x).1 (e x).2)) (TH S.Ψ φ na 1 (e x_1).1 (e x_1).2)
  --> ⊢ (long)
  linarith
lemma St.En_add {N} (S : St N) (k c d : ℝ) {v J w u} (cv : Continuous v) (cJ : Continuous J) (cw : Continuous (Function.uncurry w))
    (cu : Continuous (Function.uncurry u)) : S.En k v (fun x y => u x y + w x y - d) = S.En k (fun x => v x + J x + c) u +
      S.P2 w / 2 - (S.P1 0 J + S.P1 1 J) - (N * c + N * (N - 1) / 2 * d) * ip S.Ψ S.Ψ := by
  have a := (S.d1 (fun x => v x + J x + c) (by fun_prop)).2.symm.trans
    ((((S.d1 v cv).add (S.d1 J cJ)).add (S.Pc c)).congr (fun l => by simp only [D1_add, add_mul]) rfl).2
  --> a : ((S.P1 0 fun x => v x + J x + c) + S.P1 1 fun x => v x + J x + c) = S.P1 0 v + S.P1 1 v + (S.P1 0 J + S.P1 1 J) + ↑N * c * (ip S.Ψ) S.Ψ
  have b := (S.d2 (fun x y => u x y + w x y - d) (by fun_prop)).2.symm.trans
    ((((S.d2 u cu).add (S.d2 w cw)).sub ((Has.ip S.Ψ S.Ψ).cmul (N * (N - 1) * d))).congr (fun l => by
      --> l : List X
      --> ⊢ (D1 (fun x => D1 (u x) l) l - D1 (fun x => u x x) l) * S.Ψ.f l ^ 2 + (D1 (fun x => D1 (w x) l) l - D1 (fun x => w x x) l) * S.Ψ.f l ^ 2 - ↑N * (↑N - 1) * d * (S.Ψ.f l * S.Ψ.f l) = (D1 (fun x => D1 (fun y => u x y + w x y - d) l) l - D1 (fun x => u x x + w x x - d) l) * S.Ψ.f l ^ 2
      by_cases e : l.length = N
      --> e : l.length = N
      · simp only [sub_eq_add_neg _ d, D1_add, D1_const, e]; /-> ⊢ … = (D1 (fun x => D1 (u x) l) l + D1 (fun x => D1 (w x) l) l + ↑N * (↑N * -d) - (D1 (fun x => u x x) l + D1 (fun x => w x x) l + ↑N * -d)) * S.Ψ.f l ^ 2 -/ ring
      --> e : ¬l.length = N
      · simp [S.sup l e]) rfl).2
  --> b : (S.P2 fun x y => u x y + w x y - d) = S.P2 u + S.P2 w - ↑N * (↑N - 1) * d * (ip S.Ψ) S.Ψ
  simp only [St.En]; /-> ⊢ k * (S.Ek 0 + S.Ek 1) + (S.P1 0 v + S.P1 1 v) + (S.P2 fun x y => u x y + w x y - d) / 2 = k * (S.Ek 0 + S.Ek 1) + ((S.P1 0 fun x => v x + J x + c) + S.P1 1 fun x => v x + J x + c) + S.P2 u / 2 + S.P2 w / 2 - (S.P1 0 J + S.P1 1 J) - … -/ linarith

end HP
end

noncomputable section
open MeasureTheory Finset Real
namespace HP
def tm (c g a b : ℝ) (e : ℕ) : ℝ := if e = 2 then min (c * exp (-g * a)) 0 else
  if c < 0 then c * exp (-g * if e = 0 then a else b) else c * (exp (-g * ((a + b) / 2)) * (1 - g * ((if e = 0 then a else b) - (a + b) / 2)))
def rt (c d a b : ℝ) (e : ℕ) : ℝ := if e = 2 then min (c * (1 / √(a + d))) 0 else
  if c < 0 then c * (1 / √((if e = 0 then a else b) + d)) else
    c * (1 / √((a + b) / 2 + d) * (1 - 1 / (2 * ((a + b) / 2 + d)) * ((if e = 0 then a else b) - (a + b) / 2)))
def Low (F : ℝ → ℝ) (L : ℝ → ℝ → ℕ → ℝ) : Prop := ∀ a b, 0 ≤ a → 0 ≤ b →
  (∀ x ≥ a, L a b 2 ≤ F x) ∧ ∀ t : ℝ, 0 ≤ t → t ≤ 1 → (1 - t) * L a b 0 + t * L a b 1 ≤ F ((1 - t) * a + t * b)
lemma Low.const (c) : Low (fun _ => c) fun _ _ _ => c := fun _ _ _ _ => ⟨fun _ _ => le_rfl, fun _ _ _ => by linarith⟩
lemma Low.lin {c : ℝ} (h : 0 ≤ c) : Low (fun x => c * x) fun a b e => c * if e = 1 then b else a :=
  fun _ _ _ _ => ⟨fun _ _ => by simp; gcongr, fun _ _ _ => by simp; /-> ⊢ (1 - x✝²) * (c * x✝⁶) + x✝² * (c * x✝⁵) ≤ c * ((1 - x✝²) * x✝⁶ + x✝² * x✝⁵) -/ linarith⟩
lemma Low.add {F G L K} (h : Low F L) (k : Low G K) : Low (fun x => F x + G x) fun a b e => L a b e + K a b e := fun a b p q =>
  ⟨fun x l => add_le_add ((h a b p q).1 x l) ((k a b p q).1 x l), fun t u v => by
    --> ⊢ (1 - t) * (fun a b e => L a b e + K a b e) a b 0 + t * (fun a b e => L a b e + K a b e) a b 1 ≤ (fun x => F x + G x) ((1 - t) * a + t * b)
    dsimp only; /-> ⊢ (1 - t) * (L a b 0 + K a b 0) + t * (L a b 1 + K a b 1) ≤ F ((1 - t) * a + t * b) + G ((1 - t) * a + t * b) -/ linarith [(h a b p q).2 t u v, (k a b p q).2 t u v]⟩
lemma Low.sum {F : ℕ → ℝ → ℝ} {L : ℕ → ℝ → ℝ → ℕ → ℝ} (n) (h : ∀ k, Low (F k) (L k)) :
    Low (fun x => ∑ k ∈ range n, F k x) fun a b e => ∑ k ∈ range n, L k a b e := by
  induction n with
  --> ⊢ Low (fun x => ∑ k ∈ range 0, F k x) fun a b e => ∑ k ∈ range 0, L k a b e
  | zero => simpa using .const 0
  --> i : Low (fun x => ∑ k ∈ range n, F k x) fun a b e => ∑ k ∈ range n, L k a b e
  --> ⊢ Low (fun x => ∑ k ∈ range (n + 1), F k x) fun a b e => ∑ k ∈ range (n + 1), L k a b e
  | succ n i => simpa only [sum_range_succ] using i.add (h n)
lemma Low.congr {F G L} (h : Low F L) (e : ∀ x, F x = G x) : Low G L := funext e ▸ h
lemma Low.cvx (c : ℝ) (f g : ℝ → ℝ) (p : ∀ x, 0 ≤ f x) (m : ∀ a ≥ 0, ∀ x ≥ a, f x ≤ f a) (t : ∀ m ≥ 0, ∀ x ≥ 0, f m * (1 - g m * (x - m)) ≤ f x) :
    Low (fun x => c * f x) fun a b e => if e = 2 then min (c * f a) 0 else if c < 0 then c * f (if e = 0 then a else b) else
      c * (f ((a + b) / 2) * (1 - g ((a + b) / 2) * ((if e = 0 then a else b) - (a + b) / 2))) := fun a b a0 b0 => by
  refine ⟨fun x l => ?_, fun s u v => ?_⟩
  --> x : ℝ;  l : x ≥ a
  --> ⊢ (fun a b e => if e = 2 then min (c * f a) 0 else if c < 0 then c * f (if e = 0 then a else b) else c * (f ((a + b) / 2) * (1 - g ((a + b) / 2) * ((if e = 0 then a else b) - (a + b) / 2)))) a b 2 ≤ (fun x => c * f x) x
  · rcases le_total c 0 with k | k
    --> k : c ≤ 0
    · exact (min_le_left _ _).trans (mul_le_mul_of_nonpos_left (m a a0 x l) k)
    --> k : 0 ≤ c
    · exact (min_le_right _ _).trans (mul_nonneg k (p x))
  --> s : ℝ;  u : 0 ≤ s;  v : s ≤ 1  ⊢ (long)
  have v' := sub_nonneg.2 v
  --> v' : 0 ≤ 1 - s  ⊢ (long)
  have x0 : 0 ≤ (1 - s) * a + s * b := by positivity
  by_cases k : c < 0 <;> simp [k]
  --> k : c < 0  ⊢ (1 - s) * (c * f a) + s * (c * f b) ≤ c * f ((1 - s) * a + s * b)
  · have := add_le_add (mul_le_mul_of_nonneg_left (t _ x0 a a0) v') (mul_le_mul_of_nonneg_left (t _ x0 b b0) u)
    --> this : (1 - s) * (f ((1 - s) * a + s * b) * (1 - g ((1 - s) * a + s * b) * (a - ((1 - s) * a + s * b)))) + s * (f ((1 - s) * a + s * b) * (1 - g ((1 - s) * a + s * b) * (b - ((1 - s) * a + s * b)))) ≤ (1 - s) * f a + s * f b
    linarith [mul_le_mul_of_nonpos_left this k.le]
  --> k : ¬c < 0
  --> ⊢ (1 - s) * (c * (f ((a + b) / 2) * (1 - g ((a + b) / 2) * (a - (a + b) / 2)))) + s * (c * (f ((a + b) / 2) * (1 - g ((a + b) / 2) * (b - (a + b) / 2)))) ≤ c * f ((1 - s) * a + s * b)
  · linarith [mul_le_mul_of_nonneg_left (t ((a + b) / 2) (by positivity) _ x0) (not_lt.1 k)]
lemma Low.tm (c) {g} (h : 0 ≤ g) : Low (fun x => c * exp (-g * x)) (tm c g) :=
  Low.cvx c (fun x => exp (-g * x)) (fun _ => g) (fun _ => (exp_pos _).le) (fun a _ x l => exp_le_exp.2 (by nlinarith)) fun m _ x _ =>
    (mul_le_mul_of_nonneg_left (one_sub_le_exp_neg _) (exp_pos _).le).trans_eq (by rw [← exp_add]; /-> ⊢ rexp (-g * m + -(g * (x - m))) = rexp (-g * x) -/ ring_nf)
lemma Low.rt (c) {d} (h : 0 < d) : Low (fun x => c * (1 / √(x + d))) (rt c d) := by
  refine Low.cvx c (fun x => 1 / √(x + d)) (fun m => 1 / (2 * (m + d))) (fun _ => by positivity) (fun a _ x l => by gcongr) fun m _ x _ => ?_
  --> m : ℝ;  x✝¹ : m ≥ 0;  x : ℝ;  x✝ : x ≥ 0
  --> ⊢ 1 / √(m + d) * (1 - 1 / (2 * (m + d)) * (x - m)) ≤ 1 / √(x + d)
  obtain ⟨u, u0, rfl⟩ : ∃ u > 0, m = u ^ 2 - d := ⟨√(m + d), by positivity, by rw [sq_sqrt (by positivity)]; /-> ⊢ m = m + d - d -/ ring⟩
  --> ⊢ 1 / √(u ^ 2 - d + d) * (1 - 1 / (2 * (u ^ 2 - d + d)) * (x - (u ^ 2 - d))) ≤ 1 / √(x + d)
  obtain ⟨v, v0, rfl⟩ : ∃ u > 0, x = u ^ 2 - d := ⟨√(x + d), by positivity, by rw [sq_sqrt (by positivity)]; /-> ⊢ x = x + d - d -/ ring⟩
  --> ⊢ 1 / √(u ^ 2 - d + d) * (1 - 1 / (2 * (u ^ 2 - d + d)) * (v ^ 2 - d - (u ^ 2 - d))) ≤ 1 / √(v ^ 2 - d + d)
  simp only [sub_add_cancel, sqrt_sq u0.le, sqrt_sq v0.le]; field_simp
  --> ⊢ v * (u ^ 2 * 2 - (v ^ 2 - d - (u ^ 2 - d))) ≤ u ^ 3 * 2
  nlinarith [mul_nonneg (sq_nonneg (u - v)) (by positivity : 0 ≤ 2 * u + v)]
def lh (n : ℕ) (w t : ℕ → ℝ) (c s a b : ℝ) (e : ℕ) : ℝ := ∑ k ∈ range n, tm (c * w k * (1 / (t k + s)) * √(1 / (t k + s))) (1 / (t k + s)) a b e
lemma Low.hs (n w) {t : ℕ → ℝ} (h : ∀ k, 0 < t k) (c) {s} (s0 : 0 ≤ s) : Low (fun x => c * hs n w t s (-x)) (lh n w t c s) :=
  (Low.sum n fun k => .tm _ (by have := h k; positivity)).congr fun x => by simp only [HP.hs, mul_sum, hk]; scongr; /-> x✝ : x✝¹ ∈ range n  ⊢ c * w x✝¹ * (1 / (t x✝¹ + s)) * √(1 / (t x✝¹ + s)) * rexp (-(1 / (t x✝¹ + s)) * x) = c * (w x✝¹ * (rexp (-x * (1 / (t x✝¹ + s))) * (1 / (t x✝¹ + s)) * √(1 / (t x✝¹ + s)))) -/ ring_nf
lemma Low.prod {F G L K} (h : Low F L) (k : Low G K) {s : ℕ → ℝ} {n} (s0 : s 0 = 0) (sp : ∀ j, 0 ≤ s j)
    (c : ∀ i < 2 * n + 1, 0 < L (s (i / 2)) (s (i / 2 + 1)) (if i = 2 * n then 2 else i % 2) ∧
      1 ≤ L (s (i / 2)) (s (i / 2 + 1)) (if i = 2 * n then 2 else i % 2) * K (s (i / 2)) (s (i / 2 + 1)) (if i = 2 * n then 2 else i % 2))
    (x) (x0 : 0 ≤ x) : 0 < F x ∧ 1 ≤ F x * G x := by
  have m : ∀ {a b}, 0 < a ∧ 1 ≤ a * b → a ≤ F x → b ≤ G x → 0 < F x ∧ 1 ≤ F x * G x := fun {a b} ⟨p, q⟩ u v =>
    ⟨p.trans_le u, q.trans (mul_le_mul u v (by nlinarith) (by linarith))⟩
  by_cases! l : s n ≤ x
  --> l : s n ≤ x
  · exact m (by simpa using c (2 * n) (by omega)) ((h _ (s (n + 1)) (sp _) (sp _)).1 x l) ((k _ (s (n + 1)) (sp _) (sp _)).1 x l)
  --> l : x < s n
  obtain ⟨j, jn, a, b⟩ : ∃ j < n, s j ≤ x ∧ x < s (j + 1) := by
    clear c
    induction n with
    --> l : x < s 0  ⊢ ∃ j < 0, s j ≤ x ∧ x < s (j + 1)
    | zero => linarith
    | succ n i =>
      --> i : x < s n → ∃ j < n, s j ≤ x ∧ x < s (j + 1);  l : x < s (n + 1)
      --> ⊢ ∃ j < n + 1, s j ≤ x ∧ x < s (j + 1)
      by_cases! e : s n ≤ x; /-> e : s n ≤ x -/ · exact ⟨n, by omega, e, l⟩
      --> e : x < s n
      obtain ⟨j, a, b⟩ := i e; /-> j : ℕ;  a : j < n;  b : s j ≤ x ∧ x < s (j + 1) -/ exact ⟨j, by omega, b⟩
  obtain ⟨u, t, u0, t0, e, rfl⟩ := Icc_subset_segment ⟨a, b.le⟩
  --> u t : ℝ;  u0 : 0 ≤ u;  t0 : 0 ≤ t;  e : u + t = 1;  x0 : 0 ≤ u • s j + t • s (j + 1)
  --> m : ∀ {a b : ℝ}, 0 < a ∧ 1 ≤ a * b → a ≤ F (u • s j + t • s (j + 1)) → b ≤ G (u • s j + t • s (j + 1)) → 0 < F (u • s j + t • s (j + 1)) ∧ 1 ≤ F (u • s j + t • s (j + 1)) * G (u • s j + t • s (j + 1))
  --> l : u • s j + t • s (j + 1) < s n;  a : s j ≤ u • s j + t • s (j + 1)
  --> b : u • s j + t • s (j + 1) < s (j + 1)
  --> ⊢ 0 < F (u • s j + t • s (j + 1)) ∧ 1 ≤ F (u • s j + t • s (j + 1)) * G (u • s j + t • s (j + 1))
  obtain rfl : u = 1 - t := by linarith
  --> ⊢ 0 < F ((1 - t) • s j + t • s (j + 1)) ∧ 1 ≤ F ((1 - t) • s j + t • s (j + 1)) * G ((1 - t) • s j + t • s (j + 1))
  refine m ?_ ((h _ _ (sp _) (sp _)).2 t t0 (by linarith)) ((k _ _ (sp _) (sp _)).2 t t0 (by linarith))
  --> ⊢ 0 < (1 - t) * L (s j) (s (j + 1)) 0 + t * L (s j) (s (j + 1)) 1 ∧ 1 ≤ ((1 - t) * L (s j) (s (j + 1)) 0 + t * L (s j) (s (j + 1)) 1) * ((1 - t) * K (s j) (s (j + 1)) 0 + t * K (s j) (s (j + 1)) 1)
  have c0 := c (2 * j) (by omega); have c1 := c (2 * j + 1) (by omega)
  --> c0 : 0 < L (s (2 * j / 2)) (s (2 * j / 2 + 1)) (if 2 * j = 2 * n then 2 else 2 * j % 2) ∧ 1 ≤ L (s (2 * j / 2)) (s (2 * j / 2 + 1)) (if 2 * j = 2 * n then 2 else 2 * j % 2) * K (s (2 * j / 2)) (s (2 * j / 2 + 1)) (if 2 * j = 2 * n then 2 else 2 * j % 2)
  --> c1 : 0 < L (s ((2 * j + 1) / 2)) (s ((2 * j + 1) / 2 + 1)) (if 2 * j + 1 = 2 * n then 2 else (2 * j + 1) % 2) ∧ 1 ≤ L (s ((2 * j + 1) / 2)) (s ((2 * j + 1) / 2 + 1)) (if 2 * j + 1 = 2 * n then 2 else (2 * j + 1) % 2) * K (s ((2 * j + 1) / 2)) (s ((2 * j + 1) / 2 + 1)) (if 2 * j + 1 = 2 * n then 2 else (2 * j + 1) % 2)
  rw [if_neg (by omega)] at c0 c1
  --> c0 : 0 < L (s (2 * j / 2)) (s (2 * j / 2 + 1)) (2 * j % 2) ∧ 1 ≤ L (s (2 * j / 2)) (s (2 * j / 2 + 1)) (2 * j % 2) * K (s (2 * j / 2)) (s (2 * j / 2 + 1)) (2 * j % 2)
  --> c1 : 0 < L (s ((2 * j + 1) / 2)) (s ((2 * j + 1) / 2 + 1)) ((2 * j + 1) % 2) ∧ 1 ≤ L (s ((2 * j + 1) / 2)) (s ((2 * j + 1) / 2 + 1)) ((2 * j + 1) % 2) * K (s ((2 * j + 1) / 2)) (s ((2 * j + 1) / 2 + 1)) ((2 * j + 1) % 2)
  simp only [show 2 * j / 2 = j by omega, show (2 * j + 1) / 2 = j by omega, Nat.mul_mod_right, show (2 * j + 1) % 2 = 1 by omega] at c0 c1
  --> c0 : 0 < L (s j) (s (j + 1)) 0 ∧ 1 ≤ L (s j) (s (j + 1)) 0 * K (s j) (s (j + 1)) 0
  --> c1 : 0 < L (s j) (s (j + 1)) 1 ∧ 1 ≤ L (s j) (s (j + 1)) 1 * K (s j) (s (j + 1)) 1
  generalize L (s j) (s (j + 1)) = A, K (s j) (s (j + 1)) = B at c0 c1 ⊢
  --> A B : ℕ → ℝ;  c0 : 0 < A 0 ∧ 1 ≤ A 0 * B 0;  c1 : 0 < A 1 ∧ 1 ≤ A 1 * B 1
  --> ⊢ 0 < (1 - t) * A 0 + t * A 1 ∧ 1 ≤ ((1 - t) * A 0 + t * A 1) * ((1 - t) * B 0 + t * B 1)
  have : 2 ≤ A 0 * B 1 + A 1 * B 0 := le_of_mul_le_mul_left (by
    --> ⊢ A 0 * A 1 * 2 ≤ A 0 * A 1 * (A 0 * B 1 + A 1 * B 0)
    nlinarith [sq_nonneg (A 0 - A 1), mul_le_mul_of_nonneg_left c0.2 (sq_nonneg (A 1)), mul_le_mul_of_nonneg_left c1.2 (sq_nonneg (A 0))]) (mul_pos c0.1 c1.1)
  refine ⟨convex_Ioi (0 : ℝ) c0.1 c1.1 u0 t0 e, ?_⟩
  --> ⊢ 1 ≤ ((1 - t) * A 0 + t * A 1) * ((1 - t) * B 0 + t * B 1)
  linarith [mul_le_mul_of_nonneg_left this (mul_nonneg u0 t0), mul_le_mul_of_nonneg_left c0.2 (sq_nonneg (1 - t)), mul_le_mul_of_nonneg_left c1.2 (sq_nonneg t)]

lemma qf_one (n x) : qf n (fun i j => if i = j then 1 else 0) x = ∑ i ∈ range n, x i * x i := by
  rw [qf_diag n x fun _ => 1]; scongr; /-> x✝ : x✝¹ ∈ range n  ⊢ 1 * x x✝¹ ^ 2 = x x✝¹ * x x✝¹ -/ ring
lemma dual' {k c : ℝ} (P : PS (KK k c)) {G : Mul'} (d : ∀ f g, 2 * ON f (toN g) ≤ KK k c g g + G.N f f) {r} {s : ℕ → SS}
    (b : ∀ x, KK k c (lc r x s) (lc r x s) ≤ ∑ i ∈ range r, x i * x i) {ξ} (o : ∀ j < r, KK k c (s j) ξ = 0) (f) {κ : ℝ} (k0 : 0 < κ) :
    2 * ON f (toN ξ) ≤ κ * KK k c ξ ξ + (G.N f f - ∑ j ∈ range r, ON f (toN (s j)) * ON f (toN (s j))) / κ := by
  have h := d f (κ • ξ + lc r (fun j => ON f (toN (s j))) s)
  --> h : 2 * (ON f) (toN (κ • ξ + lc r (fun j => (ON f) (toN (s j))) s)) ≤ ((KK k c) (κ • ξ + lc r (fun j => (ON f) (toN (s j))) s)) (κ • ξ + lc r (fun j => (ON f) (toN (s j))) s) + (G.N f) f
  have z : ∀ x, KK k c (lc r x s) ξ = 0 := fun x => by rw [lc_l]; /-> x : ℕ → ℝ  ⊢ ∑ i ∈ range r, x i * ((KK k c) (s i)) ξ = 0 -/ exact sum_eq_zero fun j h => by rw [o j (mem_range.1 h), mul_zero]
  have e : ∀ x, ON f (toN (lc r x s)) = ∑ j ∈ range r, x j * ON f (toN (s j)) := fun x => lc_r (ON f ∘ₗ toN) ..
  simp only [map_add, map_smul, LinearMap.add_apply, LinearMap.smul_apply, P.symm ξ (lc ..), z, e, smul_eq_mul] at h
  --> h : 2 * (κ * (ON f) (toN ξ) + ∑ j ∈ range r, (ON f) (toN (s j)) * (ON f) (toN (s j))) ≤ κ * (κ * ((KK k c) ξ) ξ + 0) + (κ * 0 + ((KK k c) (lc r (fun j => (ON f) (toN (s j))) s)) (lc r (fun j => (ON f) (toN (s j))) s)) + (G.N f) f
  rw [← sub_le_iff_le_add', le_div_iff₀ k0]; /-> ⊢ (2 * (ON f) (toN ξ) - κ * ((KK k c) ξ) ξ) * κ ≤ (G.N f) f - … -/ linarith [b fun j => ON f (toN (s j))]

lemma resid {W U} (w : GS W) (u : GS U) (p : ∀ d ≤ 0, 0 < W 0 d ∧ 1 ≤ W 0 d * U 0 d) (R φ f ξ) {δ : ℝ} (d0 : 0 < δ) :
    2 * PT W R φ ξ ≤ 2 * ov f ξ + δ * PT W R ξ ξ + (PT W R φ φ - 2 * ov f φ + PT U R f f) / δ := by
  have k : ∀ g, 2 * ov f g ≤ PT W R g g + PT U R f f := fun g => by
    --> g : SS  ⊢ 2 * (ov f) g ≤ ((PT W R) g) g + ((PT U R) f) f
    have i := (w.bdd le_rfl R).imul (g.imul g); have j := (u.bdd le_rfl R).imul (f.imul f)
    --> i : Integrable (fun x => W 0 (nd x R) * (g x * g x)) volume
    --> j : Integrable (fun x => U 0 (nd x R) * (f x * f x)) volume
    rw [ov_eq, PT_eq w, PT_eq u, ← integral_add i j, ← integral_const_mul]
    --> ⊢ ∫ (a : Space), 2 * (f a * g a) ≤ ∫ (a : Space), W 0 (nd a R) * (g a * g a) + U 0 (nd a R) * (f a * f a) ∂volume
    refine integral_mono ((f.imul g).const_mul 2) (i.add j) fun x => ?_
    --> x : Space  ⊢ 2 * (f x * g x) ≤ W 0 (nd x R) * (g x * g x) + U 0 (nd x R) * (f x * f x)
    obtain ⟨a, b⟩ := p _ (nd_le x R)
    --> a : 0 < W 0 (nd x R);  b : 1 ≤ W 0 (nd x R) * U 0 (nd x R)
    refine le_of_mul_le_mul_left ?_ a; dsimp only
    --> ⊢ W 0 (nd x R) * (2 * (f x * g x)) ≤ W 0 (nd x R) * (W 0 (nd x R) * (g x * g x) + U 0 (nd x R) * (f x * f x))
    linarith [sq_nonneg (W 0 (nd x R) * g x - f x), mul_le_mul_of_nonneg_right b (sq_nonneg (f x))]
  have := k (φ - δ • ξ)
  --> this : 2 * (ov f) (φ - δ • ξ) ≤ ((PT W R) (φ - δ • ξ)) (φ - δ • ξ) + ((PT U R) f) f
  simp [PT_symm w R ξ φ] at this
  --> this : 2 * ((ov f) φ - δ * (ov f) ξ) ≤ ((PT W R) φ) φ - δ * ((PT W R) φ) ξ - δ * (((PT W R) φ) ξ - δ * ((PT W R) ξ) ξ) + ((PT U R) f) f
  rw [← sub_le_iff_le_add', le_div_iff₀ d0]; /-> ⊢ (2 * ((PT W R) φ) ξ - (2 * (ov f) ξ + δ * ((PT W R) ξ) ξ)) * δ ≤ ((PT W R) φ) φ - 2 * (ov f) φ + ((PT U R) f) f -/ linarith

lemma stageA {k c c1 δ η κ l : ℝ} (P : PS (KK k c)) {G : Mul'} (d : ∀ f g, 2 * ON f (toN g) ≤ KK k c g g + G.N f f) {r} {s : ℕ → SS}
    (b : ∀ x, KK k c (lc r x s) (lc r x s) ≤ ∑ i ∈ range r, x i * x i) {W U : ℕ → ℝ → ℝ → ℝ} {R : ℕ → Space} {WW : BF SS}
    (hW : ∀ f g, WW f g = ∑ A ∈ range 4, PT (W A) (R A) f g) (w : ∀ A, GS (W A)) (u : ∀ A, GS (U A))
    (p : ∀ A < 4, ∀ d ≤ 0, 0 < W A 0 d ∧ 1 ≤ W A 0 d * U A 0 d) (d0 : 0 < δ) (e0 : 0 < η) (k0 : 0 < κ) (k1 : κ + η + l ≤ 1)
    (bx : ∀ ξ, (∀ j < r, KK k c (s j) ξ = 0) → (1 + δ) * WW ξ ξ - c1 * ov ξ ξ ≤ l * KK k c ξ ξ) {e : ℕ → ℝ}
    (m : ∀ t, ∃ (f : ℕ → SS) (F g : SS), (∀ ξ, (∀ j < r, KK k c (s j) ξ = 0) → KK k c g ξ = 0) ∧ ∑ A ∈ range 4, f A = F + c1 • lc r t s ∧ ∑ j ∈ range r, e j * t j ^ 2 ≤
      KK k c (lc r t s) (lc r t s) + c1 * ov (lc r t s) (lc r t s) - WW (lc r t s) (lc r t s) -
      (WW (lc r t s) (lc r t s) - 2 * (ov F (lc r t s) + c1 * ov (lc r t s) (lc r t s)) + ∑ A ∈ range 4, PT (U A) (R A) (f A) (f A)) / δ -
      (G.S F F - 2 * ov F g + KK k c g g) / η) (ψ : SS) :
    ∃ t : ℕ → ℝ, ∀ F, ∑ j ∈ range r, (e j * t j ^ 2 - 2 * (t j * ov F (s j))) + 2 * ov F ψ -
      (G.S F F - ∑ j ∈ range r, ov F (s j) * ov F (s j)) / κ ≤ KK k c ψ ψ + c1 * ov ψ ψ - WW ψ ψ := by
  obtain ⟨t, o⟩ := P.proj s r ψ
  --> t : ℕ → ℝ;  o : ∀ k_1 < r, ((KK k c) (s k_1)) (ψ - lc r t s) = 0
  refine ⟨t, fun H => ?_⟩
  --> H : SS
  --> ⊢ ∑ j ∈ range r, (e j * t j ^ 2 - 2 * (t j * (ov H) (s j))) + 2 * (ov H) ψ - ((G.S H) H - ∑ j ∈ range r, (ov H) (s j) * (ov H) (s j)) / κ ≤ …
  obtain ⟨f, F, g, g0, e1, e2⟩ := m t
  --> f : ℕ → SS;  F g : SS;  g0 : ∀ (ξ : SS), (∀ j < r, ((KK k c) (s j)) ξ = 0) → ((KK k c) g) ξ = 0
  --> e1 : ∑ A ∈ range 4, f A = F + c1 • lc r t s
  --> e2 : ∑ j ∈ range r, e j * t j ^ 2 ≤ ((KK k c) (lc r t s)) (lc r t s) + c1 * (ov (lc r t s)) (lc r t s) - (WW (lc r t s)) (lc r t s) - ((WW (lc r t s)) (lc r t s) - 2 * ((ov F) (lc r t s) + c1 * (ov (lc r t s)) (lc r t s)) + ∑ A ∈ range 4, ((PT (U A) (R A)) (f A)) (f A)) / δ - ((G.S F) F - 2 * (ov F) g + ((KK k c) g) g) / η
  obtain ⟨ξ, rfl⟩ : ∃ ξ, ψ = lc r t s + ξ := ⟨_, (add_sub_cancel _ _).symm⟩
  --> ⊢ … + 2 * (ov H) (lc r t s + ξ) - … ≤ ((KK k c) (lc r t s + ξ)) (lc r t s + ξ) + c1 * (ov (lc r t s + ξ)) (lc r t s + ξ) - (WW (lc r t s + ξ)) (lc r t s + ξ)
  rw [add_sub_cancel_left] at o
  --> o : ∀ k_1 < r, ((KK k c) (s k_1)) ξ = 0
  have z : KK k c (lc r t s) ξ = 0 := by rw [lc_l]; /-> ⊢ ∑ i ∈ range r, t i * ((KK k c) (s i)) ξ = 0 -/ exact sum_eq_zero fun j h => by rw [o j (mem_range.1 h), mul_zero]
  rw [sum_sub_distrib, ← mul_sum, ← lc_r]
  --> ⊢ ∑ x ∈ range r, e x * t x ^ 2 - 2 * (ov H) (lc r t s) + 2 * (ov H) (lc r t s + ξ) - … ≤ …
  generalize lc r t s = φ at *
  --> φ : SS;  e1 : ∑ A ∈ range 4, f A = F + c1 • φ
  --> e2 : ∑ j ∈ range r, e j * t j ^ 2 ≤ ((KK k c) φ) φ + c1 * (ov φ) φ - (WW φ) φ - ((WW φ) φ - 2 * ((ov F) φ + c1 * (ov φ) φ) + …) / δ - …
  --> z : ((KK k c) φ) ξ = 0
  --> ⊢ ∑ x ∈ range r, e x * t x ^ 2 - 2 * (ov H) φ + 2 * (ov H) (φ + ξ) - … ≤ ((KK k c) (φ + ξ)) (φ + ξ) + c1 * (ov (φ + ξ)) (φ + ξ) - (WW (φ + ξ)) (φ + ξ)
  have h1 := dual' P d b o (toN H) k0
  --> h1 : 2 * (ON (toN H)) (toN ξ) ≤ κ * ((KK k c) ξ) ξ + ((G.N (toN H)) (toN H) - ∑ j ∈ range r, (ON (toN H)) (toN (s j)) * (ON (toN H)) (toN (s j))) / κ
  have h2 := sum_rle fun A h => resid (w A) (u A) (p A h) (R A) φ (f A) ξ d0
  --> h2 : ∑ i ∈ range 4, 2 * ((PT (W i) (R i)) φ) ξ ≤ ∑ i ∈ range 4, (2 * (ov (f i)) ξ + δ * ((PT (W i) (R i)) ξ) ξ + (((PT (W i) (R i)) φ) φ - 2 * (ov (f i)) φ + ((PT (U i) (R i)) (f i)) (f i)) / δ)
  have h3 : 2 * ov F ξ ≤ η * KK k c ξ ξ + (G.S F F - 2 * ov F g + KK k c g g) / η := by
    have := d (toN F) (η • ξ + g)
    --> this : 2 * (ON (toN F)) (toN (η • ξ + g)) ≤ ((KK k c) (η • ξ + g)) (η • ξ + g) + (G.N (toN F)) (toN F)
    rw [ON_ov] at this; simp [P.symm ξ g, g0 ξ o] at this
    --> this : 2 * (η * (ov F) ξ + (ov F) g) ≤ η * (η * ((KK k c) ξ) ξ) + ((KK k c) g) g + (G.N (toN F)) (toN F)
    rw [← sub_le_iff_le_add', le_div_iff₀ e0]; simp only [Mul'.S, LinearMap.compl₁₂_apply]; /-> ⊢ (2 * (ov F) ξ - η * ((KK k c) ξ) ξ) * η ≤ (G.N (toN F)) (toN F) - 2 * (ov F) g + ((KK k c) g) g -/ linarith
  have sw : WW ξ φ = WW φ ξ := by simp only [hW, PT_symm (w _) _ ξ]
  simp only [sum_add_distrib, sum_sub_distrib, ← sum_div, ← mul_sum, ← hW, ← LinearMap.map_sum₂, e1] at h2
  --> h2 : 2 * (WW φ) ξ ≤ 2 * (ov (F + c1 • φ)) ξ + δ * (WW ξ) ξ + ((WW φ) φ - 2 * (ov (F + c1 • φ)) φ + ∑ x ∈ range 4, ((PT (U x) (R x)) (f x)) (f x)) / δ
  simp only [ON_ov, map_add, map_smul, LinearMap.add_apply, LinearMap.smul_apply, smul_eq_mul, P.symm ξ φ, ovPS.symm ξ φ, z, sw,
    Mul'.S, LinearMap.compl₁₂_apply] at h1 h2 h3 e2 ⊢
  --> e2 : ∑ j ∈ range r, e j * t j ^ 2 ≤ … - ((G.N (toN F)) (toN F) - 2 * (ov F) g + ((KK k c) g) g) / η
  --> h3 : 2 * (ov F) ξ ≤ η * ((KK k c) ξ) ξ + ((G.N (toN F)) (toN F) - 2 * (ov F) g + ((KK k c) g) g) / η
  --> h1 : 2 * (ov H) ξ ≤ κ * ((KK k c) ξ) ξ + ((G.N (toN H)) (toN H) - ∑ x ∈ range r, (ov H) (s x) * (ov H) (s x)) / κ
  --> h2 : 2 * (WW φ) ξ ≤ 2 * ((ov F) ξ + c1 * (ov φ) ξ) + δ * (WW ξ) ξ + ((WW φ) φ - 2 * ((ov F) φ + c1 * (ov φ) φ) + …) / δ
  --> ⊢ … + 2 * ((ov H) φ + (ov H) ξ) - ((G.N (toN H)) (toN H) - …) / κ ≤ ((KK k c) φ) φ + 0 + (0 + ((KK k c) ξ) ξ) + c1 * ((ov φ) φ + (ov φ) ξ + ((ov φ) ξ + (ov ξ) ξ)) - ((WW φ) φ + (WW φ) ξ + ((WW φ) ξ + (WW ξ) ξ))
  linarith [bx ξ o, mul_le_mul_of_nonneg_right k1 (P.pos ξ)]

lemma stageB {r M} {s φ : ℕ → SS} {e t : ℕ → ℝ} {B : BF SS} {h : Ker} {ε H : ℝ} (e0 : 0 < ε) (sB : ∀ f g, B f g = B g f)
    (ne : ∀ j < r, e j ≠ 0) {ψ : SS} (A : ∀ F, ∑ j ∈ range r, (e j * t j ^ 2 - 2 * (t j * ov F (s j))) + 2 * ov F ψ - B F F ≤ H)
    (b : ∀ a τ : ℕ → ℝ, ∃ ν : ℕ → ℝ, qf M h a ≤ ∑ j ∈ range r, e j * τ j ^ 2 +
      2 * ∑ p ∈ range M, ν p * (a p - ∑ j ∈ range r, τ j * ov (φ p) (s j)) - B (lc M ν φ) (lc M ν φ) - ε * ∑ p ∈ range M, ν p * ν p) (f : SS) :
    qf M h (fun p => ov (φ p) ψ) + 2 * ov f ψ - B f f - ∑ j ∈ range r, ov f (s j) ^ 2 / e j -
      (∑ p ∈ range M, (B f (φ p) + ∑ j ∈ range r, ov f (s j) / e j * ov (φ p) (s j)) ^ 2) / ε ≤ H := by
  obtain ⟨ν, h1⟩ := b (fun p => ov (φ p) ψ) (t - fun j => ov f (s j) / e j)
  --> ν : ℕ → ℝ
  --> h1 : (qf M h fun p => (ov (φ p)) ψ) ≤ ∑ j ∈ range r, e j * (t - fun j => (ov f) (s j) / e j) j ^ 2 + 2 * ∑ p ∈ range M, ν p * ((ov (φ p)) ψ - ∑ j ∈ range r, (t - fun j => (ov f) (s j) / e j) j * (ov (φ p)) (s j)) - (B (lc M ν φ)) (lc M ν φ) - ε * ∑ p ∈ range M, ν p * ν p
  have h2 := A (f + lc M ν φ)
  --> h2 : ∑ j ∈ range r, (e j * t j ^ 2 - 2 * (t j * (ov (f + lc M ν φ)) (s j))) + 2 * (ov (f + lc M ν φ)) ψ - (B (f + lc M ν φ)) (f + lc M ν φ) ≤ H
  have h3 := sum_rle (n := M) fun p _ => show 2 * (ν p * (B f (φ p) + ∑ j ∈ range r, ov f (s j) / e j * ov (φ p) (s j))) - ε * (ν p * ν p) ≤
      (B f (φ p) + ∑ j ∈ range r, ov f (s j) / e j * ov (φ p) (s j)) ^ 2 / ε by
    generalize B f (φ p) + _ = x; rw [le_div_iff₀ e0]; /-> x : ℝ  ⊢ (2 * (ν p * x) - ε * (ν p * ν p)) * ε ≤ x ^ 2 -/ linarith [sq_nonneg (x - ε * ν p)]
  --> h3 : ∑ i ∈ range M, (2 * (ν i * ((B f) (φ i) + ∑ j ∈ range r, (ov f) (s j) / e j * (ov (φ i)) (s j))) - ε * (ν i * ν i)) ≤ ∑ i ∈ range M, ((B f) (φ i) + ∑ j ∈ range r, (ov f) (s j) / e j * (ov (φ i)) (s j)) ^ 2 / ε
  rw [sum_rc (g := fun j => e j * t j ^ 2 - 2 * (t j * ov f (s j)) + ov f (s j) ^ 2 / e j) fun j h => by
    --> b : ∀ (a τ : ℕ → ℝ), ∃ ν, qf M h✝ a ≤ …;  h1 : (qf M h✝ fun p => (ov (φ p)) ψ) ≤ …;  j : ℕ;  h : j < r
    --> ⊢ e j * (t - fun j => (ov f) (s j) / e j) j ^ 2 = e j * t j ^ 2 - 2 * (t j * (ov f) (s j)) + (ov f) (s j) ^ 2 / e j
    have := ne j h; simp only [Pi.sub_apply]; field_simp; ring] at h1
  --> h1 : (qf M h fun p => (ov (φ p)) ψ) ≤ ∑ i ∈ range r, (e i * t i ^ 2 - 2 * (t i * (ov f) (s i)) + (ov f) (s i) ^ 2 / e i) + … - (B (lc M ν φ)) (lc M ν φ) - ε * ∑ p ∈ range M, ν p * ν p
  simp only [sum_add_distrib, sum_sub_distrib, ← mul_sum, ← sum_div, ← lc_r, (lc_lin r s).sub, map_sub, mul_sub, mul_add, ← lc_l] at h1 h2 h3 ⊢
  --> h1 : (qf M h fun p => (ov (φ p)) ψ) ≤ ∑ x ∈ range r, e x * t x ^ 2 - 2 * (ov f) (lc r t s) + ∑ x ∈ range r, (ov f) (s x) ^ 2 / e x + (2 * (ov (lc M ν φ)) ψ - (2 * (ov (lc M ν φ)) (lc r t s) - 2 * (ov (lc M ν φ)) (lc r (fun j => (ov f) (s j) / e j) s))) - (B (lc M ν φ)) (lc M ν φ) - ε * ∑ p ∈ range M, ν p * ν p
  --> h2 : ∑ x ∈ range r, e x * t x ^ 2 - 2 * (ov (f + lc M ν φ)) (lc r t s) + 2 * (ov (f + lc M ν φ)) ψ - (B (f + lc M ν φ)) (f + lc M ν φ) ≤ H
  --> h3 : 2 * (B f) (lc M ν φ) + 2 * (ov (lc M ν φ)) (lc r (fun i => (ov f) (s i) / e i) s) - ε * ∑ i ∈ range M, ν i * ν i ≤ (∑ i ∈ range M, ((B f) (φ i) + (ov (φ i)) (lc r (fun i => (ov f) (s i) / e i) s)) ^ 2) / ε
  --> ⊢ … - (∑ x ∈ range M, ((B f) (φ x) + (ov (φ x)) (lc r (fun i => (ov f) (s i) / e i) s)) ^ 2) / ε ≤ H
  simp only [map_add, LinearMap.add_apply, sB (lc ..) f] at h2; /-> h2 : ∑ x ∈ range r, e x * t x ^ 2 - 2 * ((ov f) (lc r t s) + (ov (lc M ν φ)) (lc r t s)) + 2 * ((ov f) ψ + (ov (lc M ν φ)) ψ) - ((B f) f + (B f) (lc M ν φ) + ((B f) (lc M ν φ) + (B (lc M ν φ)) (lc M ν φ))) ≤ H -/ linarith

lemma eps_trick {M φ} (o : Orth M φ) (ρ ψ : SS) {ε : ℝ} (e0 : 0 < ε) : ov ρ ψ ≤ ov ρ (lc M (fun p => ov (φ p) ψ) φ) +
    ε * (ov ψ ψ - ∑ p ∈ range M, ov (φ p) ψ * ov (φ p) ψ) + (ov ρ ρ - ∑ p ∈ range M, ov (φ p) ρ * ov (φ p) ρ) / (4 * ε) := by
  have k : ∀ f g, ov (f - lc M (fun p => ov (φ p) f) φ) (g - lc M (fun p => ov (φ p) g) φ) = ov f g - ∑ p ∈ range M, ov (φ p) g * ov (φ p) f := fun f g => by
    --> f g : SS
    --> ⊢ (ov (f - lc M (fun p => (ov (φ p)) f) φ)) (g - lc M (fun p => (ov (φ p)) g) φ) = (ov f) g - ∑ p ∈ range M, (ov (φ p)) g * (ov (φ p)) f
    simp only [map_sub, LinearMap.sub_apply, o.lc2]; rw [lc_l, lc_r]; simp only [ovPS.symm f (φ _)]; /-> ⊢ (ov f) g - ∑ i ∈ range M, (ov (φ i)) f * (ov (φ i)) g - (∑ x ∈ range M, (ov (φ x)) g * (ov (φ x)) f - ∑ i ∈ range M, (ov (φ i)) f * (ov (φ i)) g) = (ov f) g - ∑ x ∈ range M, (ov (φ x)) g * (ov (φ x)) f -/ ring
  have := ovPS.two_le (ρ - lc M (fun p => ov (φ p) ρ) φ) (ψ - lc M (fun p => ov (φ p) ψ) φ) (d := 2 * ε) (by positivity)
  --> this : 2 * (ov (ρ - lc M (fun p => (ov (φ p)) ρ) φ)) (ψ - lc M (fun p => (ov (φ p)) ψ) φ) ≤ (ov (ρ - lc M (fun p => (ov (φ p)) ρ) φ)) (ρ - lc M (fun p => (ov (φ p)) ρ) φ) / (2 * ε) + 2 * ε * (ov (ψ - lc M (fun p => (ov (φ p)) ψ) φ)) (ψ - lc M (fun p => (ov (φ p)) ψ) φ)
  simp only [k] at this; simp only [lc_r, ovPS.symm ρ (φ _)]; /-> this : 2 * ((ov ρ) ψ - ∑ p ∈ range M, (ov (φ p)) ψ * (ov (φ p)) ρ) ≤ ((ov ρ) ρ - ∑ p ∈ range M, (ov (φ p)) ρ * (ov (φ p)) ρ) / (2 * ε) + 2 * ε * ((ov ψ) ψ - ∑ p ∈ range M, (ov (φ p)) ψ * (ov (φ p)) ψ)  ⊢ (ov ρ) ψ ≤ ∑ x ∈ range M, (ov (φ x)) ψ * (ov (φ x)) ρ + … + … -/ linear_combination this / 2

lemma qf_comp (n m A) (O : Ker) (x) : qf n (fun i j => ∑ p ∈ range m, O i p * ∑ q ∈ range m, A p q * O j q) x =
    qf m A fun p => ∑ i ∈ range n, x i * O i p := by
  have := qf_B (MB m A) n x O O
  --> this : qf n (fun i j => ((MB m A) (O i)) (O j)) x = ((MB m A) (lc n x O)) (lc n x O)
  simp only [MB_eq, lc, Finset.sum_apply, Pi.smul_apply, smul_eq_mul] at this
  --> this : qf n (fun i j => ∑ i_1 ∈ range m, ∑ j_1 ∈ range m, O i i_1 * A i_1 j_1 * O j j_1) x = ∑ x_1 ∈ range m, ∑ x_2 ∈ range m, (∑ x_3 ∈ range n, x x_3 * O x_3 x_1) * A x_1 x_2 * ∑ x_3 ∈ range n, x x_3 * O x_3 x_2
  refine Eq.trans ?_ this; /-> ⊢ … = qf n (fun i j => ∑ i_1 ∈ range m, ∑ j_1 ∈ range m, O i i_1 * A i_1 j_1 * O j j_1) x -/ simp only [mul_sum, mul_assoc]
lemma qf_close {n} {A B : Ker} {w : ℕ → ℝ} {ε : ℝ} (w0 : ∀ i, 0 < w i) (h : ∀ i < n, ∀ j < n, |A i j - B i j| ≤ ε) (x) :
    qf n A x ≤ qf n B x + ∑ i ∈ range n, ε * (∑ j ∈ range n, w j) / w i * x i ^ 2 := by
  have := sum_rle fun i hi => sum_rle fun j hj => show 2 * (x i * A i j * x j) ≤ 2 * (x i * B i j * x j) + (ε * w j / w i * x i ^ 2 + ε * w i / w j * x j ^ 2) by
    obtain ⟨a, b⟩ := abs_le.1 (h i hi j hj)
    --> hi : i < n;  hj : j < n;  a : -ε ≤ A i j - B i j;  b : A i j - B i j ≤ ε
    have := w0 i; have := w0 j; field_simp
    --> this✝ : 0 < w i;  this : 0 < w j
    --> ⊢ 2 * x i * A i j * x j * w j * w i ≤ 2 * x i * x j * B i j * w j * w i + ε * (x i ^ 2 * w j ^ 2 + x j ^ 2 * w i ^ 2)
    nlinarith [mul_nonneg (sub_nonneg.2 a) (sq_nonneg (x i * w j - x j * w i)), mul_nonneg (sub_nonneg.2 b) (sq_nonneg (x i * w j + x j * w i))]
  --> this : ∑ i ∈ range n, ∑ i_1 ∈ range n, 2 * (x i * A i i_1 * x i_1) ≤ ∑ i ∈ range n, ∑ i_1 ∈ range n, (2 * (x i * B i i_1 * x i_1) + (ε * w i_1 / w i * x i ^ 2 + ε * w i / w i_1 * x i_1 ^ 2))
  simp only [sum_add_distrib] at this
  --> this : … ≤ ∑ x_1 ∈ range n, ∑ x_2 ∈ range n, 2 * (x x_1 * B x_1 x_2 * x x_2) + (∑ x_1 ∈ range n, ∑ x_2 ∈ range n, ε * w x_2 / w x_1 * x x_1 ^ 2 + ∑ x_1 ∈ range n, ∑ x_2 ∈ range n, ε * w x_1 / w x_2 * x x_2 ^ 2)
  rw [sum_comm (f := fun i j => ε * w i / w j * x j ^ 2)] at this
  --> this : … ≤ … + (… + ∑ y ∈ range n, ∑ x_1 ∈ range n, ε * w x_1 / w y * x y ^ 2)
  simp only [← mul_sum _ _ (2 : ℝ), ← sum_mul _ _ (x _ ^ 2), ← sum_div, ← mul_sum _ _ ε] at this
  --> this : 2 * ∑ i ∈ range n, ∑ i_1 ∈ range n, x i * A i i_1 * x i_1 ≤ 2 * ∑ i ∈ range n, ∑ i_1 ∈ range n, x i * B i i_1 * x i_1 + (∑ x_1 ∈ range n, (ε * ∑ i ∈ range n, w i) / w x_1 * x x_1 ^ 2 + ∑ x_1 ∈ range n, (ε * ∑ i ∈ range n, w i) / w x_1 * x x_1 ^ 2)
  unfold qf; /-> ⊢ ∑ i ∈ range n, ∑ j ∈ range n, x i * A i j * x j ≤ ∑ i ∈ range n, ∑ j ∈ range n, x i * B i j * x j + … -/ linarith
lemma qf_near {n} {A B : Ker} {ε : ℝ} (h : ∀ i < n, ∀ j < n, |A i j - B i j| ≤ ε) (x) :
    |qf n A x - qf n B x| ≤ ε * n * ∑ i ∈ range n, x i * x i := by
  have a := qf_close (w := fun _ => 1) (by simp) h x
  --> a : qf n A x ≤ qf n B x + ∑ i ∈ range n, (ε * ∑ j ∈ range n, 1) / 1 * x i ^ 2
  have b := qf_close (w := fun _ => 1) (A := B) (B := A) (by simp) (by simpa only [abs_sub_comm] using h) x
  --> b : qf n B x ≤ qf n A x + ∑ i ∈ range n, (ε * ∑ j ∈ range n, 1) / 1 * x i ^ 2
  simp [← mul_sum, sq] at a b; rw [abs_le]; /-> a : qf n A x ≤ qf n B x + ε * ↑n * ∑ i ∈ range n, x i * x i;  b : qf n B x ≤ qf n A x + ε * ↑n * ∑ i ∈ range n, x i * x i  ⊢ -(ε * ↑n * ∑ i ∈ range n, x i * x i) ≤ qf n A x - qf n B x ∧ qf n A x - qf n B x ≤ ε * ↑n * ∑ i ∈ range n, x i * x i -/ constructor <;> linarith

end HP
end

section
set_option maxRecDepth 10000
namespace HP
lemma _root_.Facts.peH (h : Facts) : ((0 : ℝ) < Numerics.«eH») := h.1
lemma _root_.Facts.pcK (h : Facts) : ((0 : ℝ) < Numerics.«cK») := h.2.1
lemma _root_.Facts.pu0 (h : Facts) : ((0 : ℝ) < Numerics.«u0») := h.2.2.1
lemma _root_.Facts.pdlt (h : Facts) : ((0 : ℝ) < Numerics.«dlt») := h.2.2.2.1
lemma _root_.Facts.peta (h : Facts) : ((0 : ℝ) < Numerics.«eta») := h.2.2.2.2.1
lemma _root_.Facts.pkap (h : Facts) : ((0 : ℝ) < Numerics.«kap») := h.2.2.2.2.2.1
lemma _root_.Facts.pkc (h : Facts) : ((0 : ℝ) < Numerics.«kc») := h.2.2.2.2.2.2.1
lemma _root_.Facts.plamc (h : Facts) : ((0 : ℝ) < Numerics.«lamc») := h.2.2.2.2.2.2.2.1

-- Left out here: 59 repetitive declarations (pLb, pepsR, pepsN, …, aPC).
lemma _root_.Facts.aXs (h : Facts) : (Numerics.«nr» = ((3 : ℕ) * Numerics.«nwX»)) := h.2.2.2.2.2.2.2.2.2.2.2.2.2.2.2.2.2.2.2.2.2.2.2.2.2.2.2.2.2.2.2.2.2.2.2.2.2.2.2.2.2.2.2.2.2.2.2.2.2.2.2.2.2.2.2.2.2.2.2.2.2.2.2.2.2.2.2.1

-- Left out here: 18 repetitive declarations (aX, aEnum, aPQr, …, aOne).
lemma _root_.Facts.aE (h : Facts) : ((-(152.18923 : ℝ)) ≤ (Numerics.«Etot»)) := h.2.2.2.2.2.2.2.2.2.2.2.2.2.2.2.2.2.2.2.2.2.2.2.2.2.2.2.2.2.2.2.2.2.2.2.2.2.2.2.2.2.2.2.2.2.2.2.2.2.2.2.2.2.2.2.2.2.2.2.2.2.2.2.2.2.2.2.2.2.2.2.2.2.2.2.2.2.2.2.2.2.2.2.2.2.2.1
end HP
end

noncomputable section
open MeasureTheory Finset Real
namespace HP
open Numerics hiding L1 psd erf
lemma sgn_eq : sgn = sg := rfl
lemma hkf_eq : hkf = hk := rfl
lemma hsf_eq (f n) : hsf f n = hs n (Numerics.rw f) (rs f) := rfl
lemma rs_pos (f k) : 0 < rs f k := exp_pos _
lemma ct_pos (f k) : 0 < ct f k := exp_pos _
lemma kf_GS (f) : GS (kf f) := (GS.const _).add (.hs _ _ (rs_pos f))
lemma Wf_GS (t) : GS (Wf t) := (((kf_GS 0).cmul _).sub (.sum 3 fun j => .cmul (F := fun s => hsf 1 (rn 1) (ct t j + s)) _ (by
  --> ⊢ GS fun s => hsf 1 (rn 1) (ct t j + s)
  convert GS.hs (t := fun k => rs 1 k + ct t j) (rn 1) (Numerics.rw 1) fun k => add_pos (rs_pos ..) (ct_pos ..) using 1
  --> ⊢ (fun s => hsf 1 (rn 1) (ct t j + s)) = hs (rn 1) (rw 1) fun k => rs 1 k + ct t j
  funext s d; simp only [hsf_eq, hs, add_assoc]))).add (.const _)
def GM (f : ℕ) : Mul' := ⟨|rc f|, rn f, Numerics.rw f, rs f, abs_nonneg _, rs_pos f⟩
def GG (i : ℕ) : Ga := ⟨gt i, pt (Numerics.gx i 0) (Numerics.gx i 1) (Numerics.gx i 2), exp_pos _⟩
def RN (a : ℕ) : Space := pt (nx a 0) (nx a 1) (nx a 2)
def χ (i : ℕ) : SS := nm i • gs (GG i)
def bb (a t : ℕ) : SS := sy JS t (χ (2 * a))
lemma nd_pt (a b c d e f) : nd (pt a b c) (pt d e f) = ndf (a - d) (b - e) (c - f) := by simp [nd_eq, pt, ndf, npi, _root_.sq]
lemma fl_pt (a b c) : fl (pt a b c) = pt (-a) (-b) c := rfl
lemma GG_nd (i j) : nd (GG i).z (GG j).z = gn i j := nd_pt ..
lemma GG_mz (i j) : ((GG i).mul (GG j)).z = pt (mx i j 0) (mx i j 1) (mx i j 2) := by
  ext k; /-> k : Fin 3  ⊢ ((GG i).mul (GG j)).z.ofLp k = (pt (mx i j 0) (mx i j 1) (mx i j 2)).ofLp k -/ fin_cases k <;> simp [Ga.mul, GG, pt, mx] <;> ring
@[simp] lemma dv2 (a) : (2 * a + 1) / 2 = a := by omega
@[simp] lemma dv2' (a t) : (2 * a + t % 2) / 2 = a := by omega
lemma md2 (a t) : (2 * a + t % 2) % 2 = t % 2 := by omega
@[simp] lemma sg_ev (a) : sg (2 * a) = 1 := by simp [sg]
@[simp] lemma sg_ev' (a t) : sg (2 * a + t) = sg t := by simp [sg]
lemma χ_fl (a) : χ (2 * a + 1) = JS (χ (2 * a)) := by simp [χ, JS_gs, nm, GG, Ga.fl, fl_pt, gt, Numerics.gx, sgn_eq]
lemma RN_fl (a) : RN (2 * a + 1) = fl (RN (2 * a)) := by
  simp only [RN, fl_pt, nx, sgn_eq, dv2, sg_ev, sg_ev', sg_one, Nat.mul_div_cancel_left _ two_pos]; norm_num
lemma bb_eq (a t) : bb a t = χ (2 * a) + sg t • χ (2 * a + 1) := by rw [χ_fl]; /-> ⊢ bb a t = χ (2 * a) + sg t • JS (χ (2 * a)) -/ rfl
lemma bb_par (a t) : Par JS t (bb a t) := par_sy JS_JS _ _
lemma bb_mod (a t) : bb a (t % 2) = bb a t := by simp [bb_eq]
lemma bb_of (a) {t s} (h : t % 2 = s % 2) : bb a t = bb a s := by rw [← bb_mod, h, bb_mod]
lemma go_eq (i j) : go i j = nm i * nm j * (GG i).ov (GG j) := by rw [Ga.ov, GG_nd]; /-> ⊢ go i j = nm i * nm j * hk ((GG i).t + (GG j).t) (gn i j) -/ rfl
lemma χ_ov (i j) : go i j = ov (χ i) (χ j) := by simp [χ, ov_gs, go_eq]; /-> ⊢ nm i * nm j * (GG i).ov (GG j) = nm j * (nm i * (GG i).ov (GG j)) -/ ring
lemma χ_sm (i j) : sm (χ i) (χ j) = go i j • gs ((GG i).mul (GG j)) := by simp [χ, sm_gs, go_eq, smul_smul]; congr 1; /-> ⊢ nm j * (nm i * (GG i).ov (GG j)) = nm i * nm j * (GG i).ov (GG j) -/ ring
lemma χ_PT {F} (h : GS F) (a i j) : go i j * F (Numerics.mt i j) (mn i j a) = PT F (RN a) (χ i) (χ j) := by
  have : Numerics.mt i j = ((GG i).mul (GG j)).t := rfl
  simp [χ, PT_gs h, go_eq, GG_mz, RN, nd_pt, mn, this]; /-> ⊢ nm i * nm j * (GG i).ov (GG j) * F ((GG i).mul (GG j)).t (ndf (mx i j 0 - nx a 0) (mx i j 1 - nx a 1) (mx i j 2 - nx a 2)) = nm j * (nm i * ((GG i).ov (GG j) * F ((GG i).mul (GG j)).t (ndf (mx i j 0 - nx a 0) (mx i j 1 - nx a 1) (mx i j 2 - nx a 2)))) -/ ring
lemma χ_G (f i j) : fG f i j = (GM f).S (χ i) (χ j) := by
  simp [χ, Mul'.gs, fG, go_eq, GG_nd, hsf_eq]; simp only [GM, GG]; ring
abbrev K0 := KK k0 cK
lemma χ_K (i j) : fK i j = K0 (χ i) (χ j) := by
  simp [χ, KK_eq, TT_gs, ov_gs, fK, go_eq, GG_nd]; simp only [GG]; ring
def WW : BF SS := ∑ a ∈ range 4, PT (Wf (a / 2)) (RN a)
lemma WW_eq (f g) : WW f g = ∑ a ∈ range 4, PT (Wf (a / 2)) (RN a) f g := by simp [WW]
lemma χ_W (i j) : fW i j = WW (χ i) (χ j) := by simp only [fW, mul_sum, χ_PT (Wf_GS _), WW_eq]
lemma WW_inv : Inv JS WW := fun f g => by simp only [WW_eq, sum_two 2, PT_fl (Wf_GS _), RN_fl]; scongr; simp; /-> x✝¹ : ℕ;  x✝ : x✝¹ ∈ range 2  ⊢ ((PT (Wf x✝¹) (fl (RN (2 * x✝¹)))) f) g + ((PT (Wf x✝¹) (RN (2 * x✝¹))) f) g = ((PT (Wf x✝¹) (RN (2 * x✝¹))) f) g + ((PT (Wf x✝¹) (fl (RN (2 * x✝¹)))) f) g -/ ring
lemma WW_symm (f g) : WW f g = WW g f := by simp only [WW_eq, PT_symm (Wf_GS _) _ f]

def VB (o n : ℕ) (x : Ker) (k : ℕ) : SS := lc n (x k) fun a => bb (o + a) k
lemma VB_par (o n x k) : Par JS k (VB o n x k) := .lc fun _ => bb_par _ _
section
variable {B : BF SS} (I : Inv JS B) {F : Ker} (f : ∀ i j, F i j = B (χ i) (χ j))
include I
lemma pair_eq {o n x k l v} {T : ℕ → ℝ} (p : Par JS l v) (h : ∀ a, T a = B (bb (o + a) l) v) :
    (if k % 2 = l % 2 then ∑ a ∈ range n, x k a * T a else 0) = B (VB o n x k) v := by
  split_ifs with e
  --> e : k % 2 = l % 2  ⊢ ∑ a ∈ range n, x k a * T a = (B (VB o n x k)) v
  · simp only [VB, lc_l, h, bb_of _ e]
  --> e : ¬k % 2 = l % 2  ⊢ 0 = (B (VB o n x k)) v
  · exact (I.zero (VB_par _ _ _ _) p e).symm
include f
lemma rect_eq (t a b) : 2 * (F (2 * a) (2 * b + 0) + sgn t * F (2 * a) (2 * b + 1)) = B (bb a t) (bb b t) := by
  rw [bb, I.sy_l (bb_par _ _)]; /-> ⊢ 2 * (F (2 * a) (2 * b + 0) + sgn t * F (2 * a) (2 * b + 1)) = 2 * (B (χ (2 * a))) (bb b t) -/ simp [bb_eq, f, sgn_eq]
lemma gram_eq (s : ∀ u v, B u v = B v u) {o} {T : ℕ → ℕ → ℕ → ℝ} (h : ∀ a b e, T a b e = if b ≤ a then F (2 * (o + a)) (2 * (o + b) + e) else 0)
    (t a b) : 2 * (T (max a b) (min a b) 0 + sgn t * T (max a b) (min a b) 1) = B (bb (o + a) t) (bb (o + b) t) := by
  rw [h, h, if_pos min_le_max, if_pos min_le_max, rect_eq I f]
  --> ⊢ (B (bb (o + max a b) t)) (bb (o + min a b) t) = (B (bb (o + a) t)) (bb (o + b) t)
  rcases le_total a b with e | e <;> simp [e]; /-> e : a ≤ b  ⊢ (B (bb (o + b) t)) (bb (o + a) t) = (B (bb (o + a) t)) (bb (o + b) t) -/ exact s ..
end
lemma vec_eq {B : BF SS} {o n x k a} {T : Ker} (h : ∀ t b, T t b = B (bb a t) (bb (o + b) t)) :
    ∑ b ∈ range n, x k b * T (k % 2) b = B (bb a k) (VB o n x k) := by simp only [VB, lc_r, h, bb_mod]
lemma sym_mm {A : Type*} (F : ℕ → ℕ → A) (s : ∀ a b, F a b = F b a) (a b) : F (max a b) (min a b) = F a b := by
  rcases le_total a b with e | e <;> simp [e]; /-> e : a ≤ b  ⊢ F b a = F a b -/ exact s ..
lemma tri_eq {B : BF SS} (s : ∀ u v, B u v = B v u) {v : ℕ → SS} {T : Ker} (h : ∀ i j, j ≤ i → T i j = B (v i) (v j)) (n) (x y : ℕ → ℝ) :
    ∑ i ∈ range n, x i * (∑ j ∈ range i, y j * T i j + y i * T i i / 2) + ∑ i ∈ range n, y i * (∑ j ∈ range i, x j * T i j + x i * T i i / 2) =
      B (lc n x v) (lc n y v) := by
  induction n with
  --> ⊢ ∑ i ∈ range 0, … + ∑ i ∈ range 0, … = (B (lc 0 x v)) (lc 0 y v)
  | zero => simp [lc]
  | succ n i =>
    --> i : ∑ i ∈ range n, x i * (∑ j ∈ range i, y j * T i j + y i * T i i / 2) + ∑ i ∈ range n, y i * (∑ j ∈ range i, x j * T i j + x i * T i i / 2) = (B (lc n x v)) (lc n y v)
    --> ⊢ ∑ i ∈ range (n + 1), … + ∑ i ∈ range (n + 1), … = (B (lc (n + 1) x v)) (lc (n + 1) y v)
    have e : ∀ x : ℕ → ℝ, ∑ j ∈ range n, x j * T n j = B (v n) (lc n x v) := fun x => by rw [lc_r]; /-> i : ∑ i ∈ range n, x✝ i * … + ∑ i ∈ range n, y i * (∑ j ∈ range i, x✝ j * T i j + x✝ i * T i i / 2) = (B (lc n x✝ v)) (lc n y v)  ⊢ ∑ j ∈ range n, x j * T n j = ∑ i ∈ range n, x i * (B (v n)) (v i) -/ exact sum_rc fun j k => by rw [h _ _ k.le]
    have l : ∀ x, lc (n + 1) x v = lc n x v + x n • v n := fun _ => sum_range_succ ..
    simp only [sum_range_succ, e, l, h n n le_rfl]; simp [s (lc ..) (v n)]; /-> ⊢ ∑ i ∈ range n, … + x n * ((B (v n)) (lc n y v) + y n * (B (v n)) (v n) / 2) + (∑ i ∈ range n, … + y n * ((B (v n)) (lc n x v) + x n * (B (v n)) (v n) / 2)) = (B (lc n x v)) (lc n y v) + y n * (B (v n)) (lc n x v) + x n * ((B (v n)) (lc n y v) + y n * (B (v n)) (v n)) -/ linarith
abbrev sv := VB oB nB sc

lemma lhf_low (f c) {s} (h : 0 ≤ s) : Low (fun x => c * hsf f (rn f) s (-x)) (lhf f c s) := Low.hs _ _ (rs_pos f) c h
lemma lk_low (f c) : Low (fun x => c * kf f 0 (-x)) (lk f c) := ((Low.const _).add (lhf_low f c le_rfl)).congr fun _ => (mul_add ..).symm
lemma lW_low (t c) : Low (fun x => c * Wf t 0 (-x)) (lW t c) :=
  (((lk_low 0 (c * ZZ t)).add (.sum 3 fun j => lhf_low 1 (-c * cq t j) (ct_pos t j).le)).add (.const (c * flo t))).congr fun _ => by
    --> ⊢ c * ZZ t * kf 0 0 (-x✝) + ∑ k ∈ range 3, -c * cq t k * hsf 1 (rn 1) (ct t k) (-x✝) + c * flo t = c * Wf t 0 (-x✝)
    simp only [Wf, mul_assoc, ← mul_sum]; /-> ⊢ c * (ZZ t * kf 0 0 (-x✝)) + -c * ∑ i ∈ range 3, cq t i * hsf 1 (rn 1) (ct t i) (-x✝) + c * flo t = c * (ZZ t * kf 0 0 (-x✝) - ∑ j ∈ range 3, cq t j * hsf 1 (rn 1) (ct t j + 0) (-x✝) + flo t) -/ ring
lemma lG_low (f c) : Low (fun x => c * (GM f).m x) (lG f c) :=
  ((Low.const (c * |rc f|)).add (.sum (rn f) fun k => .tm (c * Numerics.rw f k) (rs_pos f k).le)).congr fun _ => by
    --> ⊢ c * |rc f| + ∑ k ∈ range (rn f), c * rw f k * rexp (-rs f k * x✝) = c * (GM f).m x✝
    simp only [Mul'.m, GM, mul_assoc, ← mul_sum]; /-> ⊢ c * |rc f| + c * ∑ i ∈ range (rn f), rw f i * rexp (-rs f i * x✝) = c * (|rc f| + ∑ k ∈ range (rn f), rw f k * rexp (-rs f k * x✝)) -/ ring
lemma okp_of {x y} (h : 1 ≤ okp x y) : 0 < x ∧ 1 ≤ x * y := by
  unfold okp at h; split_ifs at h with e; /-> e : 0 < x;  h : 1 ≤ x * y -/ exacts [⟨e, h⟩, by linarith]

section
variable (H : Facts)
include H
lemma chk {F G L K} (h : Low F L) (k : Low G K) (c) (c9 : c < 9) (a : ∀ i < 2 * grn c + 1,
    1 ≤ okp (L (grs c (i / 2)) (grs c (i / 2 + 1)) (if i = 2 * grn c then 2 else i % 2)) (K (grs c (i / 2)) (grs c (i / 2 + 1)) (if i = 2 * grn c then 2 else i % 2)))
    {x} (x0 : 0 ≤ x) : 0 < F x ∧ 1 ≤ F x * G x := h.prod k (s := grs c) (H.aGr c c9) (fun _ => abs_nonneg _) (fun i h => okp_of (a i h)) x x0
omit H in
lemma rho_eq (x y) : rpi * (1 / √(-nd x y + dH)) = 1 / √(‖x - y‖ ^ 2 + eH ^ 2) := by
  rw [show -nd x y + dH = π * (‖x - y‖ ^ 2 + eH ^ 2) by unfold nd dH; ring, sqrt_mul pi_pos.le, rpi, ← div_div, ← mul_div_assoc,
    mul_one_div_cancel (by positivity)]
lemma chV (x y) : 1 / √(‖x - y‖ ^ 2 + eH ^ 2) ≤ kf 0 0 (nd x y) := by
  have := (chk H (((Low.const 1).add (lk_low 0 1)).add (.rt (-rpi) (d := dH) (mul_pos pi_pos (pow_pos H.peH 2)))) (.const 1) 0 (by omega) H.aCh0
    (neg_nonneg.2 (nd_le x y))).2
  --> this : 1 ≤ (1 + 1 * kf 0 0 (- -nd x y) + -rpi * (1 / √(-nd x y + dH))) * 1
  simp only [neg_neg, neg_mul, rho_eq] at this; /-> this : 1 ≤ (1 + 1 * kf 0 0 (nd x y) + -(1 / √(‖x - y‖ ^ 2 + eH ^ 2))) * 1 -/ linarith
lemma chU (x y) : 0 < kf 2 0 (nd x y) ∧ 1 / kf 2 0 (nd x y) + hsf 1 (rn 1) 0 (nd x y) - u0 ≤ 1 / √(‖x - y‖ ^ 2 + eH ^ 2) := by
  have := chk H (lk_low 2 1) (((Low.rt rpi (d := dH) (mul_pos pi_pos (pow_pos H.peH 2))).add (lhf_low 1 (-1) le_rfl)).add (.const u0)) 1 (by omega) H.aCh1
    (neg_nonneg.2 (nd_le x y))
  --> this : 0 < 1 * kf 2 0 (- -nd x y) ∧ 1 ≤ 1 * kf 2 0 (- -nd x y) * (rpi * (1 / √(-nd x y + dH)) + -1 * hsf 1 (rn 1) 0 (- -nd x y) + u0)
  simp only [neg_neg, rho_eq, one_mul] at this; /-> this : 0 < kf 2 0 (nd x y) ∧ 1 ≤ kf 2 0 (nd x y) * (1 / √(‖x - y‖ ^ 2 + eH ^ 2) + -1 * hsf 1 (rn 1) 0 (nd x y) + u0) -/ exact ⟨this.1, by linarith [(div_le_iff₀' this.1).2 this.2]⟩
lemma chW {t d} (h : t < 2) (k : d ≤ 0) : (0 < Wf t 0 d ∧ 1 ≤ Wf t 0 d * kf (3 + t) 0 d) ∧ Wf t 0 d ≤ kf (5 + t) 0 d := by
  have k := neg_nonneg.2 k
  --> k : 0 ≤ -d
  interval_cases t <;> constructor
  --> h : 0 < 2  ⊢ 0 < Wf 0 0 d ∧ 1 ≤ Wf 0 0 d * kf (3 + 0) 0 d
  · simpa using chk H (lW_low 0 1) (lk_low 3 1) 2 (by omega) H.aCh2 k
  --> h : 0 < 2  ⊢ Wf 0 0 d ≤ kf (5 + 0) 0 d
  · simpa using (chk H (((Low.const 1).add (lk_low 5 1)).add (lW_low 0 (-1))) (.const 1) 4 (by omega) H.aCh4 k).2
  --> h : 1 < 2  ⊢ 0 < Wf 1 0 d ∧ 1 ≤ Wf 1 0 d * kf (3 + 1) 0 d
  · simpa using chk H (lW_low 1 1) (lk_low 4 1) 3 (by omega) H.aCh3 k
  --> h : 1 < 2  ⊢ Wf 1 0 d ≤ kf (5 + 1) 0 d
  · simpa using (chk H (((Low.const 1).add (lk_low 6 1)).add (lW_low 1 (-1))) (.const 1) 5 (by omega) H.aCh5 k).2
lemma dual7 (f g) : 2 * ON f (toN g) ≤ K0 g g + (GM 7).N f f := (GM 7).dual (fun s h => by
  --> ⊢ 0 < (GM 7).m s ∧ 1 ≤ (GM 7).m s * (k0 * (2 * π) * s + cK)
  simpa using chk H (lG_low 7 1) ((Low.lin (mul_pos H.pk0 two_pi_pos).le).add (.const cK)) 6 (by omega) H.aCh6 h) f g
lemma dual9 (f g) : 2 * ON f (toN g) ≤ K0 g g + (GM 9).N f f := …  -- left out, as it's much like another proof
lemma G78 (f) : (GM 7).S f f ≤ (GM 8).S f f := Mul'.mono (fun s h => by
  --> ⊢ (GM 7).m s ≤ (GM 8).m s
  simpa using (chk H (((Low.const 1).add (lG_low 8 1)).add (lG_low 7 (-1))) (.const 1) 8 (by omega) H.aCh8 h).2) f
lemma K0PS : PS K0 := KKPS H.pk0.le H.pcK.le
end

def QOK (T : ℝ) (X : ℕ) (x : ℝ) : Prop := X < 1125899906842624 ∧ |(X : ℝ) - (x + 8) * 70368744177664| ≤ T
lemma fmul_ok {T X Y x y} (a : QOK T X x) (b : QOK 1 Y y) :
    |((fmul X Y : ℝ) - 844424930131968) * i42 - x * y| ≤ (60 + 9 * T) / 2 ^ 46 := by
  obtain ⟨X1, a⟩ := a; obtain ⟨Y1, b⟩ := b
  --> X1 : X < 1125899906842624;  a : |↑X - (x + 8) * 70368744177664| ≤ T;  Y1 : Y < 1125899906842624
  --> b : |↑Y - (y + 8) * 70368744177664| ≤ 1
  have e : X * Y = 2 ^ 50 * (X / 33554432 * (Y / 33554432)) + 33554432 * (X / 33554432 * (Y % 33554432) + X % 33554432 * (Y / 33554432)) +
      X % 33554432 * (Y % 33554432) := by
    conv_lhs => rw [← Nat.div_add_mod X 33554432, ← Nat.div_add_mod Y 33554432]
    --> ⊢ (33554432 * (X / 33554432) + X % 33554432) * (33554432 * (Y / 33554432) + Y % 33554432) = …
    ring
  have l : X % 33554432 * (Y % 33554432) ≤ 33554432 * 33554432 := Nat.mul_le_mul (by omega) (by omega)
  have k : 2 ^ 50 * fmul X Y + 2 ^ 49 * (X + Y) ≤ X * Y + 2 ^ 100 + 2 ^ 50 ∧ X * Y + 2 ^ 100 ≤ 2 ^ 50 * fmul X Y + 2 ^ 49 * (X + Y) + 2 ^ 51 := by
    rw [e, fmul]
    generalize X / 33554432 * (Y / 33554432) = p, X / 33554432 * (Y % 33554432) + X % 33554432 * (Y / 33554432) = q, X % 33554432 * (Y % 33554432) = r at l ⊢
    --> p q r : ℕ;  l : r ≤ 33554432 * 33554432
    --> ⊢ 2 ^ 50 * (p + q / 33554432 + 1125899906842624 - (X + Y) / 2) + 2 ^ 49 * (X + Y) ≤ 2 ^ 50 * p + 33554432 * q + r + 2 ^ 100 + 2 ^ 50 ∧ 2 ^ 50 * p + 33554432 * q + r + 2 ^ 100 ≤ 2 ^ 50 * (p + q / 33554432 + 1125899906842624 - (X + Y) / 2) + 2 ^ 49 * (X + Y) + 2 ^ 51
    clear e; omega
  have k1 := (Nat.cast_le (α := ℝ)).2 k.1; have k2 := (Nat.cast_le (α := ℝ)).2 k.2
  --> k1 : ↑(2 ^ 50 * fmul X Y + 2 ^ 49 * (X + Y)) ≤ ↑(X * Y + 2 ^ 100 + 2 ^ 50)
  --> k2 : ↑(X * Y + 2 ^ 100) ≤ ↑(2 ^ 50 * fmul X Y + 2 ^ 49 * (X + Y) + 2 ^ 51)
  have c : ∀ X : ℕ, X < 1125899906842624 → |(X : ℝ) - 2 ^ 49| ≤ 2 ^ 49 := fun X h => by
    --> X1 : X✝ < 1125899906842624;  a : |↑X✝ - (x + 8) * 70368744177664| ≤ T
    --> e : X✝ * Y = 2 ^ 50 * (X✝ / 33554432 * (Y / 33554432)) + 33554432 * (X✝ / 33554432 * (Y % 33554432) + X✝ % 33554432 * (Y / 33554432)) + X✝ % 33554432 * (Y % 33554432)
    --> l : X✝ % 33554432 * (Y % 33554432) ≤ 33554432 * 33554432
    --> k : 2 ^ 50 * fmul X✝ Y + 2 ^ 49 * (X✝ + Y) ≤ X✝ * Y + 2 ^ 100 + 2 ^ 50 ∧ X✝ * Y + 2 ^ 100 ≤ 2 ^ 50 * fmul X✝ Y + 2 ^ 49 * (X✝ + Y) + 2 ^ 51
    --> k1 : ↑(2 ^ 50 * fmul X✝ Y + 2 ^ 49 * (X✝ + Y)) ≤ ↑(X✝ * Y + 2 ^ 100 + 2 ^ 50)
    --> k2 : ↑(X✝ * Y + 2 ^ 100) ≤ ↑(2 ^ 50 * fmul X✝ Y + 2 ^ 49 * (X✝ + Y) + 2 ^ 51)
    --> h : X < 1125899906842624  ⊢ |↑X - 2 ^ 49| ≤ 2 ^ 49
    have : (X : ℝ) < 1125899906842624 := mod_cast h
    rw [abs_le]; /-> ⊢ -2 ^ 49 ≤ ↑X - 2 ^ 49 ∧ ↑X - 2 ^ 49 ≤ 2 ^ 49 -/ constructor <;> linarith [X.cast_nonneg (α := ℝ)]
  have m : ∀ {u v p q : ℝ}, |u| ≤ p → |v| ≤ q → -(p * q) ≤ u * v ∧ u * v ≤ p * q := fun a b =>
    abs_le.1 ((abs_mul _ _).trans_le (mul_le_mul a b (abs_nonneg _) ((abs_nonneg _).trans a)))
  obtain ⟨_, _⟩ := m a b; obtain ⟨_, _⟩ := m a (c Y Y1); obtain ⟨_, _⟩ := m (c X X1) b
  --> left✝² : -(T * 1) ≤ (↑X - (x + 8) * 70368744177664) * (↑Y - (y + 8) * 70368744177664)
  --> right✝² : (↑X - (x + 8) * 70368744177664) * (↑Y - (y + 8) * 70368744177664) ≤ T * 1
  --> left✝¹ : -(T * 2 ^ 49) ≤ (↑X - (x + 8) * 70368744177664) * (↑Y - 2 ^ 49)
  --> right✝¹ : (↑X - (x + 8) * 70368744177664) * (↑Y - 2 ^ 49) ≤ T * 2 ^ 49
  --> left✝ : -(2 ^ 49 * 1) ≤ (↑X - 2 ^ 49) * (↑Y - (y + 8) * 70368744177664)
  --> right✝ : (↑X - 2 ^ 49) * (↑Y - (y + 8) * 70368744177664) ≤ 2 ^ 49 * 1
  have := (abs_nonneg _).trans a
  --> this : 0 ≤ T
  push_cast at k1 k2; clear e l k c m a b X1 Y1; rw [i42, abs_le]; constructor <;> linarith
lemma fd_ok' {T ε : ℝ} {n} {X Y : ℕ → ℕ} {x y : ℕ → ℝ} (e : (60 + 9 * T) / 2 ^ 46 ≤ ε) (a : ∀ j < n, QOK T (X j) (x j)) (b : ∀ j < n, QOK 1 (Y j) (y j)) :
    |fdv (∑ j ∈ range n, fmul (X j) (Y j)) n - ∑ j ∈ range n, x j * y j| ≤ n * ε := by
  have := (abs_sum_le_sum_abs _ _).trans (sum_rle fun j h => (fmul_ok (a j h) (b j h)).trans e)
  --> this : |∑ i ∈ range n, ((↑(fmul (X i) (Y i)) - 844424930131968) * i42 - x i * y i)| ≤ ∑ i ∈ range n, ε
  simpa [fdv, ← sum_mul] using this
lemma fd_ok {n} {X Y : ℕ → ℕ} {x y : ℕ → ℝ} (a : ∀ j < n, X j < 1125899906842624 ∧ |(X j : ℝ) - (x j + 8) * 70368744177664| ≤ 1)
    (b : ∀ j < n, Y j < 1125899906842624 ∧ |(Y j : ℝ) - (y j + 8) * 70368744177664| ≤ 1) :
    |fdv (∑ j ∈ range n, fmul (X j) (Y j)) n - ∑ j ∈ range n, x j * y j| ≤ n * 0.000000000001 := fd_ok' (T := 1) (by norm_num) a b

lemma usum_eq (x y) : usum x y = (x : ℝ) - y := by
  unfold usum; split_ifs with h <;> rw [Nat.cast_sub (by omega)]; /-> h : ¬y ≤ x  ⊢ -(↑y - ↑x) = ↑x - ↑y -/ ring
lemma d3_eq (x y) : (d3 x y : ℝ) = ∑ k ∈ range 3, ((u3 x k : ℝ) - 1048576) * (u3 y k - 1048576) + 3298534883328 := by
  have l : ∀ x k, u3 x k < 2097152 := fun _ _ => Nat.mod_lt _ (by norm_num)
  have p : ∀ k, 1048576 * (u3 x k + u3 y k) ≤ u3 x k * u3 y k + 2199023255552 := fun k => by nlinarith [l x k, l y k]
  change ((u3 x 0 * u3 y 0 + u3 x 1 * u3 y 1 + u3 x 2 * u3 y 2 + 6597069766656 - 1048576 * (u3 x 0 + u3 x 1 + u3 x 2 + u3 y 0 + u3 y 1 + u3 y 2) : ℕ) : ℝ) = _
  --> ⊢ ↑(u3 x 0 * u3 y 0 + u3 x 1 * u3 y 1 + u3 x 2 * u3 y 2 + 6597069766656 - 1048576 * (u3 x 0 + u3 x 1 + u3 x 2 + u3 y 0 + u3 y 1 + u3 y 2)) = …
  rw [Nat.cast_sub (by linarith [p 0, p 1, p 2])]; simp [sum_range_succ]; /-> ⊢ ↑(u3 x 0) * ↑(u3 y 0) + ↑(u3 x 1) * ↑(u3 y 1) + ↑(u3 x 2) * ↑(u3 y 2) + 6597069766656 - 1048576 * (↑(u3 x 0) + ↑(u3 x 1) + ↑(u3 x 2) + ↑(u3 y 0) + ↑(u3 y 1) + ↑(u3 y 2)) = (↑(u3 x 0) - 1048576) * (↑(u3 y 0) - 1048576) + (↑(u3 x 1) - 1048576) * (↑(u3 y 1) - 1048576) + (↑(u3 x 2) - 1048576) * (↑(u3 y 2) - 1048576) + 3298534883328 -/ ring
lemma fam_eq (W : ℕ → ℕ → ℕ) (n a b) : ((∑ z ∈ range n, d3 (W a z) (W b z) : ℕ) : ℝ) - (n * 3298534883328 : ℕ) =
    ∑ k ∈ range (3 * n), ((u3 (W a (k / 3)) (k % 3) : ℝ) - 1048576) * (u3 (W b (k / 3)) (k % 3) - 1048576) := by
  simp only [sum_blk, Nat.cast_sum, d3_eq, sum_add_distrib, sum_const, card_range, nsmul_eq_mul, Nat.cast_mul, Nat.cast_ofNat, add_sub_cancel_right]
  --> ⊢ ∑ x ∈ range n, ∑ k ∈ range 3, (↑(u3 (W a x) k) - 1048576) * (↑(u3 (W b x) k) - 1048576) = ∑ a_1 ∈ range n, ∑ e ∈ range 3, (↑(u3 (W a ((3 * a_1 + e) / 3)) ((3 * a_1 + e) % 3)) - 1048576) * (↑(u3 (W b ((3 * a_1 + e) / 3)) ((3 * a_1 + e) % 3)) - 1048576)
  exact sum_rc fun z _ => sum_rc fun k h => by rw [show (3 * z + k) / 3 = z by omega, show (3 * z + k) % 3 = k by omega]
lemma usum_sum (n o) (f : ℕ → ℕ) : usum (∑ u ∈ range n, f u) (n * o) = ∑ u ∈ range n, ((f u : ℝ) - o) := by simp [usum_eq]
lemma par_gram (n a b) (A B : ℕ → ℝ) : ∑ k ∈ range (2 * n), (if a % 2 = k % 2 then A (k / 2) else 0) * (if b % 2 = k % 2 then B (k / 2) else 0) =
    if (a + b) % 2 = 0 then ∑ k ∈ range n, A k * B k else 0 := by
  rw [sum_par n a _ fun i h => by simp [h.symm]]; simp only [md2, dv2', if_true]
  --> ⊢ (∑ x ∈ range n, A x * if b % 2 = a % 2 then B x else 0) = …
  split_ifs <;> first | omega | simp
def Mk (F : Ker) : Prop := ∀ m k, ¬m % 2 = k % 2 → F m k = 0
lemma Mk.half {A} (a : Mk A) (n m) (B : ℕ → ℝ) : ∑ z ∈ range n, A m (2 * z + m % 2) * B (2 * z + m % 2) = ∑ k ∈ range (2 * n), A m k * B k :=
  (sum_par n m (fun k => A m k * B k) fun i h => by simp [a m i h.symm]).symm
lemma Mk.dot {A B} (a : Mk A) (b : Mk B) (n m p) : (if m % 2 = p % 2 then ∑ z ∈ range n, A m (2 * z + m % 2) * B p (2 * z + p % 2) else 0) =
    ∑ k ∈ range (2 * n), A m k * B p k := by
  rw [← a.half]; split_ifs with h; /-> h : m % 2 = p % 2  ⊢ … = ∑ z ∈ range n, A m (2 * z + m % 2) * B p (2 * z + m % 2) -/ · rw [h]
  --> h : ¬m % 2 = p % 2  ⊢ 0 = ∑ z ∈ range n, A m (2 * z + m % 2) * B p (2 * z + m % 2)
  exact (sum_eq_zero fun z _ => by rw [b p _ (by omega), mul_zero]).symm
lemma sum_cut {n m} {f : ℕ → ℝ} (h : n ≤ m) (z : ∀ u < m, ¬u < n → f u = 0) : ∑ u ∈ range n, f u = ∑ u ∈ range m, f u :=
  sum_subset (range_mono h) (by simpa only [mem_range] using z)

end HP
end

noncomputable section
open MeasureTheory Finset Real
namespace HP
open Numerics hiding L1 psd erf
open scoped TensorProduct
def BB' (c : ℕ) : Bx := ⟨blo c, bhi c⟩
lemma int_ind2 (a b c d) : ∫ x, ind a b x * ind c d x = max (min b d - max a c) 0 := by
  rw [← Real.volume_real_Ioc, ← integral_indicator_one measurableSet_Ioc]; congr with x
  --> x : ℝ  ⊢ ind a b x * ind c d x = (Set.Ioc (max a c) (min b d)).indicator 1 x
  simp [ind, Set.indicator]; /-> ⊢ (if c < x ∧ x ≤ d then if a < x ∧ x ≤ b then 1 else 0 else 0) = if (a < x ∧ c < x) ∧ x ≤ b ∧ x ≤ d then 1 else 0 -/ grind
lemma box_ov (e a b) : ON (JE e (BB' a).N) (BB' b).N = bov e a b := by
  have : ∀ x, (JE e (BB' a).N).1 x * (BB' b).N.1 x = ∏ k : Fin 3, ind (blo a k) (bhi a k) (ms e k * x k) * ind (blo b k) (bhi b k) (x k) := fun x => by
    --> x : Space
    --> ⊢ ↑(JE e (BB' a).N) x * ↑(BB' b).N x = ∏ k, ind (blo a ↑k) (bhi a ↑k) (ms e ↑k * x.ofLp k) * ind (blo b ↑k) (bhi b ↑k) (x.ofLp k)
    rw [prod_mul_distrib]; congr 1
    --> ⊢ ↑(JE e (BB' a).N) x = ∏ x_1, ind (blo a ↑x_1) (bhi a ↑x_1) (ms e ↑x_1 * x.ofLp x_1)
    by_cases h : e = 1 <;> simp [JE, h, JN_eq, Bx.N, Bx.f, ms, BB', Fin.prod_univ_three, fl]
  simp only [ON_eq, this, bov, prod_range]
  --> ⊢ ∫ (x : Space), ∏ x_1, ind (blo a ↑x_1) (bhi a ↑x_1) (ms e ↑x_1 * x.ofLp x_1) * ind (blo b ↑x_1) (bhi b ↑x_1) (x.ofLp x_1) = ∏ i, max (min (if e = 1 ∧ ↑i < 2 then -blo a ↑i else bhi a ↑i) (bhi b ↑i) - max (if e = 1 ∧ ↑i < 2 then -bhi a ↑i else blo a ↑i) (blo b ↑i)) 0
  rw [← (PiLp.volume_preserving_toLp (Fin 3)).integral_comp (MeasurableEquiv.toLp 2 _).measurableEmbedding]
  --> ⊢ ∫ (x : Fin 3 → ℝ), ∏ x_1, ind (blo a ↑x_1) (bhi a ↑x_1) (ms e ↑x_1 * (WithLp.toLp 2 x).ofLp x_1) * ind (blo b ↑x_1) (bhi b ↑x_1) ((WithLp.toLp 2 x).ofLp x_1) ∂volume = …
  refine (integral_fintype_prod_volume_eq_prod fun (k : Fin 3) x => ind (blo a k) (bhi a k) (ms e k * x) * ind (blo b k) (bhi b k) x).trans
    (prod_congr rfl fun k _ => ?_)
  --> k : Fin 3;  x✝ : k ∈ univ
  --> ⊢ ∫ (x : ℝ), ind (blo a ↑k) (bhi a ↑k) (ms e ↑k * x) * ind (blo b ↑k) (bhi b ↑k) x = max (min (if e = 1 ∧ ↑k < 2 then -blo a ↑k else bhi a ↑k) (bhi b ↑k) - max (if e = 1 ∧ ↑k < 2 then -bhi a ↑k else blo a ↑k) (blo b ↑k)) 0
  rw [← int_ind2, ms]; split_ifs
  --> h✝ : e = 1 ∧ ↑k < 2
  --> ⊢ ∫ (x : ℝ), ind (blo a ↑k) (bhi a ↑k) (-1 * x) * ind (blo b ↑k) (bhi b ↑k) x = ∫ (x : ℝ), ind (-bhi a ↑k) (-blo a ↑k) x * ind (blo b ↑k) (bhi b ↑k) x
  · refine integral_congr_ae ?_
    --> ⊢ (fun x => …) =ᵐ[volume] fun x => …
    filter_upwards [Measure.ae_ne volume (-blo a k), Measure.ae_ne volume (-bhi a k)] with x p q
    --> x : ℝ;  p : x ≠ -blo a ↑k;  q : x ≠ -bhi a ↑k
    --> ⊢ ind (blo a ↑k) (bhi a ↑k) (-1 * x) * ind (blo b ↑k) (bhi b ↑k) x = ind (-bhi a ↑k) (-blo a ↑k) x * ind (blo b ↑k) (bhi b ↑k) x
    congr 1; simp only [ind]; /-> ⊢ (if blo a ↑k < -1 * x ∧ -1 * x ≤ bhi a ↑k then 1 else 0) = if -bhi a ↑k < x ∧ x ≤ -blo a ↑k then 1 else 0 -/ grind
  --> h✝ : ¬(e = 1 ∧ ↑k < 2)
  --> ⊢ ∫ (x : ℝ), ind (blo a ↑k) (bhi a ↑k) (1 * x) * ind (blo b ↑k) (bhi b ↑k) x = ∫ (x : ℝ), ind (blo a ↑k) (bhi a ↑k) x * ind (blo b ↑k) (bhi b ↑k) x
  · simp
def cell (c t : ℕ) : NS := bn c • sy JN t (BB' c).N
def fv (t k : ℕ) : SS := lc (2 * nB) (fc t k) fun i => χ (2 * oB + i)
lemma AKg_eq (k l) : AKg k l = K0 (sv k) (sv l) := pair_eq (KK_inv _ _) (VB_par _ _ _ _) fun a => vec_eq (T := (AKp · a)) fun t b =>
  gram_eq (KK_inv _ _) χ_K (fun f g => by simp only [KK_eq, TTPS.symm f, ovPS.symm f]) (T := AKl) (fun _ _ _ => rfl) t a b

section
variable (H : Facts)
include H
lemma sv_le (x) : K0 (lc nR x sv) (lc nR x sv) ≤ ∑ i ∈ range nR, x i * x i := by
  simpa only [qf_sub, qf_one, AKg_eq, qf_B, sub_nonneg] using psd_qf H.aK x

lemma cover (x) : ∑ c ∈ range nC, (BB' c).f x = (BB' nC).f x := by
  set F : ℕ × ℕ × ℕ → ℝ := fun k => (if bp 0 k.1 < x 0 then 1 else 0) * (if bp 1 k.2.1 < x 1 then 1 else 0) * if bp 2 k.2.2 < x 2 then 1 else 0 with hF
  have z : ∑ i ∈ range (8 * (nC + 1)), sg (cs i) * F (ck i 0, ck i 1, ck i 2) = 0 := by
    rw [← sum_image' (g := fun i => (ck i 0, ck i 1, ck i 2)) (f := fun _ => 0) _ fun i hi => ?_, sum_const_zero]
    --> i : ℕ;  hi : i ∈ range (8 * (nC + 1))
    --> ⊢ 0 = ∑ j ∈ range (8 * (nC + 1)) with (ck j 0, ck j 1, ck j 2) = (ck i 0, ck i 1, ck i 2), sg (cs j) * F (ck j 0, ck j 1, ck j 2)
    have := congrArg (fun n : ℕ => n * F (ck i 0, ck i 1, ck i 2)) (H.aCnt i (mem_range.1 hi))
    --> this : ↑(cnt i 0) * F (ck i 0, ck i 1, ck i 2) = ↑(cnt i 1) * F (ck i 0, ck i 1, ck i 2)
    rw [← sub_eq_zero.2 this]; simp only [cnt, Nat.cast_sum, sum_mul, ← sum_sub_distrib, sum_filter, Prod.mk.injEq, sg]
    clear_value F; refine sum_rc fun j _ => ?_
    --> j : ℕ;  x✝ : j < 8 * (nC + 1)
    --> ⊢ ↑(if ck j 0 = ck i 0 ∧ ck j 1 = ck i 1 ∧ ck j 2 = ck i 2 ∧ cs j % 2 = 0 then 1 else 0) * F (ck i 0, ck i 1, ck i 2) - ↑(if ck j 0 = ck i 0 ∧ ck j 1 = ck i 1 ∧ ck j 2 = ck i 2 ∧ cs j % 2 = 1 then 1 else 0) * F (ck i 0, ck i 1, ck i 2) = if ck j 0 = ck i 0 ∧ ck j 1 = ck i 1 ∧ ck j 2 = ck i 2 then (if cs j % 2 = 0 then 1 else -1) * F (ck j 0, ck j 1, ck j 2) else 0
    by_cases e : ck j 0 = ck i 0 ∧ ck j 1 = ck i 1 ∧ ck j 2 = ck i 2
    --> e : ck j 0 = ck i 0 ∧ ck j 1 = ck i 1 ∧ ck j 2 = ck i 2
    · rcases Nat.mod_two_eq_zero_or_one (cs j) with k | k <;> simp [e, k]
    --> e : ¬(ck j 0 = ck i 0 ∧ ck j 1 = ck i 1 ∧ ck j 2 = ck i 2)
    · rw [if_neg (by tauto), if_neg (by tauto), if_neg e]; /-> ⊢ ↑0 * F (ck i 0, ck i 1, ck i 2) - ↑0 * F (ck i 0, ck i 1, ck i 2) = 0 -/ simp
  rw [sum_blk, sum_rc (g := fun c => sg (if c = nC then 1 else 0) * (BB' c).f x) fun c hc => ?_, sum_range_succ,
    sum_rc (g := fun c => (BB' c).f x) fun c hc => by simp [hc.ne]] at z
  --> z : ∑ i ∈ range nC, (BB' i).f x + sg (if nC = nC then 1 else 0) * (BB' nC).f x = 0
  · simp at z; /-> z : ∑ i ∈ range nC, (BB' i).f x + -(BB' nC).f x = 0 -/ linarith
  --> z : ∑ a ∈ range (nC + 1), ∑ e ∈ range 8, sg (cs (8 * a + e)) * F (ck (8 * a + e) 0, ck (8 * a + e) 1, ck (8 * a + e) 2) = 0
  --> c : ℕ;  hc : c < nC + 1
  --> ⊢ ∑ e ∈ range 8, sg (cs (8 * c + e)) * F (ck (8 * c + e) 0, ck (8 * c + e) 1, ck (8 * c + e) 2) = sg (if c = nC then 1 else 0) * (BB' c).f x
  have i : ∀ d < 3, ∀ y, ind (blo c d) (bhi c d) y = (if blo c d < y then 1 else 0) - if bhi c d < y then 1 else 0 := fun d h y => by
    --> d : ℕ;  h : d < 3;  y : ℝ
    --> ⊢ ind (blo c d) (bhi c d) y = (if blo c d < y then 1 else 0) - if bhi c d < y then 1 else 0
    have := H.aOk c hc d h; unfold ind; /-> this : blo c d < bhi c d  ⊢ (if blo c d < y ∧ y ≤ bhi c d then 1 else 0) = (if blo c d < y then 1 else 0) - if bhi c d < y then 1 else 0 -/ grind
  rw [sum_rc (g := fun e => sg (e + e / 2 + e / 4) * sg (if c = nC then 1 else 0) * F (bx c 0 (e / 2 ^ 0 % 2), bx c 1 (e / 2 ^ 1 % 2), bx c 2 (e / 2 ^ 2 % 2)))
    fun e h => by simp only [cs, ck, show (8 * c + e) / 8 = c by omega, show (8 * c + e) % 8 = e by omega, ← sg_add]]
  --> ⊢ ∑ i ∈ range 8, sg (i + i / 2 + i / 4) * sg (if c = nC then 1 else 0) * F (bx c 0 (i / 2 ^ 0 % 2), bx c 1 (i / 2 ^ 1 % 2), bx c 2 (i / 2 ^ 2 % 2)) = …
  rw [show (BB' c).f x = ind (blo c 0) (bhi c 0) (x 0) * ind (blo c 1) (bhi c 1) (x 1) * ind (blo c 2) (bhi c 2) (x 2) from Fin.prod_univ_three _,
    i 0 (by omega), i 1 (by omega), i 2 (by omega)]
  --> ⊢ … = sg (if c = nC then 1 else 0) * (((if blo c 0 < x.ofLp 0 then 1 else 0) - if bhi c 0 < x.ofLp 0 then 1 else 0) * ((if blo c 1 < x.ofLp 1 then 1 else 0) - if bhi c 1 < x.ofLp 1 then 1 else 0) * ((if blo c 2 < x.ofLp 2 then 1 else 0) - if bhi c 2 < x.ofLp 2 then 1 else 0))
  generalize sg (if c = nC then 1 else 0) = s
  --> s : ℝ  ⊢ ∑ i ∈ range 8, sg (i + i / 2 + i / 4) * s * … = s * …
  unfold blo bhi
  --> ⊢ … = s * (((if bp 0 (bx c 0 0) < x.ofLp 0 then 1 else 0) - if bp 0 (bx c 0 1) < x.ofLp 0 then 1 else 0) * ((if bp 1 (bx c 1 0) < x.ofLp 1 then 1 else 0) - if bp 1 (bx c 1 1) < x.ofLp 1 then 1 else 0) * ((if bp 2 (bx c 2 0) < x.ofLp 2 then 1 else 0) - if bp 2 (bx c 2 1) < x.ofLp 2 then 1 else 0))
  simp only [sum_range_succ, sum_range_zero, Nat.reducePow, Nat.reduceDiv, Nat.reduceMod]
  simp only [hF, sg, Nat.reducePow, Nat.reduceDiv, Nat.reduceMod, Nat.reduceAdd, if_true, one_ne_zero, if_false]; ring

lemma boxes {ξ} (o : ∀ j < nR, K0 (sv j) ξ = 0) : (1 + dlt) * WW ξ ξ - c1 * ov ξ ξ ≤ (kc + lamc) * K0 ξ ξ := by
  have ok : ∀ c < nC, (BB' c).ok := fun c h => H.aOk c (by omega)
  have mono : ∀ x (d : ℕ → ℝ), (∀ a < 4, nd x (RN a) ≤ d a) →
      (1 + dlt) * ∑ a ∈ range 4, Wf (a / 2) 0 (nd x (RN a)) ≤ (1 + dlt) * ∑ a ∈ range 4, kf (5 + a / 2) 0 (d a) := fun x d h =>
    mul_le_mul_of_nonneg_left (sum_rle fun a ha => (chW H (by omega) (nd_le _ _)).2.trans (add_le_add le_rfl (sum_rle fun k hk =>
      mul_le_mul_of_nonneg_left (by
        --> x : Space;  d : ℕ → ℝ;  h : ∀ a < 4, nd x (RN a) ≤ d a;  a : ℕ;  ha : a < 4;  k : ℕ
        --> hk : k < rn (5 + a / 2)
        --> ⊢ hkf (rs (5 + a / 2) k + 0) (nd x (RN a)) ≤ hkf (rs (5 + a / 2) k + 0) (d a)
        have := rs_pos (5 + a / 2) k; have := h a ha; simp only [hkf]; gcongr) (H.aWb _ (by omega) k hk)))) (by linarith [H.pdlt])
  have bd := fun a => ((Wf_GS (a / 2)).cmul (1 + dlt)).bdd le_rfl (RN a)
  --> bd : ∀ (a : ℕ), Bdd fun x => (1 + dlt) * Wf (a / 2) 0 (nd x (RN a))
  have f0 : ∀ c x, 0 ≤ (BB' c).f x := fun c x => by rw [Bx.f_eq]; /-> c : ℕ;  x : Space  ⊢ 0 ≤ if (BB' c).mem x then 1 else 0 -/ positivity
  have hm : ∀ x : Space, (BB' nC).mem x ↔ (-Lb < x 0 ∧ x 0 ≤ Lb) ∧ (0 < x 1 ∧ x 1 ≤ Lb) ∧ -Lb < x 2 ∧ x 2 ≤ Lb := fun x => by
    --> x : Space
    --> ⊢ (BB' nC).mem x ↔ (-Lb < x.ofLp 0 ∧ x.ofLp 0 ≤ Lb) ∧ (0 < x.ofLp 1 ∧ x.ofLp 1 ≤ Lb) ∧ -Lb < x.ofLp 2 ∧ x.ofLp 2 ≤ Lb
    simp [Bx.mem, BB', Fin.forall_fin_succ, H.aH]
  set W := fun x => (1 + dlt) * ∑ a ∈ range 4, Wf (a / 2) 0 (nd x (RN a)) - c1 with hW
  have Wfl : ∀ x, W (fl x) = W x := fun x => by
    --> x : Space  ⊢ W (fl x) = W x
    simp only [hW, sum_two 2, nd_fl, RN_fl]; congr 2; scongr; simp; /-> x✝¹ : ℕ;  x✝ : x✝¹ ∈ range 2  ⊢ Wf x✝¹ 0 (nd x (fl (RN (2 * x✝¹)))) + Wf x✝¹ 0 (nd x (RN (2 * x✝¹))) = Wf x✝¹ 0 (nd x (RN (2 * x✝¹))) + Wf x✝¹ 0 (nd x (fl (RN (2 * x✝¹)))) -/ ring
  have pos : ∀ x, 0 ≤ ∑ c ∈ range nC, bw c * (BB' c).f x := fun x => sum_nonneg fun c h => mul_nonneg (H.aL c (mem_range.1 h)).2.1 (f0 _ _)
  have ins : ∀ x, (BB' nC).mem x → W x ≤ kc * cK + ∑ c ∈ range nC, bw c * (BB' c).f x := fun x m => by
    --> x : Space;  m : (BB' nC).mem x  ⊢ W x ≤ kc * cK + ∑ c ∈ range nC, bw c * (BB' c).f x
    have := sum_rle (n := nC) fun c h => show (W x - kc * cK) * (BB' c).f x ≤ bw c * (BB' c).f x by
      rw [Bx.f_eq]; split_ifs with m
      swap; /-> m : ¬(BB' c).mem x  ⊢ (W x - kc * cK) * 0 ≤ bw c * 0 -/ · simp
      --> m : (BB' c).mem x  ⊢ (W x - kc * cK) * 1 ≤ bw c * 1
      have k : ∀ (d : Fin 3) R, max (max (blo c d - R) (R - bhi c d)) 0 * max (max (blo c d - R) (R - bhi c d)) 0 ≤ (x d - R) ^ 2 := fun d R => by
        --> d : Fin 3;  R : ℝ
        --> ⊢ max (max (blo c ↑d - R) (R - bhi c ↑d)) 0 * max (max (blo c ↑d - R) (R - bhi c ↑d)) 0 ≤ (x.ofLp d - R) ^ 2
        have : blo c d < x d ∧ x d ≤ bhi c d := m d
        rw [← sq_abs, _root_.sq]; /-> ⊢ … ≤ |x.ofLp d - R| * |x.ofLp d - R| -/ exact mul_self_le_mul_self (le_max_right _ _) (by grind)
      have := (sub_le_sub_right (mono x _ fun a _ => by
        --> a : ℕ;  x✝ : a < 4
        --> ⊢ nd x (RN a) ≤ ndf (max (max (blo c 0 - nx a 0) (nx a 0 - bhi c 0)) 0) (max (max (blo c 1 - nx a 1) (nx a 1 - bhi c 1)) 0) (max (max (blo c 2 - nx a 2) (nx a 2 - bhi c 2)) 0)
        rw [nd_eq]; exact mul_le_mul_of_nonpos_left (add_le_add (add_le_add (k 0 _) (k 1 _)) (k 2 _)) (neg_nonpos.2 pi_pos.le)) c1).trans (H.aUb c h)
      --> this : (1 + dlt) * ∑ a ∈ range 4, Wf (a / 2) 0 (nd x (RN a)) - c1 ≤ kc * cK + bw c
      simp only [hW]; /-> ⊢ ((1 + dlt) * ∑ a ∈ range 4, Wf (a / 2) 0 (nd x (RN a)) - c1 - kc * cK) * 1 ≤ bw c * 1 -/ linarith
    --> this : ∑ i ∈ range nC, (W x - kc * cK) * (BB' i).f x ≤ ∑ i ∈ range nC, bw i * (BB' i).f x
    rw [← mul_sum, cover H, Bx.f_eq, if_pos m] at this; /-> this : (W x - kc * cK) * 1 ≤ ∑ i ∈ range nC, bw i * (BB' i).f x -/ linarith
  have b := box_bound (n := nC) (B := BB') (w := bw) (L := bL) (W := W) (c := kc * cK) (mul_pos H.pkc H.pk0).le
    (by simpa [hW, sum_range_succ, mul_add, sub_eq_add_neg] using ((((bd 0).add (bd 1)).add (bd 2)).add (bd 3)).add ((GS.const (-c1)).bdd le_rfl 0))
    (fun c h => ⟨ok c h, H.aL c h⟩) (fun x => by
      --> x : Space  ⊢ ∑ i ∈ range nC, ((BB' i).f x + (BB' i).f (fl x)) ≤ 1
      simp only [sum_add_distrib, cover H]; rw [Bx.f_eq, Bx.f_eq]; split_ifs with p q <;> try simp
      --> p : (BB' nC).mem x;  q : (BB' nC).mem (fl x)  ⊢ 1 ≤ 0
      have := ((hm _).1 q).2.1.1; simp [fl] at this; linarith [((hm _).1 p).2.1.1]) (by
      --> ⊢ ∀ᵐ (x : Space), W x ≤ kc * cK + ∑ i ∈ range nC, bw i * ((BB' i).f x + (BB' i).f (fl x))
      filter_upwards [(ae_comp_linearMap_mem_iff (EuclideanSpace.projₗ (1 : Fin 3) : Space →ₗ[ℝ] ℝ) volume volume (fun y => ⟨pt 0 y 0, rfl⟩)
        (s := {0}ᶜ) (by simp)).2 (by simp [ae_iff])] with x (h : x 1 ≠ 0)
      --> x : Space;  h : x.ofLp 1 ≠ 0
      simp only [mul_add (bw _), sum_add_distrib]
      --> ⊢ W x ≤ kc * cK + (∑ x_1 ∈ range nC, bw x_1 * (BB' x_1).f x + ∑ x_1 ∈ range nC, bw x_1 * (BB' x_1).f (fl x))
      by_cases p : (BB' nC).mem x; /-> p : (BB' nC).mem x -/ · linarith [ins x p, pos (fl x)]
      --> p : ¬(BB' nC).mem x
      by_cases q : (BB' nC).mem (fl x); /-> q : (BB' nC).mem (fl x) -/ · linarith [ins _ q, pos x, Wfl x]
      --> q : ¬(BB' nC).mem (fl x)
      obtain ⟨d, l⟩ : ∃ d, Lb ≤ |x d| := by
        by_contra! k; obtain ⟨_, _⟩ := abs_lt.1 (k 0); obtain ⟨_, _⟩ := abs_lt.1 (k 1); obtain ⟨_, _⟩ := abs_lt.1 (k 2)
        --> k : ∀ (d : Fin 3), |x.ofLp d| < Lb;  left✝² : -Lb < x.ofLp 0;  right✝² : x.ofLp 0 < Lb
        --> left✝¹ : -Lb < x.ofLp 1;  right✝¹ : x.ofLp 1 < Lb;  left✝ : -Lb < x.ofLp 2;  right✝ : x.ofLp 2 < Lb
        --> ⊢ False
        rcases h.lt_or_gt with h | h
        --> h : x.ofLp 1 < 0
        · refine q ((hm _).2 ⟨⟨?_, ?_⟩, ⟨?_, ?_⟩, ?_, ?_⟩) <;> simp [fl] <;> linarith
        --> h : 0 < x.ofLp 1
        · refine p ((hm _).2 ⟨⟨?_, ?_⟩, ⟨?_, ?_⟩, ?_, ?_⟩) <;> linarith
      have := (sub_le_sub_right (mono x _ fun a ha => mul_le_mul_of_nonpos_left (pow_le_pow_left₀ (sub_nonneg.2 H.aOut.1) (by
        --> a : ℕ;  ha : a < 4  ⊢ Lb - 2 ≤ ‖x - RN a‖
        have r : |RN a d| ≤ 2 := by interval_cases a <;> fin_cases d <;> simp [RN, pt, nx, sgn, abs_le] <;> norm_num
        have : |x d - RN a d| ≤ _ := PiLp.norm_apply_le (x - RN a) d
        --> this : |x.ofLp d - (RN a).ofLp d| ≤ ‖x - RN a‖
        linarith [abs_sub_abs_le_abs_sub (x d) (RN a d)]) 2) (neg_nonpos.2 pi_pos.le)) c1).trans H.aOut.2
      --> this : (1 + dlt) * ∑ a ∈ range 4, Wf (a / 2) 0 (nd x (RN a)) - c1 ≤ kc * cK
      simp only [hW]; linarith [pos x, pos (fl x)]) ξ
  --> b : ∫ (x : Space), W x * (ξ x * ξ x) ≤ kc * k0 * (TT ξ) ξ + kc * cK * (ov ξ) ξ + ∑ i ∈ range nC, bw i / (BB' i).vol * ((ON (BB' i).N) (toN ξ) ^ 2 + (ON (JN (BB' i).N)) (toN ξ) ^ 2)
  have i := fun a (_ : a ∈ range 4) => ((Wf_GS (a / 2)).bdd le_rfl (RN a)).imul (ξ.imul ξ)
  --> i : ∀ a ∈ range 4, Integrable (fun x => Wf (a / 2) 0 (nd x (RN a)) * (ξ x * ξ x)) volume
  simp only [hW, sub_mul, mul_assoc (1 + dlt), sum_mul] at b
  --> b : ∫ (x : Space), (1 + dlt) * ∑ i ∈ range 4, Wf (i / 2) 0 (nd x (RN i)) * (ξ x * ξ x) - c1 * (ξ x * ξ x) ≤ …
  rw [integral_sub ((integrable_finset_sum _ i).const_mul _) ((ξ.imul ξ).const_mul _), integral_const_mul, integral_const_mul, integral_finset_sum _ i] at b
  --> b : (1 + dlt) * ∑ i ∈ range 4, ∫ (a : Space), Wf (i / 2) 0 (nd a (RN i)) * (ξ a * ξ a) ∂volume - c1 * ∫ (a : Space), ξ a * ξ a ∂volume ≤ …
  simp only [← PT_eq (Wf_GS _), ← WW_eq, ← ov_eq] at b
  --> b : (1 + dlt) * (WW ξ) ξ - c1 * (ov ξ) ξ ≤ …
  clear i ins pos Wfl hW W hm f0 bd mono
  have cp : ∀ c t, Par JN t (cell c t) := fun c t => by rw [Par, cell, map_smul, par_sy JN_JN, smul_comm]
  have sp : ∀ k, Par JN k (toN (sv k)) := fun k => by rw [Par, ← toN_JS, VB_par, map_smul]
  set x := fun t c => ON (cell c t) (toN ξ) with hx
  have e1 : ∑ c ∈ range nC, bw c / (BB' c).vol * (ON (BB' c).N (toN ξ) ^ 2 + ON (JN (BB' c).N) (toN ξ) ^ 2) =
      ∑ c ∈ range nC, x 0 c * x 0 c + ∑ c ∈ range nC, x 1 c * x 1 c := by
    rw [← sum_add_distrib]; refine sum_rc fun c h => ?_
    --> c : ℕ;  h : c < nC  ⊢ … = x 0 c * x 0 c + x 1 c * x 1 c
    have : bn c ^ 2 = bw c / (BB' c).vol / 2 := sq_sqrt (div_nonneg (div_nonneg (H.aL c h).2.1 (Bx.vol_pos (ok c h)).le) two_pos.le)
    rw [show bw c / (BB' c).vol = 2 * bn c ^ 2 by linarith]; simp [hx, cell, sy]; /-> ⊢ 2 * bn c ^ 2 * … = (bn c * (ON (BB' c).N) (toN ξ) + bn c * (ON (JN (BB' c).N)) (toN ξ)) * (bn c * (ON (BB' c).N) (toN ξ) + bn c * (ON (JN (BB' c).N)) (toN ξ)) + (bn c * (ON (BB' c).N) (toN ξ) + -(bn c * (ON (JN (BB' c).N)) (toN ξ))) * (bn c * (ON (BB' c).N) (toN ξ) + -(bn c * (ON (JN (BB' c).N)) (toN ξ))) -/ ring
  have e2 : ∀ t < 2, ∀ c < nC, ∀ j, bO t c j = ON (cell c t) (toN (sv (2 * j + t))) := fun t _ c h j => by
    --> t : ℕ;  x✝ : t < 2;  c : ℕ;  h : c < nC;  j : ℕ  ⊢ bO t c j = (ON (cell c t)) (toN (sv (2 * j + t)))
    have : ∀ j, bi c j = ON (BB' c).N (toN (χ (2 * oB + j))) := fun j => by
      --> ⊢ bi c j = (ON (BB' c).N) (toN (χ (2 * oB + j)))
      simp only [χ, map_smul, bi, prod_range]; congr 1
      --> ⊢ ∏ i, (E1t (↑i) (bx c (↑i) 1) j - E1t (↑i) (bx c (↑i) 0) j) = (ON (BB' c).N) (toN (gs (GG (2 * oB + j))))
      simp only [ON_eq, toN_eq, gs_eq, mul_comm _ (hk _ _), Bx.hk (ok c h) (Ga.pos _), Fin.prod_univ_three]; rfl
    rw [cell, LinearMap.map_smul₂, ON_inv.sy_l ((sp _).of (by omega))]
    --> ⊢ bO t c j = bn c • (2 * (ON (BB' c).N) (toN (sv (2 * j + t))))
    simp [bO, bo, this, VB, lc, bb_eq, sgn_eq, mul_sum, mul_add, add_assoc]; scongr; /-> x✝ : x✝¹ ∈ range nB  ⊢ bn c * (sc (2 * j + t) x✝¹ * (2 * (ON (BB' c).N) (toN (χ (2 * oB + 2 * x✝¹))))) + bn c * (sc (2 * j + t) x✝¹ * (2 * (sg t * (ON (BB' c).N) (toN (χ (2 * oB + (2 * x✝¹ + 1))))))) = bn c * (2 * (sc (2 * j + t) x✝¹ * (ON (BB' c).N) (toN (χ (2 * oB + 2 * x✝¹))))) + bn c * (2 * (sc (2 * j + t) x✝¹ * (sg t * (ON (BB' c).N) (toN (χ (2 * oB + (2 * x✝¹ + 1))))))) -/ ring
  have e3 : ∀ t, ∀ a < nC, ∀ b ≤ a, bM t a b = (GM 9).N (cell a t) (cell b t) - fdv (∑ z ∈ range nr, fmul (OQ t a z) (OQ t b z)) nr := fun t a ha b hb => by
    --> t a : ℕ;  ha : a < nC;  b : ℕ;  hb : b ≤ a
    --> ⊢ bM t a b = ((GM 9).N (cell a t)) (cell b t) - fdv (∑ z ∈ range nr, fmul (OQ t a z) (OQ t b z)) nr
    have : ∀ e, |rc 9| * bov e a b + bG a b e = (GM 9).N (JE e (BB' a).N) (BB' b).N := fun e => by
      --> e : ℕ  ⊢ |rc 9| * bov e a b + bG a b e = ((GM 9).N (JE e (BB' a).N)) (BB' b).N
      rw [Mul'.N_eq, box_ov, bG, if_pos hb]; congr 1; refine sum_rc fun k _ => ?_
      --> k : ℕ;  x✝ : k < rn 9
      --> ⊢ rw 9 k * (b1d e a b k 0 * b1d e a b k 1 * b1d e a b k 2) = (GM 9).w k * ((CN fun s => hk ((GM 9).t k + s)) (JE e (BB' a).N)) (BB' b).N
      rw [Bx.CN (ok a ha) (ok b (by omega)) ((GM 9).t0 k)]
      --> ⊢ … = (GM 9).w k * ∏ k_1 ∈ range 3, ms e k_1 * (E2 (√(π / (GM 9).t k)) ((BB' b).b k_1 - ms e k_1 * (BB' a).a k_1) - E2 (√(π / (GM 9).t k)) ((BB' b).b k_1 - ms e k_1 * (BB' a).b k_1) - E2 (√(π / (GM 9).t k)) ((BB' b).a k_1 - ms e k_1 * (BB' a).a k_1) + E2 (√(π / (GM 9).t k)) ((BB' b).a k_1 - ms e k_1 * (BB' a).b k_1))
      simp only [prod_range_succ, prod_range_zero, one_mul, mul_add (ms _ _), mul_sub (ms _ _)]; rfl
    rw [bM, if_pos hb, this, this]; simp only [cell, map_smul, LinearMap.smul_apply, (GM 9).invN.sy_r (par_sy JN_JN _ _)]
    --> ⊢ bn a * bn b * (2 * (((GM 9).N (JE 0 (BB' a).N)) (BB' b).N + sgn t * ((GM 9).N (JE 1 (BB' a).N)) (BB' b).N)) - … = bn b • bn a • (2 * ((GM 9).N (sy JN t (BB' a).N)) (BB' b).N) - fdv (∑ z ∈ range nr, fmul (OQ t a z) (OQ t b z)) nr
    simp [sy, JE, sgn_eq]; /-> ⊢ bn a * bn b * (2 * (((GM 9).N (BB' a).N) (BB' b).N + sg t * ((GM 9).N (JN (BB' a).N)) (BB' b).N)) = bn b * (bn a * (2 * (((GM 9).N (BB' a).N) (BB' b).N + sg t * ((GM 9).N (JN (BB' a).N)) (BB' b).N))) -/ ring
  have e4 : ∀ t < 2, (GM 9).N (lc nC (x t) (cell · t)) (lc nC (x t) (cell · t)) -
      ∑ j ∈ range nr, ON (lc nC (x t) (cell · t)) (toN (sv (2 * j + t))) * ON (lc nC (x t) (cell · t)) (toN (sv (2 * j + t))) ≤
      lamc * ∑ c ∈ range nC, x t c * x t c := fun t ht => by
    --> t : ℕ;  ht : t < 2
    --> ⊢ ((GM 9).N (lc nC (x t) fun x => cell x t)) (lc nC (x t) fun x => cell x t) - ∑ j ∈ range nr, (ON (lc nC (x t) fun x => cell x t)) (toN (sv (2 * j + t))) * (ON (lc nC (x t) fun x => cell x t)) (toN (sv (2 * j + t))) ≤ lamc * ∑ c ∈ range nC, x t c * x t c
    have p := psd_qf (H.aBox t ht) (x t)
    --> p : 0 ≤ qf nC (fun a b => (if a = b then lamc - ↑nr * 1e-12 * ↑nC else 0) - bM t (max a b) (min a b)) (x t)
    have q := (abs_le.1 (qf_near (n := nC) (ε := nr * 0.000000000001) (B := fun a b => bM t (max a b) (min a b))
      (A := fun a b => (GM 9).N (cell a t) (cell b t) - ∑ j ∈ range nr, ON (cell a t) (toN (sv (2 * j + t))) * ON (cell b t) (toN (sv (2 * j + t))))
      (fun a ha b hb => by
        --> a : ℕ;  ha : a < nC;  b : ℕ;  hb : b < nC
        --> ⊢ |((GM 9).N (cell a t)) (cell b t) - ∑ j ∈ range nr, (ON (cell a t)) (toN (sv (2 * j + t))) * (ON (cell b t)) (toN (sv (2 * j + t))) - bM t (max a b) (min a b)| ≤ ↑nr * 1e-12
        clear * - H ha hb e2 e3 ht
        wlog l : b ≤ a generalizing a b
        --> this : ∀ a < nC, ∀ b < nC, b ≤ a → |((GM 9).N (cell a t)) (cell b t) - ∑ j ∈ range nr, (ON (cell a t)) (toN (sv (2 * j + t))) * (ON (cell b t)) (toN (sv (2 * j + t))) - bM t (max a b) (min a b)| ≤ ↑nr * 1e-12
        --> l : ¬b ≤ a
        · simpa only [max_comm, min_comm, (GM 9).symmN (cell b t), mul_comm (ON (cell b t) _)] using this b hb a ha (by omega)
        --> l : b ≤ a
        simpa only [max_eq_left l, min_eq_right l, e3 t a ha b l, sub_sub_sub_cancel_left, e2 t ht a ha, e2 t ht b hb] using
          fd_ok (H.aOQ t ht a ha) (H.aOQ t ht b hb)) (x t))).2
    --> q : qf nC (fun a b => ((GM 9).N (cell a t)) (cell b t) - ∑ j ∈ range nr, (ON (cell a t)) (toN (sv (2 * j + t))) * (ON (cell b t)) (toN (sv (2 * j + t)))) (x t) - qf nC (fun a b => bM t (max a b) (min a b)) (x t) ≤ ↑nr * 1e-12 * ↑nC * ∑ i ∈ range nC, x t i * x t i
    simp only [qf_sub, qf_sum, qf_rank, qf_diag, ← mul_sum, _root_.sq, ← lc_l] at p q
    --> p : 0 ≤ (lamc - ↑nr * 1e-12 * ↑nC) * ∑ i ∈ range nC, x t i * x t i - qf nC (fun i j => bM t (max i j) (min i j)) (x t)
    --> q : qf nC (fun i j => ((GM 9).N (cell i t)) (cell j t)) (x t) - ∑ x_1 ∈ range nr, (ON (lc nC (x t) fun i => cell i t)) (toN (sv (2 * x_1 + t))) * (ON (lc nC (x t) fun i => cell i t)) (toN (sv (2 * x_1 + t))) - … ≤ …
    rw [qf_B (GM 9).N nC _ (cell · t) (cell · t)] at q; /-> q : ((GM 9).N (lc nC (x t) fun x => cell x t)) (lc nC (x t) fun x => cell x t) - … - … ≤ … -/ linarith
  have d := dual' (K0PS H) (dual9 H) (sv_le H) o (lc nC (x 0) (cell · 0) + lc nC (x 1) (cell · 1)) H.plamc
  have P : ∀ t, Par JN t (lc nC (x t) (cell · t)) := fun t => .lc fun c => cp c t
  have e5 : ∀ t, ON (lc nC (x t) (cell · t)) (toN ξ) = ∑ c ∈ range nC, x t c * x t c := fun t => lc_l ..
  simp only [nR, sum_two, map_add, LinearMap.add_apply, e5, (GM 9).invN.zero (P 0) (P 1) (by omega), (GM 9).invN.zero (P 1) (P 0) (by omega),
    fun j => ON_inv.zero (P 0) (sp (2 * j + 1)) (by omega), fun j => ON_inv.zero (P 1) (sp (2 * j)) (by omega), add_zero, zero_add, sum_add_distrib] at d
  rw [← sub_le_iff_le_add', le_div_iff₀ H.plamc] at d
  have a0 := e4 0 (by omega); simp only [add_zero] at a0
  --> a0 : ((GM 9).N (lc nC (x 0) fun x => cell x 0)) (lc nC (x 0) fun x => cell x 0) - ∑ x_1 ∈ range nr, (ON (lc nC (x 0) fun x => cell x 0)) (toN (sv (2 * x_1))) * (ON (lc nC (x 0) fun x => cell x 0)) (toN (sv (2 * x_1))) ≤ lamc * ∑ c ∈ range nC, x 0 c * x 0 c
  have : ∑ c ∈ range nC, x 0 c * x 0 c + ∑ c ∈ range nC, x 1 c * x 1 c ≤ lamc * K0 ξ ξ :=
    le_of_mul_le_mul_left (by linarith [e4 1 (by omega)]) H.plamc
  simp only [KK_eq] at this ⊢; /-> this : ∑ c ∈ range nC, x 0 c * x 0 c + ∑ c ∈ range nC, x 1 c * x 1 c ≤ lamc * (k0 * (TT ξ) ξ + cK * (ov ξ) ξ)  ⊢ (1 + dlt) * (WW ξ) ξ - c1 * (ov ξ) ξ ≤ (kc + lamc) * (k0 * (TT ξ) ξ + cK * (ov ξ) ξ) -/ linarith

lemma stA (ψ : SS) : ∃ t : ℕ → ℝ, ∀ F, ∑ j ∈ range nR, (ev j * t j ^ 2 - 2 * (t j * ov F (sv j))) + 2 * ov F ψ -
    ((GM 7).S F F - ∑ j ∈ range nR, ov F (sv j) * ov F (sv j)) / kap ≤ K0 ψ ψ + c1 * ov ψ ψ - WW ψ ψ := by
  refine stageA (K0PS H) (dual7 H) (sv_le H) (U := fun a => kf (3 + a / 2)) WW_eq (fun _ => Wf_GS _) (fun _ => kf_GS _)
    (fun a h d k => (chW H (by omega) k).1) H.pdlt H.peta H.pkap H.aPar.1 (fun _ => boxes H) (fun t => ?_) ψ
  --> t : ℕ → ℝ  ⊢ (long)
  set g := fun k => lc nr (lam k) fun j => sv (2 * j + k % 2) with hg
  set f := fun a k => if a % 2 = 0 then fv (a / 2) k else sg k • JS (fv (a / 2) k) with hf
  refine ⟨fun a => lc nR t (f a), lc nR t (VB oB nB Fc), lc nR t g, fun ξ o => ?_, ?_, ?_⟩
  --> ξ : SS;  o : ∀ j < nR, ((KK k0 cK) (sv j)) ξ = 0  ⊢ ((KK k0 cK) (lc nR t g)) ξ = 0
  · simp only [hg, lc_l]
    --> ⊢ ∑ x ∈ range nR, t x * ∑ i ∈ range nr, lam x i * ((KK k0 cK) (sv (2 * i + x % 2))) ξ = 0
    exact sum_eq_zero fun k _ => mul_eq_zero_of_right _ (sum_eq_zero fun j h => by rw [o _ (by simp [nR] at h ⊢; omega), mul_zero])
  --> ⊢ ∑ A ∈ range 4, (fun a => lc nR t (f a)) A = lc nR t (VB oB nB Fc) + c1 • lc nR t sv
  · simp only [lc, smul_sum (s := range nR), ← sum_add_distrib]; rw [sum_comm]; refine sum_rc fun k _ => ?_
    --> k : ℕ;  x✝ : k < nR  ⊢ ∑ x ∈ range 4, t k • f x k = t k • VB oB nB Fc k + c1 • t k • sv k
    rw [← smul_sum, smul_comm c1, ← smul_add]; congr 1
    --> ⊢ ∑ x ∈ range 4, f x k = VB oB nB Fc k + c1 • sv k
    simp only [hf, sum_range_succ, sum_range_zero, Nat.reduceMod, Nat.reduceDiv, if_true, one_ne_zero, if_false, zero_add, fv, VB, lc, sum_two, map_sum, smul_sum,
      ← sum_add_distrib, Fc, ← add_assoc, ← mul_add 2, χ_fl, bb, sy, map_add, map_smul, JS_JS, sgn_eq]
    scongr; unfold sg; /-> x✝ : x✝¹ ∈ range nB  ⊢ (long) -/ split_ifs <;> module
  have v := fun l a => vec_eq (B := ov) (o := oB) (n := nB) (x := sc) (k := l) (T := (ASp · a)) fun t b => gram_eq ov_inv χ_ov ovPS.symm (T := ASl) (fun _ _ _ => rfl) t a b
  --> v : ∀ (l a : ℕ), ∑ b ∈ range nB, sc l b * ASp (l % 2) a b = (ov (bb (oB + a) l)) (VB oB nB sc l)
  --> ⊢ (long)
  have e1 : ∀ k l, ASg k l = ov (sv k) (sv l) := fun k l => pair_eq ov_inv (VB_par _ _ _ _) (v l)
  have e2 : ∀ k l, SF k l = ov (VB oB nB Fc k) (sv l) := fun k l => pair_eq ov_inv (VB_par _ _ _ _) (v l)
  have e3 : ∀ k l, AWg k l = WW (sv k) (sv l) := fun k l => pair_eq WW_inv (VB_par _ _ _ _) fun a => vec_eq (T := (AWp · a)) fun t b =>
    gram_eq WW_inv χ_W WW_symm (T := AWl) (fun _ _ _ => rfl) t a b
  have e4 : ∀ k l, AGg k l = (GM 7).S (VB oB nB Fc k) (VB oB nB Fc l) := fun k l => pair_eq (GM 7).inv (VB_par _ _ _ _) fun a => vec_eq (T := (AGp · a)) fun t b =>
    gram_eq (GM 7).inv (χ_G 7) (GM 7).symm (T := AGl) (fun _ _ _ => rfl) t a b
  have e5 : ∀ k l, 2 * (AUg k l + AUg l k) = ∑ a ∈ range 4, PT (kf (3 + a / 2)) (RN a) (f a k) (f a l) := fun k l => by
    --> k l : ℕ  ⊢ 2 * (AUg k l + AUg l k) = ∑ a ∈ range 4, ((PT (kf (3 + a / 2)) (RN a)) (f a k)) (f a l)
    have := fun t => tri_eq (PT_symm (kf_GS (3 + t)) (RN (2 * t))) (v := fun i => χ (2 * oB + i)) (T := AUl t)
      (fun i j h => (if_pos h).trans (χ_PT (kf_GS _) ..)) (2 * nB) (fc t k) (fc t l)
    --> this : ∀ (t : ℕ), ∑ i ∈ range (2 * nB), fc t k i * (∑ j ∈ range i, fc t l j * AUl t i j + fc t l i * AUl t i i / 2) + ∑ i ∈ range (2 * nB), fc t l i * (∑ j ∈ range i, fc t k j * AUl t i j + fc t k i * AUl t i i / 2) = ((PT (kf (3 + t)) (RN (2 * t))) (lc (2 * nB) (fc t k) fun i => χ (2 * oB + i))) (lc (2 * nB) (fc t l) fun i => χ (2 * oB + i))
    rw [sum_two 2]
    --> ⊢ 2 * (AUg k l + AUg l k) = ∑ a ∈ range 2, (((PT (kf (3 + 2 * a / 2)) (RN (2 * a))) (f (2 * a) k)) (f (2 * a) l) + ((PT (kf (3 + (2 * a + 1) / 2)) (RN (2 * a + 1))) (f (2 * a + 1) k)) (f (2 * a + 1) l))
    simp only [hf, Nat.mul_mod_right, Nat.mul_add_mod, dv2, Nat.mul_div_cancel_left _ two_pos, Nat.reduceMod, if_true, one_ne_zero, if_false, map_smul,
      LinearMap.smul_apply, PT_fl (kf_GS _), RN_fl, fl_fl, fv, ← this, AUg, AUv, sum_add_distrib, smul_eq_mul, ← mul_sum (range 2), sg]
    split_ifs <;> first | omega | ring
  have p := psd_qf H.aA t
  --> p : 0 ≤ qf nR (fun k l => AM k l - if k = l then ev k else 0) t  ⊢ (long)
  simp only [AM, Kg, e1, e2, e3, e4, e5, AKg_eq, ← lc_r] at p
  simp only [← lc_l, qf_sub, qf_add, qf_mul, qf_div, qf_sum, qf_diag, qf_B] at p
  exact sub_nonneg.1 p
end

end HP
end

noncomputable section
open MeasureTheory Finset Real
namespace HP
open Numerics hiding L1 psd erf
open scoped TensorProduct
lemma gram_schmidt {n} {v e : ℕ → SS} (h : ∀ p < n, 0 < ov (v p) (v p) - ∑ q ∈ range p, ov (e q) (v p) ^ 2 ∧
    e p = (√(ov (v p) (v p) - ∑ q ∈ range p, ov (e q) (v p) ^ 2))⁻¹ • (v p - lc p (fun q => ov (e q) (v p)) e)) : Orth n e := by
  induction n with
  --> h : ∀ p < 0, 0 < (ov (v p)) (v p) - ∑ q ∈ range p, (ov (e q)) (v p) ^ 2 ∧ e p = (√((ov (v p)) (v p) - ∑ q ∈ range p, (ov (e q)) (v p) ^ 2))⁻¹ • (v p - lc p (fun q => (ov (e q)) (v p)) e)
  --> ⊢ Orth 0 e
  | zero => intro p h; /-> p : ℕ;  h : p < 0  ⊢ ∀ q < 0, (ov (e p)) (e q) = if p = q then 1 else 0 -/ omega
  | succ n i =>
    --> i : (∀ p < n, 0 < (ov (v p)) (v p) - ∑ q ∈ range p, (ov (e q)) (v p) ^ 2 ∧ e p = (√((ov (v p)) (v p) - ∑ q ∈ range p, (ov (e q)) (v p) ^ 2))⁻¹ • (v p - lc p (fun q => (ov (e q)) (v p)) e)) → Orth n e
    --> h : ∀ p < n + 1, …  ⊢ Orth (n + 1) e
    have o := i fun p k => h p (by omega)
    --> o : Orth n e
    obtain ⟨r, d⟩ := h n (by omega)
    --> r : 0 < (ov (v n)) (v n) - ∑ q ∈ range n, (ov (e q)) (v n) ^ 2
    --> d : e n = (√((ov (v n)) (v n) - ∑ q ∈ range n, (ov (e q)) (v n) ^ 2))⁻¹ • (v n - lc n (fun q => (ov (e q)) (v n)) e)
    have a : ∀ q < n, ov (e q) (e n) = 0 := fun q k => by rw [d]; /-> q : ℕ;  k : q < n  ⊢ (ov (e q)) ((√((ov (v n)) (v n) - ∑ q ∈ range n, (ov (e q)) (v n) ^ 2))⁻¹ • (v n - lc n (fun q => (ov (e q)) (v n)) e)) = 0 -/ simp [o.lc1 k]
    have b : ov (e n) (e n) = 1 := by
      have k : ov (v n - lc n (fun q => ov (e q) (v n)) e) (v n - lc n (fun q => ov (e q) (v n)) e) = ov (v n) (v n) - ∑ q ∈ range n, ov (e q) (v n) ^ 2 := by
        simp only [map_sub, LinearMap.sub_apply, o.lc2]; rw [lc_l, lc_r]; simp only [ovPS.symm (v n) (e _), _root_.sq]; /-> ⊢ (ov (v n)) (v n) - ∑ i ∈ range n, (ov (e i)) (v n) * (ov (e i)) (v n) - (∑ i ∈ range n, (ov (e i)) (v n) * (ov (e i)) (v n) - ∑ i ∈ range n, (ov (e i)) (v n) * (ov (e i)) (v n)) = (ov (v n)) (v n) - ∑ x ∈ range n, (ov (e x)) (v n) * (ov (e x)) (v n) -/ ring
      rw [d]; simp only [map_smul, LinearMap.smul_apply, k, smul_eq_mul]
      --> ⊢ (√((ov (v n)) (v n) - ∑ q ∈ range n, (ov (e q)) (v n) ^ 2))⁻¹ * ((√((ov (v n)) (v n) - ∑ q ∈ range n, (ov (e q)) (v n) ^ 2))⁻¹ * ((ov (v n)) (v n) - ∑ q ∈ range n, (ov (e q)) (v n) ^ 2)) = 1
      rw [← mul_assoc, ← mul_inv, mul_self_sqrt r.le, inv_mul_cancel₀ r.ne']
    intro p hp q hq
    --> p : ℕ;  hp : p < n + 1;  q : ℕ;  hq : q < n + 1  ⊢ (ov (e p)) (e q) = if p = q then 1 else 0
    rcases Nat.lt_succ_iff_lt_or_eq.1 hp with hp | hp <;> rcases Nat.lt_succ_iff_lt_or_eq.1 hq with hq | hq
    --> hp : p < n;  hq : q < n
    · exact o p hp q hq
    --> hp : p < n;  hq : q = n
    · simp [hq, a p hp, hp.ne]
    --> hp : p = n;  hq : q < n
    · rw [ovPS.symm]; /-> ⊢ (ov (e q)) (e p) = if p = q then 1 else 0 -/ simp [hp, a q hq, hq.ne']
    --> hp : p = n;  hq : q = n
    · simp [hp, hq, b]
abbrev φ := VB 0 nH XP
lemma φ_eq (p) : φ p = lc nH (XP p) (bb · p) := by simp [VB]
lemma φ_par (p) : Par JS p (φ p) := VB_par _ _ _ _
lemma pop_eq (t a b) : pop t a b = ov (bb a t) (bb (0 + b) t) := rect_eq ov_inv χ_ov t a _
lemma orth (H : Facts) : Orth nM φ := by
  set v := fun t p => lc nH (x0 t p) (bb · t) with hv
  set e := fun t p => lc nH (YG t p) (v t) with he
  have s : ∀ t p q, S0 t p q = ov (v t p) (v t q) := fun t p q => by rw [hv, lc_l]; /-> t p q : ℕ  ⊢ S0 t p q = ∑ i ∈ range nH, x0 t p i * (ov (bb i t)) ((fun t p => lc nH (x0 t p) fun x => bb x t) t q) -/ simp only [lc_r, S0, pop_eq, zero_add]
  have k : ∀ t q p, ∑ i ∈ range nH, YG t q i * S0 t i p = ov (e t q) (v t p) := fun t q p => by rw [he, lc_l]; /-> t q p : ℕ  ⊢ ∑ i ∈ range nH, YG t q i * S0 t i p = ∑ i ∈ range nH, YG t q i * (ov (v t i)) (v t p) -/ simp only [s]
  have o : ∀ t < 2, Orth nH (e t) := fun t ht => gram_schmidt (v := v t) fun p h => by
    --> t : ℕ;  ht : t < 2;  p : ℕ;  h : p < nH
    --> ⊢ 0 < (ov (v t p)) (v t p) - ∑ q ∈ range p, (ov (e t q)) (v t p) ^ 2 ∧ e t p = (√((ov (v t p)) (v t p) - ∑ q ∈ range p, (ov (e t q)) (v t p) ^ 2))⁻¹ • (v t p - lc p (fun q => (ov (e t q)) (v t p)) (e t))
    simp only [← k, ← s]; refine ⟨H.aGS t ht p h, ?_⟩
    --> ⊢ e t p = (√(S0 t p p - ∑ x ∈ range p, (∑ i ∈ range nH, YG t x i * S0 t i p) ^ 2))⁻¹ • (v t p - lc p (fun q => ∑ i ∈ range nH, YG t q i * S0 t i p) (e t))
    have : YG t p = (√(S0 t p p - ∑ q ∈ range p, (∑ i ∈ range nH, YG t q i * S0 t i p) ^ 2))⁻¹ •
        ((fun j => if j = p then 1 else 0) - lc p (fun q => ∑ i ∈ range nH, YG t q i * S0 t i p) (YG t)) := by
      funext j; rw [YG]; /-> j : ℕ  ⊢ ((if j = p then 1 else 0) - ∑ q ∈ range p, … * YG t q j) / √(S0 t p p - ∑ q ∈ range p, (∑ i ∈ range nH, YG t q i * S0 t i p) ^ 2) = ((√(S0 t p p - ∑ q ∈ range p, (∑ i ∈ range nH, YG t q i * S0 t i p) ^ 2))⁻¹ • …) j -/ simp [lc, div_eq_inv_mul]
    have l : ∀ (c : ℝ) x, lc nH (c • x) (v t) = c • lc nH x (v t) := by simp [lc, smul_sum, mul_smul]
    simp only [he]; rw [this, l, (lc_lin nH _).sub, (lc_lin nH _).lc]; congr 2; /-> ⊢ lc nH (fun j => if j = p then 1 else 0) (v t) = v t p -/ simp [lc, h]
  have f : ∀ p, φ p = e (p % 2) (p / 2) := fun p => by
    --> p : ℕ  ⊢ φ p = e (p % 2) (p / 2)
    simp only [φ_eq, he, hv, lc, XP, bb_mod, sum_smul, smul_sum, mul_smul]; /-> ⊢ ∑ i ∈ range nH, ∑ x ∈ range nH, YG (p % 2) (p / 2) x • x0 (p % 2) x i • bb i p = ∑ x ∈ range nH, ∑ x_1 ∈ range nH, YG (p % 2) (p / 2) x • x0 (p % 2) x x_1 • bb x_1 p -/ rw [sum_comm]
  intro p hp q hq; unfold nM at hp hq
  --> p : ℕ;  hp : p < 2 * nH;  q : ℕ;  hq : q < 2 * nH  ⊢ (ov (φ p)) (φ q) = if p = q then 1 else 0
  by_cases c : p % 2 = q % 2
  --> c : p % 2 = q % 2
  · rw [f, f, c, o _ (by omega) _ (by omega) _ (by omega)]; /-> ⊢ (if p / 2 = q / 2 then 1 else 0) = if p = q then 1 else 0 -/ exact if_congr (by omega) rfl rfl
  --> c : ¬p % 2 = q % 2
  · rw [ov_inv.zero (φ_par p) (φ_par q) c, if_neg (by omega)]

def RF (a : ℕ) : SS := lc nK (Numerics.rw 1) fun k => χ (zi a k)
def ρ (q : ℕ) : SS := ∑ j ∈ range nZ, sm (lc nZ (LR j) RF) (lc nM (AR j · q) φ)
lemma φ_χ (p) : φ p = lc nM (Xf p) χ := by
  simp [φ_eq, lc, nM, sum_two, Xf, bb_eq, sgn_eq, mul_smul]
lemma pc_nd (i j k l) : nd ((GG i).mul (GG j)).z ((GG k).mul (GG l)).z = ndf (pc i j 0 - pc k l 0) (pc i j 1 - pc k l 1) (pc i j 2 - pc k l 2) := by
  rw [GG_mz, GG_mz, nd_pt]; /-> ⊢ ndf (mx i j 0 - mx k l 0) (mx i j 1 - mx k l 1) (mx i j 2 - mx k l 2) = … -/ rfl
lemma recov (H : Facts) (ψ) : qf nM Numerics.hR (fun p => ov (φ p) ψ) + ∑ q ∈ range nM, ov (ρ q) ψ * ov (φ q) ψ ≤ epsR * ov ψ ψ := by
  set u := fun x => lc nK (fun k => Numerics.rw 1 k * rT x k 4) fun k => gs ((GG (zi (x / nM) k)).mul (GG (x % nM))) with hu
  have e : ∀ q, ρ q = lc (nM * nZ) (R2 q) u := fun q => by
    --> q : ℕ  ⊢ ρ q = lc (nM * nZ) (R2 q) u
    have : ∀ x, u x = sm (RF (x / nM)) (χ (x % nM)) := fun x => by simp [hu, lc, RF, χ_sm, mul_smul]; /-> x : ℕ  ⊢ ∑ x_1 ∈ range nK, rw 1 x_1 • rT x x_1 4 • gs ((GG (zi (x / nM) x_1)).mul (GG (x % nM))) = ∑ x_1 ∈ range nK, rw 1 x_1 • go (zi (x / nM) x_1) (x % nM) • gs ((GG (zi (x / nM) x_1)).mul (GG (x % nM))) -/ rfl
    rw [lc, sum_blk, sum_rc (g := fun a => ∑ i ∈ range nM, ∑ j ∈ range nZ, (LR j a * R1 q j i) • sm (RF a) (χ i)) fun a _ => sum_rc fun i h => by
      --> a : ℕ;  x✝ : a < nZ;  i : ℕ;  h : i < nM
      --> ⊢ R2 q (nM * a + i) • u (nM * a + i) = ∑ j ∈ range nZ, (LR j a * R1 q j i) • (sm (RF a)) (χ i)
      simp only [this, R2, Nat.mul_add_div (by omega : 0 < nM), Nat.div_eq_of_lt h, Nat.mul_add_mod, Nat.mod_eq_of_lt h, add_zero, sum_smul]]
    --> ⊢ ρ q = ∑ i ∈ range nZ, ∑ i_1 ∈ range nM, ∑ j ∈ range nZ, (LR j i * R1 q j i_1) • (sm (RF i)) (χ i_1)
    have r : ∀ j, lc nM (AR j · q) φ = lc nM (R1 q j) χ := fun j => by simp only [lc, φ_χ, R1, sum_smul, smul_sum, mul_smul]; /-> j : ℕ  ⊢ ∑ x ∈ range nM, ∑ x_1 ∈ range nM, AR j x q • Xf x x_1 • χ x_1 = ∑ i ∈ range nM, ∑ x ∈ range nM, AR j x q • Xf x i • χ i -/ rw [sum_comm]
    simp only [ρ, r]; simp only [lc, LinearMap.map_sum₂]; rw [sum_comm]; refine sum_rc fun a _ => ?_
    --> a : ℕ;  x✝ : a < nZ
    --> ⊢ ∑ x ∈ range nZ, (sm (LR x a • RF a)) (∑ i ∈ range nM, R1 q x i • χ i) = ∑ i ∈ range nM, ∑ j ∈ range nZ, (LR j a * R1 q j i) • (sm (RF a)) (χ i)
    rw [sum_comm]; /-> ⊢ … = ∑ y ∈ range nZ, ∑ x ∈ range nM, (LR y a * R1 q y x) • (sm (RF a)) (χ x) -/ simp [smul_smul, mul_comm]
  have o4 := tri_eq ovPS.symm (v := u) (T := O4) (fun x y h => by
    --> x y : ℕ;  h : y ≤ x  ⊢ O4 x y = (ov (u x)) (u y)
    rw [O4, if_pos h, hu, lc_l]; simp only [lc_r, ov_gs, Ga.ov, pc_nd]; rfl) (nM * nZ)
  --> o4 : ∀ (x y : ℕ → ℝ), ∑ i ∈ range (nM * nZ), x i * (∑ j ∈ range i, y j * O4 i j + y i * O4 i i / 2) + ∑ i ∈ range (nM * nZ), y i * (∑ j ∈ range i, x j * O4 i j + x i * O4 i i / 2) = (ov (lc (nM * nZ) x u)) (lc (nM * nZ) y u)
  have o3 : ∀ i x, O3 i x = ov (χ i) (u x) := fun i x => by
    --> i x : ℕ  ⊢ O3 i x = (ov (χ i)) (u x)
    rw [χ, LinearMap.map_smul₂, hu, lc_r]; simp only [ov_gs, Ga.ov, GG_mz]; simp only [GG, nd_pt]; rfl
  have rr : ∀ p q, RR p q = ov (φ p) (ρ q) := fun p q => by rw [φ_χ, e, lc_l]; /-> p q : ℕ  ⊢ RR p q = ∑ i ∈ range nM, Xf p i * (ov (χ i)) (lc (nM * nZ) (R2 q) u) -/ simp only [lc_r, RR, O3v, o3]
  have g : ∀ p q, O4g p q + O4g q p = ov (ρ p) (ρ q) := fun p q => by rw [e, e]; /-> p q : ℕ  ⊢ O4g p q + O4g q p = (ov (lc (nM * nZ) (R2 p) u)) (lc (nM * nZ) (R2 q) u) -/ exact o4 _ _
  have := eps_trick (orth H) (lc nM (fun p => ov (φ p) ψ) ρ) ψ H.pepsR
  --> this : (ov (lc nM (fun p => (ov (φ p)) ψ) ρ)) ψ ≤ (ov (lc nM (fun p => (ov (φ p)) ψ) ρ)) (lc nM (fun p => (ov (φ p)) ψ) φ) + epsR * ((ov ψ) ψ - ∑ p ∈ range nM, (ov (φ p)) ψ * (ov (φ p)) ψ) + ((ov (lc nM (fun p => (ov (φ p)) ψ) ρ)) (lc nM (fun p => (ov (φ p)) ψ) ρ) - ∑ p ∈ range nM, (ov (φ p)) (lc nM (fun p => (ov (φ p)) ψ) ρ) * (ov (φ p)) (lc nM (fun p => (ov (φ p)) ψ) ρ)) / (4 * epsR)
  rw [lc_l, ovPS.symm (lc _ _ ρ) (lc _ _ φ)] at this
  --> this : ∑ i ∈ range nM, (ov (φ i)) ψ * (ov (ρ i)) ψ ≤ (ov (lc nM (fun p => (ov (φ p)) ψ) φ)) (lc nM (fun p => (ov (φ p)) ψ) ρ) + … + …
  unfold Numerics.hR
  --> ⊢ (qf nM (fun p q => (if p = q then epsR else 0) - RR p q - (O4g p q + O4g q p - ∑ u ∈ range nM, RR u p * RR u q) / (4 * epsR)) fun p => (ov (φ p)) ψ) + … ≤ epsR * (ov ψ) ψ
  simp only [rr, g, qf_sub, qf_div, qf_sum, qf_rank, qf_B, qf_diag, ← lc_r, ← mul_sum, _root_.sq, mul_comm (ov (ρ _) ψ)]; /-> ⊢ epsR * ∑ i ∈ range nM, (ov (φ i)) ψ * (ov (φ i)) ψ - (ov (lc nM (fun p => (ov (φ p)) ψ) φ)) (lc nM (fun p => (ov (φ p)) ψ) ρ) - ((ov (lc nM (fun p => (ov (φ p)) ψ) ρ)) (lc nM (fun p => (ov (φ p)) ψ) ρ) - ∑ x ∈ range nM, (ov (φ x)) (lc nM (fun p => (ov (φ p)) ψ) ρ) * (ov (φ x)) (lc nM (fun p => (ov (φ p)) ψ) ρ)) / (4 * epsR) + ∑ x ∈ range nM, (ov (φ x)) ψ * (ov (ρ x)) ψ ≤ epsR * (ov ψ) ψ -/ linarith

def ff (m : ℕ) : SS := bb (nH + m / 2) m
lemma ff_par (m) : Par JS m (ff m) := bb_par _ _
lemma mk_of {B : BF SS} (I : Inv JS B) {u v : ℕ → SS} {F : Ker} (a : ∀ m, Par JS m (u m)) (b : ∀ m, Par JS m (v m)) (h : ∀ m k, F m k = B (u m) (v k)) : Mk F :=
  fun m k e => (h m k).trans (I.zero (a m) (b k) e)
lemma pool_eq {B : BF SS} (I : Inv JS B) {m k v x} (b : Par JS k v) (h : x = B (bb (nH + m / 2) k) v) : (if m % 2 = k % 2 then x else 0) = B (ff m) v := by
  split_ifs with e; /-> e : m % 2 = k % 2  ⊢ x = (B (ff m)) v -/ exacts [by rw [h, ff, bb_of _ e], (I.zero (ff_par m) b e).symm]
lemma pgv_eq (a k) : pgv a k = (GM 7).S (bb a k) (φ k) := vec_eq (T := (pgp · a)) fun t _ => rect_eq (GM 7).inv (χ_G 7) t a _
lemma sov_eq (a k) : sov a k = ov (bb a k) (sv k) := vec_eq (T := (sop · a)) fun t _ => rect_eq ov_inv χ_ov t a _
lemma oo_eq (p k) : oo p k = ov (φ p) (sv k) := pair_eq ov_inv (VB_par _ _ _ _) fun a => by rw [sov_eq, zero_add]
lemma Gpp_eq (p k) : Gpp p k = (GM 7).S (φ p) (φ k) := pair_eq (GM 7).inv (φ_par _) fun a => by rw [pgv_eq, zero_add]
lemma B1_eq (m k) : B1 m k = ov (ff m) (sv k) := pool_eq ov_inv (VB_par _ _ _ _) (sov_eq ..)
lemma B2_eq (m k) : B2 m k = (GM 7).S (ff m) (φ k) := pool_eq (GM 7).inv (φ_par _) (pgv_eq ..)
lemma si_eq (m k) : si m k = ov (ff m) (φ k) := pool_eq ov_inv (φ_par _) (vec_eq (T := (pop · (nH + m / 2))) fun t b => pop_eq t _ b)
lemma mk_pi : Mk pi0 := fun _ _ h => if_neg h
lemma mk_be : Mk be := fun _ _ h => by simp only [be, B1, h, if_false, sub_self]
lemma mk_vv : Mk vv := fun _ _ h => by rw [vv, mk_be _ _ h, mul_zero]
lemma mk_pn : Mk pn := fun _ _ h => by simp only [pn, mk_pi _ _ h, Gy, h, false_and, if_false, add_zero]
def f0 (m : ℕ) : SS := ff m - lc nM (pi0 m) φ
lemma be_eq (m k) : be m k = ov (f0 m) (sv k) := by
  rw [be, mk_pi.dot (B := ooT) fun _ _ h => if_neg (Ne.symm h), f0, LinearMap.map_sub₂, lc_l, B1_eq]; simp only [ooT, oo_eq]; /-> ⊢ (ov (ff m)) (sv k) - ∑ x ∈ range (2 * nH), pi0 m x * (ov (φ x)) (sv k) = (ov (ff m)) (sv k) - ∑ x ∈ range nM, pi0 m x * (ov (φ x)) (sv k) -/ rfl
lemma fd_mk {A B : Ker} {X Y : ℕ → ℕ → ℕ} {N m n} (a : Mk A)
    (x : ∀ m < nP, ∀ j < N, X m j < 1125899906842624 ∧ |(X m j : ℝ) - (A m (2 * j + m % 2) + 8) * 70368744177664| ≤ 1)
    (y : ∀ m < nP, ∀ j < N, Y m j < 1125899906842624 ∧ |(Y m j : ℝ) - (B m (2 * j + m % 2) + 8) * 70368744177664| ≤ 1)
    (hm : m < nP) (hn : n < nP) (e : m % 2 = n % 2) :
    |fdv (∑ z ∈ range N, fmul (X m z) (Y n z)) N - ∑ k ∈ range (2 * N), A m k * B n k| ≤ N * 0.000000000001 := by
  have := fd_ok (x m hm) (y n hn); /-> this : |fdv (∑ j ∈ range N, fmul (X m j) (Y n j)) N - ∑ j ∈ range N, A m (2 * j + m % 2) * B n (2 * j + n % 2)| ≤ ↑N * 1e-12 -/ rwa [← e, a.half N m (B n)] at this
lemma sym_near {T A : Ker} {ε : ℝ} (e0 : 0 ≤ ε) (s : ∀ m n, A m n = A n m) (z : Mk A)
    (h : ∀ m < nP, ∀ n < nP, m % 2 = n % 2 → n / 2 ≤ m / 2 → 2 * (n / 2) + m % 2 = n → |T m (n / 2) - A m n| ≤ ε) (x) :
    |qf nP (fun m n => if m % 2 = n % 2 then T (max m n) (min m n / 2) else 0) x - qf nP A x| ≤ ε * nP * ∑ i ∈ range nP, x i * x i := by
  refine qf_near (fun m hm n hn => ?_) x; split_ifs with e
  --> m : ℕ;  hm : m < nP;  n : ℕ;  hn : n < nP;  e : m % 2 = n % 2
  --> ⊢ |T (max m n) (min m n / 2) - A m n| ≤ ε
  · rw [← sym_mm A s]; /-> ⊢ |T (max m n) (min m n / 2) - A (max m n) (min m n)| ≤ ε -/ exact h _ (by omega) _ (by omega) (by omega) (by omega) (by omega)
  --> m : ℕ;  hm : m < nP;  n : ℕ;  hn : n < nP;  e : ¬m % 2 = n % 2  ⊢ |0 - A m n| ≤ ε
  · simpa [z m n e]
lemma sym_s (T : Ker) (m n : ℕ) : (if m % 2 = n % 2 then T (max m n) (min m n / 2) else 0) = if n % 2 = m % 2 then T (max n m) (min n m / 2) else 0 := by
  rw [max_comm, min_comm]; /-> ⊢ (if m % 2 = n % 2 then T (max n m) (min n m / 2) else 0) = … -/ exact if_congr eq_comm rfl rfl
lemma GA_s (m n) : GA m n = GA n m := sym_s _ _ _
lemma Mk.zero {A B} (a : Mk A) (b : Mk B) (N) {m n} (h : ¬m % 2 = n % 2) : ∑ k ∈ range (2 * N), A m k * B n k = 0 := by rw [← a.dot b, if_neg h]
lemma qf_dot (n N) (A B : Ker) (x) : qf n (fun m l => ∑ k ∈ range N, A m k * B l k) x = ∑ k ∈ range N, lc n x A k * lc n x B k := by
  simp [qf_sum, qf_rank, lc]
lemma lc_ap (n x) (A : Ker) (k) : lc n x A k = ∑ i ∈ range n, x i * A i k := by simp [lc]
lemma lc_lc (n N x) (A : Ker) (v : ℕ → SS) : (lc n x fun m => lc N (A m) v) = lc N (lc n x A) v := ((lc_lin N v).lc n x A).symm
lemma lc_sub (n x) (u v : ℕ → SS) : (lc n x fun m => u m - v m) = lc n x u - lc n x v := by simp [lc, smul_sub]
def Gr (F G : SS) : ℝ := ((GM 7).S F G - ∑ j ∈ range nR, ov F (sv j) * ov G (sv j)) / kap
def Pf (m : ℕ) : SS := lc nM (pn m) φ
def fh (m : ℕ) : SS := ff m - Pf m

section
variable (H : Facts)
include H
lemma metric (x : ℕ → ℝ) : 0 ≤ Gr (lc nP x f0) (lc nP x f0) ∧ Gr (lc nP x f0) (lc nP x f0) ≤ qf nP GR x ∧
    Gr (lc nP x f0) (lc nP x f0) + qf nP (fun m n => ∑ k ∈ range nR, vv m k * vv n k) x +
      nM * (nP * 0.00000000001 ^ 2) / epsN * ∑ i ∈ range nP, x i * x i ≤ qf nP GA x ∧
    qf nP GA x ≤ qf nP GR x + qf nP (fun m n => ∑ k ∈ range nR, vv m k * vv n k) x := by
  have k0 := H.pkap
  --> k0 : 0 < kap
  have mz : Mk zz := fun _ _ h => by simp only [zz, B2, h, if_false, zero_div, sub_self]
  have a := sym_near (T := GRl) (ε := (2 * nH + nr : ℕ) * 0.000000000001 / kap) (A := fun m n => ((GM 8).S (ff m) (ff n) + ∑ k ∈ range (2 * nH), pi0 m k * zz n k +
      ∑ k ∈ range (2 * nH), zz m k * pi0 n k - ∑ k ∈ range (2 * nr), be m k * be n k) / kap + if m = n then 3 * shf else 0) (by positivity)
    (fun m n => by simp only [(GM 8).symm (ff m), mul_comm (pi0 m _), mul_comm (zz m _), mul_comm (be m _), eq_comm (a := m)]; /-> m n : ℕ  ⊢ ((((GM 8).S (ff n)) (ff m) + ∑ x ∈ range (2 * nH), zz n x * pi0 m x + ∑ x ∈ range (2 * nH), pi0 n x * zz m x - ∑ x ∈ range (2 * nr), be n x * be m x) / kap + if n = m then 3 * shf else 0) = (((GM 8).S (ff n)) (ff m) + ∑ k ∈ range (2 * nH), pi0 n k * zz m k + ∑ k ∈ range (2 * nH), zz n k * pi0 m k - ∑ k ∈ range (2 * nr), be n k * be m k) / kap + if n = m then 3 * shf else 0 -/ ring)
    (fun m n h => by simp only [(GM 8).inv.zero (ff_par m) (ff_par n) h, mk_pi.zero mz _ h, mz.zero mk_pi _ h, mk_be.zero mk_be _ h]; rw [if_neg (by omega)]; /-> m n : ℕ;  h : ¬m % 2 = n % 2  ⊢ (0 + 0 + 0 - 0) / kap + 0 = 0 -/ simp)
    (fun m hm n hn e l d => by
      --> m : ℕ;  hm : m < nP;  n : ℕ;  hn : n < nP;  e : m % 2 = n % 2;  l : n / 2 ≤ m / 2
      --> d : 2 * (n / 2) + m % 2 = n
      --> ⊢ |GRl m (n / 2) - ((((GM 8).S (ff m)) (ff n) + ∑ k ∈ range (2 * nH), pi0 m k * zz n k + ∑ k ∈ range (2 * nH), zz m k * pi0 n k - ∑ k ∈ range (2 * nr), be m k * be n k) / kap + if m = n then 3 * shf else 0)| ≤ ↑(2 * nH + nr) * 1e-12 / kap
      have g : G2s m (m / 2) (n / 2) = (GM 8).S (ff m) (ff n) := by
        rw [ff, ff, ← bb_of _ e]; /-> ⊢ G2s m (m / 2) (n / 2) = ((GM 8).S (bb (nH + m / 2) m)) (bb (nH + n / 2) m) -/ exact gram_eq (GM 8).inv (χ_G 8) (GM 8).symm (T := G2l) (fun _ _ _ => rfl) ..
      simp only [GRl, d, l, if_true, g, add_sub_add_right_eq_sub, ← sub_div]; rw [abs_div, abs_of_pos k0]; gcongr
      --> ⊢ |((GM 8).S (ff m)) (ff n) + fdv (∑ x ∈ range nH, fmul (PQ m x) (ZQ n x)) nH + fdv (∑ x ∈ range nH, fmul (ZQ m x) (PQ n x)) nH - fdv (∑ x ∈ range nr, fmul (BQ m x) (BQ n x)) nr - …| ≤ ↑(2 * nH + nr) * 1e-12
      obtain ⟨_, _⟩ := abs_le.1 (fd_mk mk_pi H.aPQ H.aZQ hm hn e)
      --> left✝ : -(↑nH * 1e-12) ≤ fdv (∑ z ∈ range nH, fmul (PQ m z) (ZQ n z)) nH - ∑ k ∈ range (2 * nH), pi0 m k * zz n k
      --> right✝ : fdv (∑ z ∈ range nH, fmul (PQ m z) (ZQ n z)) nH - ∑ k ∈ range (2 * nH), pi0 m k * zz n k ≤ ↑nH * 1e-12
      obtain ⟨_, _⟩ := abs_le.1 (fd_mk mz H.aZQ H.aPQ hm hn e)
      --> left✝ : -(↑nH * 1e-12) ≤ fdv (∑ z ∈ range nH, fmul (ZQ m z) (PQ n z)) nH - ∑ k ∈ range (2 * nH), zz m k * pi0 n k
      --> right✝ : fdv (∑ z ∈ range nH, fmul (ZQ m z) (PQ n z)) nH - ∑ k ∈ range (2 * nH), zz m k * pi0 n k ≤ ↑nH * 1e-12
      obtain ⟨_, _⟩ := abs_le.1 (fd_mk mk_be H.aBQ H.aBQ hm hn e)
      --> left✝ : -(↑nr * 1e-12) ≤ fdv (∑ z ∈ range nr, fmul (BQ m z) (BQ n z)) nr - ∑ k ∈ range (2 * nr), be m k * be n k
      --> right✝ : fdv (∑ z ∈ range nr, fmul (BQ m z) (BQ n z)) nr - ∑ k ∈ range (2 * nr), be m k * be n k ≤ ↑nr * 1e-12
      rw [abs_le]; push_cast; constructor <;> linarith) x
  --> a : |qf nP (fun m n => if m % 2 = n % 2 then GRl (max m n) (min m n / 2) else 0) x - qf nP (fun m n => (((GM 8).S (ff m)) (ff n) + ∑ k ∈ range (2 * nH), pi0 m k * zz n k + ∑ k ∈ range (2 * nH), zz m k * pi0 n k - ∑ k ∈ range (2 * nr), be m k * be n k) / kap + if m = n then 3 * shf else 0) x| ≤ ↑(2 * nH + nr) * 1e-12 / kap * ↑nP * ∑ i ∈ range nP, x i * x i
  have b := sym_near (T := fun m j => GAl m j - GRl m j) (ε := nr * 0.000000000001) (A := fun m n => ∑ k ∈ range nR, vv m k * vv n k - if m = n then shf else 0) (by positivity)
    (fun m n => by simp only [mul_comm (vv m _), eq_comm (a := m)]) (fun m n h => by simp only [nR, mk_vv.zero mk_vv _ h]; rw [if_neg (by omega)]; /-> m n : ℕ;  h : ¬m % 2 = n % 2  ⊢ 0 - 0 = 0 -/ simp)
    (fun m hm n hn e l d => by convert fd_mk mk_vv H.aVQ H.aVQ hm hn e using 2; simp only [GAl, d, l, if_true, nR]; ring) x
  --> b : |qf nP (fun m n => if m % 2 = n % 2 then GAl (max m n) (min m n / 2) - GRl (max m n) (min m n / 2) else 0) x - qf nP (fun m n => ∑ k ∈ range nR, vv m k * vv n k - if m = n then shf else 0) x| ≤ ↑nr * 1e-12 * ↑nP * ∑ i ∈ range nP, x i * x i
  rw [qf_congr (m' := fun m n => GA m n - GR m n) x fun m _ n _ => by unfold GA GR; split_ifs <;> simp] at b
  --> b : |qf nP (fun m n => GA m n - GR m n) x - …| ≤ …
  change |qf nP GR x - _| ≤ _ at a
  --> a : |qf nP GR x - …| ≤ …
  simp only [qf_add, qf_sub, qf_div, qf_diag, ← mul_sum, _root_.sq, qf_B] at a b
  --> a : |qf nP GR x - ((((GM 8).S (lc nP x ff)) (lc nP x ff) + qf nP (fun i j => ∑ k ∈ range (2 * nH), pi0 i k * zz j k) x + qf nP (fun i j => ∑ k ∈ range (2 * nH), zz i k * pi0 j k) x - qf nP (fun i j => ∑ k ∈ range (2 * nr), be i k * be j k) x) / kap + 3 * shf * ∑ i ∈ range nP, x i * x i)| ≤ …
  --> b : |qf nP GA x - qf nP GR x - (qf nP (fun i j => ∑ k ∈ range nR, vv i k * vv j k) x - shf * ∑ i ∈ range nP, x i * x i)| ≤ …
  simp only [qf_dot] at a
  --> a : |qf nP GR x - ((… + ∑ k ∈ range (2 * nH), lc nP x pi0 k * lc nP x zz k + ∑ k ∈ range (2 * nH), lc nP x zz k * lc nP x pi0 k - ∑ k ∈ range (2 * nr), lc nP x be k * lc nP x be k) / kap + 3 * shf * ∑ i ∈ range nP, x i * x i)| ≤ …
  have e1 : ∀ k, lc nP x be k = ov (lc nP x f0) (sv k) := fun k => by simp only [lc_ap, lc_l, be_eq]
  have e2 : ∀ p, lc nP x zz p = (GM 7).S ((1 / 2 : ℝ) • lc nM (lc nP x pi0) φ - lc nP x ff) (φ p) := fun p => by
    --> p : ℕ  ⊢ lc nP x zz p = ((GM 7).S ((1 / 2) • lc nM (lc nP x pi0) φ - lc nP x ff)) (φ p)
    rw [← lc_lc]; simp only [lc_ap, zz, mk_pi.dot (B := Gpp) fun _ _ h => if_neg h, LinearMap.map_sub₂, LinearMap.map_smul₂, lc_l]
    --> ⊢ ∑ x_1 ∈ range nP, x x_1 * ((∑ k ∈ range (2 * nH), pi0 x_1 k * Gpp p k) / 2 - B2 x_1 p) = (1 / 2) • ∑ x_1 ∈ range nP, x x_1 * ∑ i ∈ range nM, pi0 x_1 i * ((GM 7).S (φ i)) (φ p) - ∑ i ∈ range nP, x i * ((GM 7).S (ff i)) (φ p)
    simp only [Gpp_eq, B2_eq, (GM 7).symm (φ p), smul_eq_mul, mul_sum (range nP), ← sum_sub_distrib, nM]; scongr; /-> x✝ : x✝¹ ∈ range nP  ⊢ x x✝¹ * ((∑ x ∈ range (2 * nH), pi0 x✝¹ x * ((GM 7).S (φ x)) (φ p)) / 2 - ((GM 7).S (ff x✝¹)) (φ p)) = 1 / 2 * (x x✝¹ * ∑ i ∈ range (2 * nH), pi0 x✝¹ i * ((GM 7).S (φ i)) (φ p)) - x x✝¹ * ((GM 7).S (ff x✝¹)) (φ p) -/ ring
  have e3 : lc nP x f0 = lc nP x ff - lc nM (lc nP x pi0) φ := by rw [← lc_lc, ← lc_sub]; /-> ⊢ lc nP x f0 = lc nP x fun m => ff m - lc nM (pi0 m) φ -/ rfl
  simp only [mul_comm (lc nP x zz _), e1] at a; simp only [e2, ← lc_r] at a
  --> a : |qf nP GR x - ((… + ((GM 7).S ((1 / 2) • lc nM (lc nP x pi0) φ - lc nP x ff)) (lc (2 * nH) (lc nP x pi0) φ) + ((GM 7).S ((1 / 2) • lc nM (lc nP x pi0) φ - lc nP x ff)) (lc (2 * nH) (lc nP x pi0) φ) - (ov (lc nP x f0)) (lc (2 * nr) (fun i => (ov (lc nP x f0)) (sv i)) sv)) / kap + 3 * shf * ∑ i ∈ range nP, x i * x i)| ≤ …
  have g : Gr (lc nP x f0) (lc nP x f0) ≤ ((GM 8).S (lc nP x ff) (lc nP x ff) +
      2 * (GM 7).S ((1 / 2 : ℝ) • lc nM (lc nP x pi0) φ - lc nP x ff) (lc nM (lc nP x pi0) φ) - ov (lc nP x f0) (lc nR (fun k => ov (lc nP x f0) (sv k)) sv)) / kap := by
    rw [Gr, ← lc_r]; gcongr; rw [e3]; simp [(GM 7).symm (lc nM _ φ) (lc nP x ff)]; /-> ⊢ ((GM 7).S (lc nP x ff)) (lc nP x ff) ≤ … + 2 * (2⁻¹ * ((GM 7).S (lc nM (lc nP x pi0) φ)) (lc nM (lc nP x pi0) φ) - ((GM 7).S (lc nP x ff)) (lc nM (lc nP x pi0) φ)) + (((GM 7).S (lc nP x ff)) (lc nM (lc nP x pi0) φ) - ((GM 7).S (lc nM (lc nP x pi0) φ)) (lc nM (lc nP x pi0) φ)) + ((GM 7).S (lc nP x ff)) (lc nM (lc nP x pi0) φ) -/ linarith [G78 H (lc nP x ff)]
  have p : 0 ≤ Gr (lc nP x f0) (lc nP x f0) := by simpa [Gr, Mul'.S] using dual' (K0PS H) (dual7 H) (sv_le H) (ξ := 0) (by simp) (toN (lc nP x f0)) k0
  have n0 : 0 ≤ ∑ i ∈ range nP, x i * x i := sum_nonneg fun _ _ => mul_self_nonneg _
  have s1 := mul_le_mul_of_nonneg_right H.aSh.1 n0; have s2 := mul_le_mul_of_nonneg_right H.aSh.2 n0
  --> s1 : ↑(nr + 2 * nH) * 1e-12 * ↑nP * ∑ i ∈ range nP, x i * x i ≤ shf * ∑ i ∈ range nP, x i * x i
  --> s2 : ((↑(2 * nH + nr) * 1e-12 / kap + ↑nr * 1e-12) * ↑nP + ↑nM * (↑nP * 1e-11 ^ 2) / epsN) * ∑ i ∈ range nP, x i * x i ≤ 2 * shf * ∑ i ∈ range nP, x i * x i
  have := H.pepsN
  --> this : 0 < epsN
  have p1 : 0 ≤ nM * (nP * 0.00000000001 ^ 2) / epsN * ∑ i ∈ range nP, x i * x i := by positivity
  have p2 : ∀ n : ℕ, 0 ≤ n * nP * ∑ i ∈ range nP, x i * x i := fun _ => by positivity
  rw [← nM, ← nR] at a; rw [two_mul, ← add_assoc] at g
  --> a : |qf nP GR x - ((… + … (lc nM (lc nP x pi0) φ) + … (lc nM (lc nP x pi0) φ) - (ov (lc nP x f0)) (lc nR (fun i => (ov (lc nP x f0)) (sv i)) sv)) / kap + 3 * shf * ∑ i ∈ range nP, x i * x i)| ≤ ↑(nM + nr) * 1e-12 / kap * ↑nP * ∑ i ∈ range nP, x i * x i
  --> g : Gr (lc nP x f0) (lc nP x f0) ≤ (… + … + ((GM 7).S ((1 / 2) • lc nM (lc nP x pi0) φ - lc nP x ff)) (lc nM (lc nP x pi0) φ) - …) / kap
  obtain ⟨a, -⟩ := abs_le.1 a; obtain ⟨b, c⟩ := abs_le.1 b
  --> a : -(↑(nM + nr) * 1e-12 / kap * ↑nP * ∑ i ∈ range nP, x i * x i) ≤ …
  --> b : -(↑nr * 1e-12 * ↑nP * ∑ i ∈ range nP, x i * x i) ≤ …
  --> c : qf nP GA x - qf nP GR x - (qf nP (fun i j => ∑ k ∈ range nR, vv i k * vv j k) x - shf * ∑ i ∈ range nP, x i * x i) ≤ ↑nr * 1e-12 * ↑nP * ∑ i ∈ range nP, x i * x i
  rw [← nM] at s1 s2; push_cast at a s1 s2
  --> a : -((↑nM + ↑nr) * 1e-12 / kap * ↑nP * ∑ i ∈ range nP, x i * x i) ≤ …
  --> s1 : (↑nr + ↑nM) * 1e-12 * ↑nP * ∑ i ∈ range nP, x i * x i ≤ shf * ∑ i ∈ range nP, x i * x i
  --> s2 : (((↑nM + ↑nr) * 1e-12 / kap + ↑nr * 1e-12) * ↑nP + ↑nM * (↑nP * 1e-11 ^ 2) / epsN) * ∑ i ∈ range nP, x i * x i ≤ 2 * shf * ∑ i ∈ range nP, x i * x i
  refine ⟨p, ?_, ?_, ?_⟩ <;> linarith [p2 nr, p2 nM]

lemma SA_ge (x) : qf nP (fun i j => ov (Pf i + (1 / 2 : ℝ) • fh i) (Pf j + (1 / 2 : ℝ) • fh j)) x ≤ qf nP SA x := by
  have ms : Mk si := fun _ _ h => if_neg h
  have my : Mk yv := fun _ _ h => by simp [yv, ms _ _ h, mk_pn _ _ h]
  have e : ∀ m n, ov (Pf m + (1 / 2 : ℝ) • fh m) (Pf n + (1 / 2 : ℝ) • fh n) =
      ov (ff m) (ff n) / 4 + ∑ k ∈ range (2 * nH), yv m k * yv n k - (∑ k ∈ range (2 * nH), si m k * si n k) / 4 := fun m n => by
    --> m n : ℕ
    --> ⊢ (ov (Pf m + (1 / 2) • fh m)) (Pf n + (1 / 2) • fh n) = (ov (ff m)) (ff n) / 4 + ∑ k ∈ range (2 * nH), yv m k * yv n k - (∑ k ∈ range (2 * nH), si m k * si n k) / 4
    have : ∑ k ∈ range nM, yv m k * yv n k = (ov (Pf m) (Pf n) + ov (ff m) (Pf n) + ov (ff n) (Pf m) + ∑ k ∈ range nM, si m k * si n k) / 4 := by
      simp only [Pf, (orth H).lc2]; simp only [lc_r, ← si_eq, ← sum_add_distrib, sum_div, yv]; scongr; /-> x✝ : x✝¹ ∈ range nM  ⊢ (pn m x✝¹ + si m x✝¹) / 2 * ((pn n x✝¹ + si n x✝¹) / 2) = (pn m x✝¹ * pn n x✝¹ + pn n x✝¹ * si m x✝¹ + pn m x✝¹ * si n x✝¹ + si m x✝¹ * si n x✝¹) / 4 -/ ring
    rw [← nM, this]; simp [fh, ovPS.symm (Pf m) (ff n)]; /-> ⊢ (ov (Pf m)) (Pf n) + 2⁻¹ * ((ov (ff n)) (Pf m) - (ov (Pf m)) (Pf n)) + 2⁻¹ * ((ov (ff m)) (Pf n) + 2⁻¹ * ((ov (ff m)) (ff n) - (ov (ff m)) (Pf n)) - ((ov (Pf m)) (Pf n) + 2⁻¹ * ((ov (ff n)) (Pf m) - (ov (Pf m)) (Pf n)))) = (ov (ff m)) (ff n) / 4 + ((ov (Pf m)) (Pf n) + (ov (ff m)) (Pf n) + (ov (ff n)) (Pf m) + ∑ k ∈ range nM, si m k * si n k) / 4 - (∑ k ∈ range nM, si m k * si n k) / 4 -/ ring
  have a := sym_near (T := SAl) (ε := (nr + 2 * nH : ℕ) * 0.000000000001)
    (A := fun m n => ov (Pf m + (1 / 2 : ℝ) • fh m) (Pf n + (1 / 2 : ℝ) • fh n) + if m = n then shf else 0) (by positivity)
    (fun m n => by rw [ovPS.symm]; /-> m n : ℕ  ⊢ ((ov (Pf n + (1 / 2) • fh n)) (Pf m + (1 / 2) • fh m) + if m = n then shf else 0) = (ov (Pf n + (1 / 2) • fh n)) (Pf m + (1 / 2) • fh m) + if n = m then shf else 0 -/ simp only [eq_comm (a := m)])
    (fun m n h => by simp only [e, ov_inv.zero (ff_par m) (ff_par n) h, ms.zero ms _ h, my.zero my _ h]; rw [if_neg (by omega)]; /-> m n : ℕ;  h : ¬m % 2 = n % 2  ⊢ 0 / 4 + 0 - 0 / 4 + 0 = 0 -/ simp)
    (fun m hm n hn k l d => by
      --> m : ℕ;  hm : m < nP;  n : ℕ;  hn : n < nP;  k : m % 2 = n % 2;  l : n / 2 ≤ m / 2
      --> d : 2 * (n / 2) + m % 2 = n
      --> ⊢ |SAl m (n / 2) - ((ov (Pf m + (1 / 2) • fh m)) (Pf n + (1 / 2) • fh n) + if m = n then shf else 0)| ≤ ↑(nr + 2 * nH) * 1e-12
      have g : S2s m (m / 2) (n / 2) = ov (ff m) (ff n) := by
        rw [ff, ff, ← bb_of _ k]; /-> ⊢ S2s m (m / 2) (n / 2) = (ov (bb (nH + m / 2) m)) (bb (nH + n / 2) m) -/ exact gram_eq ov_inv χ_ov ovPS.symm (T := S2l) (fun _ _ _ => rfl) ..
      simp only [SAl, d, l, if_true, g, e]
      --> ⊢ |((ov (ff m)) (ff n) / 4 + fdv (∑ x ∈ range nH, fmul (YQ m x) (YQ n x)) nH - fdv (∑ x ∈ range nH, fmul (SQ m x) (SQ n x)) nH / 4 + if m = n then shf else 0) - ((ov (ff m)) (ff n) / 4 + ∑ k ∈ range (2 * nH), yv m k * yv n k - (∑ k ∈ range (2 * nH), si m k * si n k) / 4 + if m = n then shf else 0)| ≤ ↑(nr + 2 * nH) * 1e-12
      obtain ⟨_, _⟩ := abs_le.1 (fd_mk my H.aYQ H.aYQ hm hn k)
      --> left✝ : -(↑nH * 1e-12) ≤ fdv (∑ z ∈ range nH, fmul (YQ m z) (YQ n z)) nH - ∑ k ∈ range (2 * nH), yv m k * yv n k
      --> right✝ : fdv (∑ z ∈ range nH, fmul (YQ m z) (YQ n z)) nH - ∑ k ∈ range (2 * nH), yv m k * yv n k ≤ ↑nH * 1e-12
      obtain ⟨_, _⟩ := abs_le.1 (fd_mk ms H.aSQ H.aSQ hm hn k)
      --> left✝ : -(↑nH * 1e-12) ≤ fdv (∑ z ∈ range nH, fmul (SQ m z) (SQ n z)) nH - ∑ k ∈ range (2 * nH), si m k * si n k
      --> right✝ : fdv (∑ z ∈ range nH, fmul (SQ m z) (SQ n z)) nH - ∑ k ∈ range (2 * nH), si m k * si n k ≤ ↑nH * 1e-12
      rw [abs_le]; push_cast; constructor <;> linarith [nr.cast_nonneg (α := ℝ)]) x
  --> a : |qf nP (fun m n => if m % 2 = n % 2 then SAl (max m n) (min m n / 2) else 0) x - qf nP (fun m n => (ov (Pf m + (1 / 2) • fh m)) (Pf n + (1 / 2) • fh n) + if m = n then shf else 0) x| ≤ ↑(nr + 2 * nH) * 1e-12 * ↑nP * ∑ i ∈ range nP, x i * x i
  change |qf nP SA x - _| ≤ _ at a
  --> a : |qf nP SA x - …| ≤ …
  simp only [qf_add, qf_diag, ← mul_sum, _root_.sq] at a
  --> a : |qf nP SA x - (qf nP (fun i j => (ov (Pf i + (1 / 2) • fh i)) (Pf j + (1 / 2) • fh j)) x + shf * ∑ i ∈ range nP, x i * x i)| ≤ …
  linarith [(abs_le.1 a).1, mul_le_mul_of_nonneg_right H.aSh.1 (sum_nonneg (s := range nP) fun i _ => mul_self_nonneg (x i))]

lemma ob0 (ψ θ) : qf nM ht (fun p => ov (φ p) ψ) + 2 * ov (lc nP θ f0) ψ - qf nP GA θ ≤ K0 ψ ψ + c1 * ov ψ ψ - WW ψ ψ := by
  obtain ⟨t, A⟩ := stA H ψ
  --> t : ℕ → ℝ
  --> A : ∀ (F : SS), ∑ j ∈ range nR, (ev j * t j ^ 2 - 2 * (t j * (ov F) (sv j))) + 2 * (ov F) ψ - (((GM 7).S F) F - ∑ j ∈ range nR, (ov F) (sv j) * (ov F) (sv j)) / kap ≤ (K0 ψ) ψ + c1 * (ov ψ) ψ - (WW ψ) ψ
  obtain ⟨B, hB⟩ : ∃ B : BF SS, ∀ f g, B f g = Gr f g :=
    ⟨kap⁻¹ • ((GM 7).S - ∑ j ∈ range nR, (LinearMap.mul ℝ ℝ).compl₁₂ (ov.flip (sv j)) (ov.flip (sv j))), fun f g => by simp [Gr, div_eq_inv_mul]⟩
  have b := stageB (M := nM) (φ := φ) (h := ht) (B := B) H.pepsN (fun f g => by simp only [hB, Gr, (GM 7).symm f, mul_comm (ov f _)])
    (fun j h => (H.aEv j h).1) (fun F => by rw [hB]; exact A F) (fun a τ => by
      --> a τ : ℕ → ℝ
      --> ⊢ ∃ ν, qf nM ht a ≤ ∑ j ∈ range nR, ev j * τ j ^ 2 + 2 * ∑ p ∈ range nM, ν p * (a p - ∑ j ∈ range nR, τ j * (ov (φ p)) (sv j)) - (B (lc nM ν φ)) (lc nM ν φ) - epsN * ∑ p ∈ range nM, ν p * ν p
      set u := fun p => a p - ∑ j ∈ range nR, τ j * ov (φ p) (sv j) with hu
      refine ⟨fun p => ∑ i ∈ range nM, u i * Nd i p, ?_⟩
      --> ⊢ qf nM ht a ≤ ∑ j ∈ range nR, ev j * τ j ^ 2 + 2 * ∑ p ∈ range nM, (fun p => ∑ i ∈ range nM, u i * Nd i p) p * … - (B (lc nM (fun p => ∑ i ∈ range nM, u i * Nd i p) φ)) (lc nM (fun p => ∑ i ∈ range nM, u i * Nd i p) φ) - epsN * ∑ p ∈ range nM, (fun p => ∑ i ∈ range nM, u i * Nd i p) p * (fun p => ∑ i ∈ range nM, u i * Nd i p) p
      have p := psd_qf H.aHt fun i => if i < nR then τ i else u (i - nR)
      --> p : 0 ≤ qf (nR + nM) (fun i j => (if i < nR ∨ j < nR then if i = j then ev i else 0 else N2 (i - nR) (j - nR)) - ∑ p ∈ range nM, OO i p * O1 p j) fun i => if i < nR then τ i else u (i - nR)
      have q : ∀ i, ¬nR + i < nR := by omega
      have q2 : ∀ j ∈ range nR, ∀ i, ¬j = nR + i ∧ ¬nR + i = j ∧ j < nR := by simp only [mem_range]; /-> ⊢ ∀ j < nR, ∀ (i : ℕ), ¬j = nR + i ∧ ¬nR + i = j ∧ j < nR -/ omega
      have q3 : ∀ j ∈ range nR, j < nR := by simp
      simp only [qf_sub, O1, qf_comp, sub_nonneg] at p
      --> p : (qf nM ht fun p => ∑ i ∈ range (nR + nM), (if i < nR then τ i else u (i - nR)) * OO i p) ≤ qf (nR + nM) (fun i j => if i < nR ∨ j < nR then if i = j then ev i else 0 else N2 (i - nR) (j - nR)) …
      refine le_of_eq_of_le ?_ (p.trans_eq ?_)
      --> ⊢ qf nM ht a = qf nM ht fun p => ∑ i ∈ range (nR + nM), (if i < nR then τ i else u (i - nR)) * OO i p
      · simp +contextual only [qf, sum_range_add, OO, q, q3, if_true, if_false, Nat.add_sub_cancel_left, Nat.add_right_inj, mul_ite, mul_one, mul_zero,
          sum_ite_eq', oo_eq, hu, add_sub_cancel]
      --> ⊢ (qf (nR + nM) (fun i j => if i < nR ∨ j < nR then if i = j then ev i else 0 else N2 (i - nR) (j - nR)) fun i => if i < nR then τ i else u (i - nR)) = …
      refine Eq.trans (b := ∑ j ∈ range nR, ev j * τ j ^ 2 + qf nM N2 u) ?_ ?_
      --> ⊢ … = ∑ j ∈ range nR, ev j * τ j ^ 2 + qf nM N2 u
      · simp +contextual only [qf, sum_range_add, q, q2, q3, if_true, if_false, Nat.add_sub_cancel_left, true_or, or_true, or_false, mul_ite, ite_mul, zero_mul, mul_zero,
          sum_ite_eq, sum_const_zero, add_zero, zero_add]
        --> ⊢ ∑ x ∈ range nR, τ x * ev x * τ x + ∑ x ∈ range nM, ((if nR + x ∈ range nR then τ (nR + x) * ev (nR + x) * τ (nR + x) else 0) + ∑ x_1 ∈ range nM, u x * N2 x x_1 * u x_1) = ∑ j ∈ range nR, ev j * τ j ^ 2 + ∑ i ∈ range nM, ∑ j ∈ range nM, u i * N2 i j * u j
        congr 1; swap; /-> ⊢ ∑ x ∈ range nM, ((if nR + x ∈ range nR then τ (nR + x) * ev (nR + x) * τ (nR + x) else 0) + ∑ x_1 ∈ range nM, u x * N2 x x_1 * u x_1) = ∑ i ∈ range nM, ∑ j ∈ range nM, u i * N2 i j * u j -/ · simp
        --> ⊢ ∑ x ∈ range nR, τ x * ev x * τ x = ∑ j ∈ range nR, ev j * τ j ^ 2
        scongr; /-> x✝¹ : ℕ;  x✝ : x✝¹ ∈ range nR  ⊢ τ x✝¹ * ev x✝¹ * τ x✝¹ = ev x✝¹ * τ x✝¹ ^ 2 -/ ring
      --> ⊢ ∑ j ∈ range nR, ev j * τ j ^ 2 + qf nM N2 u = …
      unfold N2; simp only [qf_sub, qf_mul, N1, qf_comp]
      --> ⊢ ∑ j ∈ range nR, ev j * τ j ^ 2 + (2 * qf nM Nd u - qf nM Gq fun p => ∑ i ∈ range nM, u i * Nd i p) = ∑ j ∈ range nR, ev j * τ j ^ 2 + 2 * ∑ x ∈ range nM, (∑ i ∈ range nM, u i * Nd i x) * (a x - ∑ j ∈ range nR, τ j * (ov (φ x)) (sv j)) - … - epsN * ∑ x ∈ range nM, (∑ i ∈ range nM, u i * Nd i x) * ∑ i ∈ range nM, u i * Nd i x
      have : qf nM Nd u = ∑ p ∈ range nM, (∑ i ∈ range nM, u i * Nd i p) * u p := by rw [qf, sum_comm]; /-> ⊢ ∑ y ∈ range nM, ∑ x ∈ range nM, u x * Nd x y * u y = ∑ p ∈ range nM, (∑ i ∈ range nM, u i * Nd i p) * u p -/ simp only [sum_mul]
      unfold Gq; simp only [this, qf_add, qf_div, qf_sub, qf_sum, qf_rank, qf_diag, Gpp_eq, oo_eq, qf_B, ← lc_l, hB, Gr, ← mul_sum, _root_.sq]; ring) (lc nP θ f0)
  --> b : (qf nM ht fun p => (ov (φ p)) ψ) + 2 * (ov (lc nP θ f0)) ψ - (B (lc nP θ f0)) (lc nP θ f0) - ∑ j ∈ range nR, (ov (lc nP θ f0)) (sv j) ^ 2 / ev j - (∑ p ∈ range nM, ((B (lc nP θ f0)) (φ p) + ∑ j ∈ range nR, (ov (lc nP θ f0)) (sv j) / ev j * (ov (φ p)) (sv j)) ^ 2) / epsN ≤ (K0 ψ) ψ + c1 * (ov ψ) ψ - (WW ψ) ψ
  obtain ⟨-, -, m, -⟩ := metric H θ
  --> m : Gr (lc nP θ f0) (lc nP θ f0) + qf nP (fun m n => ∑ k ∈ range nR, vv m k * vv n k) θ + ↑nM * (↑nP * 1e-11 ^ 2) / epsN * ∑ i ∈ range nP, θ i * θ i ≤ qf nP GA θ
  have v : ∑ j ∈ range nR, ov (lc nP θ f0) (sv j) ^ 2 / ev j ≤ qf nP (fun m n => ∑ k ∈ range nR, vv m k * vv n k) θ := by
    simp only [qf_sum, qf_rank]; simp only [vv, mul_left_comm (θ _), ← mul_sum, be_eq, ← lc_l]
    --> ⊢ … ≤ ∑ x ∈ range nR, sw x * (ov (lc nP θ f0)) (sv x) * (sw x * (ov (lc nP θ f0)) (sv x))
    exact sum_rle fun j h => by linear_combination mul_le_mul_of_nonneg_left (H.aEv j h).2 (sq_nonneg (ov (lc nP θ f0) (sv j)))
  have r : ∀ p < nM, (B (lc nP θ f0) (φ p) + ∑ j ∈ range nR, ov (lc nP θ f0) (sv j) / ev j * ov (φ p) (sv j)) ^ 2 ≤
      (∑ i ∈ range nP, θ i ^ 2) * (nP * 0.00000000001 ^ 2) := fun p hp => by
    --> p : ℕ;  hp : p < nM
    --> ⊢ ((B (lc nP θ f0)) (φ p) + ∑ j ∈ range nR, (ov (lc nP θ f0)) (sv j) / ev j * (ov (φ p)) (sv j)) ^ 2 ≤ (∑ i ∈ range nP, θ i ^ 2) * (↑nP * 1e-11 ^ 2)
    obtain ⟨L, hL⟩ : ∃ L : SS →ₗ[ℝ] ℝ, ∀ f, (GM 7).S f (φ p) / kap + ∑ j ∈ range (2 * nr), ov f (sv j) * om p j = L f :=
      ⟨kap⁻¹ • (GM 7).S.flip (φ p) + ∑ j ∈ range (2 * nr), om p j • ov.flip (sv j), fun f => by simp [div_eq_inv_mul, mul_comm (om _ _)]⟩
    have mo : Mk oo := fun _ _ h => if_neg h
    have mm : Mk om := fun _ _ h => by rw [om, mo _ _ h, mul_zero]
    have e : ∀ f, B f (φ p) + ∑ j ∈ range nR, ov f (sv j) / ev j * ov (φ p) (sv j) = L f := fun f => by
      --> f : SS  ⊢ (B f) (φ p) + ∑ j ∈ range nR, (ov f) (sv j) / ev j * (ov (φ p)) (sv j) = L f
      rw [← hL, hB, Gr, sub_div, sub_add_eq_add_sub, add_sub_assoc, sum_div, ← sum_sub_distrib]; congr 1; scongr; rw [om, oo_eq]; /-> x✝ : x✝¹ ∈ range (2 * nr)  ⊢ (ov f) (sv x✝¹) / ev x✝¹ * (ov (φ p)) (sv x✝¹) - (ov f) (sv x✝¹) * (ov (φ p)) (sv x✝¹) / kap = (ov f) (sv x✝¹) * ((1 / ev x✝¹ - 1 / kap) * (ov (φ p)) (sv x✝¹)) -/ ring
    rw [e, lc_r]; refine (sum_mul_sq_le_sq_mul_sq ..).trans ?_; gcongr
    --> ⊢ ∑ i ∈ range nP, L (f0 i) ^ 2 ≤ ↑nP * 1e-11 ^ 2
    refine (sum_rle (g := fun _ => 0.00000000001 ^ 2) fun m h => ?_).trans (by simp)
    --> m : ℕ;  h : m < nP  ⊢ L (f0 m) ^ 2 ≤ 1e-11 ^ 2
    have := H.aPi m h p hp
    --> this : |gg m p - if m % 2 = p % 2 then ∑ z ∈ range nH, pi0 m (2 * z + m % 2) * Hi p (2 * z + p % 2) else 0| ≤ 1e-11
    rw [mk_pi.dot (B := Hi) fun _ _ h => by simp [Hi, Gpp, Ne.symm h]] at this
    --> this : |gg m p - ∑ k ∈ range (2 * nH), pi0 m k * Hi p k| ≤ 1e-11
    simp only [gg, Hi, Mk.dot (A := B1) (fun _ _ h => if_neg h) mm, mo.dot mm] at this
    --> this : |B2 m p / kap + ∑ k ∈ range (2 * nr), B1 m k * om p k - ∑ x ∈ range (2 * nH), pi0 m x * (Gpp x p / kap + ∑ k ∈ range (2 * nr), oo x k * om p k)| ≤ 1e-11
    simp only [B1_eq, B2_eq, Gpp_eq, oo_eq, hL, ← lc_r, ← map_sub] at this
    --> this : |L (ff m - lc (2 * nH) (pi0 m) φ)| ≤ 1e-11
    rw [← sq_abs]; gcongr; /-> ⊢ |L (f0 m)| ≤ 1e-11 -/ exact this
  have := div_le_div_of_nonneg_right (sum_rle r) H.pepsN.le
  --> this : (∑ i ∈ range nM, ((B (lc nP θ f0)) (φ i) + ∑ j ∈ range nR, (ov (lc nP θ f0)) (sv j) / ev j * (ov (φ i)) (sv j)) ^ 2) / epsN ≤ (∑ i ∈ range nM, (∑ i ∈ range nP, θ i ^ 2) * (↑nP * 1e-11 ^ 2)) / epsN
  simp only [sum_const, card_range, nsmul_eq_mul, _root_.sq (θ _)] at this
  --> this : … ≤ ↑nM * ((∑ x ∈ range nP, θ x * θ x) * (↑nP * 1e-11 ^ 2)) / epsN
  rw [hB] at b; /-> b : … - Gr (lc nP θ f0) (lc nP θ f0) - … - … ≤ (K0 ψ) ψ + c1 * (ov ψ) ψ - (WW ψ) ψ -/ linear_combination b + m + v + this

lemma ob1 (ψ) (θ : ℕ → ℝ) : qf nM (fun p q => ht p q + hy p q + Numerics.hR p q) (fun p => ov (φ p) ψ) +
    2 * ∑ i ∈ range nP, ov (fh i) ψ * (θ i + ov (lc nA (yy · i) φ) ψ) - qf nP GA θ + ∑ q ∈ range nM, ov (ρ q) ψ * ov (φ q) ψ ≤
    K0 ψ ψ + (c1 + epsR) * ov ψ ψ - WW ψ ψ := by
  set a := fun p => ov (φ p) ψ with ha
  --> ⊢ qf nM … a + … - qf nP GA θ + … ≤ …
  set η := lc nM a yy with hη
  have g : ∀ m p, Gy m p = ∑ n ∈ range nP, GA m n * yy p n := fun m p => by
    --> m p : ℕ  ⊢ Gy m p = ∑ n ∈ range nP, GA m n * yy p n
    rw [nP, ← Mk.half (A := GA) (fun _ _ h => if_neg h), Gy]; split_ifs with h; /-> h : m % 2 = p % 2 ∧ p < nA  ⊢ ∑ j ∈ range nF, GA m (2 * j + m % 2) * yy p (2 * j + m % 2) = ∑ j ∈ range nF, GA m (2 * j + m % 2) * yy p (2 * j + m % 2) -/ · rfl
    --> h : ¬(m % 2 = p % 2 ∧ p < nA)  ⊢ 0 = ∑ j ∈ range nF, GA m (2 * j + m % 2) * yy p (2 * j + m % 2)
    exact (sum_eq_zero fun z _ => by rw [yy, if_neg (by omega), mul_zero]).symm
  have e1 : ∀ i, ov (lc nA (yy · i) φ) ψ = η i := fun i => by
    --> i : ℕ  ⊢ (ov (lc nA (fun x => yy x i) φ)) ψ = η i
    rw [lc_l, hη, lc_ap, sum_cut H.aPar.2.2 fun u _ h => by simp [yy, h]]; scongr; /-> x✝ : x✝¹ ∈ range nM  ⊢ yy x✝¹ i * (ov (φ x✝¹)) ψ = a x✝¹ * yy x✝¹ i -/ exact mul_comm ..
  have e2 : ∀ i, ov (fh i) ψ = ov (f0 i) ψ - ∑ n ∈ range nP, GA i n * η n := fun i => by
    --> i : ℕ  ⊢ (ov (fh i)) ψ = (ov (f0 i)) ψ - ∑ n ∈ range nP, GA i n * η n
    simp only [fh, f0, Pf, LinearMap.map_sub₂, lc_l, pn, add_mul, sum_add_distrib, g, hη, lc_ap, sub_sub, sum_mul, mul_sum]
    --> ⊢ (ov (ff i)) ψ - (∑ x ∈ range nM, pi0 i x * (ov (φ x)) ψ + ∑ x ∈ range nM, ∑ i_1 ∈ range nP, GA i i_1 * yy x i_1 * (ov (φ x)) ψ) = (ov (ff i)) ψ - (∑ x ∈ range nM, pi0 i x * (ov (φ x)) ψ + ∑ x ∈ range nP, ∑ i_1 ∈ range nM, GA i x * (a i_1 * yy i_1 x))
    congr 2; rw [sum_comm]; scongr; simp only [ha]; /-> x✝² : x✝³ ∈ range nP;  x✝ : x✝¹ ∈ range nM  ⊢ GA i x✝³ * yy x✝¹ x✝³ * (ov (φ x✝¹)) ψ = GA i x✝³ * ((ov (φ x✝¹)) ψ * yy x✝¹ x✝³) -/ ring
  have e3 : qf nM hy a = qf nP GA η := by unfold hy; /-> ⊢ qf nM (fun p q => ∑ m ∈ range nP, yy p m * Gy m q) a = qf nP GA η -/ simp only [g, qf_comp, hη, ← lc_ap]
  clear_value η
  have b := ob0 H ψ (θ + η)
  --> b : (qf nM ht fun p => (ov (φ p)) ψ) + 2 * (ov (lc nP (θ + η) f0)) ψ - qf nP GA (θ + η) ≤ (K0 ψ) ψ + c1 * (ov ψ) ψ - (WW ψ) ψ
  have e4 : ∑ i ∈ range nP, ov (fh i) ψ * (θ i + η i) = ov (lc nP (θ + η) f0) ψ - MB nP GA (θ + η) η := by
    simp only [e2, lc_l, MB_eq, mul_assoc, ← mul_sum, ← sum_sub_distrib, Pi.add_apply]; scongr; /-> x✝¹ : ℕ;  x✝ : x✝¹ ∈ range nP  ⊢ ((ov (f0 x✝¹)) ψ - ∑ n ∈ range nP, GA x✝¹ n * η n) * (θ x✝¹ + η x✝¹) = (θ x✝¹ + η x✝¹) * (ov (f0 x✝¹)) ψ - (θ x✝¹ + η x✝¹) * ∑ i ∈ range nP, GA x✝¹ i * η i -/ ring
  have s : MB nP GA η θ = MB nP GA θ η := by rw [MB_eq, MB_eq, sum_comm]; scongr; rw [GA_s]; /-> x✝³ : ℕ;  x✝² : x✝³ ∈ range nP;  x✝¹ : ℕ;  x✝ : x✝¹ ∈ range nP  ⊢ η x✝¹ * GA x✝³ x✝¹ * θ x✝³ = θ x✝³ * GA x✝³ x✝¹ * η x✝¹ -/ ring
  have q : ∀ x, qf nP GA x = MB nP GA x x := fun _ => (MB_eq ..).symm
  simp only [qf_add, e1, e3, e4, q, map_add, LinearMap.add_apply, s] at b ⊢
  --> b : … - (((MB nP GA) θ) θ + ((MB nP GA) θ) η + (((MB nP GA) θ) η + ((MB nP GA) η) η)) ≤ (K0 ψ) ψ + c1 * (ov ψ) ψ - (WW ψ) ψ
  --> ⊢ qf nM ht a + ((MB nP GA) η) η + qf nM hR a + 2 * ((ov (lc nP (θ + η) f0)) ψ - (((MB nP GA) θ) η + ((MB nP GA) η) η)) - ((MB nP GA) θ) θ + … ≤ …
  linarith [recov H ψ]
end

end HP
end

noncomputable section
open MeasureTheory Finset Real
namespace HP
open Numerics hiding L1 psd erf
open scoped TensorProduct
set_option allowUnsafeReducibility true in
attribute [irreducible] fmul fdv q50 GAl GRl SAl pi0
lemma ox_ox (a) : ox (ox a) = a := by unfold ox; omega
lemma ox_ev (a) : ox (2 * a) = 2 * a + 1 := by unfold ox; omega
lemma ox_od (a) : ox (2 * a + 1) = 2 * a := by unfold ox; omega
lemma pr_lt {m} (h : m < nP) (t) : pr m t < nP := by unfold pr ox nP nF at *; /-> h : m < 2 * (2 * nE)  ⊢ 2 * (m / 2 + 1 - 2 * (m / 2 % 2)) + (m + t) % 2 < 2 * (2 * nE) -/ omega
lemma pr_pr (m t) : pr (pr m t) t = m := by rw [pr, pr, dv2', ox_ox]; /-> ⊢ 2 * (m / 2) + (2 * ox (m / 2) + (m + t) % 2 + t) % 2 = m -/ omega
lemma pr_mod (m t) : pr m (t % 2) = pr m t := by unfold pr; /-> ⊢ 2 * ox (m / 2) + (m + t % 2) % 2 = 2 * ox (m / 2) + (m + t) % 2 -/ omega
lemma cc_ox (i j a) : cc i j (ox a) = cc j i a := by
  rw [cc, cc, show ox a / 2 = a / 2 by unfold ox; omega]; unfold ox; /-> ⊢ (if (a + 1 - 2 * (a % 2)) % 2 = 0 then cd i j (a / 2) else cd j i (a / 2)) = if a % 2 = 0 then cd j i (a / 2) else cd i j (a / 2) -/ split_ifs <;> first | rfl | omega
def zc (m q r : ℕ) : ℕ → ℝ := fun i => if i = pr m (q + r) then cc r q (m / 2) else 0
lemma zc_lc {m} (h : m ∈ range nP) (q r) (f : ℕ → SS) : lc nP (zc m q r) f = cc r q (m / 2) • f (pr m (q + r)) := by
  simp [lc, zc, pr_lt (mem_range.1 h)]
lemma zc_MB {m n} (h : m ∈ range nP) (k : n ∈ range nP) (S q r Q R) :
    MB nP S (zc m q r) (zc n Q R) = cc r q (m / 2) * S (pr m (q + r)) (pr n (Q + R)) * cc R Q (n / 2) := by
  simp [MB_eq, zc, pr_lt (mem_range.1 h), pr_lt (mem_range.1 k)]
abbrev eP := mkE nP Pf zc fun m r => yy r m
abbrev eY := mkE nP (fun i => Pf i + (1 / 2 : ℝ) • fh i) zc fun m r => yy r m
lemma Mk.two {G} (g : Mk G) (F : Ker) : ∑ m ∈ range nP, ∑ n ∈ range nP, G m n * F m n =
    ∑ a ∈ range nF, ∑ b ∈ range nF, (G (2 * a) (2 * b) * F (2 * a) (2 * b) + G (2 * a + 1) (2 * b + 1) * F (2 * a + 1) (2 * b + 1)) := by
  simp only [nP, sum_two, ← sum_add_distrib]; refine sum_rc fun a _ => sum_rc fun b _ => ?_
  --> a : ℕ;  x✝¹ : a < nF;  b : ℕ;  x✝ : b < nF
  --> ⊢ … + G (2 * a) (2 * b + 1) * F (2 * a) (2 * b + 1) + (G (2 * a + 1) (2 * b) * F (2 * a + 1) (2 * b) + …) = G (2 * a) (2 * b) * F (2 * a) (2 * b) + G (2 * a + 1) (2 * b + 1) * F (2 * a + 1) (2 * b + 1)
  rw [g (2 * a) (2 * b + 1) (by omega), g (2 * a + 1) (2 * b) (by omega)]; /-> ⊢ … + 0 * F (2 * a) (2 * b + 1) + (0 * F (2 * a + 1) (2 * b) + …) = … -/ ring
lemma mk_GA : Mk GA := fun _ _ h => if_neg h
lemma mk_GR : Mk GR := fun _ _ h => if_neg h
lemma up_ge {g h s t c S T C : ℝ} (a : |s - S| ≤ epsC) (b : |t - T| ≤ epsC) (d : |c - C| ≤ epsC) : (g * S + h * T) * C ≤ Numerics.up g h s t c := by
  have m : ∀ {u v p q : ℝ}, |u| ≤ p → |v| ≤ q → |u * v| ≤ p * q := fun a b => (abs_mul _ _).trans_le (mul_le_mul a b (abs_nonneg _) ((abs_nonneg _).trans a))
  have k : |C| ≤ |c| + epsC := by rw [abs_sub_comm] at d; /-> d : |C - c| ≤ epsC -/ linarith [abs_sub_abs_le_abs_sub C c]
  simp only [Numerics.up]
  --> ⊢ (g * S + h * T) * C ≤ (g * s + h * t) * c + epsC * (|g * s + h * t| + (|g| + |h|) * (|c| + epsC))
  linarith [(abs_le.1 (m (m (le_refl |g|) a) k)).1, (abs_le.1 (m (m (le_refl |h|) b) k)).1, (abs_le.1 (m (le_refl |g * s + h * t|) d)).1]
lemma trace_le (H : Facts) {G S T : Ker} (g : Mk G) {w} (w2 : w < 2) (s : ∀ m < nP, ∀ n < nP, m % 2 = n % 2 → |T m n - S m n| ≤ epsC) :
    tr nP G (NN (MB nP S) nA (ww w)) zc ≤ ∑ a ∈ range nF, ∑ b ∈ range nF, ∑ t ∈ range 2, Numerics.up (G (2 * a) (2 * b)) (G (2 * a + 1) (2 * b + 1))
      (T (pr (2 * a) t) (pr (2 * b) t)) (T (pr (2 * a + 1) t) (pr (2 * b + 1) t)) (fdv (∑ z ∈ range (nA * nA), fmul (CAQ w t a z) (CBQ b z)) (nA * nA)) := by
  have e : ∀ m ∈ range nP, ∀ n ∈ range nP, NN (MB nP S) nA (ww w) (zc m) (zc n) =
      ∑ t ∈ range 2, S (pr m t) (pr n t) * ∑ j ∈ range (nA * nA), CA w t (m / 2) j * CB (n / 2) j := fun m hm n hn => by
    --> m : ℕ;  hm : m ∈ range nP;  n : ℕ;  hn : n ∈ range nP
    --> ⊢ NN (MB nP S) nA (ww w) (zc m) (zc n) = ∑ t ∈ range 2, S (pr m t) (pr n t) * ∑ j ∈ range (nA * nA), CA w t (m / 2) j * CB (n / 2) j
    simp only [NN, S2, zc_MB hm hn, sum_blk, mul_sum, sum_comm (s := range 2) (t := range nA)]
    --> ⊢ ∑ x ∈ range nA, ∑ x_1 ∈ range nA, ww w x * ww w x_1 * (3 * (cc x_1 x (m / 2) * S (pr m (x + x_1)) (pr n (x + x_1)) * cc x_1 x (n / 2)) - 2 * (cc x_1 x (m / 2) * S (pr m (x + x_1)) (pr n (x_1 + x)) * cc x x_1 (n / 2))) = ∑ x ∈ range nA, ∑ y ∈ range nA, ∑ x_1 ∈ range 2, S (pr m x_1) (pr n x_1) * (CA w x_1 (m / 2) (nA * x + y) * CB (n / 2) (nA * x + y))
    refine sum_rc fun q _ => sum_rc fun r h => ?_
    --> q : ℕ;  x✝ : q < nA;  r : ℕ;  h : r < nA
    --> ⊢ ww w q * ww w r * (3 * (cc r q (m / 2) * S (pr m (q + r)) (pr n (q + r)) * cc r q (n / 2)) - 2 * (cc r q (m / 2) * S (pr m (q + r)) (pr n (r + q)) * cc q r (n / 2))) = ∑ x ∈ range 2, S (pr m x) (pr n x) * (CA w x (m / 2) (nA * q + r) * CB (n / 2) (nA * q + r))
    simp [CA, CB, Nat.mul_add_div (by omega : 0 < nA), Nat.div_eq_of_lt h, Nat.mod_eq_of_lt h, pr_mod, add_comm r q]
    --> ⊢ ww w q * ww w r * (… - 2 * (cc r q (m / 2) * S (pr m (q + r)) (pr n (q + r)) * cc q r (n / 2))) = if (q + r) % 2 ≤ 1 then S (pr m (q + r)) (pr n (q + r)) * (ww w q * ww w r * cc r q (m / 2) * (3 * cc r q (n / 2) - 2 * cc q r (n / 2))) else 0
    rw [if_pos (by omega)]; /-> ⊢ ww w q * ww w r * (3 * (cc r q (m / 2) * S (pr m (q + r)) (pr n (q + r)) * cc r q (n / 2)) - 2 * (cc r q (m / 2) * S (pr m (q + r)) (pr n (q + r)) * cc q r (n / 2))) = S (pr m (q + r)) (pr n (q + r)) * (ww w q * ww w r * cc r q (m / 2) * (3 * cc r q (n / 2) - 2 * cc q r (n / 2))) -/ ring
  simp +contextual only [tr, e]; rw [g.two]; simp only [mul_sum (range 2), ← sum_add_distrib, dv2, Nat.mul_div_cancel_left _ two_pos]
  --> ⊢ ∑ x ∈ range nF, ∑ x_1 ∈ range nF, ∑ x_2 ∈ range 2, (G (2 * x) (2 * x_1) * (S (pr (2 * x) x_2) (pr (2 * x_1) x_2) * ∑ x_3 ∈ range (nA * nA), CA w x_2 x x_3 * CB x_1 x_3) + G (2 * x + 1) (2 * x_1 + 1) * (S (pr (2 * x + 1) x_2) (pr (2 * x_1 + 1) x_2) * ∑ x_3 ∈ range (nA * nA), CA w x_2 x x_3 * CB x_1 x_3)) ≤ …
  refine sum_rle fun a ha => sum_rle fun b hb => sum_rle fun t ht => le_of_eq_of_le ?_ (up_ge
    (s _ (pr_lt (by unfold nP; omega) _) _ (pr_lt (by unfold nP; omega) _) (by unfold pr; /-> a : ℕ;  ha : a < nF;  b : ℕ;  hb : b < nF;  t : ℕ;  ht : t < 2  ⊢ (2 * ox (2 * a / 2) + (2 * a + t) % 2) % 2 = (2 * ox (2 * b / 2) + (2 * b + t) % 2) % 2 -/ omega))
    (s _ (pr_lt (by unfold nP; omega) _) _ (pr_lt (by unfold nP; omega) _) (by unfold pr; /-> a : ℕ;  ha : a < nF;  b : ℕ;  hb : b < nF;  t : ℕ;  ht : t < 2  ⊢ (2 * ox ((2 * a + 1) / 2) + (2 * a + 1 + t) % 2) % 2 = (2 * ox ((2 * b + 1) / 2) + (2 * b + 1 + t) % 2) % 2 -/ omega))
    ((fd_ok (H.aCAQ w w2 t ht a ha) (H.aCBQ b hb)).trans (by unfold epsC; gcongr; /-> a : ℕ;  ha : a < nF;  b : ℕ;  hb : b < nF;  t : ℕ;  ht : t < 2  ⊢ nA * nA ≤ nA * nA + nH -/ omega)))
  --> a : ℕ;  ha : a < nF;  b : ℕ;  hb : b < nF;  t : ℕ;  ht : t < 2
  --> ⊢ G (2 * a) (2 * b) * (S (pr (2 * a) t) (pr (2 * b) t) * ∑ x ∈ range (nA * nA), CA w t a x * CB b x) + G (2 * a + 1) (2 * b + 1) * (S (pr (2 * a + 1) t) (pr (2 * b + 1) t) * ∑ x ∈ range (nA * nA), CA w t a x * CB b x) = (G (2 * a) (2 * b) * S (pr (2 * a) t) (pr (2 * b) t) + G (2 * a + 1) (2 * b + 1) * S (pr (2 * a + 1) t) (pr (2 * b + 1) t)) * ∑ j ∈ range (nA * nA), CA w t a j * CB b j
  ring

def LAM (a b : ℕ) : ℝ := if (a % 2 + b % 2) % 2 = 0 then LX (a / 2) (b / 2) else 0
lemma LAM_eq (a b s t) : LAM (2 * a + s % 2) (2 * b + t % 2) = if (s + t) % 2 = 0 then LX a b else 0 := by
  rw [LAM, dv2', dv2']; /-> ⊢ (if ((2 * a + s % 2) % 2 + (2 * b + t % 2) % 2) % 2 = 0 then LX a b else 0) = … -/ exact if_congr (by omega) rfl rfl
lemma LX_eq (a b) : LX a b = ∑ k ∈ range (3 * nwX), LXv k a * LXv k b := fam_eq WX nwX a b
def XF (Ψ : V) (R : ℕ → ℕ → ℕ → ℕ) (Y : ℕ → ℕ) (u v : ℝ) (A : Ker) : ℝ := Lf Ψ φ nM (2 * u * ∑ r ∈ range nA, A (Y r) (Y r))
  (fun a b => (2 * u - v) * ∑ q ∈ range nA, ∑ r ∈ range nA, (2 * A (R a q r) (R b q r) - A (R a q r) (R b r q)) +
    2 * u * ∑ r ∈ range nA, (2 * A (Y r) (R a b r) - A (Y r) (R a r b)))
  fun a b c d => u * (2 * ∑ u ∈ range nA, A (R a c u) (R d b u) - 2 * ∑ u ∈ range nA, A (R a u c) (R d b u) - ∑ u ∈ range nA, A (R a u d) (R c u b))

section
variable (H : Facts) (Ψ : V)
include H
lemma XF_one (R Y u v) (x : ℕ → ℝ) (z : ∀ p q r, ¬(q < nA ∧ r < nA) → x (R p q r) = 0) :
    let e : EG := (fun q r => lc nM (fun p => x (R p q r)) φ, fun r => x (Y r))
    XF Ψ R Y u v (fun i j => x i * x j) = u * AA Ψ φ nA e e - v * BB Ψ nA e e := by
  intro e
  --> e : EG  ⊢ (XF Ψ R Y u v fun i j => x i * x j) = u * AA Ψ φ nA e e - v * BB Ψ nA e e
  have l := H.aPar.2.2
  --> l : nA ≤ nM
  have z1 : ∀ q r, ¬q < nA → lc nM (fun p => x (R p q r)) φ = 0 ∧ lc nM (fun p => x (R p r q)) φ = 0 := fun q r h => by
    --> q r : ℕ;  h : ¬q < nA  ⊢ lc nM (fun p => x (R p q r)) φ = 0 ∧ lc nM (fun p => x (R p r q)) φ = 0
    simp [lc, fun p => z p q r (by tauto), fun p => z p r q (by tauto)]
  have c : ∀ F : Ker, (∀ q r, ¬q < nA → F q r = 0 ∧ F r q = 0) → S2 nM F = S2 nA F := fun F h => by
    --> F : Ker;  h : ∀ (q r : ℕ), ¬q < nA → F q r = 0 ∧ F r q = 0  ⊢ S2 nM F = S2 nA F
    rw [S2, ← sum_cut l fun q _ k => sum_eq_zero fun r _ => (h q r k).1]; /-> ⊢ ∑ u ∈ range nA, ∑ x ∈ range nM, F u x = S2 nA F -/ exact sum_rc fun q _ => (sum_cut l fun r _ k => (h r q k).2).symm
  have a1 := fun u => Xa_eq Ψ φ nM (fun a c => x (R a c u)) fun a c => x (R a c u)
  --> a1 : ∀ (u : ℕ), (L2 Ψ φ nM fun a b c d => x (R a c u) * x (R d b u)) = Xa Ψ φ nM (fun q => lc nM (fun x_1 => x (R x_1 q u)) φ) fun q => lc nM (fun x_1 => x (R x_1 q u)) φ
  have a2 := fun u => Xa_eq Ψ φ nM (fun a c => x (R a u c)) fun a c => x (R a c u)
  --> a2 : ∀ (u : ℕ), (L2 Ψ φ nM fun a b c d => x (R a u c) * x (R d b u)) = Xa Ψ φ nM (fun q => lc nM (fun x_1 => x (R x_1 u q)) φ) fun q => lc nM (fun x_1 => x (R x_1 q u)) φ
  have a3 := fun u => Xb_eq Ψ φ nM fun a c => x (R a u c)
  --> a3 : ∀ (u : ℕ), (L2 Ψ φ nM fun a b c d => x (R a u d) * x (R c u b)) = Xb Ψ φ nM fun q => lc nM (fun x_1 => x (R x_1 u q)) φ
  replace a1 := fun u => (a1 u).trans (c _ fun q r h => by simp [g2, z1 q u h])
  --> a1 : ∀ (u : ℕ), … = S2 nA fun q Q => g2 Ψ (… q) (φ Q) (φ q) ((fun q => lc nM (fun x_1 => x (R x_1 q u)) φ) Q)
  replace a2 := fun u => (a2 u).trans (c _ fun q r h => by simp [g2, z1 q u h])
  --> a2 : ∀ (u : ℕ), … = S2 nA fun q Q => g2 Ψ (… q) (φ Q) (φ q) ((fun q => lc nM (fun x_1 => x (R x_1 q u)) φ) Q)
  replace a3 := fun u => (a3 u).trans (c _ fun q r h => by simp [g2, z1 q u h])
  --> a3 : ∀ (u : ℕ), … = S2 nA fun q Q => g2 Ψ ((fun q => lc nM (fun x_1 => x (R x_1 u q)) φ) q) (φ Q) ((fun q => lc nM (fun x_1 => x (R x_1 u q)) φ) Q) (φ q)
  have b1 := fun u => (L1_col Ψ φ nM fun a c => x (R a c u)).trans (sum_cut l fun q _ h => by simp [g1, z1 q u h]).symm
  --> b1 : ∀ (u : ℕ), (L1 Ψ φ nM fun a c => x (R a c u)) = ∑ u_1 ∈ range nA, g1 Ψ (lc nM (fun x_1 => x (R x_1 u_1 u)) φ) (φ u_1)
  have b2 := fun u => (L1_col Ψ φ nM fun a c => x (R a u c)).trans (sum_cut l fun q _ h => by simp [g1, z1 q u h]).symm
  --> b2 : ∀ (u : ℕ), (L1 Ψ φ nM fun a c => x (R a u c)) = ∑ u_1 ∈ range nA, g1 Ψ (lc nM (fun x_1 => x (R x_1 u u_1)) φ) (φ u_1)
  rw [AA_eq Ψ ((orth H).mono l), BB_eq]
  --> ⊢ (XF Ψ R Y u v fun i j => x i * x j) = u * (2 * Bq Ψ nA e.1 + Xq Ψ φ nA e.1 + 2 * Ly Ψ φ nA e.2 e.1 + (2 * ∑ p ∈ range nA, e.2 p * e.2 p) * (ip Ψ) Ψ) - v * Bq Ψ nA e.1
  simp only [XF, Lf, L2_sub, L2_mul, L2_sum, L1_add, L1_sub, L1_mul, L1_sum, L1_rank, a1, a2, a3, b1, b2]
  simp only [e, Bq, Xq, Xa, Xb, Ly, S2, sum_sub_distrib, mul_sub, ← mul_sum, mul_left_comm (x _) 2]; ring

lemma AA_small (t : ℕ → Ker) (y : ℕ → ℝ) {d : ℝ} (ht : ∀ p < nM, ∀ q < nA, ∀ r < nA, |t p q r| ≤ d) (hy : ∀ r < nA, |y r| ≤ d) :
    let e : EG := (fun q r => lc nM (t · q r) φ, y)
    AA Ψ φ nA e e ≤ (53 * nA ^ 3 * nM + 4 * nA * (3 * nA + 1) ^ 2) * d ^ 2 * ip Ψ Ψ ∧ BB Ψ nA e e ≤ 6 * nA ^ 2 * nM * d ^ 2 * ip Ψ Ψ := by
  intro e
  --> e : EG
  --> ⊢ AA Ψ φ nA e e ≤ (53 * ↑nA ^ 3 * ↑nM + 4 * ↑nA * (3 * ↑nA + 1) ^ 2) * d ^ 2 * (ip Ψ) Ψ ∧ BB Ψ nA e e ≤ 6 * ↑nA ^ 2 * ↑nM * d ^ 2 * (ip Ψ) Ψ
  have l := H.aPar.2.2; have n0 := ipPS.pos Ψ
  --> l : nA ≤ nM;  n0 : 0 ≤ (ip Ψ) Ψ
  have o : ∀ q < nA, ∀ r < nA, ov (e.1 q r) (e.1 q r) ≤ nM * d ^ 2 := fun q hq r hr => ((orth H).lc2 _ _).trans_le
    ((sum_rle (g := fun _ => d ^ 2) fun p hp => by rw [← _root_.sq, ← sq_abs]; gcongr; exact ht p hp q hq r hr).trans (by simp))
  have o2 : ∀ q < nA, ∀ r < nA, -ov (e.1 q r) (e.1 r q) ≤ nM * d ^ 2 := fun q hq r hr => by
    --> q : ℕ;  hq : q < nA;  r : ℕ;  hr : r < nA  ⊢ -(ov (e.1 q r)) (e.1 r q) ≤ ↑nM * d ^ 2
    have := ovPS.two_le (-e.1 q r) (e.1 r q) one_pos; simp at this; /-> this : -(2 * (ov (e.1 q r)) (e.1 r q)) ≤ (ov (e.1 q r)) (e.1 q r) + (ov (e.1 r q)) (e.1 r q) -/ linarith [o q hq r hr, o r hr q hq]
  have g0 : ∀ f, 0 ≤ g1 Ψ f f := fun _ => sum_nonneg fun _ _ => ipPS.pos _
  have g : ∀ f, g1 Ψ f f ≤ 2 * ov f f * ip Ψ Ψ := fun f => by rw [g1, Fin.sum_univ_two]; /-> f : SS  ⊢ (ip (((an 0) f) Ψ)) (((an 0) f) Ψ) + (ip (((an 1) f) Ψ)) (((an 1) f) Ψ) ≤ 2 * (ov f) f * (ip Ψ) Ψ -/ linarith [an_le 0 f Ψ, an_le 1 f Ψ]
  constructor
  --> ⊢ AA Ψ φ nA e e ≤ (53 * ↑nA ^ 3 * ↑nM + 4 * ↑nA * (3 * ↑nA + 1) ^ 2) * d ^ 2 * (ip Ψ) Ψ
  · have a : NN ov nA 1 e.1 e.1 ≤ nA * (nA * (5 * (nM * d ^ 2))) := (sum_rle fun q hq => sum_rle (g := fun _ => 5 * (nM * d ^ 2)) fun r hr => by
      --> q : ℕ;  hq : q < nA;  r : ℕ;  hr : r < nA
      --> ⊢ 1 q * 1 r * (3 * (ov (e.1 q r)) (e.1 q r) - 2 * (ov (e.1 q r)) (e.1 r q)) ≤ 5 * (↑nM * d ^ 2)
      simp only [Pi.one_apply]; linarith [o q hq r hr, o2 q hq r hr]).trans (by simp)
    have b : DQ φ nA e e ≤ nA * ((3 * nA + 1) * d) ^ 2 := (sum_rle (g := fun _ => ((3 * nA + 1) * d) ^ 2) fun u hu => by
      --> u : ℕ;  hu : u < nA  ⊢ dd φ nA u e * dd φ nA u e ≤ ((3 * ↑nA + 1) * d) ^ 2
      have p : ∀ f : ℕ → ℝ, (∀ q < nA, |f q| ≤ d) → |∑ q ∈ range nA, f q| ≤ nA * d := fun f h => by simpa using (abs_sum_le_sum_abs _ _).trans (sum_rle h)
      obtain ⟨_, _⟩ := abs_le.1 (p (fun q => ov (e.1 q u) (φ q)) fun q h => by rw [ovPS.symm, (orth H).lc1 (by omega)]; /-> q : ℕ;  h : q < nA  ⊢ |t q q u| ≤ d -/ exact ht q (by omega) q h u hu)
      --> left✝ : -(↑nA * d) ≤ ∑ q ∈ range nA, (ov (e.1 q u)) (φ q)
      --> right✝ : ∑ q ∈ range nA, (ov (e.1 q u)) (φ q) ≤ ↑nA * d
      obtain ⟨_, _⟩ := abs_le.1 (p (fun q => ov (e.1 u q) (φ q)) fun q h => by rw [ovPS.symm, (orth H).lc1 (by omega)]; /-> q : ℕ;  h : q < nA  ⊢ |t q u q| ≤ d -/ exact ht q (by omega) u hu q h)
      --> left✝ : -(↑nA * d) ≤ ∑ q ∈ range nA, (ov (e.1 u q)) (φ q)
      --> right✝ : ∑ q ∈ range nA, (ov (e.1 u q)) (φ q) ≤ ↑nA * d
      obtain ⟨_, _⟩ := abs_le.1 (show |e.2 u| ≤ d from hy u hu)
      --> left✝ : -d ≤ e.2 u;  right✝ : e.2 u ≤ d
      rw [← _root_.sq, dd]; apply sq_le_sq' <;> linarith).trans (by simp)
    have c : ∑ q ∈ range nA, (2 * ip Ψ Ψ - g1 Ψ (φ q) (φ q)) / (1 : ℕ → ℝ) q ≤ nA * (2 * ip Ψ Ψ) :=
      (sum_rle (g := fun _ => 2 * ip Ψ Ψ) fun q _ => by simp [g0]).trans (by simp)
    have c0 : 0 ≤ ∑ q ∈ range nA, (2 * ip Ψ Ψ - g1 Ψ (φ q) (φ q)) / (1 : ℕ → ℝ) q := sum_nonneg fun q h => by
      --> q : ℕ;  h : q ∈ range nA  ⊢ 0 ≤ (2 * (ip Ψ) Ψ - g1 Ψ (φ q) (φ q)) / 1 q
      have := mem_range.1 h; /-> this : q < nA -/ simpa [orth H q (by omega) q (by omega)] using g (φ q)
    have : 0 ≤ nA ^ 3 * nM * d ^ 2 * ip Ψ Ψ := by positivity
    linarith [AA_hole Ψ ((orth H).mono l) (w := 1) (fun _ => le_rfl) one_pos e, mul_le_mul a c c0 (by positivity), mul_le_mul_of_nonneg_left b n0]
  --> ⊢ BB Ψ nA e e ≤ 6 * ↑nA ^ 2 * ↑nM * d ^ 2 * (ip Ψ) Ψ
  · refine (sum_rle fun q hq => sum_rle (g := fun _ => 6 * (nM * d ^ 2) * ip Ψ Ψ) fun r hr => ?_).trans_eq (by simp; /-> ⊢ ↑nA * (↑nA * (6 * (↑nM * d ^ 2) * (ip Ψ) Ψ)) = 6 * ↑nA ^ 2 * ↑nM * d ^ 2 * (ip Ψ) Ψ -/ ring)
    --> q : ℕ;  hq : q < nA;  r : ℕ;  hr : r < nA
    --> ⊢ g1 Ψ (e.1 q r) (e.1 q r) + 1 / 2 * g1 Ψ (e.1 q r - e.1 r q) (e.1 q r - e.1 r q) ≤ 6 * (↑nM * d ^ 2) * (ip Ψ) Ψ
    have : 2 * ov (e.1 q r) (e.1 q r) + ov (e.1 q r - e.1 r q) (e.1 q r - e.1 r q) ≤ 6 * (nM * d ^ 2) := by
      simp only [map_sub, LinearMap.sub_apply]; /-> ⊢ 2 * (ov (e.1 q r)) (e.1 q r) + ((ov (e.1 q r)) (e.1 q r) - (ov (e.1 r q)) (e.1 q r) - ((ov (e.1 q r)) (e.1 r q) - (ov (e.1 r q)) (e.1 r q))) ≤ 6 * (↑nM * d ^ 2) -/ linarith [o q hq r hr, o2 q hq r hr, o r hr q hq, o2 r hr q hq]
    linarith [g (e.1 q r), g (e.1 q r - e.1 r q), mul_le_mul_of_nonneg_right this n0]

omit H in
lemma pr_sum {A} (a : Mk A) (k p i j) : ∑ m ∈ range nP, A m k * (cc i j (m / 2) * pn (pr m (j + i)) p) =
    if (p + j + i) % 2 = k % 2 then ∑ a ∈ range nF, cc i j a * pn (2 * ox a + p % 2) p * A (2 * a + k % 2) k else 0 := by
  rw [nP, sum_par nF k _ fun m h => by rw [a m k h, zero_mul]]; simp only [pr, dv2']; split_ifs with h
  --> h : (p + j + i) % 2 = k % 2
  --> ⊢ ∑ x ∈ range nF, A (2 * x + k % 2) k * (cc i j x * pn (2 * ox x + (2 * x + k % 2 + (j + i)) % 2) p) = …
  · refine sum_rc fun a _ => ?_; rw [show (2 * a + k % 2 + (j + i)) % 2 = p % 2 by omega]; /-> a : ℕ;  x✝ : a < nF  ⊢ A (2 * a + k % 2) k * (cc i j a * pn (2 * ox a + p % 2) p) = … -/ ring
  --> h : ¬(p + j + i) % 2 = k % 2
  --> ⊢ ∑ x ∈ range nF, A (2 * x + k % 2) k * (cc i j x * pn (2 * ox x + (2 * x + k % 2 + (j + i)) % 2) p) = 0
  · exact sum_eq_zero fun a _ => by rw [mk_pn _ _ (by omega)]; /-> a : ℕ;  x✝ : a ∈ range nF  ⊢ A (2 * a + k % 2) k * (cc i j a * 0) = 0 -/ simp

lemma exact_part : ∑ k ∈ range nR, ((1 + s1) * AA Ψ φ nA (lc nP (vv · k) eP) (lc nP (vv · k) eP) - (1 - s0) * BB Ψ nA (lc nP (vv · k) eP) (lc nP (vv · k) eP)) ≤
    Lf Ψ φ nM (XA0 + errX) XA1 fun a b c d => if (a + b + c + d) % 2 = 0 then wA * XA2 a b c d else 0 := by
  obtain ⟨x, hx⟩ : ∃ x : Ker, ∀ k a, x k a = if a % 2 % 2 = k % 2 then LXv (k / 2) (a / 2) else 0 := ⟨_, fun _ _ => rfl⟩
  set R := fun p q r => 2 * rX p q r + (p + q + r) % 2 with hR
  set Y := fun r => 2 * rY r + r % 2 with hY
  have one : ∀ k < nR, (1 + s1) * AA Ψ φ nA (lc nP (vv · k) eP) (lc nP (vv · k) eP) - (1 - s0) * BB Ψ nA (lc nP (vv · k) eP) (lc nP (vv · k) eP) ≤
      XF Ψ R Y wA Numerics.wB (fun i j => x k i * x k j) + ((1 + s1) * 101 * (53 * nA ^ 3 * nM + 4 * nA * (3 * nA + 1) ^ 2) + 99 * (6 * nA ^ 2 * nM)) * dX ^ 2 * ip Ψ Ψ := by
    intro k hk
    --> k : ℕ;  hk : k < nR
    obtain ⟨z, c⟩ := H.aX (k / 2) (by unfold nR at hk; /-> hk : k < 2 * nr  ⊢ k / 2 < nr -/ omega)
    --> z : LXv (k / 2) 0 = 0
    --> c : ∀ r < nA, |Fy r (k / 2) - sX * LXv (k / 2) (rY r)| ≤ dX ∧ ∀ p < nM, ∀ q < nA, |Fd p q r (k / 2) - sX * LXv (k / 2) (rX p q r)| ≤ 1e-8
    have d0 : 0 ≤ dX := by unfold dX; /-> ⊢ 0 ≤ ↑nF * 1e-11 + 1e-8 -/ positivity
    have f := XF_one H Ψ R Y ((1 + s1) * 1.01) ((1 - s0) * 0.99) (fun i => sX * x k i) fun p q r h => by simp only [hx, hR, dv2', rX, if_neg h, z]; /-> p q r : ℕ;  h : ¬(q < nA ∧ r < nA)  ⊢ (sX * if (2 * 0 + (p + q + r) % 2) % 2 % 2 = k % 2 then 0 else 0) = 0 -/ simp
    --> f : have e := (fun q r => lc nM (fun p => sX * x k (R p q r)) φ, fun r => sX * x k (Y r)); (XF Ψ R Y ((1 + s1) * 1.01) ((1 - s0) * 0.99) fun i j => sX * x k i * (sX * x k j)) = (1 + s1) * 1.01 * AA Ψ φ nA e e - (1 - s0) * 0.99 * BB Ψ nA e e
    have g : XF Ψ R Y wA Numerics.wB (fun i j => x k i * x k j) = XF Ψ R Y ((1 + s1) * 1.01) ((1 - s0) * 0.99) fun i j => sX * x k i * (sX * x k j) := by
      simp only [XF, mul_mul_mul_comm sX, mul_left_comm 2 (sX * sX), ← mul_sub (sX * sX), ← mul_sum _ _ (sX * sX), wA, Numerics.wB]
      congr 1 <;> (try funext) <;> ring
    obtain ⟨a, b⟩ := AA_small H Ψ (fun p q r => ∑ m ∈ range nP, vv m k * (cc r q (m / 2) * pn (pr m (q + r)) p) - sX * x k (R p q r))
      (fun r => ∑ m ∈ range nP, vv m k * yy r m - sX * x k (Y r)) (d := dX) (fun p hp q hq r hr => by
        --> p : ℕ;  hp : p < nM;  q : ℕ;  hq : q < nA;  r : ℕ;  hr : r < nA
        --> ⊢ |∑ m ∈ range nP, vv m k * (cc r q (m / 2) * pn (pr m (q + r)) p) - sX * x k (R p q r)| ≤ dX
        simp only [pr_sum mk_vv, hx, hR, dv2', md2, Nat.mod_mod]; split_ifs with e
        swap; /-> e : ¬(p + q + r) % 2 = k % 2  ⊢ |0 - sX * 0| ≤ dX -/ · simpa
        --> e : (p + q + r) % 2 = k % 2
        --> ⊢ |∑ a ∈ range nF, cc r q a * pn (2 * ox a + p % 2) p * vv (2 * a + k % 2) k - sX * LXv (k / 2) (rX p q r)| ≤ dX
        have a := (c r hr).2 p hp q hq
        --> a : |Fd p q r (k / 2) - sX * LXv (k / 2) (rX p q r)| ≤ 1e-8
        simp only [Fd, e, Nat.div_add_mod] at a
        --> a : |fdv (∑ x ∈ range nF, fmul (PC p q r x) (VT k x)) nF - sX * LXv (k / 2) (rX p q r)| ≤ 1e-8
        have b := fd_ok' (T := 64) (ε := 0.00000000001) (by norm_num) (H.aPC p hp q hq r hr) (H.aVT k hk)
        --> b : |fdv (∑ j ∈ range nF, fmul (PC p q r j) (VT k j)) nF - ∑ j ∈ range nF, cc r q j * pn (2 * ox j + p % 2) p * vv (2 * j + k % 2) k| ≤ ↑nF * 1e-11
        rw [abs_sub_comm] at b; exact (abs_sub_le _ _ _).trans (add_le_add b a)) (fun r hr => by
        --> r : ℕ;  hr : r < nA  ⊢ |∑ m ∈ range nP, vv m k * yy r m - sX * x k (Y r)| ≤ dX
        simp only [hx, hY, dv2', md2, Nat.mod_mod]; split_ifs with e
        --> e : r % 2 = k % 2  ⊢ |∑ m ∈ range nP, vv m k * yy r m - sX * LXv (k / 2) (rY r)| ≤ dX
        · simpa only [Fy, e, Nat.div_add_mod] using (c r hr).1
        --> e : ¬r % 2 = k % 2  ⊢ |∑ m ∈ range nP, vv m k * yy r m - sX * 0| ≤ dX
        rw [sum_eq_zero fun m _ => ?_]; /-> ⊢ |0 - sX * 0| ≤ dX -/ · simpa
        --> m : ℕ;  x✝ : m ∈ range nP  ⊢ vv m k * yy r m = 0
        by_cases h : m % 2 = k % 2; /-> h : m % 2 = k % 2 -/ exacts [by rw [yy, if_neg (by omega), mul_zero], by rw [mk_vv _ _ h, zero_mul]])
    --> b : BB Ψ nA (fun q r => lc nM (fun x_1 => ∑ m ∈ range nP, vv m k * (cc r q (m / 2) * pn (pr m (q + r)) x_1) - sX * x k (R x_1 q r)) φ, fun r => ∑ m ∈ range nP, vv m k * yy r m - sX * x k (Y r)) (fun q r => lc nM (fun x_1 => ∑ m ∈ range nP, vv m k * (cc r q (m / 2) * pn (pr m (q + r)) x_1) - sX * x k (R x_1 q r)) φ, fun r => ∑ m ∈ range nP, vv m k * yy r m - sX * x k (Y r)) ≤ 6 * ↑nA ^ 2 * ↑nM * dX ^ 2 * (ip Ψ) Ψ
    dsimp only at f a b; rw [g, f]
    --> f : … = (1 + s1) * 1.01 * AA Ψ φ nA (fun q r => lc nM (fun p => sX * x k (R p q r)) φ, fun r => sX * x k (Y r)) (fun q r => lc nM (fun p => sX * x k (R p q r)) φ, fun r => sX * x k (Y r)) - (1 - s0) * 0.99 * BB Ψ nA (fun q r => lc nM (fun p => sX * x k (R p q r)) φ, fun r => sX * x k (Y r)) (fun q r => lc nM (fun p => sX * x k (R p q r)) φ, fun r => sX * x k (Y r))
    --> ⊢ … ≤ (1 + s1) * 1.01 * AA Ψ φ nA (fun q r => lc nM (fun p => sX * x k (R p q r)) φ, fun r => sX * x k (Y r)) (fun q r => lc nM (fun p => sX * x k (R p q r)) φ, fun r => sX * x k (Y r)) - (1 - s0) * 0.99 * BB Ψ nA (fun q r => lc nM (fun p => sX * x k (R p q r)) φ, fun r => sX * x k (Y r)) (fun q r => lc nM (fun p => sX * x k (R p q r)) φ, fun r => sX * x k (Y r)) + …
    generalize h1 : ((fun q r => lc nM (fun p => sX * x k (R p q r)) φ, fun r => sX * x k (Y r)) : EG) = e
    --> e : (ℕ → ℕ → SS) × (ℕ → ℝ)
    --> h1 : (fun q r => lc nM (fun p => sX * x k (R p q r)) φ, fun r => sX * x k (Y r)) = e
    --> ⊢ … ≤ (1 + s1) * 1.01 * AA Ψ φ nA e e - (1 - s0) * 0.99 * BB Ψ nA e e + …
    generalize h2 : (Prod.mk _ _ : EG) = d at a b
    --> d : (ℕ → ℕ → SS) × (ℕ → ℝ)
    --> h2 : (fun q r => lc nM (fun x_1 => ∑ m ∈ range nP, vv m k * (cc r q (m / 2) * pn (pr m (q + r)) x_1) - sX * x k (R x_1 q r)) φ, fun r => ∑ m ∈ range nP, vv m k * yy r m - sX * x k (Y r)) = d
    --> a : AA Ψ φ nA d d ≤ (53 * ↑nA ^ 3 * ↑nM + 4 * ↑nA * (3 * ↑nA + 1) ^ 2) * dX ^ 2 * (ip Ψ) Ψ
    --> b : BB Ψ nA d d ≤ 6 * ↑nA ^ 2 * ↑nM * dX ^ 2 * (ip Ψ) Ψ
    have : lc nP (vv · k) eP = e + d := by
      rw [← h1, ← h2]; refine Prod.ext (funext₂ fun q r => ?_) (funext fun r => ?_)
      --> q r : ℕ
      --> ⊢ (lc nP (fun x => vv x k) eP).1 q r = ((fun q r => lc nM (fun p => sX * x k (R p q r)) φ, fun r => sX * x k (Y r)) + (fun q r => lc nM (fun x_1 => ∑ m ∈ range nP, vv m k * (cc r q (m / 2) * pn (pr m (q + r)) x_1) - sX * x k (R x_1 q r)) φ, fun r => ∑ m ∈ range nP, vv m k * yy r m - sX * x k (Y r))).1 q r
      · refine (Lin.lc (f := fun e : EG => e.1 q r) (fun _ _ _ => rfl) ..).trans ?_
        --> ⊢ (lc nP (fun x => vv x k) fun i => (eP i).1 q r) = …
        rw [lc]; simp +contextual only [mkE, zc_lc]
        --> ⊢ ∑ x ∈ range nP, vv x k • cc r q (x / 2) • Pf (pr x (q + r)) = …
        simp only [Prod.fst_add, Pi.add_apply, lc, ← sum_add_distrib, ← add_smul, add_sub_cancel]
        --> ⊢ … = ∑ x ∈ range nM, (∑ m ∈ range nP, vv m k * (cc r q (m / 2) * pn (pr m (q + r)) x)) • φ x
        simp only [Pf, lc, sum_smul, smul_sum, mul_smul]; /-> ⊢ ∑ x ∈ range nP, ∑ x_1 ∈ range nM, vv x k • cc r q (x / 2) • pn (pr x (q + r)) x_1 • φ x_1 = ∑ x ∈ range nM, ∑ x_1 ∈ range nP, vv x_1 k • cc r q (x_1 / 2) • pn (pr x_1 (q + r)) x • φ x -/ rw [sum_comm]
      --> r : ℕ
      --> ⊢ (lc nP (fun x => vv x k) eP).2 r = ((fun q r => lc nM (fun p => sX * x k (R p q r)) φ, fun r => sX * x k (Y r)) + (fun q r => lc nM (fun x_1 => ∑ m ∈ range nP, vv m k * (cc r q (m / 2) * pn (pr m (q + r)) x_1) - sX * x k (R x_1 q r)) φ, fun r => ∑ m ∈ range nP, vv m k * yy r m - sX * x k (Y r))).2 r
      · refine (Lin.lc (f := fun e : EG => e.2 r) (fun _ _ _ => rfl) ..).trans ?_
        --> ⊢ (lc nP (fun x => vv x k) fun i => (eP i).2 r) = …
        simp [lc, mkE]
    rw [this]; clear h1 h2 f g c this
    --> ⊢ (1 + s1) * AA Ψ φ nA (e + d) (e + d) - (1 - s0) * BB Ψ nA (e + d) (e + d) ≤ …
    have p : 0 ≤ s0 * (nA ^ 2 * nM * dX ^ 2 * ip Ψ Ψ) := by have := H.ps0; have := ipPS.pos Ψ; /-> this✝ : 0 < s0;  this : 0 ≤ (ip Ψ) Ψ -/ positivity
    have u : 0 ≤ 1 + s1 := by linarith [H.ps1]
    have v := sub_nonneg.2 H.aPar.2.1
    --> v : 0 ≤ 1 - s0
    linarith [mul_le_mul_of_nonneg_left (AA_le Ψ φ nA e d (s := 1 / 100) (by norm_num)) u, mul_le_mul_of_nonneg_left a u,
      mul_le_mul_of_nonneg_left (BB_ge Ψ nA e d (s := 1 / 100) (by norm_num)) v, mul_le_mul_of_nonneg_left b v]
  refine (sum_rle one).trans_eq ?_; clear one
  --> ⊢ ∑ i ∈ range nR, ((XF Ψ R Y wA Numerics.wB fun i_1 j => x i i_1 * x i j) + ((1 + s1) * 101 * (53 * ↑nA ^ 3 * ↑nM + 4 * ↑nA * (3 * ↑nA + 1) ^ 2) + 99 * (6 * ↑nA ^ 2 * ↑nM)) * dX ^ 2 * (ip Ψ) Ψ) = …
  rw [sum_add_distrib, ← gram_sum (XF Ψ R Y wA Numerics.wB) fun A B => by
    --> A B : Ker
    --> ⊢ (XF Ψ R Y wA Numerics.wB fun i j => A i j + B i j) = XF Ψ R Y wA Numerics.wB A + XF Ψ R Y wA Numerics.wB B
    apply Lf_add <;> intros <;> simp only [mul_add, sum_add_distrib, sum_sub_distrib] <;> ring]
  --> ⊢ (XF Ψ R Y wA Numerics.wB fun i j => ∑ k ∈ range nR, x k i * x k j) + ∑ x ∈ range nR, … = …
  have : ∀ a b, ∑ k ∈ range nR, x k a * x k b = LAM a b := fun a b => by
    --> a b : ℕ  ⊢ ∑ k ∈ range nR, x k a * x k b = LAM a b
    simp only [hx, LAM, LX_eq, ← H.aXs]; /-> ⊢ (∑ x ∈ range nR, (if a % 2 % 2 = x % 2 then LXv (x / 2) (a / 2) else 0) * if b % 2 % 2 = x % 2 then LXv (x / 2) (b / 2) else 0) = if (a % 2 + b % 2) % 2 = 0 then ∑ x ∈ range nr, LXv x (a / 2) * LXv x (b / 2) else 0 -/ exact par_gram nr _ _ (LXv · (a / 2)) (LXv · (b / 2))
  have z : ∀ a, LX 0 a = 0 ∧ LX a 0 = 0 := fun a => by
    --> a : ℕ  ⊢ LX 0 a = 0 ∧ LX a 0 = 0
    simp only [LX_eq, ← H.aXs]; /-> ⊢ ∑ x ∈ range nr, LXv x 0 * LXv x a = 0 ∧ ∑ x ∈ range nr, LXv x a * LXv x 0 = 0 -/ constructor <;> exact sum_eq_zero fun j h => by simp [(H.aX j (mem_range.1 h)).1]
  have e : ∀ a b (F G : ℕ → ℕ), (¬a < nA → ∀ u, F u = 0) → (¬b < nA → ∀ u, G u = 0) →
      usum (∑ u ∈ range (lX a b), LXn (F u) (G u)) (lX a b * LXo) = ∑ u ∈ range nA, LX (F u) (G u) := fun a b F G f g => by
    --> a b : ℕ;  F G : ℕ → ℕ;  f : ¬a < nA → ∀ (u : ℕ), F u = 0;  g : ¬b < nA → ∀ (u : ℕ), G u = 0
    --> ⊢ usum (∑ u ∈ range (lX a b), LXn (F u) (G u)) (lX a b * LXo) = ∑ u ∈ range nA, LX (F u) (G u)
    rw [usum_sum, lX]; split_ifs with h; /-> h : a < nA ∧ b < nA  ⊢ ∑ x ∈ range nA, (↑(LXn (F x) (G x)) - ↑LXo) = ∑ u ∈ range nA, LX (F u) (G u) -/ · rfl
    --> h : ¬(a < nA ∧ b < nA)  ⊢ ∑ x ∈ range 0, (↑(LXn (F x) (G x)) - ↑LXo) = ∑ u ∈ range nA, LX (F u) (G u)
    rw [sum_range_zero]; rcases not_and_or.1 h with h | h; /-> h : ¬a < nA  ⊢ 0 = ∑ u ∈ range nA, LX (F u) (G u) -/ exacts [(sum_eq_zero fun u _ => by rw [f h, (z _).1]).symm, (sum_eq_zero fun u _ => by rw [g h, (z _).2]).symm]
  simp only [this, XF, hR, hY, LAM_eq]
  refine Eq.trans (b := Lf Ψ φ nM XA0 XA1 (fun a b c d => if (a + b + c + d) % 2 = 0 then wA * XA2 a b c d else 0) + errX * ip Ψ Ψ) ?_ (by unfold Lf; /-> ⊢ (XA0 * (ip Ψ) Ψ + L1 Ψ φ nM XA1 + L2 Ψ φ nM …) + errX * (ip Ψ) Ψ = (XA0 + errX) * (ip Ψ) Ψ + L1 Ψ φ nM XA1 + L2 Ψ φ nM fun a b c d => if (a + b + c + d) % 2 = 0 then wA * XA2 a b c d else 0 -/ ring)
  congr 1; swap; /-> ⊢ … = errX * (ip Ψ) Ψ -/ · simp [errX]; /-> ⊢ ↑nR * (… * (ip Ψ) Ψ) = ↑nR * ((1 + s1) * 101 * (53 * ↑nA ^ 3 * ↑nM + 4 * ↑nA * (3 * ↑nA + 1) ^ 2) + 99 * (6 * ↑nA ^ 2 * ↑nM)) * dX ^ 2 * (ip Ψ) Ψ -/ ring
  clear * - e; congr 1
  --> ⊢ (2 * wA * ∑ x ∈ range nA, if (x + x) % 2 = 0 then LX (rY x) (rY x) else 0) = XA0
  · simp (disch := omega) only [if_pos, XA0]
  --> ⊢ (fun a b => (2 * wA - Numerics.wB) * ∑ x ∈ range nA, ∑ x_1 ∈ range nA, ((2 * if (a + x + x_1 + (b + x + x_1)) % 2 = 0 then LX (rX a x x_1) (rX b x x_1) else 0) - if (a + x + x_1 + (b + x_1 + x)) % 2 = 0 then LX (rX a x x_1) (rX b x_1 x) else 0) + 2 * wA * ∑ x ∈ range nA, ((2 * if (x + (a + b + x)) % 2 = 0 then LX (rY x) (rX a b x) else 0) - if (x + (a + x + b)) % 2 = 0 then LX (rY x) (rX a x b) else 0)) = XA1
  · funext a b; by_cases h : (a + b) % 2 = 0 <;> simp (disch := omega) only [if_pos, if_neg, XA1]; /-> a b : ℕ;  h : ¬(a + b) % 2 = 0  ⊢ (2 * wA - Numerics.wB) * ∑ x ∈ range nA, ∑ x ∈ range nA, (2 * 0 - 0) + 2 * wA * ∑ x ∈ range nA, (2 * 0 - 0) = 0 -/ simp
  --> ⊢ (fun a b c d => wA * (((2 * ∑ x ∈ range nA, if (a + c + x + (d + b + x)) % 2 = 0 then LX (rX a c x) (rX d b x) else 0) - 2 * ∑ x ∈ range nA, if (a + x + c + (d + b + x)) % 2 = 0 then LX (rX a x c) (rX d b x) else 0) - ∑ x ∈ range nA, if (a + x + d + (c + x + b)) % 2 = 0 then LX (rX a x d) (rX c x b) else 0)) = …
  · funext a b c d; by_cases h : (a + b + c + d) % 2 = 0 <;> simp (disch := omega) only [if_pos, if_neg]
    --> a b c d : ℕ;  h : (a + b + c + d) % 2 = 0
    --> ⊢ wA * (2 * ∑ x ∈ range nA, LX (rX a c x) (rX d b x) - 2 * ∑ x ∈ range nA, LX (rX a x c) (rX d b x) - ∑ x ∈ range nA, LX (rX a x d) (rX c x b)) = wA * XA2 a b c d
    · rw [XA2, e, e, e] <;> exact fun h u => if_neg (by tauto)
    --> a b c d : ℕ;  h : ¬(a + b + c + d) % 2 = 0
    --> ⊢ wA * (2 * ∑ x ∈ range nA, 0 - 2 * ∑ x ∈ range nA, 0 - ∑ x ∈ range nA, 0) = 0
    · simp

end

end HP
end

noncomputable section
open MeasureTheory Finset Real
namespace HP
open Numerics hiding L1 psd erf
open scoped TensorProduct
section
variable (H : Facts) (Ψ : V)
include H
def BF4 (i j k l : ℕ) : ℝ := if (i + j + k + l) % 2 = 0 then ∑ a ∈ range nF, ∑ b ∈ range nF, cc i j a * Bm ((k + l) % 2) a b * cc k l b else 0
lemma thc_num (R : Fin 2 → ℝ) (hR : ∀ s θ, 2 * ∑ i ∈ range nP, ip (an s (fh i) Ψ) (θ i) - tr nP GA (ip · ·) θ ≤ R s) :
    tr nP GA (HP.NT Ψ φ nA) eY ≤ L2 Ψ φ nA BF4 + (1 + s1) * ((1 + s2) * 2.625 * (∑ q ∈ range nA, (2 * ip Ψ Ψ - g1 Ψ (φ q) (φ q)) / ww 1 q) * trR +
      (1 + 1 / s2) * 2 * ip Ψ Ψ * trD) + Lf Ψ φ nM (XA0 + errX) XA1 (fun a b c d => if (a + b + c + d) % 2 = 0 then wA * XA2 a b c d else 0) +
      ((1 + 1 / s1) * 2.625 + (1 / s0 - 1)) / 4 * trT * (R 0 + R 1) := by
  have l := H.aPar.2.2; have p0 := H.ps0; have p1 := H.ps1; have p2 := H.ps2; have := H.pepsN; have n0 := ipPS.pos Ψ
  --> l : nA ≤ nM;  p0 : 0 < s0;  p1 : 0 < s1;  p2 : 0 < s2;  this : 0 < epsN;  n0 : 0 ≤ (ip Ψ) Ψ
  have w1 : ∀ q, 1 ≤ ww 1 q := by simp [ww]
  have R0 : ∀ s, 0 ≤ R s := fun s => by simpa [tr] using hR s 0
  refine (thc_main Ψ ((orth H).mono l) (r := nR) (GR := GR) (v := fun k m => vv m k) GA_s (fun i j => by rw [GR, GR]; exact sym_s GRl i j) (fun x => (metric H x).1.trans (metric H x).2.1) (fun x => by
    --> x : ℕ → ℝ  ⊢ qf nP (fun i j => ∑ k ∈ range nR, vv i k * vv j k) x ≤ qf nP GA x
    have : 0 ≤ nM * (nP * 0.00000000001 ^ 2) / epsN * ∑ i ∈ range nP, x i * x i := mul_nonneg (by positivity) (sum_nonneg fun _ _ => mul_self_nonneg _)
    linarith [(metric H x).1, (metric H x).2.2.1]) (fun x => (metric H x).2.2.2.trans_eq (qf_add ..).symm) hR (SA_ge H) w1 p1 p0 H.aPar.2.1 p2 zc _).trans ?_
  have a : tr nP GA (TS Ψ φ nA nP SA) zc = L2 Ψ φ nA BF4 := by
    rw [L2, S4_1, S4_3]; simp +contextual only [tr, TS, zc_MB]
    --> ⊢ (∑ x ∈ range nP, ∑ x_1 ∈ range nP, GA x x_1 * S4 nA fun q r Q R => cc r q (x / 2) * SA (pr x (q + r)) (pr x_1 (Q + R)) * cc R Q (x_1 / 2) * g2 Ψ (φ q) (φ r) (φ Q) (φ R)) = S4 nA fun a b c d => BF4 b a d c * g2 Ψ (φ b) (φ a) (φ d) (φ c)
    simp only [S4, mul_sum, sum_comm (s := range nP) (t := range nA), ← mul_assoc _ _ (g2 ..), ← sum_mul]
    --> ⊢ ∑ x ∈ range nA, ∑ x_1 ∈ range nA, ∑ x_2 ∈ range nA, ∑ x_3 ∈ range nA, (∑ i ∈ range nP, ∑ i_1 ∈ range nP, GA i i_1 * (cc x_1 x (i / 2) * SA (pr i (x + x_1)) (pr i_1 (x_2 + x_3)) * cc x_3 x_2 (i_1 / 2))) * g2 Ψ (φ x) (φ x_1) (φ x_2) (φ x_3) = ∑ x ∈ range nA, ∑ x_1 ∈ range nA, ∑ x_2 ∈ range nA, ∑ x_3 ∈ range nA, BF4 x_1 x x_3 x_2 * g2 Ψ (φ x_1) (φ x) (φ x_3) (φ x_2)
    refine sum_rc fun q _ => sum_rc fun r _ => sum_rc fun Q _ => sum_rc fun R _ => ?_
    --> hR : ∀ (s : Fin 2) (θ : ℕ → V), … ≤ R✝ s;  R0 : ∀ (s : Fin 2), 0 ≤ R✝ s;  q : ℕ;  x✝³ : q < nA;  r : ℕ
    --> x✝² : r < nA;  Q : ℕ;  x✝¹ : Q < nA;  R : ℕ;  x✝ : R < nA
    --> ⊢ (∑ i ∈ range nP, ∑ i_1 ∈ range nP, GA i i_1 * (cc r q (i / 2) * SA (pr i (q + r)) (pr i_1 (Q + R)) * cc R Q (i_1 / 2))) * g2 Ψ (φ q) (φ r) (φ Q) (φ R) = BF4 r q R Q * g2 Ψ (φ r) (φ q) (φ R) (φ Q)
    rw [g2_w, mk_GA.two, BF4]; congr 1; split_ifs with h
    --> h : (r + q + R + Q) % 2 = 0
    --> ⊢ ∑ a ∈ range nF, ∑ b ∈ range nF, (GA (2 * a) (2 * b) * (cc r q (2 * a / 2) * SA (pr (2 * a) (q + r)) (pr (2 * b) (Q + R)) * cc R Q (2 * b / 2)) + GA (2 * a + 1) (2 * b + 1) * (cc r q ((2 * a + 1) / 2) * SA (pr (2 * a + 1) (q + r)) (pr (2 * b + 1) (Q + R)) * cc R Q ((2 * b + 1) / 2))) = ∑ a ∈ range nF, ∑ b ∈ range nF, cc r q a * Bm ((R + Q) % 2) a b * cc R Q b
    · have : ∀ m, pr m (q + r) = pr m (R + Q) := fun m => by unfold pr; /-> m : ℕ  ⊢ 2 * ox (m / 2) + (m + (q + r)) % 2 = 2 * ox (m / 2) + (m + (R + Q)) % 2 -/ omega
      scongr; simp only [Bm, pr_mod, this, add_comm Q R, dv2, Nat.mul_div_cancel_left _ two_pos]; ring
    --> h : ¬(r + q + R + Q) % 2 = 0
    --> ⊢ ∑ a ∈ range nF, ∑ b ∈ range nF, (GA (2 * a) (2 * b) * (cc r q (2 * a / 2) * SA (pr (2 * a) (q + r)) (pr (2 * b) (Q + R)) * cc R Q (2 * b / 2)) + GA (2 * a + 1) (2 * b + 1) * (cc r q ((2 * a + 1) / 2) * SA (pr (2 * a + 1) (q + r)) (pr (2 * b + 1) (Q + R)) * cc R Q ((2 * b + 1) / 2))) = 0
    · refine sum_eq_zero fun a _ => sum_eq_zero fun b _ => ?_
      --> a : ℕ;  x✝¹ : a ∈ range nF;  b : ℕ;  x✝ : b ∈ range nF
      --> ⊢ GA (2 * a) (2 * b) * (cc r q (2 * a / 2) * SA (pr (2 * a) (q + r)) (pr (2 * b) (Q + R)) * cc R Q (2 * b / 2)) + GA (2 * a + 1) (2 * b + 1) * (cc r q ((2 * a + 1) / 2) * SA (pr (2 * a + 1) (q + r)) (pr (2 * b + 1) (Q + R)) * cc R Q ((2 * b + 1) / 2)) = 0
      rw [SA, SA, if_neg (by unfold pr; omega), if_neg (by unfold pr; omega)]; /-> ⊢ GA (2 * a) (2 * b) * (cc r q (2 * a / 2) * 0 * cc R Q (2 * b / 2)) + GA (2 * a + 1) (2 * b + 1) * (cc r q ((2 * a + 1) / 2) * 0 * cc R Q ((2 * b + 1) / 2)) = 0 -/ simp
  have e0 : (nH : ℝ) * 0.000000000001 ≤ epsC := by unfold epsC; gcongr; /-> ⊢ nH ≤ nA * nA + nH -/ omega
  have b : tr nP GA (NN (MB nP GA) nA 1) zc ≤ trT := by
    rw [trT, show (1 : ℕ → ℝ) = ww 0 from funext fun _ => by simp [ww]]
    --> ⊢ tr nP GA (NN (MB nP GA) nA (ww 0)) zc ≤ ∑ a ∈ range nF, ∑ b ∈ range nF, ∑ t ∈ range 2, up (GA (2 * a) (2 * b)) (GA (2 * a + 1) (2 * b + 1)) (GA (pr (2 * a) t) (pr (2 * b) t)) (GA (pr (2 * a + 1) t) (pr (2 * b + 1) t)) (fdv (∑ z ∈ range (nA * nA), fmul (CAQ 0 t a z) (CBQ b z)) (nA * nA))
    exact trace_le H (S := GA) (T := GA) (w := 0) mk_GA (by omega) fun _ _ _ _ _ => by rw [sub_self, abs_zero, epsC]; /-> x✝⁴ : ℕ;  x✝³ : x✝⁴ < nP;  x✝² : ℕ;  x✝¹ : x✝² < nP;  x✝ : x✝⁴ % 2 = x✝² % 2  ⊢ 0 ≤ ↑(nA * nA + nH) * 1e-12 -/ positivity
  have c : tr nP GR (NN ov nA (ww 1)) (fun i => (eP i).1) ≤ trR := trR.eq_1 ▸ le_of_eq_of_le (by
    --> ⊢ (tr nP GR (NN ov nA (ww 1)) fun i => (eP i).1) = tr nP GR (NN (MB nP fun m n => (ov (Pf m)) (Pf n)) nA (ww 1)) zc
    have : ∀ x y, ov (lc nP x Pf) (lc nP y Pf) = MB nP (fun m n => ov (Pf m) (Pf n)) x y := fun x y => by
      --> x y : ℕ → ℝ  ⊢ (ov (lc nP x Pf)) (lc nP y Pf) = ((MB nP fun m n => (ov (Pf m)) (Pf n)) x) y
      rw [lc_l, MB_eq]; simp only [lc_r, mul_sum]; scongr; /-> x✝³ : ℕ;  x✝² : x✝³ ∈ range nP;  x✝¹ : ℕ;  x✝ : x✝¹ ∈ range nP  ⊢ x x✝³ * (y x✝¹ * (ov (Pf x✝³)) (Pf x✝¹)) = x x✝³ * (ov (Pf x✝³)) (Pf x✝¹) * y x✝¹ -/ ring
    simp only [tr, NN, mkE, this]) (trace_le H (T := PPa) (S := fun m n => ov (Pf m) (Pf n)) (w := 1) mk_GR (by omega) fun m hm n hn e => by
      --> m : ℕ;  hm : m < nP;  n : ℕ;  hn : n < nP;  e : m % 2 = n % 2
      --> ⊢ |PPa m n - (ov (Pf m)) (Pf n)| ≤ epsC
      simp only [Pf, (orth H).lc2]; /-> ⊢ |PPa m n - ∑ p ∈ range nM, pn m p * pn n p| ≤ epsC -/ exact (fd_mk mk_pn H.aNQ H.aNQ hm hn e).trans e0)
  have d : tr nP GR (DQ φ nA) eP = trD := by
    have : ∀ m ∈ range nP, ∀ u, dd φ nA u (eP m) = dv u m := fun m h u => by
      --> m : ℕ;  h : m ∈ range nP;  u : ℕ  ⊢ dd φ nA u (eP m) = dv u m
      simp only [dd, dv, mkE, zc_lc h, mul_sum, ← sum_sub_distrib]; congr 1; refine sum_rc fun q hq => ?_
      --> q : ℕ;  hq : q < nA
      --> ⊢ 2 * (ov (cc u q (m / 2) • Pf (pr m (q + u)))) (φ q) - (ov (cc q u (m / 2) • Pf (pr m (u + q)))) (φ q) = (2 * cc u q (m / 2) - cc q u (m / 2)) * pn (pr m (q + u)) q
      simp only [ovPS.symm _ (φ q), map_smul, LinearMap.smul_apply, Pf, (orth H).lc1 (by omega : q < nM), add_comm u q, smul_eq_mul]; /-> ⊢ 2 * (cc u q (m / 2) * pn (pr m (q + u)) q) - cc q u (m / 2) * pn (pr m (q + u)) q = … -/ ring
    simp +contextual only [tr, DQ, this, trD]; refine sum_rc fun m _ => ?_
    --> m : ℕ;  x✝ : m < nP
    --> ⊢ ∑ x ∈ range nP, GR m x * ∑ x_1 ∈ range nA, dv x_1 m * dv x_1 x = ∑ u ∈ range nA, if dv u m = 0 then 0 else dv u m * ∑ j ∈ range nF, GR m (2 * j + m % 2) * dv u (2 * j + m % 2)
    simp only [mul_sum (range nA)]; rw [sum_comm]; refine sum_rc fun u _ => ?_
    --> u : ℕ;  x✝ : u < nA  ⊢ ∑ x ∈ range nP, GR m x * (dv u m * dv u x) = …
    rw [mk_GR.half nF m (dv u), ← nP]; split_ifs with h; /-> h : dv u m = 0  ⊢ ∑ x ∈ range nP, GR m x * (dv u m * dv u x) = 0 -/ · simp [h]
    --> h : ¬dv u m = 0
    --> ⊢ ∑ x ∈ range nP, GR m x * (dv u m * dv u x) = dv u m * ∑ k ∈ range nP, GR m k * dv u k
    rw [mul_sum]; scongr; /-> x✝ : x✝¹ ∈ range nP  ⊢ GR m x✝¹ * (dv u m * dv u x✝¹) = dv u m * (GR m x✝¹ * dv u x✝¹) -/ ring
  have h0 : 0 ≤ ∑ q ∈ range nA, (2 * ip Ψ Ψ - g1 Ψ (φ q) (φ q)) / ww 1 q := sum_nonneg fun q h => div_nonneg (by
    --> q : ℕ;  h : q ∈ range nA  ⊢ 0 ≤ 2 * (ip Ψ) Ψ - g1 Ψ (φ q) (φ q)
    have := mem_range.1 h; have k := sum_nonneg (s := univ) fun s _ => ipPS.pos (cr s (φ q) Ψ)
    --> this : q < nA;  k : 0 ≤ ∑ i, (ip (((cr i) (φ q)) Ψ)) (((cr i) (φ q)) Ψ)
    rwa [fH, orth H q (by omega) q (by omega), if_pos rfl, mul_one] at k) (by linarith [w1 q])
  have k0 := sub_nonneg.2 ((one_le_div p0).2 H.aPar.2.1); have := R0 0; have := R0 1
  --> k0 : 0 ≤ 1 / s0 - 1;  this✝ : 0 ≤ R 0;  this : 0 ≤ R 1  ⊢ (long)
  rw [a, d]
  linarith [exact_part H Ψ, mul_le_mul_of_nonneg_left b (by positivity : 0 ≤ ((1 + 1 / s1) * 2.625 + (1 / s0 - 1)) / 4 * (R 0 + R 1)),
    mul_le_mul_of_nonneg_left (mul_le_mul_of_nonneg_left c h0) (by positivity : 0 ≤ (1 + s1) * (1 + s2))]
end

end HP
end

noncomputable section
open MeasureTheory Finset Real
namespace HP
open Numerics hiding L1 psd erf
open scoped TensorProduct
def Q4 (f g h k : SS) : ℝ := CK (kf 2) (sm f g) (sm h k)
lemma Q4_a (f g h k) : Q4 f g h k = Q4 g f h k := by rw [Q4, Q4, sm_comm f]
lemma Q4_b (f g h k) : Q4 f g h k = Q4 f g k h := by rw [Q4, Q4, sm_comm h]
lemma Q4_c (f g h k) : Q4 f g h k = Q4 h k f g := CK_symm (kf_GS 2) _ _
lemma Q4_J (f g h k) : Q4 (JS f) (JS g) (JS h) (JS k) = Q4 f g h k := by simp only [Q4, ← JS_sm, CK_inv (kf_GS 2) _ _]
lemma Q4_4 (f g h n c v) : Q4 f g h (lc n c v) = ∑ i ∈ range n, c i * Q4 f g h (v i) := by simp [Q4, lc]
lemma Q4_3 (f g h n c v) : Q4 f g (lc n c v) h = ∑ i ∈ range n, c i * Q4 f g (v i) h := by simp [Q4, lc]
lemma Q4_2 (f g h n c v) : Q4 f (lc n c v) g h = ∑ i ∈ range n, c i * Q4 f (v i) g h := by simp [Q4, lc]
lemma Q4_1 (f g h n c v) : Q4 (lc n c v) f g h = ∑ i ∈ range n, c i * Q4 (v i) f g h := by simp [Q4, lc]
lemma Q4_z {a b c d f g h k} (A : Par JS a f) (B : Par JS b g) (C : Par JS c h) (D : Par JS d k) (e : ¬(a + b) % 2 = (c + d) % 2) : Q4 f g h k = 0 :=
  (CK_inv (kf_GS 2)).zero (A.sm B) (C.sm D) e
lemma eri_eq (i j k l) : eri i j k l = Q4 (χ i) (χ j) (χ k) (χ l) := by
  rw [Q4, χ_sm, χ_sm, LinearMap.map_smul₂, map_smul, smul_smul, CK_gs (kf_GS 2), pc_nd]; /-> ⊢ eri i j k l = (go i j * go k l) • kf 2 (((GG i).mul (GG j)).t + ((GG k).mul (GG l)).t) (ndf (pc i j 0 - pc k l 0) (pc i j 1 - pc k l 1) (pc i j 2 - pc k l 2)) -/ rfl
lemma pm_eq (t x y) : pm t x y = x + sg t * y := by unfold pm sg; /-> ⊢ (if t % 2 = 0 then x + y else x - y) = x + (if t % 2 = 0 then 1 else -1) * y -/ split_ifs <;> ring
def bm (m : ℕ) : SS := bb (m / 2) m
lemma φ_bm (p) : φ p = lc nH (XP p) fun a => bm (2 * a + p % 2) := by simp only [φ_eq, bm, dv2', bb_of _ (md2 _ p)]
lemma Ea_eq {m n k l} (a : n ≤ m) (b : k ≤ m) (c : l ≤ k) (e : (m + n + k + l) % 2 = 0) : Ea m n k (l / 2) = Q4 (bm m) (bm n) (bm k) (bm l) := by
  have : 2 * (l / 2) + (m + n + k) % 2 = l := by omega
  have j := Q4_J (χ (2 * (m / 2))) (bm n) (bm k) (bm l)
  --> j : Q4 (JS (χ (2 * (m / 2)))) (JS (bm n)) (JS (bm k)) (JS (bm l)) = Q4 (χ (2 * (m / 2))) (bm n) (bm k) (bm l)
  have p : ∀ m, JS (bm m) = sg m • bm m := fun _ => bb_par _ _
  have s : sg m = sg n * sg k * sg l := by rw [← sg_add, ← sg_add, ← sg_mod m, ← sg_mod (_ + l)]; congr 1; /-> ⊢ m % 2 = (n + k + l) % 2 -/ omega
  refine Eq.trans (b := 2 * Q4 (χ (2 * (m / 2))) (bm n) (bm k) (bm l)) ?_ ?_
  --> ⊢ Ea m n k (l / 2) = 2 * Q4 (χ (2 * (m / 2))) (bm n) (bm k) (bm l)
  · simp only [Ea, this, a, b, c, and_self, if_true, Er2, Er1, pm_eq, Er]
    simp (disch := omega) only [if_pos]; simp [eri_eq, bm, bb_eq, Q4]; ring
  --> ⊢ 2 * Q4 (χ (2 * (m / 2))) (bm n) (bm k) (bm l) = Q4 (bm m) (bm n) (bm k) (bm l)
  · rw [bm.eq_1 m]; simp [p, Q4, bb, sy, s] at j ⊢; /-> j : sg l * (sg k * (sg n * ((CK (kf 2)) ((sm (JS (χ (2 * (m / 2))))) (bm n))) ((sm (bm k)) (bm l)))) = ((CK (kf 2)) ((sm (χ (2 * (m / 2)))) (bm n))) ((sm (bm k)) (bm l))  ⊢ 2 * ((CK (kf 2)) ((sm (χ (2 * (m / 2)))) (bm n))) ((sm (bm k)) (bm l)) = ((CK (kf 2)) ((sm (χ (2 * (m / 2)))) (bm n))) ((sm (bm k)) (bm l)) + sg n * sg k * sg l * ((CK (kf 2)) ((sm (JS (χ (2 * (m / 2))))) (bm n))) ((sm (bm k)) (bm l)) -/ linarith
lemma T1_eq {m n k s} (a : n ≤ m) (e : (m + n + k + s) % 2 = 0) : T1 m n s (k / 2) = Q4 (bm m) (bm n) (bm k) (φ s) := by
  have : 2 * (k / 2) + (m + n + s) % 2 = k := by omega
  simp only [T1, this, a, if_true, φ_bm, Q4_4]; refine sum_rc fun d _ => ?_
  --> d : ℕ;  x✝ : d < nH
  --> ⊢ Eb m n (max k (2 * d + s % 2)) (min k (2 * d + s % 2)) (XP s d) = XP s d * Q4 (bm m) (bm n) (bm k) (bm (2 * d + s % 2))
  rw [← sym_mm (fun k l => Q4 (bm m) (bm n) (bm k) (bm l)) fun _ _ => Q4_b .., Eb]; split_ifs
  --> h✝ : max k (2 * d + s % 2) ≤ m
  --> ⊢ XP s d * Ea m n (max k (2 * d + s % 2)) (min k (2 * d + s % 2) / 2) = XP s d * Q4 (bm m) (bm n) (bm (max k (2 * d + s % 2))) (bm (min k (2 * d + s % 2)))
  · rw [Ea_eq] <;> omega
  --> h✝ : ¬max k (2 * d + s % 2) ≤ m
  --> ⊢ XP s d * Ea (max k (2 * d + s % 2)) (min k (2 * d + s % 2)) m (n / 2) = XP s d * Q4 (bm m) (bm n) (bm (max k (2 * d + s % 2))) (bm (min k (2 * d + s % 2)))
  · rw [Ea_eq, Q4_c] <;> omega
lemma T2_eq {m n r s} (a : n ≤ m) (b : s ≤ r) (e : (m + n + r + s) % 2 = 0) : T2 r s m (n / 2) = Q4 (bm m) (bm n) (φ r) (φ s) := by
  have : 2 * (n / 2) + (r + s + m) % 2 = n := by omega
  simp only [T2, this, a, b, and_self, if_true, φ_bm r, Q4_3]; refine sum_rc fun d _ => ?_
  --> d : ℕ;  x✝ : d < nH  ⊢ XP r d * T1 m n s d = XP r d * Q4 (bm m) (bm n) (bm (2 * d + r % 2)) (φ s)
  rw [← T1_eq a (by omega), dv2']
lemma T3_eq {m q r s} (a : q ≤ r) (b : s ≤ r) (e : (m + q + r + s) % 2 = 0) : T3 r s q (m / 2) = Q4 (bm m) (φ q) (φ r) (φ s) := by
  have : 2 * (m / 2) + (r + s + q) % 2 = m := by omega
  simp only [T3, this, a, b, and_self, if_true, φ_bm q, Q4_2]; refine sum_rc fun d _ => ?_
  --> d : ℕ;  x✝ : d < nH
  --> ⊢ XP q d * T2 r s (max m (2 * d + q % 2)) (min m (2 * d + q % 2) / 2) = XP q d * Q4 (bm m) (bm (2 * d + q % 2)) (φ r) (φ s)
  rw [T2_eq min_le_max b (by omega), sym_mm (fun k l => Q4 (bm k) (bm l) (φ r) (φ s)) fun _ _ => Q4_a ..]
lemma T4_eq {p q r s} (a : q ≤ p) (b : s ≤ r) (c : p ≤ r) (e : (p + q + r + s) % 2 = 0) : T4 r s q (p / 2) = Q4 (φ p) (φ q) (φ r) (φ s) := by
  have : 2 * (p / 2) + (r + s + q) % 2 = p := by omega
  simp only [T4, this, a, b, c, and_self, if_true, φ_bm p, Q4_1]; refine sum_rc fun d _ => ?_
  --> d : ℕ;  x✝ : d < nH  ⊢ XP p d * T3 r s q d = XP p d * Q4 (bm (2 * d + p % 2)) (φ q) (φ r) (φ s)
  rw [← T3_eq (by omega) b (by omega), dv2']
abbrev U2 := UU (kf 2)
lemma U2_eq (f g h k) : U2 (f ⊗ₜ g) (h ⊗ₜ k) = Q4 f h g k := UU_eq ..
lemma U2_s (u v) : U2 u v = U2 v u := LinearMap.congr_fun₂ (f := U2) (g := U2.flip)
  (TensorProduct.ext' fun f g => TensorProduct.ext' fun h k => by rw [LinearMap.flip_apply, U2_eq, U2_eq, Q4_a, Q4_b]) u v
lemma GP_eq {p q r s} (e : (p + q + r + s) % 2 = 0) : GP p q r s = Q4 (φ p) (φ r) (φ q) (φ s) := by
  rw [← sym_mm (fun k l => Q4 (φ k) (φ l) (φ q) (φ s)) fun _ _ => Q4_a .., ← sym_mm (fun k l => Q4 _ _ (φ k) (φ l)) (fun _ _ => Q4_b ..) q s, GP, T5]; split_ifs
  --> h✝ : max p r ≤ max q s
  --> ⊢ T4 (max q s) (min q s) (min p r) (max p r / 2) = Q4 (φ (max p r)) (φ (min p r)) (φ (max q s)) (φ (min q s))
  · rw [T4_eq] <;> omega
  --> h✝ : ¬max p r ≤ max q s
  --> ⊢ T4 (max p r) (min p r) (min q s) (max q s / 2) = Q4 (φ (max p r)) (φ (min p r)) (φ (max q s)) (φ (min q s))
  · rw [T4_eq, Q4_c] <;> omega

def ta (t a : ℕ) : PP := ff (2 * a) ⊗ₜ ff (pr (2 * a) t) + ff (2 * a + 1) ⊗ₜ ff (pr (2 * a + 1) t)
def te (i j : ℕ) : PP := lc nF (cc i j) (ta (i + j))
def JP : PP →ₗ[ℝ] PP := TensorProduct.map JS JS
def SW : PP →ₗ[ℝ] PP := (TensorProduct.comm ℝ SS SS).toLinearMap
lemma JP_eq (f g) : JP (f ⊗ₜ g) = JS f ⊗ₜ JS g := rfl
lemma SW_eq (f g) : SW (f ⊗ₜ g) = g ⊗ₜ f := rfl
lemma U2_inv : Inv JP U2 := LinearMap.congr_fun₂ (f := U2.compl₁₂ JP JP) (g := U2)
  (TensorProduct.ext' fun f g => TensorProduct.ext' fun h k => by simp only [LinearMap.compl₁₂_apply, JP_eq, U2_eq, Q4_J])
lemma U2_sw : Inv SW U2 := LinearMap.congr_fun₂ (f := U2.compl₁₂ SW SW) (g := U2)
  (TensorProduct.ext' fun f g => TensorProduct.ext' fun h k => by simp only [LinearMap.compl₁₂_apply, SW_eq, U2_eq]; /-> ⊢ Q4 g k f h = Q4 f h g k -/ exact Q4_c ..)
lemma Par.tm {s t f g} (a : Par JS s f) (b : Par JS t g) : Par JP (s + t) (f ⊗ₜ g) := by
  rw [Par, JP_eq, a, b, sg_add, TensorProduct.smul_tmul_smul]
lemma ta_eq (t a) : ta t a = (2 : ℝ) • sy JP t (χ (2 * (nH + a)) ⊗ₜ χ (2 * (nH + ox a))) := by
  simp only [ta, ff, pr, dv2, dv2', Nat.mul_div_cancel_left _ two_pos, bb, sy, JP_eq, sg_add, sg_ev, sg_mod, sg_one, TensorProduct.add_tmul, TensorProduct.tmul_add,
    TensorProduct.tmul_smul, ← TensorProduct.smul_tmul']; module
lemma ta_par (t a) : Par JP t (ta t a) := by
  have : ∀ m, Par JP t (ff m ⊗ₜ ff (pr m t)) := fun m => ((ff_par _).tm (ff_par _)).of (by unfold pr; /-> m : ℕ  ⊢ (m + (2 * ox (m / 2) + (m + t) % 2)) % 2 = t % 2 -/ omega)
  rw [Par, ta, map_add, this, this, smul_add]
lemma ta_of {s t} (h : s % 2 = t % 2) : ta s = ta t := by funext a; /-> a : ℕ  ⊢ ta s a = ta t a -/ simp only [ta, ← pr_mod _ s, h, pr_mod _ t]
lemma ta_sw (t a) : SW (ta t a) = ta t (ox a) := by simp [ta_eq, sy, JP_eq, SW_eq, ox_ox]
lemma EEs_eq (t h b) : EEs t h b = U2 (ta t (2 * h)) (ta t b) := by
  have k : ∀ h b, b / 2 ≤ h → 8 * (EEl h b 0 + sgn t * EEl h b 1) = U2 (ta t (2 * h)) (ta t b) := fun h b l => by
    --> l : b / 2 ≤ h  ⊢ 8 * (EEl h b 0 + sgn t * EEl h b 1) = (U2 (ta t (2 * h))) (ta t b)
    rw [ta_eq t (2 * h), LinearMap.map_smul₂, U2_inv.sy_l (ta_par _ _)]
    --> ⊢ 8 * (EEl h b 0 + sgn t * EEl h b 1) = 2 • (2 * (U2 (χ (2 * (nH + 2 * h)) ⊗ₜ[ℝ] χ (2 * (nH + ox (2 * h))))) (ta t b))
    simp [EEl, l, show erj = eri from rfl, eri_eq, ta_eq, sy, JP_eq, U2_eq, χ_fl, sgn_eq]; ring
  rw [EEs, k _ _ (by omega)]; rcases le_total (b / 2) h with l | l
  --> l : b / 2 ≤ h
  --> ⊢ (U2 (ta t (2 * max h (b / 2)))) (ta t (2 * min h (b / 2) + b % 2)) = (U2 (ta t (2 * h))) (ta t b)
  · simp [l, Nat.div_add_mod]
  --> l : h ≤ b / 2
  --> ⊢ (U2 (ta t (2 * max h (b / 2)))) (ta t (2 * min h (b / 2) + b % 2)) = (U2 (ta t (2 * h))) (ta t b)
  rw [max_eq_right l, min_eq_left l, U2_s]
  --> ⊢ (U2 (ta t (2 * h + b % 2))) (ta t (2 * (b / 2))) = (U2 (ta t (2 * h))) (ta t b)
  obtain ⟨c, rfl | rfl⟩ := Nat.even_or_odd' b; /-> c : ℕ;  l : h ≤ 2 * c / 2  ⊢ (U2 (ta t (2 * h + 2 * c % 2))) (ta t (2 * (2 * c / 2))) = (U2 (ta t (2 * h))) (ta t (2 * c)) -/ · simp
  --> c : ℕ;  l : h ≤ (2 * c + 1) / 2
  --> ⊢ (U2 (ta t (2 * h + (2 * c + 1) % 2))) (ta t (2 * ((2 * c + 1) / 2))) = (U2 (ta t (2 * h))) (ta t (2 * c + 1))
  rw [← U2_sw]; /-> ⊢ (U2 (SW (ta t (2 * h + (2 * c + 1) % 2)))) (SW (ta t (2 * ((2 * c + 1) / 2)))) = … -/ simp [ta_sw, ox_ev, ox_od]
lemma PE_eq (p q i j) : PE p q i j = U2 (φ p ⊗ₜ φ q) (te i j) := by
  by_cases e : (p + q + i + j) % 2 = 0
  swap; /-> e : ¬(p + q + i + j) % 2 = 0 -/ · rw [te, U2_inv.zero ((φ_par p).tm (φ_par q)) (.lc (ta_par _)) (by omega), PE, PE3, PE3, if_neg e, if_neg (by omega)]; /-> ⊢ 4 * (0 + 0) = 0 -/ simp
  --> e : (p + q + i + j) % 2 = 0
  have k : ∀ p q i j, (p + q + i + j) % 2 = 0 → 4 * PE3 p q i j = ∑ h ∈ range nE, cc i j (2 * h) * U2 (φ p ⊗ₜ φ q) (ta (i + j) (2 * h)) := fun p q i j e => by
    --> e✝ : (p✝ + q✝ + i✝ + j✝) % 2 = 0
    --> ⊢ 4 * PE3 p q i j = ∑ h ∈ range nE, cc i j (2 * h) * (U2 (φ p ⊗ₜ[ℝ] φ q)) (ta (i + j) (2 * h))
    have s : ∀ m n h, PEs m n h = Q4 (χ (2 * (nH + 2 * h))) (bm m) (χ (2 * (nH + ox (2 * h)))) (bm n) := fun m n h => by
      --> m n h : ℕ  ⊢ PEs m n h = Q4 (χ (2 * (nH + 2 * h))) (bm m) (χ (2 * (nH + ox (2 * h)))) (bm n)
      simp [PEs, PEr, eri_eq, bm, bb_eq, Q4, sgn_eq]; try ring
    simp only [U2_s (φ p ⊗ₜ φ q), ta_eq, LinearMap.map_smul₂, U2_inv.sy_l (((φ_par p).tm (φ_par q)).of (s := i + j) (by omega)), U2_eq]
    --> ⊢ 4 * PE3 p q i j = ∑ x ∈ range nE, cc i j (2 * x) * 2 • (2 * Q4 (χ (2 * (nH + 2 * x))) (φ p) (χ (2 * (nH + ox (2 * x)))) (φ q))
    simp (disch := omega) only [PE3, PE2, PE1, if_pos]; simp only [s, φ_bm p, Q4_2]; simp only [φ_bm, Q4_4, smul_eq_mul, mul_sum, sum_comm (s := range nE) (t := range nH)]
    --> ⊢ ∑ x ∈ range nH, ∑ x_1 ∈ range nH, ∑ i_1 ∈ range nE, 4 * (XP p x * (XP q x_1 * (cc i j (2 * i_1) * Q4 (χ (2 * (nH + 2 * i_1))) (bm (2 * x + p % 2)) (χ (2 * (nH + ox (2 * i_1)))) (bm (2 * x_1 + q % 2))))) = ∑ x ∈ range nH, ∑ y ∈ range nH, ∑ x_1 ∈ range nE, cc i j (2 * x_1) * (2 * (2 * (XP p x * (XP q y * Q4 (χ (2 * (nH + 2 * x_1))) (bm (2 * x + p % 2)) (χ (2 * (nH + ox (2 * x_1)))) (bm (2 * y + q % 2))))))
    scongr; /-> x✝⁴ : x✝⁵ ∈ range nH;  x✝² : x✝³ ∈ range nH;  x✝ : x✝¹ ∈ range nE  ⊢ 4 * (XP p x✝⁵ * (XP q x✝³ * (cc i j (2 * x✝¹) * Q4 (χ (2 * (nH + 2 * x✝¹))) (bm (2 * x✝⁵ + p % 2)) (χ (2 * (nH + ox (2 * x✝¹)))) (bm (2 * x✝³ + q % 2))))) = cc i j (2 * x✝¹) * (2 * (2 * (XP p x✝⁵ * (XP q x✝³ * Q4 (χ (2 * (nH + 2 * x✝¹))) (bm (2 * x✝⁵ + p % 2)) (χ (2 * (nH + ox (2 * x✝¹)))) (bm (2 * x✝³ + q % 2)))))) -/ ring
  rw [PE, mul_add, k _ _ _ _ e, k _ _ _ _ (by omega), te, lc_r, nF, sum_two, sum_add_distrib]; congr 1; refine sum_rc fun h _ => ?_
  --> h : ℕ;  x✝ : h < nE
  --> ⊢ cc j i (2 * h) * (U2 (φ q ⊗ₜ[ℝ] φ p)) (ta (j + i) (2 * h)) = cc i j (2 * h + 1) * (U2 (φ p ⊗ₜ[ℝ] φ q)) (ta (i + j) (2 * h + 1))
  rw [← ox_ev, cc_ox, ← U2_sw, ta_sw, SW_eq, add_comm]
lemma L2_sw (Ψ φ M) (F : K4) : L2 Ψ φ M (fun p q r s => F q p s r) = L2 Ψ φ M F := by
  rw [L2, S4_1, S4_3]; unfold L2 S4; scongr; beta_reduce; /-> x✝⁶ : x✝⁷ ∈ range M;  x✝⁴ : x✝⁵ ∈ range M;  x✝² : x✝³ ∈ range M;  x✝ : x✝¹ ∈ range M  ⊢ F x✝⁷ x✝⁵ x✝³ x✝¹ * g2 Ψ (φ x✝⁵) (φ x✝⁷) (φ x✝¹) (φ x✝³) = F x✝⁷ x✝⁵ x✝³ x✝¹ * g2 Ψ (φ x✝⁷) (φ x✝⁵) (φ x✝³) (φ x✝¹) -/ rw [g2_w]
lemma L2_tr (Ψ φ M) (F : K4) : L2 Ψ φ M (fun p q r s => F r s p q) = L2 Ψ φ M F := by
  rw [L2, S4_2, S4_1, S4_3, S4_2]; unfold L2 S4; scongr; beta_reduce; /-> x✝⁶ : x✝⁷ ∈ range M;  x✝⁴ : x✝⁵ ∈ range M;  x✝² : x✝³ ∈ range M;  x✝ : x✝¹ ∈ range M  ⊢ F x✝⁷ x✝⁵ x✝³ x✝¹ * g2 Ψ (φ x✝³) (φ x✝¹) (φ x✝⁷) (φ x✝⁵) = F x✝⁷ x✝⁵ x✝³ x✝¹ * g2 Ψ (φ x✝⁷) (φ x✝⁵) (φ x✝³) (φ x✝¹) -/ rw [g2_s]
def mask (F : K4) : K4 := fun p q r s => if (p + q + r + s) % 2 = 0 then F p q r s else 0
lemma QQ_eq (Ψ) : L2 Ψ φ nA (mask QQ) = L2 Ψ φ nA (fun i j k l => U2 (te i j) (te k l)) + 2 * zeta * L2 Ψ φ nA BF4 := by
  have : (fun i j k l => 2 * (U2 (te i j) (te k l) + zeta * (BF4 i j k l + BF4 j i l k))) = fun i j k l => mask QQ i j k l + mask QQ j i l k := by
    funext i j k l; by_cases e : (i + j + k + l) % 2 = 0 <;> simp (disch := omega) only [mask, BF4, if_pos, if_neg]
    swap; /-> i j k l : ℕ;  e : ¬(i + j + k + l) % 2 = 0  ⊢ 2 * ((U2 (te i j)) (te k l) + zeta * (0 + 0)) = 0 + 0 -/ · rw [te, te, U2_inv.zero (.lc (ta_par _)) (.lc (ta_par _)) (by omega)]; /-> ⊢ 2 * (0 + zeta * (0 + 0)) = 0 + 0 -/ simp
    --> i j k l : ℕ;  e : (i + j + k + l) % 2 = 0
    --> ⊢ 2 * ((U2 (te i j)) (te k l) + zeta * (∑ a ∈ range nF, ∑ b ∈ range nF, cc i j a * Bm ((k + l) % 2) a b * cc k l b + ∑ a ∈ range nF, ∑ b ∈ range nF, cc j i a * Bm ((l + k) % 2) a b * cc l k b)) = QQ i j k l + QQ j i l k
    rw [te, te, ta_of (t := k + l) (by omega), lc_l]
    --> ⊢ 2 * (∑ i_1 ∈ range nF, cc i j i_1 * (U2 (ta (k + l) i_1)) (lc nF (cc k l) (ta (k + l))) + …) = QQ i j k l + QQ j i l k
    simp only [lc_r, QQ, M1, Ms, EEs_eq, add_comm l k, ta_of (Nat.mod_mod (k + l) 2), nF, sum_two, mul_sum, ← sum_add_distrib]
    refine sum_rc fun a _ => sum_rc fun b _ => ?_
    --> a : ℕ;  x✝¹ : a < nE;  b : ℕ;  x✝ : b < nE  ⊢ (long)
    have s : ∀ b, U2 (ta (k + l) (ox (2 * a))) (ta (k + l) b) = U2 (ta (k + l) (2 * a)) (ta (k + l) (ox b)) := fun b => by rw [← U2_sw, ta_sw, ta_sw, ox_ox]
    simp only [← ox_ev, cc_ox, s, ox_ox]; ring
  have := congrArg (L2 Ψ φ nA) this
  --> this : (L2 Ψ φ nA fun i j k l => …) = L2 Ψ φ nA …
  simp only [L2_add, L2_mul] at this; rw [L2_sw _ _ _ (mask QQ), L2_sw _ _ _ BF4] at this; /-> this : 2 * ((L2 Ψ φ nA fun p q r s => (U2 (te p q)) (te r s)) + zeta * (L2 Ψ φ nA BF4 + L2 Ψ φ nA BF4)) = L2 Ψ φ nA (mask QQ) + L2 Ψ φ nA (mask QQ) -/ linarith

end HP
end

noncomputable section
open MeasureTheory Finset Real
namespace HP
open Numerics hiding L1 psd erf
open scoped TensorProduct
lemma fam_gram (W : ℕ → ℕ → ℕ) (n) : Gram fun a b => ((∑ z ∈ range n, d3 (W a z) (W b z) : ℕ) : ℝ) - (n * 3298534883328 : ℕ) :=
  ⟨3 * n, fun k a => (u3 (W a (k / 3)) (k % 3) : ℝ) - 1048576, funext₂ (fam_eq W n)⟩
lemma Gram.symm {A} (h : Gram A) (a b) : A a b = A b a := by obtain ⟨n, x, rfl⟩ := h; /-> n : ℕ;  x : Ker  ⊢ (fun i j => ∑ k ∈ range n, x k i * x k j) a b = (fun i j => ∑ k ∈ range n, x k i * x k j) b a -/ exact sum_rc fun _ _ => mul_comm ..
lemma Gram.zero {A a} (h : Gram A) (z : A a a = 0) (b) : A a b = 0 ∧ A b a = 0 := by
  obtain ⟨n, x, rfl⟩ := h
  --> n : ℕ;  x : Ker;  z : (fun i j => ∑ k ∈ range n, x k i * x k j) a a = 0
  --> ⊢ (fun i j => ∑ k ∈ range n, x k i * x k j) a b = 0 ∧ (fun i j => ∑ k ∈ range n, x k i * x k j) b a = 0
  have := (sum_mul_self_eq_zero_iff _ _).1 z
  --> this : ∀ i ∈ range n, x i a = 0
  constructor <;> exact sum_eq_zero fun k h => by simp [this k h]
lemma gram1 : Gram Numerics.L1 := fam_gram W1 nw1
lemma gram3 : Gram L3 := fam_gram W3 nw3
lemma gramQ : Gram LQ := fam_gram WQ nwQ
lemma gramT : Gram Numerics.LT := fam_gram WT nwT
lemma Ktab {T N : ℕ → ℕ → ℕ → ℕ → ℕ} {o a b c d} (e : (a + b + c + d) % 2 = 0) (h : ∀ a b c j, T a b c j = if c ≤ a then N a b c (2 * j + (a + b + c) % 2) else 0)
    {x} (p : (N a b c d : ℝ) - (o : ℕ) = x) (q : (N c d a b : ℝ) - o = x) : usum (if c ≤ a then T a b c (d / 2) else T c d a (b / 2)) o = x := by
  rw [usum_eq]; split_ifs with l
  --> l : c ≤ a  ⊢ ↑(T a b c (d / 2)) - ↑o = x
  · rwa [h, if_pos l, show 2 * (d / 2) + (a + b + c) % 2 = d by omega]
  --> l : ¬c ≤ a  ⊢ ↑(T c d a (b / 2)) - ↑o = x
  · rwa [h, if_pos (by omega), show 2 * (b / 2) + (c + d + a) % 2 = b by omega]

macro "lfadd" : tactic => `(tactic| (intros; apply Lf_add <;> intros <;> (try simp only [mul_add, sum_add_distrib, sum_sub_distrib]) <;> (try split_ifs) <;> ring))
lemma squares (H : Facts) {Ψ : V} (l : Le 18 Ψ.f) {φ} (o : Orth nM φ) :
    0 ≤ Lf Ψ φ nM Sq0 Sq1 fun a b c d => if (a + b + c + d) % 2 = 0 then Sq2 a b c d else 0 := by
  have z : ∀ a, LTn a a = LTo → ∀ b, Numerics.LT a b = 0 ∧ Numerics.LT b a = 0 := fun a h => gramT.zero (by rw [Numerics.LT, h, sub_self])
  have cut : ∀ {m n} {F G : ℕ → ℕ}, m ≤ nM → (∀ u < nM, u < m ∨ LTn (F u) (F u) = LTo) → (∀ u < nM, u < n ∨ LTn (G u) (G u) = LTo) →
      usum (∑ u ∈ range (min m n), LTn (F u) (G u)) (min m n * LTo) = ∑ u ∈ range nM, Numerics.LT (F u) (G u) := fun {m n F G} l f g => by
    --> m n : ℕ;  F G : ℕ → ℕ;  l : m ≤ nM;  f : ∀ u < nM, u < m ∨ LTn (F u) (F u) = LTo
    --> g : ∀ u < nM, u < n ∨ LTn (G u) (G u) = LTo
    --> ⊢ usum (∑ u ∈ range (min m n), LTn (F u) (G u)) (min m n * LTo) = ∑ u ∈ range nM, Numerics.LT (F u) (G u)
    rw [usum_sum]; refine sum_cut (f := fun u => Numerics.LT (F u) (G u)) (by omega) fun u h k => ?_
    --> u : ℕ;  h : u < nM;  k : ¬u < min m n  ⊢ Numerics.LT (F u) (G u) = 0
    rcases f u h with f | f; swap; /-> f : LTn (F u) (F u) = LTo -/ · exact (z _ f _).1
    --> f : u < m
    exact (z _ ((g u h).resolve_left (by omega)) _).2
  have l0 := fun a h b k u l => ((H.aLen a h b k).2.2 u l).1
  --> l0 : ∀ a < nM, ∀ b < nM, ∀ u < nM, u < ln0 a b ∨ LTn (r3 u a b) (r3 u a b) = LTo
  have l1 := fun a h b k u l => ((H.aLen a h b k).2.2 u l).2.imp_right And.left
  --> l1 : ∀ a < nM, ∀ b < nM, ∀ u < nM, u < ln1 a b ∨ LTn (r3 a u b) (r3 a u b) = LTo
  have l2 := fun a h b k u l => ((H.aLen a h b k).2.2 u l).2.imp_right And.right
  --> l2 : ∀ a < nM, ∀ b < nM, ∀ u < nM, u < ln1 a b ∨ LTn (r3 a b u) (r3 a b u) = LTo
  have sc : ∀ {φ e a b} (c : ℝ), 0 ≤ Lf Ψ φ nM e a b → 0 ≤ Lf Ψ φ nM (|c| * e) (fun p q => |c| * a p q) fun p q r s => |c| * b p q r s := fun c h =>
    (mul_nonneg (abs_nonneg c) h).trans_eq (by simp only [Lf, L1_mul, L2_mul]; /-> e✝ : ℝ;  a✝ : Ker;  b✝ : K4;  c : ℝ;  h : 0 ≤ Lf Ψ φ✝ nM e✝ a✝ b✝  ⊢ |c| * (e✝ * (ip Ψ) Ψ + L1 Ψ φ✝ nM a✝ + L2 Ψ φ✝ nM b✝) = |c| * e✝ * (ip Ψ) Ψ + |c| * L1 Ψ φ✝ nM a✝ + |c| * L2 Ψ φ✝ nM b✝ -/ ring)
  have ad : ∀ {φ e a b f c d}, 0 ≤ Lf Ψ φ nM e a b → 0 ≤ Lf Ψ φ nM f c d → 0 ≤ Lf Ψ φ nM (e + f) (fun p q => a p q + c p q) fun p q r s => b p q r s + d p q r s :=
    fun h k => (add_nonneg h k).trans_eq (Lf_add rfl (fun _ _ => rfl) fun _ _ _ _ => rfl).symm
  have h1 := fun φ (o : Orth nM φ) => gram1.pos (fun A => Lf Ψ φ nM (A (nM * nM) (nM * nM))
      (fun a b => ∑ u ∈ range nM, A (r2 u a) (r2 u b) + 2 * A (nM * nM) (r2 b a)) fun a b c d => A (r2 c a) (r2 b d))
    (by lfadd) fun x => cG1 Ψ o (fun a b => x (r2 a b)) _
  --> h1 : ∀ (φ : ℕ → SS), Orth nM φ → 0 ≤ Lf Ψ φ nM (Numerics.L1 (nM * nM) (nM * nM)) (fun a b => ∑ u ∈ range nM, Numerics.L1 (r2 u a) (r2 u b) + 2 * Numerics.L1 (nM * nM) (r2 b a)) fun a b c d => Numerics.L1 (r2 c a) (r2 b d)
  have h3 := fun φ (o : Orth nM φ) => gram3.pos (fun A => Lf Ψ φ nM 0 (fun a b => 3 * ∑ u ∈ range nM, A (r2 u a) (r2 u b))
      fun a b c d => -1 * (A (r2 c a) (r2 b d) + 2 * A (r2 d a) (r2 b c)))
    (by lfadd) fun x => (cG3 Ψ o fun a b => x (r2 a b)).trans_eq (by simp only [Lf, L2_mul]; /-> o✝ : Orth nM φ✝;  x : ℕ → ℝ  ⊢ ((L1 Ψ φ nM fun a b => 3 * ∑ u ∈ range nM, x (r2 u a) * x (r2 u b)) - L2 Ψ φ nM fun a b c d => x (r2 c a) * x (r2 b d) + 2 * (x (r2 d a) * x (r2 b c))) = (0 * (ip Ψ) Ψ + L1 Ψ φ nM fun a b => 3 * ∑ u ∈ range nM, x (r2 u a) * x (r2 u b)) + -1 * L2 Ψ φ nM fun a b c d => x (r2 c a) * x (r2 b d) + 2 * (x (r2 d a) * x (r2 b c)) -/ ring)
  --> h3 : ∀ (φ : ℕ → SS), Orth nM φ → 0 ≤ Lf Ψ φ nM 0 (fun a b => 3 * ∑ u ∈ range nM, L3 (r2 u a) (r2 u b)) fun a b c d => -1 * (L3 (r2 c a) (r2 b d) + 2 * L3 (r2 d a) (r2 b c))
  have hQ := fun φ (o : Orth nM φ) => gramQ.pos (fun A => Lf Ψ φ nM (∑ a ∈ range nM, ∑ b ∈ range nM, (4 * A (r2 a b) (r2 a b) - 2 * A (r2 a b) (r2 b a)))
      (fun a b => ∑ u ∈ range nM, (A (r2 a u) (r2 u b) + A (r2 u a) (r2 b u) - 2 * (A (r2 u a) (r2 u b) + A (r2 a u) (r2 b u)))) fun a b c d => A (r2 a b) (r2 c d))
    (by lfadd) fun x => cQ Ψ o fun a b => x (r2 a b)
  --> hQ : ∀ (φ : ℕ → SS), Orth nM φ → 0 ≤ Lf Ψ φ nM (∑ a ∈ range nM, ∑ b ∈ range nM, (4 * LQ (r2 a b) (r2 a b) - 2 * LQ (r2 a b) (r2 b a))) (fun a b => ∑ u ∈ range nM, (LQ (r2 a u) (r2 u b) + LQ (r2 u a) (r2 b u) - 2 * (LQ (r2 u a) (r2 u b) + LQ (r2 a u) (r2 b u)))) fun a b c d => LQ (r2 a b) (r2 c d)
  have hT := fun φ (o : Orth nM φ) => gramT.pos (fun A => Lf Ψ φ nM (2 * ∑ p ∈ range nM, A (nM + p) (nM + p))
      (fun a b => ∑ q ∈ range nM, ∑ r ∈ range nM, (2 * A (r3 a q r) (r3 b q r) - A (r3 a q r) (r3 b r q)) + A a b - A (nM + a) (nM + b) +
        2 * ∑ r ∈ range nM, (2 * A (nM + r) (r3 a b r) - A (nM + r) (r3 a r b)))
      fun a b c d => ∑ u ∈ range nM, A (r3 u a b) (r3 u c d) + (2 * ∑ u ∈ range nM, A (r3 a c u) (r3 d b u) - 2 * ∑ u ∈ range nM, A (r3 a u c) (r3 d b u) -
        ∑ u ∈ range nM, A (r3 a u d) (r3 c u b)) + 2 * (A a (r3 b d c) - A (nM + a) (r3 b d c)))
    (by lfadd) fun x => cT2 Ψ o (fun a b c => x (r3 a b c)) x fun a => x (nM + a)
  have hN := fun φ (o : Orth nM φ) => Gram.pos (A := fun i j => ∑ k ∈ range nM, nv i.unpair.1 k i.unpair.2 * nv j.unpair.1 k j.unpair.2) ⟨nM, fun k i => nv i.unpair.1 k i.unpair.2, rfl⟩
    (fun A => Lf Ψ φ nM (36 * ∑ p ∈ range nM, A (.pair 1 p) (.pair 1 p) + 2 * ∑ p ∈ range nM, A (.pair 2 p) (.pair 2 p))
      (fun a b => 17 * (A (.pair 0 a) (.pair 0 b) - A (.pair 1 a) (.pair 1 b)) - A (.pair 2 a) (.pair 2 b) - if a = b then 2 * ∑ p ∈ range nM, A (.pair 1 p) (.pair 1 p) else 0)
      fun a b c d => if b = d then A (.pair 1 a) (.pair 1 c) - A (.pair 0 a) (.pair 0 c) else 0)
    (by lfadd) fun x => by simpa [Lf] using cN Ψ o l (fun a => x (.pair 0 a)) (fun a => x (.pair 1 a)) (fun a => x (.pair 2 a)) 0
  simp only [Nat.unpair_pair, ← NV.eq_1] at hN
  --> hN : ∀ (φ : ℕ → SS), Orth nM φ → 0 ≤ Lf Ψ φ nM (36 * ∑ x ∈ range nM, NV 1 x x + 2 * ∑ x ∈ range nM, NV 2 x x) (fun a b => 17 * (NV 0 a b - NV 1 a b) - NV 2 a b - if a = b then 2 * ∑ x ∈ range nM, NV 1 x x else 0) fun a b c d => if b = d then NV 1 a c - NV 0 a c else 0
  refine (Lf_mask o fun φ o => ad (ad (ad (ad (ad (sc (Numerics.sq 0) (h1 φ o)) (sc (Numerics.sq 1) (h3 φ o))) (sc (Numerics.sq 2) (hQ φ o)))
    (sc (Numerics.sq 3) (hT φ o))) (hN φ o)) (cN Ψ o l (fun _ => 0) (fun _ => 0) (fun _ => 0) nz)).trans_eq ?_
  clear h1 h3 hQ hT hN sc ad
  simp only [mul_zero, sum_const_zero, sub_zero, zero_add, add_zero]
  refine congrArg₂ _ (congrArg₂ _ (congrArg (· * _) ?_) (sum_rc fun a ha => sum_rc fun b hb => congrArg (· * _) ?_))
    (sum_rc fun a ha => sum_rc fun b hb => sum_rc fun c hc => sum_rc fun d hd => congrArg (· * _) ?_)
  --> ⊢ |Numerics.sq 0| * Numerics.L1 (nM * nM) (nM * nM) + |Numerics.sq 2| * ∑ a ∈ range nM, ∑ b ∈ range nM, (4 * LQ (r2 a b) (r2 a b) - 2 * LQ (r2 a b) (r2 b a)) + |Numerics.sq 3| * (2 * ∑ p ∈ range nM, Numerics.LT (nM + p) (nM + p)) + (36 * ∑ x ∈ range nM, NV 1 x x + 2 * ∑ x ∈ range nM, NV 2 x x) + 306 * (nz * nz) = Sq0
  · simp only [Sq0, s1q, sQq, sTq, tN]; /-> ⊢ … = |Numerics.sq 0| * Numerics.L1 (nM * nM) (nM * nM) + |Numerics.sq 2| * ∑ a ∈ range nM, ∑ b ∈ range nM, (4 * LQ (r2 a b) (r2 a b) - 2 * LQ (r2 a b) (r2 b a)) + |Numerics.sq 3| * (2 * ∑ p ∈ range nM, Numerics.LT (nM + p) (nM + p)) + (36 * ∑ x ∈ range nM, NV 1 x x + 306 * (nz * nz) + 2 * ∑ x ∈ range nM, NV 2 x x) -/ ring
  --> a : ℕ;  ha : a < nM;  b : ℕ;  hb : b < nM  ⊢ (long)
  · refine ite_congr rfl (fun _ => ?_) fun _ => rfl
    --> x✝ : (a + b) % 2 = 0  ⊢ (long)
    have : ∀ q ∈ range nM, ∀ r ∈ range nM, ∀ x y, (if a < ln0 q r then 2 * Numerics.LT (r3 a q r) x - Numerics.LT (r3 a q r) y else 0) =
        2 * Numerics.LT (r3 a q r) x - Numerics.LT (r3 a q r) y := fun q hq r hr x y => ite_eq_left_iff.2 fun h => by
      --> q : ℕ;  hq : q ∈ range nM;  r : ℕ;  hr : r ∈ range nM;  x y : ℕ;  h : ¬a < ln0 q r
      --> ⊢ 0 = 2 * Numerics.LT (r3 a q r) x - Numerics.LT (r3 a q r) y
      simp [z _ ((l0 q (mem_range.1 hq) r (mem_range.1 hr) a ha).resolve_left h)]
    simp +contextual only [this]; simp only [s1q, s3q, sQq, sTq, tN]; split_ifs <;> ring
  --> a : ℕ;  ha : a < nM;  b : ℕ;  hb : b < nM;  c : ℕ;  hc : c < nM;  d : ℕ;  hd : d < nM  ⊢ (long)
  · refine ite_congr rfl (fun e => ?_) fun _ => rfl
    --> e : (a + b + c + d) % 2 = 0  ⊢ (long)
    have k1 : K1 c a b d = Numerics.L1 (r2 c a) (r2 b d) := Ktab (N := fun a b c d => L1n (r2 a b) (r2 c d)) (by omega) (fun _ _ _ _ => rfl) rfl (gram1.symm _ _)
    have k3 : ∀ {a b c d}, (a + b + c + d) % 2 = 0 → K3 a b c d = L3 (r2 a b) (r2 c d) := fun e =>
      Ktab (N := fun a b c d => L3n (r2 a b) (r2 c d)) e (fun _ _ _ _ => rfl) rfl (gram3.symm _ _)
    have kQ : KQ a b c d = LQ (r2 a b) (r2 c d) := Ktab (N := fun a b c d => LQn (r2 a b) (r2 c d)) e (fun _ _ _ _ => rfl) rfl (gramQ.symm _ _)
    have kT : KT a b c d = ∑ u ∈ range nM, Numerics.LT (r3 u a b) (r3 u c d) :=
      Ktab (N := fun a b c d => ∑ u ∈ range (min (ln0 a b) (ln0 c d)), LTn (r3 u a b) (r3 u c d)) e (fun _ _ _ _ => rfl)
        (by rw [← usum_eq, cut (H.aLen a ha b hb).1 (l0 a ha b hb) (l0 c hc d hd)])
        (by rw [← usum_eq, min_comm (ln0 a b), cut (H.aLen c hc d hd).1 (l0 c hc d hd) (l0 a ha b hb)]; /-> ⊢ ∑ u ∈ range nM, Numerics.LT (r3 u c d) (r3 u a b) = ∑ u ∈ range nM, Numerics.LT (r3 u a b) (r3 u c d) -/ exact sum_rc fun _ _ => gramT.symm _ _)
    have : (if b < ln0 d c then 2 * usum (LTn a (r3 b d c)) (LTn (nM + a) (r3 b d c)) else 0) = 2 * (Numerics.LT a (r3 b d c) - Numerics.LT (nM + a) (r3 b d c)) := by
      split_ifs with h; /-> h : b < ln0 d c  ⊢ 2 * usum (LTn a (r3 b d c)) (LTn (nM + a) (r3 b d c)) = 2 * (Numerics.LT a (r3 b d c) - Numerics.LT (nM + a) (r3 b d c)) -/ exacts [by rw [usum_eq]; exact congrArg _ (sub_sub_sub_cancel_right _ _ _).symm, by simp [z _ ((l0 d hd c hc b hb).resolve_left h)]]
    rw [Sq2, k1, k3 (by omega), k3 (by omega), kQ, kT, this, cut (H.aLen a ha c hc).2.1 (l2 a ha c hc) (l2 d hd b hb),
      cut (H.aLen a ha c hc).2.1 (l1 a ha c hc) (l2 d hd b hb), cut (H.aLen a ha d hd).2.1 (l1 a ha d hd) (l1 c hc b hb)]
    simp only [s1q, s3q, sQq, sTq]; split_ifs <;> ring

end HP
end

noncomputable section
open MeasureTheory Finset Real
namespace HP
open Numerics hiding L1 psd erf
open scoped TensorProduct
lemma d6_sum (n) (G P : ℕ → ℕ) : ∑ c ∈ range n, d6 (G (2 * c)) (G (2 * c + 1)) (P (3 * c)) (P (3 * c + 1)) (P (3 * c + 2)) =
    ∑ j ∈ range (6 * n), u3 (G (j / 3)) (j % 3) * u2 (P (j / 2)) (j % 2) := by
  rw [sum_blk]; refine sum_rc fun c _ => ?_
  --> c : ℕ;  x✝ : c < n
  --> ⊢ … = ∑ e ∈ range 6, u3 (G ((6 * c + e) / 3)) ((6 * c + e) % 3) * u2 (P ((6 * c + e) / 2)) ((6 * c + e) % 2)
  have : ∀ e, (6 * c + e) / 3 = 2 * c + e / 3 ∧ (6 * c + e) % 3 = e % 3 ∧ (6 * c + e) / 2 = 3 * c + e / 2 ∧ (6 * c + e) % 2 = e % 2 := by omega
  simp only [this]; /-> ⊢ … = ∑ x ∈ range 6, u3 (G (2 * c + x / 3)) (x % 3) * u2 (P (3 * c + x / 2)) (x % 2) -/ simp [sum_range_succ, d6]
lemma Gh_s (b k l) : Gh b k l = Gh b l k := by simp only [Gh, gI, max_comm, min_comm]
lemma Yh_s (b k l) : Yh b k l = Yh b l k := by simp only [Yh, yI, max_comm, min_comm]
lemma sum_cst (n : ℕ) (c : ℝ) : n * c = ∑ _j ∈ range n, c := by simp
lemma wide {n} {g t a b c d : ℕ → ℕ} (p : ∀ j < n, g j = a j * 2097152 + b j) (q : ∀ j < n, t j = c j * 2147483648 + d j) :
    (((∑ j ∈ range n, a j * c j : ℕ) : ℝ) * 2097152 + (∑ j ∈ range n, b j * c j : ℕ)) * 2147483648 +
    (((∑ j ∈ range n, a j * d j : ℕ) : ℝ) * 2097152 + (∑ j ∈ range n, b j * d j : ℕ)) -
    (((∑ j ∈ range n, t j / 2147483648 : ℕ) : ℝ) * 2147483648 + (∑ j ∈ range n, t j % 2147483648 : ℕ)) * 2199023255552 -
    (((∑ j ∈ range n, g j : ℕ) : ℝ) - (n * 2199023255552 : ℕ)) * 2305843009213693952 =
    ∑ j ∈ range n, ((g j : ℝ) - 2199023255552) * (t j - 2305843009213693952) := by
  simp only [Nat.cast_sum, Nat.cast_mul, sum_cst n, sum_mul, ← sum_add_distrib, ← sum_sub_distrib]; refine sum_rc fun j h => ?_
  --> j : ℕ;  h : j < n
  --> ⊢ (↑(a j) * ↑(c j) * 2097152 + ↑(b j) * ↑(c j)) * 2147483648 + (↑(a j) * ↑(d j) * 2097152 + ↑(b j) * ↑(d j)) - (↑(t j / 2147483648) * 2147483648 + ↑(t j % 2147483648)) * 2199023255552 - (↑(g j) - ↑2199023255552) * 2305843009213693952 = …
  have : ((t j / 2147483648 : ℕ) : ℝ) * 2147483648 + (t j % 2147483648 : ℕ) = t j := mod_cast Nat.div_add_mod' _ _
  rw [this, p j h, q j h]; push_cast; /-> ⊢ … - (↑(c j) * 2147483648 + ↑(d j)) * 2199023255552 - (↑(a j) * 2097152 + ↑(b j) - 2199023255552) * 2305843009213693952 = (↑(a j) * 2097152 + ↑(b j) - 2199023255552) * (↑(c j) * 2147483648 + ↑(d j) - 2305843009213693952) -/ ring

lemma solve_of {n} {G Y : Ker} {ε : ℝ} (e0 : 0 < ε)
    (h : ∀ y, qf n Y (fun k => ∑ l ∈ range n, y l * G l k) + ε * ∑ i ∈ range n, y i * y i ≤ qf n G y) (x : ℕ → ℝ) :
    ∃ y, (∀ k < n, ∑ l ∈ range n, y l * G l k = x k) ∧ qf n Y x ≤ qf n G y := by
  set M : Matrix (Fin n) (Fin n) ℝ := .of fun i j => G i j
  set E := fun (v : Fin n → ℝ) i => if h : i < n then v ⟨i, h⟩ else 0 with hE
  have e : ∀ v k (h : k < n), ∑ l ∈ range n, E v l * G l k = M.vecMulLinear v ⟨k, h⟩ := fun v k h => by
    --> v : Fin n → ℝ;  k : ℕ;  h : k < n  ⊢ ∑ l ∈ range n, E v l * G l k = M.vecMulLinear v ⟨k, h⟩
    simp [sum_range, hE, Matrix.vecMul, dotProduct, M]
  have c : ∀ u v : ℕ → ℝ, (∀ k < n, u k = v k) → qf n Y u = qf n Y v := fun u v h => sum_rc fun i hi => sum_rc fun j hj => by rw [h i hi, h j hj]
  obtain ⟨v, hv⟩ := LinearMap.surjective_of_injective ((injective_iff_map_eq_zero M.vecMulLinear).2 fun v z => by
    --> v : Fin n → ℝ;  z : M.vecMulLinear v = 0  ⊢ v = 0
    have k : ∀ k < n, ∑ l ∈ range n, E v l * G l k = 0 := fun k h => by rw [e v k h, z]; /-> k : ℕ;  h : k < n  ⊢ 0 ⟨k, h⟩ = 0 -/ rfl
    have := h (E v)
    --> this : (qf n Y fun k => ∑ l ∈ range n, E v l * G l k) + ε * ∑ i ∈ range n, E v i * E v i ≤ qf n G (E v)
    rw [c _ (fun _ => 0) k, show qf n G (E v) = 0 by
      rw [qf, sum_comm]; exact sum_eq_zero fun j h => by rw [← sum_mul, k j (mem_range.1 h), zero_mul]] at this
    --> this : (qf n Y fun x => 0) + ε * ∑ i ∈ range n, E v i * E v i ≤ 0
    have := (sum_mul_self_eq_zero_iff (range n) (E v)).1 (le_antisymm (le_of_mul_le_mul_left (by simpa [qf] using this) e0) (sum_nonneg fun _ _ => mul_self_nonneg _))
    --> this : ∀ i ∈ range n, E v i = 0
    funext i; simpa [hE] using this i (by simp)) fun i => x i
  --> v : Fin n → ℝ;  hv : M.vecMulLinear v = fun i => x ↑i
  have k : ∀ k < n, ∑ l ∈ range n, E v l * G l k = x k := fun k h => by rw [e v k h, hv]
  exact ⟨E v, k, c _ x k ▸ le_trans (le_add_of_nonneg_right (mul_nonneg e0.le (sum_nonneg fun _ _ => mul_self_nonneg _))) (h _)⟩

section
variable (H : Facts) {b : ℕ} (hb : b < 4)
include H hb
lemma Gd_eq {i j k} (hi : i < nA) (hj : j < nA) (hk : k < bN b) : Gd b i j k = ∑ l ∈ range (bN b), Gh b k l * db b i j l := by
  have := wide (H.aGp b hb k hk) (H.aDWp b hb (i * nA + j) (by nlinarith))
  rw [Gd, show DWZ b k (i * nA + j) = _ by simp only [DWZ, d6_sum]; exact this, mul_sum]
  --> ⊢ ∑ i_1 ∈ range (bN b), sG * sD * ((↑(gI b k i_1) - 2199023255552) * (↑(DI b (i * nA + j) i_1) - 2305843009213693952)) = …
  exact sum_rc fun l h => by rw [H.aD b hb i hi j hj l h, Gh]; /-> l : ℕ;  h : l < bN b  ⊢ sG * sD * ((↑(gI b k l) - 2199023255552) * (↑(DI b (i * nA + j) l) - 2305843009213693952)) = sG * (↑(gI b k l) - 2199023255552) * (sD * (↑(DI b (i * nA + j) l) - 2305843009213693952)) -/ ring
lemma gyg (x : ℕ → ℝ) : ∃ y, (∀ k < bN b, ∑ l ∈ range (bN b), y l * Gh b l k = x k) ∧ qf (bN b) (Yh b) x ≤ qf (bN b) (Gh b) y := by
  refine solve_of (sub_pos.2 (H.aEt b hb)) (fun y => ?_) x
  --> y : ℕ → ℝ
  --> ⊢ (qf (bN b) (Yh b) fun k => ∑ l ∈ range (bN b), y l * Gh b l k) + (etaT - Rm * (sG * sY * sT) * ↑(bN b)) * ∑ i ∈ range (bN b), y i * y i ≤ qf (bN b) (Gh b) y
  have s0 : 0 ≤ sG * sY := by unfold sG sY; /-> ⊢ 0 ≤ 1 / 536870912 * |Numerics.sq 4| -/ positivity
  have t : ∀ l < bN b, ∀ k < bN b, |sG * sY * sT * (TI b l k - 2305843009213693952) - ∑ j ∈ range (bN b), Yh b k j * Gh b l j| ≤ sG * sY * sT := fun l hl k hk => by
    --> l : ℕ;  hl : l < bN b;  k : ℕ;  hk : k < bN b
    --> ⊢ |sG * sY * sT * (↑(TI b l k) - 2305843009213693952) - ∑ j ∈ range (bN b), Yh b k j * Gh b l j| ≤ sG * sY * sT
    refine le_of_eq_of_le ?_ (mul_le_mul_of_nonneg_left (H.aT b hb l hl k hk) s0)
    --> ⊢ … = sG * sY * |sT * (↑(TI b l k) - 2305843009213693952) - (↑(UHi b l k) * 2097152 + ↑(ULo b l k) - ↑(sYI b k) * 2199023255552 - (↑(sGI b l) - ↑(bN b * 2199023255552)) * 1073741824)|
    conv_rhs => rw [← abs_of_nonneg s0, ← abs_mul, mul_sub, ← mul_assoc]
    --> ⊢ … = |sG * sY * sT * (↑(TI b l k) - 2305843009213693952) - sG * sY * …|
    congr 2; simp only [UHi, ULo, hl, hk, and_self, if_true, d6_sum, ← bN.eq_1, sYI, sGI]
    --> ⊢ … = sG * sY * (↑(∑ x ∈ range (bN b), u3 (GHi (b * nN + l) (x / 3)) (x % 3) * u2 (YP (b * nN + k) (x / 2)) (x % 2)) * 2097152 + ↑(∑ x ∈ range (bN b), u3 (GLo (b * nN + l) (x / 3)) (x % 3) * u2 (YP (b * nN + k) (x / 2)) (x % 2)) - ↑(∑ l ∈ range (bN b), yI b k l) * 2199023255552 - (↑(∑ l_1 ∈ range (bN b), gI b l l_1) - ↑(bN b * 2199023255552)) * 1073741824)
    simp only [Nat.cast_sum, Nat.cast_mul, sum_cst (bN b), sum_mul, ← sum_add_distrib, ← sum_sub_distrib, mul_sum]
    --> ⊢ … = ∑ i ∈ range (bN b), sG * sY * (↑(u3 (GHi (b * nN + l) (i / 3)) (i % 3)) * ↑(u2 (YP (b * nN + k) (i / 2)) (i % 2)) * 2097152 + ↑(u3 (GLo (b * nN + l) (i / 3)) (i % 3)) * ↑(u2 (YP (b * nN + k) (i / 2)) (i % 2)) - ↑(yI b k i) * 2199023255552 - (↑(gI b l i) - ↑2199023255552) * 1073741824)
    exact sum_rc fun j h => by rw [Yh, Gh, H.aGp b hb l hl j h, H.aYp b hb k hk j h]; push_cast; /-> j : ℕ;  h : j < bN b  ⊢ (long) -/ ring
  set Z := fun k l => Gh b k l - ∑ p ∈ range (bN b), Gh b k p * ∑ q ∈ range (bN b), Yh b p q * Gh b l q with hZ
  have z : ∀ k < bN b, ∀ l ≤ k, |ZM b k l - Z k l| ≤ Rm * (sG * sY * sT) := fun k hk l hl => by
    --> k : ℕ;  hk : k < bN b;  l : ℕ;  hl : l ≤ k  ⊢ |ZM b k l - Z k l| ≤ Rm * (sG * sY * sT)
    have := wide (H.aGp b hb k hk) (H.aTWp b hb l (by omega))
    rw [ZM, if_pos ⟨hl, hk⟩, show TWZ b k l = _ by simp only [TWZ, d6_sum]; exact this, hZ, abs_sub_comm, sub_sub_sub_cancel_left, mul_sum, ← sum_sub_distrib]
    --> ⊢ |∑ x ∈ range (bN b), (sZ * ((↑(gI b k x) - 2199023255552) * (↑(TI b l x) - 2305843009213693952)) - Gh b k x * ∑ q ∈ range (bN b), Yh b x q * Gh b l q)| ≤ Rm * (sG * sY * sT)
    refine (abs_sum_le_sum_abs _ _).trans (le_trans ?_ (mul_le_mul_of_nonneg_right (H.aRm b hb k hk) (mul_nonneg s0 (Nat.cast_nonneg _))))
    --> ⊢ ∑ i ∈ range (bN b), |sZ * ((↑(gI b k i) - 2199023255552) * (↑(TI b l i) - 2305843009213693952)) - Gh b k i * ∑ q ∈ range (bN b), Yh b i q * Gh b l q| ≤ (∑ l ∈ range (bN b), |Gh b k l|) * (sG * sY * sT)
    rw [sum_mul]; refine sum_rle fun j h => le_of_eq_of_le ?_ (mul_le_mul_of_nonneg_left (t l (by omega) j h) (abs_nonneg _))
    --> j : ℕ;  h : j < bN b
    --> ⊢ |sZ * ((↑(gI b k j) - 2199023255552) * (↑(TI b l j) - 2305843009213693952)) - Gh b k j * ∑ q ∈ range (bN b), Yh b j q * Gh b l q| = |Gh b k j| * |sG * sY * sT * (↑(TI b l j) - 2305843009213693952) - ∑ j_1 ∈ range (bN b), Yh b j j_1 * Gh b l j_1|
    rw [← abs_mul]; congr 1; rw [Gh.eq_1 b k, sZ]; /-> ⊢ sG * sG * sY * sT * … - sG * (↑(gI b k j) - 2199023255552) * … = sG * (↑(gI b k j) - 2199023255552) * (… - …) -/ ring
  have a := (abs_le.1 (qf_near (n := bN b) (A := fun k l => ZM b (max k l) (min k l)) (B := Z) (fun k hk l hl => by
    --> k : ℕ;  hk : k < bN b;  l : ℕ;  hl : l < bN b  ⊢ |ZM b (max k l) (min k l) - Z k l| ≤ ?m.453
    rw [← sym_mm Z fun k l => by simp only [hZ, mul_sum]; rw [sum_comm, Gh_s]; congr 1; scongr; rw [Yh_s]; ring]; exact z _ (by omega) _ min_le_max) y)).2
  --> a : qf (bN b) (fun k l => ZM b (max k l) (min k l)) y - qf (bN b) Z y ≤ Rm * (sG * sY * sT) * ↑(bN b) * ∑ i ∈ range (bN b), y i * y i
  have p := psd_qf (H.aMain b hb) y
  --> p : 0 ≤ qf (bN b) (fun k l => ZM b (max k l) (min k l) - if k = l then etaT else 0) y
  simp only [hZ, qf_sub, qf_comp, qf_diag, ← mul_sum, _root_.sq] at a p; /-> a : … - (qf (bN b) (Gh b) y - qf (bN b) (Yh b) fun p => ∑ i ∈ range (bN b), y i * Gh b i p) ≤ …;  p : 0 ≤ qf (bN b) (fun i j => ZM b (max i j) (min i j)) y - etaT * ∑ i ∈ range (bN b), y i * y i -/ linarith
end

end HP
end

noncomputable section
open MeasureTheory Finset Real
namespace HP
open Numerics hiding L1 psd erf
open scoped TensorProduct
def vb (b k : ℕ) : PP := (1 / 2 : ℝ) • (φ (bP (b % 2) k) ⊗ₜ φ (bQ (b % 2) k) + sg (b / 2) • φ (bQ (b % 2) k) ⊗ₜ φ (bP (b % 2) k))
def bl (b : ℕ) (x : Ker) (k : ℕ) : ℝ := (x (bP (b % 2) k) (bQ (b % 2) k) + sg (b / 2) * x (bQ (b % 2) k) (bP (b % 2) k)) / 2
lemma vb_ap (L : PP →ₗ[ℝ] ℝ) (b k) : L (vb b k) = bl b (fun p q => L (φ p ⊗ₜ φ q)) k := by simp only [vb, bl, map_add, map_smul, smul_eq_mul]; /-> ⊢ 1 / 2 * (L (φ (bP (b % 2) k) ⊗ₜ[ℝ] φ (bQ (b % 2) k)) + sg (b / 2) * L (φ (bQ (b % 2) k) ⊗ₜ[ℝ] φ (bP (b % 2) k))) = (L (φ (bP (b % 2) k) ⊗ₜ[ℝ] φ (bQ (b % 2) k)) + sg (b / 2) * L (φ (bQ (b % 2) k) ⊗ₜ[ℝ] φ (bP (b % 2) k))) / 2 -/ ring
def ext2 (F : K4) : K4 := fun p q r s => if r < nA ∧ s < nA then F p q r s else 0
def ext4 (F : K4) : K4 := ext2 fun p q r s => if p < nA ∧ q < nA then F p q r s else 0
def QF (n : ℕ) (F : K4) (x : Ker) : ℝ := S4 n fun p q r s => F p q r s * (x p q * x r s)
def PPe (p q i j : ℕ) : ℝ := ∑ m ∈ range nP, pn m p * (cc i j (m / 2) * pn (pr m (j + i)) q)
def Ye : K4 := fun p q r s => Yf p q r s + 2 * (ext2 PPt p q r s - ext2 PPe p q r s)
def ZY : K4 := fun p q r s => 1 / 4 * (Ye p q r s + Ye q p s r + Ye r s p q + Ye s r q p)
lemma S2_ext (l : nA ≤ nM) (F : Ker) : (S2 nM fun r s => if r < nA ∧ s < nA then F r s else 0) = S2 nA F := by
  rw [S2, ← sum_cut l fun u _ h => by simp [h]]; refine sum_rc fun r h => ?_
  --> r : ℕ;  h : r < nA  ⊢ (∑ q ∈ range nM, if r < nA ∧ q < nA then F r q else 0) = ∑ q ∈ range nA, F r q
  rw [← sum_cut l fun u _ h => by simp [h]]; /-> ⊢ (∑ u ∈ range nA, if r < nA ∧ u < nA then F r u else 0) = ∑ q ∈ range nA, F r q -/ exact sum_rc fun s k => if_pos ⟨h, k⟩
lemma S4_ext (l : nA ≤ nM) (F G : K4) : (S4 nM fun p q r s => ext4 F p q r s * G p q r s) = S4 nA fun p q r s => F p q r s * G p q r s := by
  have : ∀ n F, S4 n F = S2 n fun p q => S2 n (F p q) := fun _ _ => rfl
  simp only [this, ext4, ext2, ite_mul, zero_mul, S2_ext l]; rw [← S2_ext l]; congr with p q; /-> p q : ℕ  ⊢ (S2 nA fun r s => if p < nA ∧ q < nA then F p q r s * G p q r s else 0) = if p < nA ∧ q < nA then S2 nA fun r s => F p q r s * G p q r s else 0 -/ split_ifs <;> simp [S2]
lemma S2_mul (n) (F : Ker) (c : ℝ) : c * S2 n F = S2 n fun p q => c * F p q := by simp only [S2, mul_sum]
lemma QF_eq (n F x) : QF n F x = S2 n fun p q => (S2 n fun r s => F p q r s * x r s) * x p q := by simp only [QF, S4, S2, sum_mul]; scongr; /-> x✝⁶ : x✝⁷ ∈ range n;  x✝⁴ : x✝⁵ ∈ range n;  x✝² : x✝³ ∈ range n;  x✝ : x✝¹ ∈ range n  ⊢ F x✝⁷ x✝⁵ x✝³ x✝¹ * (x x✝⁷ x✝⁵ * x x✝³ x✝¹) = F x✝⁷ x✝⁵ x✝³ x✝¹ * x x✝³ x✝¹ * x x✝⁷ x✝⁵ -/ ring

section
variable (H : Facts)
include H
lemma enum {F : Ker} (x : Ker) : S2 nM (fun p q => F p q * x p q) = ∑ b ∈ range 4, ∑ k ∈ range (bN b), bW (b % 2) k * bl b F k * bl b x k := by
  have : ∀ t < 2, ∀ F : Ker, ∑ k ∈ range (6 * bC t), bW t k * (F (bP t k) (bQ t k) + F (bQ t k) (bP t k)) =
      S2 nM fun p q => ((if (p + q) % 2 = t then 2 else 0 : ℕ) : ℝ) * F p q := fun t h F => by
    --> t : ℕ;  h : t < 2
    --> ⊢ ∑ k ∈ range (6 * bC t), ↑(bW t k) * (F (bP t k) (bQ t k) + F (bQ t k) (bP t k)) = S2 nM fun p q => ↑(if (p + q) % 2 = t then 2 else 0) * F p q
    rw [S2, sum_rc (n := nM) fun p hp => sum_rc fun q hq => by rw [← H.aEnum t h p hp q hq]]
    --> ⊢ … = ∑ i ∈ range nM, ∑ i_1 ∈ range nM, ↑(∑ k ∈ range (6 * bC t), bW t k * ((if bP t k = i ∧ bQ t k = i_1 then 1 else 0) + if bQ t k = i ∧ bP t k = i_1 then 1 else 0)) * F i i_1
    simp only [Nat.cast_sum, sum_mul, sum_comm (s := range nM) (t := range (6 * _))]; refine sum_rc fun k hk => ?_
    --> k : ℕ;  hk : k < 6 * bC t
    --> ⊢ … = ∑ x ∈ range nM, ∑ x_1 ∈ range nM, ↑(bW t k * ((if bP t k = x ∧ bQ t k = x_1 then 1 else 0) + if bQ t k = x ∧ bP t k = x_1 then 1 else 0)) * F x x_1
    obtain ⟨a, b, -⟩ := H.aPQr t h k hk
    --> a : bP t k < nM;  b : bQ t k < nM
    simp [mul_add, add_mul, sum_add_distrib, ite_and, a, b]
  refine Eq.trans ?_ ((congrArg₂ (fun a b => (a + b) / 2) (this 0 two_pos fun p q => F p q * x p q) (this 1 one_lt_two fun p q => F p q * x p q)).symm.trans ?_)
  --> ⊢ (S2 nM fun p q => F p q * x p q) = ((S2 nM fun p q => ↑(if (p + q) % 2 = 0 then 2 else 0) * (F p q * x p q)) + S2 nM fun p q => ↑(if (p + q) % 2 = 1 then 2 else 0) * (F p q * x p q)) / 2
  · simp only [S2, ← sum_add_distrib, sum_div]; scongr; /-> x✝³ : ℕ;  x✝² : x✝³ ∈ range nM;  x✝¹ : ℕ;  x✝ : x✝¹ ∈ range nM  ⊢ F x✝³ x✝¹ * x x✝³ x✝¹ = (↑(if (x✝³ + x✝¹) % 2 = 0 then 2 else 0) * (F x✝³ x✝¹ * x x✝³ x✝¹) + ↑(if (x✝³ + x✝¹) % 2 = 1 then 2 else 0) * (F x✝³ x✝¹ * x x✝³ x✝¹)) / 2 -/ split_ifs <;> first | omega | simp
  --> ⊢ (∑ k ∈ range (6 * bC 0), ↑(bW 0 k) * (F (bP 0 k) (bQ 0 k) * x (bP 0 k) (bQ 0 k) + F (bQ 0 k) (bP 0 k) * x (bQ 0 k) (bP 0 k)) + ∑ k ∈ range (6 * bC 1), ↑(bW 1 k) * (F (bP 1 k) (bQ 1 k) * x (bP 1 k) (bQ 1 k) + F (bQ 1 k) (bP 1 k) * x (bQ 1 k) (bP 1 k))) / 2 = …
  rw [sum_blk 2 2, sum_comm, add_div]
  --> ⊢ (∑ k ∈ range (6 * bC 0), …) / 2 + (∑ k ∈ range (6 * bC 1), …) / 2 = ∑ y ∈ range 2, ∑ x_1 ∈ range 2, ∑ k ∈ range (bN (2 * x_1 + y)), ↑(bW ((2 * x_1 + y) % 2) k) * bl (2 * x_1 + y) F k * bl (2 * x_1 + y) x k
  simp only [sum_range_succ _ 1, sum_range_one, bN, bl, Nat.reduceMul, Nat.reduceAdd, Nat.reduceMod, Nat.reduceDiv, sg_zero, sg_one, ← sum_add_distrib, sum_div]
  congr 1 <;> scongr <;> ring
lemma vb_par {b k} (h : k < bN b) : (bP (b % 2) k + bQ (b % 2) k) % 2 = b % 2 := (H.aPQr _ (by omega) k h).2.2
lemma vb_gram {b c k l} (hb : b < 4) (hc : c < 4) (hk : k < bN b) (hl : l < bN c) :
    U2 (vb b k) (vb c l) = if b = c then Gb b k l - if k = l then etaG + sG * 0.57 * bN b else 0 else 0 := by
  have p := vb_par H hk; have q := vb_par H hl
  --> p : (bP (b % 2) k + bQ (b % 2) k) % 2 = b % 2;  q : (bP (c % 2) l + bQ (c % 2) l) % 2 = c % 2
  simp only [vb, map_add, map_smul, LinearMap.add_apply, LinearMap.smul_apply, U2_eq, smul_eq_mul, Q4_c (φ (bQ (b % 2) k))]
  --> ⊢ 1 / 2 * (1 / 2 * (Q4 (φ (bP (b % 2) k)) (φ (bP (c % 2) l)) (φ (bQ (b % 2) k)) (φ (bQ (c % 2) l)) + sg (b / 2) * Q4 (φ (bP (b % 2) k)) (φ (bQ (c % 2) l)) (φ (bQ (b % 2) k)) (φ (bP (c % 2) l))) + sg (c / 2) * (1 / 2 * (Q4 (φ (bP (b % 2) k)) (φ (bQ (c % 2) l)) (φ (bQ (b % 2) k)) (φ (bP (c % 2) l)) + sg (b / 2) * Q4 (φ (bP (b % 2) k)) (φ (bP (c % 2) l)) (φ (bQ (b % 2) k)) (φ (bQ (c % 2) l))))) = …
  by_cases e : b = c
  --> e : b = c
  · subst e; rw [if_pos rfl]; simp only [Gb, sgn_eq]; rw [GP_eq (by omega), GP_eq (by omega)]; unfold sg; /-> hc : b < 4;  hl : l < bN b;  q : (bP (b % 2) l + bQ (b % 2) l) % 2 = b % 2  ⊢ (long) -/ split_ifs <;> ring
  --> e : ¬b = c
  rw [if_neg e]; by_cases f : b % 2 = c % 2
  --> f : b % 2 = c % 2
  --> ⊢ 1 / 2 * (1 / 2 * (Q4 (φ (bP (b % 2) k)) (φ (bP (c % 2) l)) (φ (bQ (b % 2) k)) (φ (bQ (c % 2) l)) + sg (b / 2) * Q4 (φ (bP (b % 2) k)) (φ (bQ (c % 2) l)) (φ (bQ (b % 2) k)) (φ (bP (c % 2) l))) + sg (c / 2) * (1 / 2 * (Q4 (φ (bP (b % 2) k)) (φ (bQ (c % 2) l)) (φ (bQ (b % 2) k)) (φ (bP (c % 2) l)) + sg (b / 2) * Q4 (φ (bP (b % 2) k)) (φ (bP (c % 2) l)) (φ (bQ (b % 2) k)) (φ (bQ (c % 2) l))))) = 0
  · unfold sg; /-> ⊢ 1 / 2 * (1 / 2 * (… + (if b / 2 % 2 = 0 then 1 else -1) * …) + (if c / 2 % 2 = 0 then 1 else -1) * (1 / 2 * (… + (if b / 2 % 2 = 0 then 1 else -1) * …))) = 0 -/ split_ifs <;> first | omega | ring
  --> f : ¬b % 2 = c % 2
  --> ⊢ 1 / 2 * (1 / 2 * (Q4 (φ (bP (b % 2) k)) (φ (bP (c % 2) l)) (φ (bQ (b % 2) k)) (φ (bQ (c % 2) l)) + sg (b / 2) * Q4 (φ (bP (b % 2) k)) (φ (bQ (c % 2) l)) (φ (bQ (b % 2) k)) (φ (bP (c % 2) l))) + sg (c / 2) * (1 / 2 * (Q4 (φ (bP (b % 2) k)) (φ (bQ (c % 2) l)) (φ (bQ (b % 2) k)) (φ (bP (c % 2) l)) + sg (b / 2) * Q4 (φ (bP (b % 2) k)) (φ (bP (c % 2) l)) (φ (bQ (b % 2) k)) (φ (bQ (c % 2) l))))) = 0
  · iterate 2 rw [Q4_z (φ_par _) (φ_par _) (φ_par _) (φ_par _) (by omega)]
    --> ⊢ 1 / 2 * (1 / 2 * (0 + sg (b / 2) * 0) + sg (c / 2) * (1 / 2 * (0 + sg (b / 2) * 0))) = 0
    simp

lemma Y_le (x : Ker) : QF nM (mask ZY) x ≤ ∑ b ∈ range 4, qf (bN b) (Yh b) (bl b x) := by
  rw [QF_eq, enum H]; refine sum_rle fun b hb => ?_
  --> b : ℕ;  hb : b < 4
  --> ⊢ ∑ k ∈ range (bN b), ↑(bW (b % 2) k) * bl b (fun p q => S2 nM fun r s => mask ZY p q r s * x r s) k * bl b x k ≤ qf (bN b) (Yh b) (bl b x)
  set A := fun k l => bW (b % 2) k * bW (b % 2) l * bl b (ZY (bP (b % 2) k) (bQ (b % 2) k)) l with hA
  refine le_of_eq_of_le (b := qf (bN b) A (bl b x)) (sum_rc fun k hk => ?_) ?_
  --> k : ℕ;  hk : k < bN b  ⊢ … = ∑ j ∈ range (bN b), bl b x k * A k j * bl b x j
  · have p := vb_par H hk
    --> p : (bP (b % 2) k + bQ (b % 2) k) % 2 = b % 2
    have : ∀ c < 4, ∀ l < bN c, bl b (fun p q => bl c (mask ZY p q) l) k = if b = c then bl b (ZY (bP (b % 2) k) (bQ (b % 2) k)) l else 0 := fun c hc l hl => by
      --> c : ℕ;  hc : c < 4;  l : ℕ;  hl : l < bN c
      --> ⊢ bl b (fun p q => bl c (mask ZY p q) l) k = if b = c then bl b (ZY (bP (b % 2) k) (bQ (b % 2) k)) l else 0
      have q := vb_par H hl
      --> q : (bP (c % 2) l + bQ (c % 2) l) % 2 = c % 2
      have s : ∀ p r s, ZY (bQ (b % 2) k) p r s = ZY p (bQ (b % 2) k) s r := fun _ _ _ => by unfold ZY; /-> ⊢ 1 / 4 * (Ye (bQ (b % 2) k) x✝² x✝¹ x✝ + Ye x✝² (bQ (b % 2) k) x✝ x✝¹ + Ye x✝¹ x✝ (bQ (b % 2) k) x✝² + Ye x✝ x✝¹ x✝² (bQ (b % 2) k)) = 1 / 4 * (Ye x✝² (bQ (b % 2) k) x✝ x✝¹ + Ye (bQ (b % 2) k) x✝² x✝¹ x✝ + Ye x✝ x✝¹ x✝² (bQ (b % 2) k) + Ye x✝¹ x✝ (bQ (b % 2) k) x✝²) -/ ring
      by_cases f : b % 2 = c % 2 <;> simp (disch := omega) only [bl, mask, if_pos, if_neg, s]
      swap; /-> f : ¬b % 2 = c % 2  ⊢ ((0 + sg (c / 2) * 0) / 2 + sg (b / 2) * ((0 + sg (c / 2) * 0) / 2)) / 2 = 0 -/ · simp
      --> f : b % 2 = c % 2  ⊢ (long)
      by_cases e : b = c
      --> e : b = c  ⊢ (long)
      · subst e; rw [if_pos rfl]; unfold sg; /-> hc : b < 4;  hl : l < bN b;  q : (bP (b % 2) l + bQ (b % 2) l) % 2 = b % 2;  f : b % 2 = b % 2  ⊢ (long) -/ split_ifs <;> ring
      --> e : ¬b = c  ⊢ (long)
      · unfold sg; split_ifs <;> first | omega | ring
    refine Eq.trans (b := ∑ c ∈ range 4, ∑ l ∈ range (bN c), bl b x k * (bW (b % 2) k * bW (c % 2) l * bl b (fun p q => bl c (mask ZY p q) l) k) * bl c x l) ?_ ?_
    --> ⊢ … = ∑ c ∈ range 4, ∑ l ∈ range (bN c), bl b x k * (↑(bW (b % 2) k) * ↑(bW (c % 2) l) * bl b (fun p q => bl c (mask ZY p q) l) k) * bl c x l
    · simp only [enum H, bl.eq_1 b _ k, mul_sum, ← sum_add_distrib, sum_div, sum_mul]; scongr; /-> x✝² : x✝³ ∈ range 4;  x✝ : x✝¹ ∈ range (bN x✝³)  ⊢ (long) -/ ring
    --> ⊢ ∑ c ∈ range 4, ∑ l ∈ range (bN c), bl b x k * (↑(bW (b % 2) k) * ↑(bW (c % 2) l) * bl b (fun p q => bl c (mask ZY p q) l) k) * bl c x l = …
    rw [sum_rc fun c hc => sum_rc fun l hl => by rw [this c hc l hl]]; /-> ⊢ ∑ i ∈ range 4, ∑ i_1 ∈ range (bN i), bl b x k * (↑(bW (b % 2) k) * ↑(bW (i % 2) i_1) * if b = i then bl b (ZY (bP (b % 2) k) (bQ (b % 2) k)) i_1 else 0) * bl i x i_1 = … -/ simp [hb, hA]
  --> ⊢ qf (bN b) A (bl b x) ≤ qf (bN b) (Yh b) (bl b x)
  have w0 : ∀ k, 0 < exp (ow b k) := fun _ => exp_pos _
  refine (qf_close w0 (B := fun k l => Yh b k l - if k = l then Ysh b k else 0) (ε := epsY + 8 * (nF * 0.00000000001)) (fun k hk l hl => ?_) _).trans_eq
    (by rw [qf_sub, qf_diag]; /-> ⊢ qf (bN b) (Yh b) (bl b x) - ∑ i ∈ range (bN b), Ysh b i * bl b x i ^ 2 + ∑ i ∈ range (bN b), ((epsY + 8 * (↑nF * 1e-11)) * ∑ j ∈ range (bN b), rexp (ow b j)) / rexp (ow b i) * bl b x i ^ 2 = qf (bN b) (Yh b) (bl b x) -/ exact sub_add_cancel _ _)
  --> k : ℕ;  hk : k < bN b;  l : ℕ;  hl : l < bN b
  --> ⊢ |A k l - (Yh b k l - if k = l then Ysh b k else 0)| ≤ epsY + 8 * (↑nF * 1e-11)
  have s : ∀ k l, A k l = A l k := fun k l => by simp only [hA, bl, ZY]; /-> hk : k✝ < bN b;  hl : l✝ < bN b  ⊢ (long) -/ ring
  clear_value A
  wlog h : l ≤ k generalizing k l
  --> this : ∀ k < bN b, ∀ l < bN b, l ≤ k → |A k l - (Yh b k l - if k = l then Ysh b k else 0)| ≤ epsY + 8 * (↑nF * 1e-11)
  --> h : ¬l ≤ k
  · convert this l hl k hk (by omega) using 2; /-> ⊢ A k l - (Yh b k l - if k = l then Ysh b k else 0) = A l k - (Yh b l k - if l = k then Ysh b l else 0) -/ rw [s, Yh_s, if_neg (by omega), if_neg (by omega)]
  --> h : l ≤ k
  have e : ∀ p < nM, ∀ q < nM, ∀ r s, |Ye p q r s - Yf p q r s| ≤ 2 * (nF * 0.00000000001) := fun p hp q hq r s => by
    --> p : ℕ;  hp : p < nM;  q : ℕ;  hq : q < nM;  r s : ℕ  ⊢ |Ye p q r s - Yf p q r s| ≤ 2 * (↑nF * 1e-11)
    rw [Ye, add_sub_cancel_left, abs_mul, abs_two]; gcongr
    --> ⊢ |ext2 PPt p q r s - ext2 PPe p q r s| ≤ ↑nF * 1e-11
    simp only [ext2, PPt, PPe, pr_sum mk_pn]; split_ifs with c <;> try first | omega | (simp; positivity)
    --> c : r < nA ∧ s < nA;  h✝¹ : (p + q + r + s) % 2 = 0;  h✝ : (q + s + r) % 2 = p % 2
    --> ⊢ |fdv (∑ z ∈ range nF, fmul (PC q s r z) (Numerics.NT p z)) nF - ∑ a ∈ range nF, cc r s a * pn (2 * ox a + q % 2) q * pn (2 * a + p % 2) p| ≤ ↑nF * 1e-11
    exact fd_ok' (T := 64) (by norm_num) (H.aPC q hq s c.2 r c.1) (H.aNT p hp)
  have z : ∀ p < nM, ∀ q < nM, ∀ r < nM, ∀ s < nM, |ZY p q r s - Y4 p q r s / 4| ≤ 2 * (nF * 0.00000000001) := fun p hp q hq r hr s hs => by
    --> p : ℕ;  hp : p < nM;  q : ℕ;  hq : q < nM;  r : ℕ;  hr : r < nM;  s : ℕ;  hs : s < nM
    --> ⊢ |ZY p q r s - Y4 p q r s / 4| ≤ 2 * (↑nF * 1e-11)
    obtain ⟨_, _⟩ := abs_le.1 (e p hp q hq r s); obtain ⟨_, _⟩ := abs_le.1 (e q hq p hp s r)
    --> left✝¹ : -(2 * (↑nF * 1e-11)) ≤ Ye p q r s - Yf p q r s
    --> right✝¹ : Ye p q r s - Yf p q r s ≤ 2 * (↑nF * 1e-11)
    --> left✝ : -(2 * (↑nF * 1e-11)) ≤ Ye q p s r - Yf q p s r
    --> right✝ : Ye q p s r - Yf q p s r ≤ 2 * (↑nF * 1e-11)
    obtain ⟨_, _⟩ := abs_le.1 (e r hr s hs p q); obtain ⟨_, _⟩ := abs_le.1 (e s hs r hr q p)
    --> left✝¹ : -(2 * (↑nF * 1e-11)) ≤ Ye r s p q - Yf r s p q
    --> right✝¹ : Ye r s p q - Yf r s p q ≤ 2 * (↑nF * 1e-11)
    --> left✝ : -(2 * (↑nF * 1e-11)) ≤ Ye s r q p - Yf s r q p
    --> right✝ : Ye s r q p - Yf s r q p ≤ 2 * (↑nF * 1e-11)
    rw [ZY, Y4, abs_le]; /-> ⊢ -(2 * (↑nF * 1e-11)) ≤ 1 / 4 * (Ye p q r s + Ye q p s r + Ye r s p q + Ye s r q p) - (Yf p q r s + Yf q p s r + Yf r s p q + Yf s r q p) / 4 ∧ 1 / 4 * (Ye p q r s + Ye q p s r + Ye r s p q + Ye s r q p) - (Yf p q r s + Yf q p s r + Yf r s p q + Yf s r q p) / 4 ≤ 2 * (↑nF * 1e-11) -/ constructor <;> linarith
  obtain ⟨hp, hq, -⟩ := H.aPQr _ (by omega) k hk; obtain ⟨hr, hs, -⟩ := H.aPQr _ (by omega) l hl
  --> hp : bP (b % 2) k < nM;  hq : bQ (b % 2) k < nM;  hr : bP (b % 2) l < nM;  hs : bQ (b % 2) l < nM
  have : |A k l - Yb b k l| ≤ 2 * 2 * (2 * (nF * 0.00000000001)) := by
    simp only [hA, Yb, Nat.cast_mul, mul_div_assoc, ← mul_sub, abs_mul, Nat.abs_cast]; gcongr ?_ * ?_ * ?_
    --> ⊢ ↑(bW (b % 2) k) ≤ 2
    · exact_mod_cast H.aBw _ (by omega) k hk
    --> ⊢ ↑(bW (b % 2) l) ≤ 2
    · exact_mod_cast H.aBw _ (by omega) l hl
    --> ⊢ |bl b (ZY (bP (b % 2) k) (bQ (b % 2) k)) l - pm (b / 2) (Yt (b % 2) k l 0) (Yt (b % 2) k l 1) / 8| ≤ 2 * (↑nF * 1e-11)
    obtain ⟨_, _⟩ := abs_le.1 (z _ hp _ hq _ hr _ hs); obtain ⟨_, _⟩ := abs_le.1 (z _ hp _ hq _ hs _ hr)
    --> left✝¹ : -(2 * (↑nF * 1e-11)) ≤ ZY (bP (b % 2) k) (bQ (b % 2) k) (bP (b % 2) l) (bQ (b % 2) l) - Y4 (bP (b % 2) k) (bQ (b % 2) k) (bP (b % 2) l) (bQ (b % 2) l) / 4
    --> right✝¹ : ZY (bP (b % 2) k) (bQ (b % 2) k) (bP (b % 2) l) (bQ (b % 2) l) - Y4 (bP (b % 2) k) (bQ (b % 2) k) (bP (b % 2) l) (bQ (b % 2) l) / 4 ≤ 2 * (↑nF * 1e-11)
    --> left✝ : -(2 * (↑nF * 1e-11)) ≤ ZY (bP (b % 2) k) (bQ (b % 2) k) (bQ (b % 2) l) (bP (b % 2) l) - Y4 (bP (b % 2) k) (bQ (b % 2) k) (bQ (b % 2) l) (bP (b % 2) l) / 4
    --> right✝ : ZY (bP (b % 2) k) (bQ (b % 2) k) (bQ (b % 2) l) (bP (b % 2) l) - Y4 (bP (b % 2) k) (bQ (b % 2) k) (bQ (b % 2) l) (bP (b % 2) l) / 4 ≤ 2 * (↑nF * 1e-11)
    simp only [bl, pm, sg, Yt, h, if_true, one_ne_zero, if_false, abs_le]; split_ifs <;> constructor <;> linarith
  obtain ⟨_, _⟩ := abs_le.1 this; obtain ⟨_, _⟩ := abs_le.1 (H.aY b hb k hk l (by omega))
  --> left✝¹ : -(2 * 2 * (2 * (↑nF * 1e-11))) ≤ A k l - Yb b k l
  --> right✝¹ : A k l - Yb b k l ≤ 2 * 2 * (2 * (↑nF * 1e-11))
  --> left✝ : -epsY ≤ (Yb b k l + if k = l then Ysh b k else 0) - Yh b k l
  --> right✝ : (Yb b k l + if k = l then Ysh b k else 0) - Yh b k l ≤ epsY
  rw [abs_le]; /-> ⊢ -(epsY + 8 * (↑nF * 1e-11)) ≤ … ∧ A k l - (Yh b k l - if k = l then Ysh b k else 0) ≤ epsY + 8 * (↑nF * 1e-11) -/ constructor <;> linarith

lemma block {b} (hb : b < 4) (x d r : ℕ → ℝ) (X : PP →ₗ[ℝ] ℝ) (hX : ∀ k < bN b, X (vb b k) = x k + ∑ l ∈ range (bN b), Gh b k l * d l - r k) :
    ∃ u, qf (bN b) (Yh b) x + 2 * ∑ k ∈ range (bN b), d k * x k + ∑ k ∈ range (bN b), (d k * ∑ l ∈ range (bN b), Gh b k l * d l - r k * r k / etaG) ≤
      2 * X (lc (bN b) u (vb b)) - U2 (lc (bN b) u (vb b)) (lc (bN b) u (vb b)) := by
  obtain ⟨y, e, l⟩ := gyg H hb x
  --> y : ℕ → ℝ;  e : ∀ k < bN b, ∑ l ∈ range (bN b), y l * Gh b l k = x k
  --> l : qf (bN b) (Yh b) x ≤ qf (bN b) (Gh b) y
  refine ⟨y + d, ?_⟩
  --> ⊢ … ≤ 2 * X (lc (bN b) (y + d) (vb b)) - (U2 (lc (bN b) (y + d) (vb b))) (lc (bN b) (y + d) (vb b))
  have a := (abs_le.1 (qf_near (n := bN b) (B := Gh b) (ε := sG * 0.57) (A := fun k l => U2 (vb b k) (vb b l) + if k = l then etaG + sG * 0.57 * bN b else 0)
    (fun k hk l hl => by
      --> k : ℕ;  hk : k < bN b;  l : ℕ;  hl : l < bN b
      --> ⊢ |((U2 (vb b k)) (vb b l) + if k = l then etaG + sG * 0.57 * ↑(bN b) else 0) - Gh b k l| ≤ sG * 0.57
      wlog h : l ≤ k generalizing k l
      --> this : ∀ k < bN b, ∀ l < bN b, l ≤ k → |((U2 (vb b k)) (vb b l) + if k = l then etaG + sG * 0.57 * ↑(bN b) else 0) - Gh b k l| ≤ sG * 0.57
      --> h : ¬l ≤ k
      · simpa only [U2_s (vb b l), Gh_s b l, eq_comm (a := l)] using this l hl k hk (by omega)
      --> h : l ≤ k
      simpa only [vb_gram H hb hb hk hl, if_true, sub_add_cancel] using H.aG b hb k hk l (by omega)) (y + d))).2
  --> a : qf (bN b) (fun k l => (U2 (vb b k)) (vb b l) + if k = l then etaG + sG * 0.57 * ↑(bN b) else 0) (y + d) - qf (bN b) (Gh b) (y + d) ≤ sG * 0.57 * ↑(bN b) * ∑ i ∈ range (bN b), (y + d) i * (y + d) i
  have r1 := sum_rle (n := bN b) fun k _ => show 2 * ((y + d) k * r k) - etaG * (y + d) k ^ 2 ≤ r k * r k / etaG by
    rw [le_div_iff₀ H.petaG]; /-> ⊢ (2 * ((y + d) k * r k) - etaG * (y + d) k ^ 2) * etaG ≤ r k * r k -/ linarith [sq_nonneg (r k - etaG * (y + d) k)]
  --> r1 : ∑ i ∈ range (bN b), (2 * ((y + d) i * r i) - etaG * (y + d) i ^ 2) ≤ ∑ i ∈ range (bN b), r i * r i / etaG
  have m : ∀ u v : ℕ → ℝ, ∑ k ∈ range (bN b), u k * ∑ l ∈ range (bN b), Gh b k l * v l = MB (bN b) (Gh b) u v := fun _ _ => by simp only [MB_eq, mul_sum, mul_assoc]
  have m2 : ∀ u : ℕ → ℝ, ∑ k ∈ range (bN b), u k * x k = MB (bN b) (Gh b) y u := fun u => by
    --> u : ℕ → ℝ  ⊢ ∑ k ∈ range (bN b), u k * x k = ((MB (bN b) (Gh b)) y) u
    rw [MB_eq, sum_comm]; /-> ⊢ ∑ k ∈ range (bN b), u k * x k = ∑ y_1 ∈ range (bN b), ∑ x ∈ range (bN b), y x * Gh b x y_1 * u y_1 -/ exact sum_rc fun k h => by rw [← sum_mul, e k h, mul_comm]
  have q : ∀ x, qf (bN b) (Gh b) x = MB (bN b) (Gh b) x x := fun _ => (MB_eq ..).symm
  rw [lc_r X, sum_rc (f := fun i => _ * X _) fun k h => by rw [hX k h]]
  --> ⊢ … ≤ 2 * ∑ i ∈ range (bN b), (y + d) i * (x i + ∑ l ∈ range (bN b), Gh b i l * d l - r i) - …
  simp only [qf_add, qf_diag, qf_B, ← mul_sum, _root_.sq] at a r1
  --> a : (U2 (lc (bN b) (y + d) (vb b))) (lc (bN b) (y + d) (vb b)) + (etaG + sG * 0.57 * ↑(bN b)) * … - qf (bN b) (Gh b) (y + d) ≤ sG * 0.57 * ↑(bN b) * ∑ i ∈ range (bN b), (y + d) i * (y + d) i
  --> r1 : ∑ x ∈ range (bN b), (2 * ((y + d) x * r x) - etaG * ((y + d) x * (y + d) x)) ≤ …
  have s : MB (bN b) (Gh b) d y = MB (bN b) (Gh b) y d := by rw [MB_eq, MB_eq, sum_comm]; scongr; rw [Gh_s]; /-> x✝² : x✝³ ∈ range (bN b);  x✝ : x✝¹ ∈ range (bN b)  ⊢ d x✝¹ * Gh b x✝³ x✝¹ * y x✝³ = y x✝³ * Gh b x✝³ x✝¹ * d x✝¹ -/ ring
  simp only [mul_sub, mul_add, sum_add_distrib, sum_sub_distrib, m, m2, q, map_add, LinearMap.add_apply, ← mul_sum] at a r1 l ⊢; linarith

lemma two_body (X : PP →ₗ[ℝ] ℝ) (I) (h : ∀ u, 2 * X u - U2 u u ≤ I) :
    QF nM (fun p q r s => mask ZY p q r s + 2 * ext2 DP p q r s + 2 * ext2 PPe p q r s + ext4 Qd p q r s - ext4 (fun i j k l => U2 (te i j) (te k l)) p q r s)
      (fun p q => X (φ p ⊗ₜ φ q)) +
    2 * ∑ i ∈ range nP, (S2 nA fun q r => X (fh i ⊗ₜ (eY i).1 q r) * X (φ r ⊗ₜ φ q) + X ((eY i).1 q r ⊗ₜ fh i) * X (φ q ⊗ₜ φ r)) ≤ I := by
  obtain ⟨x, hx⟩ : ∃ x : Ker, ∀ p q, X (φ p ⊗ₜ φ q) = x p q := ⟨_, fun _ _ => rfl⟩
  have l := H.aPar.2.2
  --> l : nA ≤ nM
  obtain ⟨T, hT⟩ : ∃ T : PP, ∀ L : PP →ₗ[ℝ] ℝ, L T = S2 nA fun i j => L (te i j) * x i j :=
    ⟨S2 nA fun i j => x i j • te i j, fun L => by simp [S2, mul_comm]⟩
  have gd : ∀ b < 4, ∀ k < bN b, ∑ l ∈ range (bN b), Gh b k l * (S2 nA fun i j => db b i j l * x i j) = S2 nA fun i j => Gd b i j k * x i j := fun b hb k hk => by
    --> b : ℕ;  hb : b < 4;  k : ℕ;  hk : k < bN b
    --> ⊢ (∑ l ∈ range (bN b), Gh b k l * S2 nA fun i j => db b i j l * x i j) = S2 nA fun i j => Gd b i j k * x i j
    simp only [S2, mul_sum, sum_comm (s := range (bN b)) (t := range nA)]
    --> ⊢ ∑ x_1 ∈ range nA, ∑ y ∈ range nA, ∑ x_2 ∈ range (bN b), Gh b k x_2 * (db b x_1 y x_2 * x x_1 y) = ∑ x_1 ∈ range nA, ∑ x_2 ∈ range nA, Gd b x_1 x_2 k * x x_1 x_2
    exact sum_rc fun i hi => sum_rc fun j hj => by simp only [Gd_eq H hb hi hj hk, sum_mul, mul_assoc]
  choose! u hu using fun b hb => block H (b := b) hb (bl b x) (fun k => S2 nA fun i j => db b i j k * x i j) (fun k => S2 nA fun i j => rb b i j k * x i j)
    (X - U2.flip T) fun k hk => by
      --> b : ℕ;  hb : b < 4;  k : ℕ;  hk : k < bN b
      --> ⊢ (X - (LinearMap.flip U2) T) (vb b k) = (bl b x k + ∑ l ∈ range (bN b), Gh b k l * S2 nA fun i j => db b i j l * x i j) - S2 nA fun i j => rb b i j k * x i j
      have : ∀ i j, rb b i j k = Gd b i j k + U2 (vb b k) (te i j) := fun i j => by
        --> i j : ℕ  ⊢ rb b i j k = Gd b i j k + (U2 (vb b k)) (te i j)
        simp only [rb, PE_eq]; /-> ⊢ Gd b i j k + ((U2 (φ (bP (b % 2) k) ⊗ₜ[ℝ] φ (bQ (b % 2) k))) (te i j) + sgn (b / 2) * (U2 (φ (bQ (b % 2) k) ⊗ₜ[ℝ] φ (bP (b % 2) k))) (te i j)) / 2 = Gd b i j k + (U2 (vb b k)) (te i j) -/ exact congrArg _ (vb_ap (U2.flip (te i j)) b k).symm
      rw [gd b hb k hk, LinearMap.sub_apply, LinearMap.flip_apply, hT, vb_ap X]; simp only [hx, this, S2, add_mul, sum_add_distrib]; /-> ⊢ bl b (fun p q => x p q) k - ∑ x_1 ∈ range nA, ∑ x_2 ∈ range nA, (U2 (vb b k)) (te x_1 x_2) * x x_1 x_2 = bl b x k + ∑ x_1 ∈ range nA, ∑ x_2 ∈ range nA, Gd b x_1 x_2 k * x x_1 x_2 - (∑ x_1 ∈ range nA, ∑ x_2 ∈ range nA, Gd b x_1 x_2 k * x x_1 x_2 + ∑ x_1 ∈ range nA, ∑ x_2 ∈ range nA, (U2 (vb b k)) (te x_1 x_2) * x x_1 x_2) -/ ring
  --> u : ℕ → ℕ → ℝ
  have a := sum_rle hu; clear hu
  have b := h (∑ b ∈ range 4, lc (bN b) (u b) (vb b) + T)
  --> b : 2 * X (∑ b ∈ range 4, lc (bN b) (u b) (vb b) + T) - (U2 (∑ b ∈ range 4, lc (bN b) (u b) (vb b) + T)) (∑ b ∈ range 4, lc (bN b) (u b) (vb b) + T) ≤ I
  have o : U2 (∑ b ∈ range 4, lc (bN b) (u b) (vb b)) (∑ b ∈ range 4, lc (bN b) (u b) (vb b)) = ∑ b ∈ range 4, U2 (lc (bN b) (u b) (vb b)) (lc (bN b) (u b) (vb b)) := by
    rw [LinearMap.map_sum₂]; refine sum_rc fun b hb => ?_
    --> b : ℕ;  hb : b < 4  ⊢ (U2 (lc (bN b) (u b) (vb b))) … = …
    rw [map_sum]; refine sum_eq_single_of_mem b (mem_range.2 hb) fun c hc e => ?_
    --> c : ℕ;  hc : c ∈ range 4;  e : c ≠ b  ⊢ (U2 (lc (bN b) (u b) (vb b))) (lc (bN c) (u c) (vb c)) = 0
    rw [lc_l]; refine sum_eq_zero fun k hk => mul_eq_zero_of_right _ ?_
    --> k : ℕ;  hk : k ∈ range (bN b)  ⊢ (U2 (vb b k)) (lc (bN c) (u c) (vb c)) = 0
    rw [lc_r]; /-> ⊢ ∑ i ∈ range (bN c), u c i * (U2 (vb b k)) (vb c i) = 0 -/ exact sum_eq_zero fun l hl => by rw [vb_gram H hb (mem_range.1 hc) (mem_range.1 hk) (mem_range.1 hl), if_neg e.symm, mul_zero]
  have e2 : ∀ F, QF nM (ext2 F) x = S2 nA fun i j => (S2 nM fun p q => F p q i j * x p q) * x i j := fun F => by
    --> F : K4  ⊢ QF nM (ext2 F) x = S2 nA fun i j => (S2 nM fun p q => F p q i j * x p q) * x i j
    simp only [QF_eq, ext2, ite_mul, zero_mul, S2_ext l]; simp only [S2, sum_mul, sum_comm (s := range nM) (t := range nA)]; scongr; /-> x✝⁷ : ℕ;  x✝⁶ : x✝⁷ ∈ range nA;  x✝⁵ : ℕ;  x✝⁴ : x✝⁵ ∈ range nA;  x✝³ : ℕ;  x✝² : x✝³ ∈ range nM;  x✝¹ : ℕ;  x✝ : x✝¹ ∈ range nM  ⊢ F x✝³ x✝¹ x✝⁷ x✝⁵ * x x✝⁷ x✝⁵ * x x✝³ x✝¹ = F x✝³ x✝¹ x✝⁷ x✝⁵ * x x✝³ x✝¹ * x x✝⁷ x✝⁵ -/ ring
  have d1 : QF nM (ext2 DP) x = ∑ b ∈ range 4, ∑ k ∈ range (bN b), (S2 nA fun i j => db b i j k * x i j) * bl b x k := by
    simp only [e2, enum H]; simp only [S2, sum_mul, sum_comm (s := range nA) (t := range 4), sum_comm (s := range nA) (t := range (bN _))]
    --> ⊢ ∑ x_1 ∈ range 4, ∑ y ∈ range (bN x_1), ∑ x_2 ∈ range nA, ∑ x_3 ∈ range nA, ↑(bW (x_1 % 2) y) * bl x_1 (fun p q => DP p q x_2 x_3) y * bl x_1 x y * x x_2 x_3 = ∑ x_1 ∈ range 4, ∑ x_2 ∈ range (bN x_1), ∑ x_3 ∈ range nA, ∑ i ∈ range nA, db x_1 x_3 i x_2 * x x_3 i * bl x_1 x x_2
    scongr; /-> x✝⁷ : ℕ;  x✝⁶ : x✝⁷ ∈ range 4;  x✝⁵ : ℕ;  x✝⁴ : x✝⁵ ∈ range (bN x✝⁷);  x✝³ : ℕ;  x✝² : x✝³ ∈ range nA;  x✝¹ : ℕ;  x✝ : x✝¹ ∈ range nA  ⊢ ↑(bW (x✝⁷ % 2) x✝⁵) * bl x✝⁷ (fun p q => DP p q x✝³ x✝¹) x✝⁵ * bl x✝⁷ x x✝⁵ * x x✝³ x✝¹ = db x✝⁷ x✝³ x✝¹ x✝⁵ * x x✝³ x✝¹ * bl x✝⁷ x x✝⁵ -/ exact mul_right_comm _ _ _
  have d2 : QF nM (ext4 Qd) x = ∑ b ∈ range 4, ∑ k ∈ range (bN b), ((S2 nA fun i j => db b i j k * x i j) *
      ∑ l ∈ range (bN b), Gh b k l * (S2 nA fun i j => db b i j l * x i j) - (S2 nA fun i j => rb b i j k * x i j) * (S2 nA fun i j => rb b i j k * x i j) / etaG) := by
    rw [QF, S4_ext l]; simp only [S4, Qd, sum_mul, sum_comm (s := range nA) (t := range 4), sum_comm (s := range nA) (t := range (bN _))]
    --> ⊢ ∑ x_1 ∈ range 4, ∑ y ∈ range (bN x_1), ∑ x_2 ∈ range nA, ∑ x_3 ∈ range nA, ∑ x_4 ∈ range nA, ∑ x_5 ∈ range nA, (db x_1 x_2 x_3 y * Gd x_1 x_4 x_5 y - rb x_1 x_2 x_3 y * rb x_1 x_4 x_5 y / etaG) * (x x_2 x_3 * x x_4 x_5) = …
    refine sum_rc fun b hb => sum_rc fun k hk => ?_
    --> b : ℕ;  hb : b < 4;  k : ℕ;  hk : k < bN b
    --> ⊢ ∑ x_1 ∈ range nA, ∑ x_2 ∈ range nA, ∑ x_3 ∈ range nA, ∑ x_4 ∈ range nA, (db b x_1 x_2 k * Gd b x_3 x_4 k - rb b x_1 x_2 k * rb b x_3 x_4 k / etaG) * (x x_1 x_2 * x x_3 x_4) = … - …
    rw [gd b hb k hk]; simp only [S2, sum_mul]; simp only [mul_sum, sum_div, ← sum_sub_distrib]; scongr; /-> x✝⁶ : x✝⁷ ∈ range nA;  x✝⁴ : x✝⁵ ∈ range nA;  x✝² : x✝³ ∈ range nA;  x✝ : x✝¹ ∈ range nA  ⊢ (db b x✝⁷ x✝⁵ k * Gd b x✝³ x✝¹ k - rb b x✝⁷ x✝⁵ k * rb b x✝³ x✝¹ k / etaG) * (x x✝⁷ x✝⁵ * x x✝³ x✝¹) = db b x✝⁷ x✝⁵ k * x x✝⁷ x✝⁵ * (Gd b x✝³ x✝¹ k * x x✝³ x✝¹) - rb b x✝⁷ x✝⁵ k * x x✝⁷ x✝⁵ * (rb b x✝³ x✝¹ k * x x✝³ x✝¹) / etaG -/ ring
  have d3 : QF nM (ext4 fun i j k l => U2 (te i j) (te k l)) x = U2 T T := by
    rw [QF, S4_ext l, ← QF, QF_eq]; simp only [← hT]; /-> ⊢ (S2 nA fun p q => (U2 (te p q)) T * x p q) = (U2 T) T -/ exact (hT (U2.flip T)).symm
  have d4 : X T = QF nM (ext2 PPe) x + ∑ i ∈ range nP, S2 nA fun q r => X (fh i ⊗ₜ (eY i).1 q r) * x r q + X ((eY i).1 q r ⊗ₜ fh i) * x q r := by
    refine Eq.trans (b := S2 nA fun i j => ((S2 nM fun p q => PPe p q i j * x p q) +
      (∑ m ∈ range nP, X (fh m ⊗ₜ (eY m).1 j i) + ∑ m ∈ range nP, X ((eY m).1 i j ⊗ₜ fh m))) * x i j) ?_ ?_
    swap
    --> ⊢ (S2 nA fun i j => ((S2 nM fun p q => PPe p q i j * x p q) + (∑ m ∈ range nP, X (fh m ⊗ₜ[ℝ] (eY m).1 j i) + ∑ m ∈ range nP, X ((eY m).1 i j ⊗ₜ[ℝ] fh m))) * x i j) = …
    · rw [e2]; simp only [S2, add_mul, sum_add_distrib, sum_mul (range nP), sum_comm (s := range nA) (t := range nP)]
      congr 2; /-> ⊢ ∑ y ∈ range nP, ∑ x_1 ∈ range nA, ∑ x_2 ∈ range nA, X (fh y ⊗ₜ[ℝ] (eY y).1 x_2 x_1) * x x_1 x_2 = ∑ x_1 ∈ range nP, ∑ x_2 ∈ range nA, ∑ x_3 ∈ range nA, X (fh x_1 ⊗ₜ[ℝ] (eY x_1).1 x_2 x_3) * x x_3 x_2 -/ exact sum_rc fun _ _ => sum_comm
    --> ⊢ X T = S2 nA fun i j => ((S2 nM fun p q => PPe p q i j * x p q) + (∑ m ∈ range nP, X (fh m ⊗ₜ[ℝ] (eY m).1 j i) + ∑ m ∈ range nP, X ((eY m).1 i j ⊗ₜ[ℝ] fh m))) * x i j
    rw [hT]; congr with i j; congr 1
    --> i j : ℕ  ⊢ X (te i j) = … + …
    have p : (S2 nM fun p q => PPe p q i j * x p q) = ∑ m ∈ range nP, cc i j (m / 2) * X (Pf m ⊗ₜ Pf (pr m (j + i))) := by
      simp only [Pf, lc, TensorProduct.sum_tmul]
      --> ⊢ … = ∑ x ∈ range nP, cc i j (x / 2) * X (∑ a ∈ range nM, (pn x a • φ a) ⊗ₜ[ℝ] ∑ i_1 ∈ range nM, pn (pr x (j + i)) i_1 • φ i_1)
      simp only [S2, PPe, TensorProduct.tmul_sum, map_sum, TensorProduct.smul_tmul_smul, map_smul, hx, sum_mul, mul_sum, sum_comm (s := range nM) (t := range nP), smul_eq_mul]
      --> ⊢ ∑ y ∈ range nP, ∑ x_1 ∈ range nM, ∑ x_2 ∈ range nM, pn y x_1 * (cc i j (y / 2) * pn (pr y (j + i)) x_2) * x x_1 x_2 = ∑ x_1 ∈ range nP, ∑ x_2 ∈ range nM, ∑ i_1 ∈ range nM, cc i j (x_1 / 2) * (pn x_1 x_2 * pn (pr x_1 (j + i)) i_1 * x x_2 i_1)
      scongr; /-> x✝⁴ : x✝⁵ ∈ range nP;  x✝² : x✝³ ∈ range nM;  x✝ : x✝¹ ∈ range nM  ⊢ pn x✝⁵ x✝³ * (cc i j (x✝⁵ / 2) * pn (pr x✝⁵ (j + i)) x✝¹) * x x✝³ x✝¹ = cc i j (x✝⁵ / 2) * (pn x✝⁵ x✝³ * pn (pr x✝⁵ (j + i)) x✝¹ * x x✝³ x✝¹) -/ ring
    have t : X (te i j) = ∑ m ∈ range nP, cc i j (m / 2) * X (ff m ⊗ₜ ff (pr m (i + j))) := by
      simp only [te, lc_r, nP, sum_two, ta, map_add, mul_add, dv2, Nat.mul_div_cancel_left _ two_pos]
    have m : ∀ m ∈ range nP, pr m (i + j) ∈ range nP := fun m h => mem_range.2 (pr_lt (mem_range.1 h) _)
    rw [p, t, ← sum_nbij' (g := fun m => X ((eY m).1 i j ⊗ₜ fh m)) (pr · (i + j)) (pr · (i + j)) m m (fun _ _ => pr_pr ..) (fun _ _ => pr_pr ..) fun _ _ => rfl,
      ← sum_add_distrib, ← sum_add_distrib]
    --> ⊢ ∑ m ∈ range nP, cc i j (m / 2) * X (ff m ⊗ₜ[ℝ] ff (pr m (i + j))) = ∑ x ∈ range nP, (cc i j (x / 2) * X (Pf x ⊗ₜ[ℝ] Pf (pr x (j + i))) + (X (fh x ⊗ₜ[ℝ] (eY x).1 j i) + X ((eY (pr x (i + j))).1 i j ⊗ₜ[ℝ] fh (pr x (i + j)))))
    refine sum_congr rfl fun k h => ?_
    --> k : ℕ;  h : k ∈ range nP
    --> ⊢ cc i j (k / 2) * X (ff k ⊗ₜ[ℝ] ff (pr k (i + j))) = cc i j (k / 2) * X (Pf k ⊗ₜ[ℝ] Pf (pr k (j + i))) + (X (fh k ⊗ₜ[ℝ] (eY k).1 j i) + X ((eY (pr k (i + j))).1 i j ⊗ₜ[ℝ] fh (pr k (i + j))))
    simp only [mkE, zc_lc h, zc_lc (m k h), pr_pr, add_comm j i, show pr k (i + j) / 2 = ox (k / 2) from dv2' .., cc_ox, fh, TensorProduct.tmul_add, TensorProduct.add_tmul,
      TensorProduct.tmul_sub, TensorProduct.sub_tmul, TensorProduct.tmul_smul, ← TensorProduct.smul_tmul', map_add, map_sub, map_smul, smul_eq_mul]; ring
  rw [sum_add_distrib, sum_add_distrib, ← mul_sum, ← d1, ← d2, sum_sub_distrib, ← o, ← mul_sum, ← map_sum] at a
  --> a : ∑ x_1 ∈ range 4, qf (bN x_1) (Yh x_1) (bl x_1 x) + 2 * QF nM (ext2 DP) x + QF nM (ext4 Qd) x ≤ 2 * (X - (LinearMap.flip U2) T) (∑ x ∈ range 4, lc (bN x) (u x) (vb x)) - (U2 (∑ b ∈ range 4, lc (bN b) (u b) (vb b))) (∑ b ∈ range 4, lc (bN b) (u b) (vb b))
  generalize ∑ b ∈ range 4, lc (bN b) (u b) (vb b) = P at a b
  --> P : PP;  a : … ≤ 2 * (X - (LinearMap.flip U2) T) P - (U2 P) P
  --> b : 2 * X (P + T) - (U2 (P + T)) (P + T) ≤ I
  simp only [map_add, LinearMap.add_apply, LinearMap.sub_apply, LinearMap.flip_apply, U2_s T P] at a b
  --> a : … ≤ 2 * (X P - (U2 P) T) - (U2 P) P
  --> b : 2 * (X P + X T) - ((U2 P) P + (U2 P) T + ((U2 P) T + (U2 T) T)) ≤ I
  have y := Y_le H x
  --> y : QF nM (mask ZY) x ≤ ∑ b ∈ range 4, qf (bN b) (Yh b) (bl b x)
  clear * - a b y d3 d4 hx
  simp only [hx, QF, S4, add_mul, sub_mul, mul_assoc (2 : ℝ), sum_add_distrib, sum_sub_distrib, ← mul_sum] at a y d3 d4 ⊢; linarith
end

end HP
end

noncomputable section
open MeasureTheory Finset Real
namespace HP
open Numerics hiding L1 psd erf
open scoped TensorProduct
def vN (x : Space) : ℝ := -∑ a ∈ range 4, ZZ (a / 2) * kf 0 0 (nd x (RN a))
def wN (x y : Space) : ℝ := 1 / kf 2 0 (nd x y) + hsf 1 (rn 1) 0 (nd x y) - u0
lemma GS.c2 {F} (h : GS F) : Continuous fun p : Space × Space => F 0 (nd p.1 p.2) := (h.cont 0).comp (by fun_prop)
lemma vN_c : Continuous vN := (continuous_finset_sum _ fun _ _ => continuous_const.mul (((kf_GS 0).cont 0).comp (by fun_prop))).neg
section
variable (H : Facts)
include H
lemma uN_c : Continuous (Function.uncurry fun x y => 1 / kf 2 0 (nd x y)) := continuous_const.div (kf_GS 2).c2 fun _ => (chU H _ _).1.ne'
lemma energy (S : St 18) : (Etot - Enn) * ip S.Ψ S.Ψ ≤ S.En k0 vN wN := by
  have l := H.aPar.2.2
  --> l : nA ≤ nM
  have G := GS.hs (rn 1) (Numerics.rw 1) (rs_pos 1)
  --> G : GS (hs (rn 1) (rw 1) (rs 1))
  set c : ℕ → Ga := fun j => ⟨ct (j / 3 / 2) (j % 3), RN (j / 3), ct_pos _ _⟩ with hc
  set J := fun x => ∑ j ∈ range 12, cq (j / 3 / 2) (j % 3) * hsf 1 (rn 1) (c j).t (nd x (c j).z) with hJ
  have cJ : Continuous J := continuous_finset_sum _ fun _ _ => continuous_const.mul ((G.cont _).comp (by fun_prop))
  have ab : ∀ n ≤ rn 1, hs n (fun k => |Numerics.rw 1 k|) (rs 1) = hsf 1 n := fun n h => funext₂ fun _ _ => sum_rc fun k hk => by
    --> n : ℕ;  h : n ≤ rn 1;  x✝¹ x✝ : ℝ;  k : ℕ;  hk : k < n
    --> ⊢ (fun k => |rw 1 k|) k * HP.hk (rs 1 k + x✝¹) x✝ = rw 1 k * hkf (rs 1 k + x✝¹) x✝
    simp only [abs_of_nonneg (H.aW k (by omega))]; /-> ⊢ rw 1 k * HP.hk (rs 1 k + x✝¹) x✝ = rw 1 k * hkf (rs 1 k + x✝¹) x✝ -/ rfl
  have a := onsager S (orth H) H.aRs.1 (fun k => abs_nonneg (Numerics.rw 1 k)) (rs_pos 1) 12 (fun j => cq (j / 3 / 2) (j % 3)) c (nz := nZ)
    (z := fun a => (GG (zi a 0)).z) (L := LR) (F := RF) (A := AR) (fun a ha x => by
      --> a : ℕ;  ha : a < nZ;  x : Space
      --> ⊢ (RF a) x = hs nK (fun k => |rw 1 k|) (rs 1) 0 (nd (GG (zi a 0)).z x)
      rw [ab _ H.aRs.1, RF, lc, SchwartzMap.sum_apply]; refine sum_rc fun k hk => ?_
      --> k : ℕ;  hk : k < nK  ⊢ (rw 1 k • χ (zi a k)) x = rw 1 k * hkf (rs 1 k + 0) (nd (GG (zi a 0)).z x)
      obtain ⟨a, b, c⟩ := H.aZ a ha k hk
      --> hc : c✝ = fun j => { t := ct (j / 3 / 2) (j % 3), z := RN (j / 3), pos := ⋯ }
      --> hJ : J = fun x => ∑ j ∈ range 12, cq (j / 3 / 2) (j % 3) * hsf 1 (rn 1) (c✝ j).t (nd x (c✝ j).z)
      --> ha : a✝ < nZ;  a : gd (oZ + nK * a✝ + k) 4 = 1;  b : gd (oZ + nK * a✝ + k) 3 = rl 1 k
      --> c : ∀ d < 3, gd (oZ + nK * a✝ + k) d = gd (oZ + nK * a✝ + 0) d
      --> ⊢ (rw 1 k • χ (zi a✝ k)) x = rw 1 k * hkf (rs 1 k + 0) (nd (GG (zi a✝ 0)).z x)
      simp only [add_zero] at c
      --> c : ∀ d < 3, gd (oZ + nK * a✝ + k) d = gd (oZ + nK * a✝) d
      simp [χ, gs_eq, nd_comm x, nm, zi, GG, gt, Numerics.gx, a, b, c, sgn_eq, hkf_eq, rs]) H.aAnti fun u => by
      --> u : ℕ → ℝ
      --> ⊢ (qf nZ (fun a b => hs nK (fun k => |rw 1 k|) (rs 1) 0 (nd (GG (zi a 0)).z (GG (zi b 0)).z)) fun a => ∑ j ∈ range nZ, u j * LR j a) ≤ ∑ j ∈ range nZ, u j * u j
      simpa only [ab _ H.aRs.1, GG_nd, qf_sub, qf_one, qf_comp, sub_nonneg] using psd_qf H.aLR u
  have g : ∀ a b c d, ∑ j ∈ range nZ, AR j a b * AR j c d = if (a + b + (c + d)) % 2 = 0 then sA ^ 2 * LA (a * nM + b) (c * nM + d) else 0 := fun a b c d => by
    --> hc : c✝ = fun j => { t := ct (j / 3 / 2) (j % 3), z := RN (j / 3), pos := ⋯ }
    --> hJ : J = fun x => ∑ j ∈ range 12, cq (j / 3 / 2) (j % 3) * hsf 1 (rn 1) (c✝ j).t (nd x (c✝ j).z)
    --> a b c d : ℕ
    --> ⊢ ∑ j ∈ range nZ, AR j a b * AR j c d = if (a + b + (c + d)) % 2 = 0 then sA ^ 2 * LA (a * nM + b) (c * nM + d) else 0
    rw [H.aRs.2]; refine (par_gram _ _ _ (sA * LAv · (a * nM + b)) (sA * LAv · (c * nM + d))).trans ?_
    --> ⊢ (if (a + b + (c + d)) % 2 = 0 then ∑ k ∈ range (3 * nwA), sA * LAv k (a * nM + b) * (sA * LAv k (c * nM + d)) else 0) = …
    rw [show LA _ _ = _ from fam_eq WA nwA _ _, mul_sum]; congr 1; scongr; unfold LAv; /-> x✝ : x✝¹ ∈ range (3 * nwA)  ⊢ sA * (↑(u3 (WA (a * nM + b) (x✝¹ / 3)) (x✝¹ % 3)) - 1048576) * (sA * (↑(u3 (WA (c * nM + d) (x✝¹ / 3)) (x✝¹ % 3)) - 1048576)) = sA ^ 2 * ((↑(u3 (WA (a * nM + b) (x✝¹ / 3)) (x✝¹ % 3)) - 1048576) * (↑(u3 (WA (c * nM + d) (x✝¹ / 3)) (x✝¹ % 3)) - 1048576)) -/ ring
  have w : qf 12 (fun i j => hsf 1 (rn 1) ((c i).t + (c j).t) (nd (c i).z (c j).z)) (fun j => cq (j / 3 / 2) (j % 3)) = qWq := by simp only [hc, RN, nd_pt]; /-> ⊢ (qf 12 (fun i j => hsf 1 (rn 1) (ct (i / 3 / 2) (i % 3) + ct (j / 3 / 2) (j % 3)) (ndf (nx (i / 3) 0 - nx (j / 3) 0) (nx (i / 3) 1 - nx (j / 3) 1) (nx (i / 3) 2 - nx (j / 3) 2))) fun j => cq (j / 3 / 2) (j % 3)) = qWq -/ rfl
  simp only [ab _ le_rfl, g, w, ← hJ] at a
  have b := many S (M := nM) (n := nP) (na := nA) (φ := φ) (f := fh) (ρ := ρ) (e := eY) (k := k0) (kf_GS 2) (fun x y => (chU H x y).1)
    (v := fun x => vN x + J x + (cK + c1 - 2 * (flo 0 + flo 1) + epsR)) ((vN_c.add cJ).add continuous_const) H.pzeta H.aZeta
    (fun ψ θ => (ob1 H ψ θ).trans_eq (by
      --> ψ : SS;  θ : ℕ → ℝ
      --> ⊢ (K0 ψ) ψ + (c1 + epsR) * (ov ψ) ψ - (WW ψ) ψ = k0 * (TT ψ) ψ + ∫ (x : Space), (vN x + J x + (cK + c1 - 2 * (flo 0 + flo 1) + epsR)) * ψ x ^ 2
      have i := fun a (_ : a ∈ range 4) => ((Wf_GS (a / 2)).bdd le_rfl (RN a)).imul (ψ.imul ψ)
      --> i : ∀ a ∈ range 4, Integrable (fun x => Wf (a / 2) 0 (nd x (RN a)) * (ψ x * ψ x)) volume
      have : ∀ x, (vN x + J x + (cK + c1 - 2 * (flo 0 + flo 1) + epsR)) * ψ x ^ 2 =
          (cK + c1 + epsR) * (ψ x * ψ x) - ∑ a ∈ range 4, Wf (a / 2) 0 (nd x (RN a)) * (ψ x * ψ x) := fun x => by
        --> x : Space
        --> ⊢ … = (cK + c1 + epsR) * (ψ x * ψ x) - ∑ a ∈ range 4, Wf (a / 2) 0 (nd x (RN a)) * (ψ x * ψ x)
        simp only [vN, hJ, hc, Wf, sum_range_succ, sum_range_zero, Nat.reduceDiv, Nat.reduceMod]; ring
      simp only [this]; rw [integral_sub ((ψ.imul ψ).const_mul _) (integrable_finset_sum _ i), integral_const_mul, integral_finset_sum _ i]
      --> ⊢ … = k0 * (TT ψ) ψ + (((cK + c1 + epsR) * ∫ (a : Space), ψ a * ψ a) - ∑ i ∈ range 4, ∫ (a : Space), Wf (i / 2) 0 (nd a (RN i)) * (ψ a * ψ a) ∂volume)
      simp only [← PT_eq (Wf_GS _), ← WW_eq, ← ov_eq, KK_eq]; ring)) (two_body H) (thc_num H S.Ψ)
  unfold wN; rw [S.En_add k0 (cK + c1 - 2 * (flo 0 + flo 1) + epsR) u0 (w := fun x y => hsf 1 (rn 1) 0 (nd x y)) vN_c cJ G.c2 (uN_c H)]
  --> ⊢ (Etot - Enn) * (ip S.Ψ) S.Ψ ≤ (S.En k0 (fun x => vN x + J x + (cK + c1 - 2 * (flo 0 + flo 1) + epsR)) fun x y => 1 / kf 2 0 (nd x y)) + (S.P2 fun x y => hsf 1 (rn 1) 0 (nd x y)) / 2 - (S.P1 0 J + S.P1 1 J) - (↑18 * (cK + c1 - 2 * (flo 0 + flo 1) + epsR) + ↑18 * (↑18 - 1) / 2 * u0) * (ip S.Ψ) S.Ψ
  have sq := squares H (Ψ := S.Ψ) (fun l h => S.sup l h.ne') (orth H)
  --> sq : 0 ≤ Lf S.Ψ φ nM Sq0 Sq1 fun a b c d => if (a + b + c + d) % 2 = 0 then Sq2 a b c d else 0
  have one := L1_pos S.Ψ (φ := φ) H.aOne
  --> one : 0 ≤ L1 S.Ψ φ nM fun p q => (ht p q + hy p q + hR p q + if p = q ∧ p < nA then hW / ww 1 p else 0) - zeta * XA1 p q - (if (p + q) % 2 = 0 then sA ^ 2 * ∑ u ∈ range nM, LA (u * nM + p) (u * nM + q) else 0) / 2 - Sq1 p q
  have qq := QQ_eq S.Ψ
  --> qq : L2 S.Ψ φ nA (mask QQ) = (L2 S.Ψ φ nA fun i j k l => (U2 (te i j)) (te k l)) + 2 * zeta * L2 S.Ψ φ nA BF4
  clear g w ab cJ G
  have x4 : ∀ F, L2 S.Ψ φ nM (ext4 F) = L2 S.Ψ φ nA F := fun F => S4_ext l _ _
  have z : L2 S.Ψ φ nM (mask ZY) = L2 S.Ψ φ nM (mask Ye) := by
    have : mask ZY = fun p q r s => 1 / 4 * (mask Ye p q r s + mask Ye q p s r + mask Ye r s p q + mask Ye s r q p) := by
      funext p q r s; by_cases e : (p + q + r + s) % 2 = 0 <;> simp (disch := omega) only [mask, ZY, if_pos, if_neg]; /-> p q r s : ℕ;  e : ¬(p + q + r + s) % 2 = 0  ⊢ 0 = 1 / 4 * (0 + 0 + 0 + 0) -/ simp
    simp only [this, L2_mul, L2_add]; rw [L2_tr _ _ _ fun p q r s => mask Ye q p s r, L2_sw _ _ _ (mask Ye), L2_tr _ _ _ (mask Ye)]; /-> ⊢ 1 / 4 * (L2 S.Ψ φ nM (mask Ye) + L2 S.Ψ φ nM (mask Ye) + L2 S.Ψ φ nM (mask Ye) + L2 S.Ψ φ nM (mask Ye)) = L2 S.Ψ φ nM (mask Ye) -/ ring
  have e2 : (fun p q r s => mask Ye p q r s + 2 * ext2 DP p q r s + 2 * ext2 PPe p q r s + ext4 Qd p q r s) = fun p q r s =>
      2 * (if (p + q + r + s) % 2 = 0 then Sq2 p q r s else 0) + ext4 (mask QQ) p q r s + 2 * zeta * (if (p + q + r + s) % 2 = 0 then wA * XA2 p q r s else 0) +
      if (r + p + (q + s)) % 2 = 0 then sA ^ 2 * LA (r * nM + p) (q * nM + s) else 0 := by
    clear * - H; funext p q r s
    --> p q r s : ℕ
    --> ⊢ mask Ye p q r s + 2 * ext2 DP p q r s + 2 * ext2 PPe p q r s + ext4 Qd p q r s = ((2 * if (p + q + r + s) % 2 = 0 then Sq2 p q r s else 0) + ext4 (mask QQ) p q r s + 2 * zeta * if (p + q + r + s) % 2 = 0 then wA * XA2 p q r s else 0) + if (r + p + (q + s)) % 2 = 0 then sA ^ 2 * LA (r * nM + p) (q * nM + s) else 0
    by_cases e : (p + q + r + s) % 2 = 0 <;> simp (disch := omega) only [mask, ext4, ext2, if_pos, if_neg]
    --> e : (p + q + r + s) % 2 = 0
    --> ⊢ (((Ye p q r s + 2 * if r < nA ∧ s < nA then DP p q r s else 0) + 2 * if r < nA ∧ s < nA then PPe p q r s else 0) + if r < nA ∧ s < nA then if p < nA ∧ q < nA then Qd p q r s else 0 else 0) = (2 * Sq2 p q r s + if r < nA ∧ s < nA then if p < nA ∧ q < nA then QQ p q r s else 0 else 0) + 2 * zeta * (wA * XA2 p q r s) + …
    · simp only [Ye, Yf, VH, ext2, cX, cA]; split_ifs <;> ring
    --> e : ¬(p + q + r + s) % 2 = 0
    --> ⊢ (((0 + 2 * if r < nA ∧ s < nA then DP p q r s else 0) + 2 * if r < nA ∧ s < nA then PPe p q r s else 0) + if r < nA ∧ s < nA then if p < nA ∧ q < nA then Qd p q r s else 0 else 0) = (2 * 0 + if r < nA ∧ s < nA then if p < nA ∧ q < nA then 0 else 0 else 0) + 2 * zeta * 0 + 0
    simp (disch := omega) only [DP, PPe, pr_sum mk_pn, if_neg]; split_ifs with a b <;> simp
    --> a : r < nA ∧ s < nA;  b : p < nA ∧ q < nA  ⊢ Qd p q r s = 0
    exact (H.aQd p b.1 q b.2 r a.1 s a.2).resolve_left e
  replace e2 := congrArg (L2 S.Ψ φ nM) e2
  --> e2 : (L2 S.Ψ φ nM fun p q r s => …) = L2 S.Ψ φ nM …
  have e1 : (fun a b => ∑ u ∈ range nM, if (u + a + (u + b)) % 2 = 0 then sA ^ 2 * LA (u * nM + a) (u * nM + b) else 0) =
      fun a b => if (a + b) % 2 = 0 then sA ^ 2 * ∑ u ∈ range nM, LA (u * nM + a) (u * nM + b) else 0 := by
    clear * -; funext a b; /-> a b : ℕ  ⊢ (∑ u ∈ range nM, …) = … -/ by_cases e : (a + b) % 2 = 0 <;> simp (disch := omega) only [if_pos, if_neg, mul_sum, sum_const_zero]
  have hd : L1 S.Ψ φ nM (fun p q => if p = q ∧ p < nA then hW / ww 1 p else 0) =
      hW * ((∑ p ∈ range nA, 2 / ww 1 p) * ip S.Ψ S.Ψ - ∑ q ∈ range nA, (2 * ip S.Ψ S.Ψ - g1 S.Ψ (φ q) (φ q)) / ww 1 q) := by
    simp only [ite_and, L1_diag]; rw [← sum_cut l fun u _ h => by simp [h], sum_mul, ← sum_sub_distrib, mul_sum]
    --> ⊢ ∑ u ∈ range nA, (if u < nA then hW / ww 1 u else 0) * g1 S.Ψ (φ u) (φ u) = ∑ i ∈ range nA, hW * (2 / ww 1 i * (ip S.Ψ) S.Ψ - (2 * (ip S.Ψ) S.Ψ - g1 S.Ψ (φ i) (φ i)) / ww 1 i)
    exact sum_rc fun p h => by rw [if_pos h]; /-> p : ℕ;  h : p < nA  ⊢ hW / ww 1 p * g1 S.Ψ (φ p) (φ p) = hW * (2 / ww 1 p * (ip S.Ψ) S.Ψ - (2 * (ip S.Ψ) S.Ψ - g1 S.Ψ (φ p) (φ p)) / ww 1 p) -/ ring
  simp only [div_eq_inv_mul _ (2 : ℝ), L1_add, L1_sub, L1_mul, hd] at one
  --> one : 0 ≤ (L1 S.Ψ φ nM ht + L1 S.Ψ φ nM hy + L1 S.Ψ φ nM hR + hW * ((∑ p ∈ range nA, 2 / ww 1 p) * (ip S.Ψ) S.Ψ - ∑ q ∈ range nA, (2 * (ip S.Ψ) S.Ψ - g1 S.Ψ (φ q) (φ q)) / ww 1 q) - zeta * L1 S.Ψ φ nM XA1 - 2⁻¹ * L1 S.Ψ φ nM fun p q => if (p + q) % 2 = 0 then … else 0) - L1 S.Ψ φ nM Sq1
  simp only [L2_add, L2_sub, L2_mul, L1_add, x4, z, Lf, e1, ρ] at a b e2 sq
  --> sq : 0 ≤ Sq0 * (ip S.Ψ) S.Ψ + L1 S.Ψ φ nM Sq1 + L2 S.Ψ φ nM …
  --> e2 : L2 S.Ψ φ nM (mask Ye) + 2 * L2 S.Ψ φ nM (ext2 DP) + 2 * L2 S.Ψ φ nM (ext2 PPe) + L2 S.Ψ φ nA Qd = ((2 * L2 S.Ψ φ nM fun p q r s => …) + L2 S.Ψ φ nA (mask QQ) + 2 * zeta * L2 S.Ψ φ nM fun p q r s => …) + L2 S.Ψ φ nM fun p q r s => …
  simp only [Etot, hW] at one ⊢
  --> one : 0 ≤ (… + zeta * (1 + s1) * ((1 + s2) * 2.625 * trR) * … - zeta * L1 S.Ψ φ nM XA1 - …) - L1 S.Ψ φ nM Sq1
  --> ⊢ (long)
  push_cast at a ⊢
  linear_combination a / 2 + b + sq + one - e2 / 2 - qq / 2

lemma claim {E : ℝ} (E0 : E ≤ 0) (l : E ≤ Etot) : Claim E := by
  have e : [((8 : ℝ), (!₂[0, 1.3723, 0] : Space)), (8, !₂[0, -1.3723, 0]), (1, !₂[1.4882, 1.6879, 0.9944]), (1, !₂[-1.4882, -1.6879, 0.9944])] =
      [(ZZ 0, RN 0), (ZZ 0, RN 1), (ZZ 1, RN 2), (ZZ 1, RN 3)] := by simp [ZZ, RN, pt, nx, sgn]
  have Z0 : ∀ a, 0 ≤ ZZ a := fun a => by unfold ZZ; /-> a : ℕ  ⊢ 0 ≤ ↑(if a = 0 then 8 else 1) -/ positivity
  have n : nuclearRepulsion [(ZZ 0, RN 0), (ZZ 0, RN 1), (ZZ 1, RN 2), (ZZ 1, RN 3)] = Enn := by
    have : ∀ a b, √(∑ d ∈ range 3, (nx b d - nx a d) ^ 2) = ‖RN b - RN a‖ := fun a b => by
      --> a b : ℕ  ⊢ √(∑ d ∈ range 3, (nx b d - nx a d) ^ 2) = ‖RN b - RN a‖
      simp [EuclideanSpace.norm_eq, Fin.sum_univ_three, sum_range_succ, RN, pt]
    simp only [Enn, this]; simp [nuclearRepulsion, sum_range_succ]; /-> ⊢ ZZ 0 * ZZ 0 / ‖RN 0 - RN 1‖ + (ZZ 0 * ZZ 1 / ‖RN 0 - RN 2‖ + ZZ 0 * ZZ 1 / ‖RN 0 - RN 3‖) + (ZZ 0 * ZZ 1 / ‖RN 1 - RN 2‖ + ZZ 0 * ZZ 1 / ‖RN 1 - RN 3‖ + ZZ 1 * ZZ 1 / ‖RN 2 - RN 3‖) = ZZ 0 * ZZ 0 / ‖RN 0 - RN 1‖ + (ZZ 1 * ZZ 0 / ‖RN 0 - RN 2‖ + ZZ 1 * ZZ 0 / ‖RN 1 - RN 2‖) + (ZZ 1 * ZZ 0 / ‖RN 0 - RN 3‖ + ZZ 1 * ZZ 0 / ‖RN 1 - RN 3‖ + ZZ 1 * ZZ 1 / ‖RN 2 - RN 3‖) -/ ring
  have n0 : 0 ≤ Enn := sum_nonneg fun _ _ => sum_nonneg fun _ _ => div_nonneg (mul_nonneg (Z0 _) (Z0 _)) (sqrt_nonneg _)
  rw [Claim, e, TotalEnergyAtLeast, n]; intro ψ d s an
  --> ψ : (Fin 18 → Space) → ℝ;  d : ContDiff ℝ (↑⊤) ψ;  s : HasCompactSupport ψ
  --> an : ∀ (i j : Fin 18), i ≠ j → (↑i < 9 ↔ ↑j < 9) → ∀ (x : Fin 18 → Space), ψ (x ∘ ⇑(Equiv.swap i j)) = -ψ x
  --> ⊢ (E - Enn) * ∫ (x : Fin 18 → Space), ψ x ^ 2 ≤ ∫ (x : Fin 18 → Space), kinetic ψ x + potential [(ZZ 0, RN 0), (ZZ 0, RN 1), (ZZ 1, RN 2), (ZZ 1, RN 3)] x * ψ x ^ 2
  have cw : Continuous (Function.uncurry wN) := ((uN_c H).add (GS.hs (rn 1) (Numerics.rw 1) (rs_pos 1)).c2).sub continuous_const
  have e0 := H.peH
  --> e0 : 0 < eH
  refine soften ⟨d, s⟩ (Z := fun a => ZZ (a / 2) * eH) (R := RN) (fun _ => mul_nonneg (Z0 _) e0.le) vN_c cw (fun x y => by rw [wN, wN, nd_comm])
    (fun x y h => (chU H x y).2.trans (one_div_le_one_div_of_le (norm_sub_pos_iff.2 h) (le_sqrt_of_sq_le (by nlinarith)))) (fun x h => ?_) (by linarith) ?_
  --> x : Space;  h : ∀ (A : ℕ), x ≠ RN A
  --> ⊢ vN x + (List.map (fun n => n.1 / ‖x - n.2‖) …).sum ≤ ∑ A ∈ range 4, ZZ (A / 2) * eH / ‖x - RN A‖ ^ 2
  · have := fun a => mul_le_mul_of_nonneg_left (le_trans (a := 1 / ‖x - RN a‖ - eH / ‖x - RN a‖ ^ 2) (by
      --> a : ℕ  ⊢ 1 / ‖x - RN a‖ - eH / ‖x - RN a‖ ^ 2 ≤ 1 / √(‖x - RN a‖ ^ 2 + eH ^ 2)
      have r := norm_sub_pos_iff.2 (h a)
      --> r : 0 < ‖x - RN a‖
      refine le_trans (b := 1 / (‖x - RN a‖ + eH)) (by field_simp; nlinarith) (one_div_le_one_div_of_le (by positivity) (sqrt_le_iff.2 ⟨by positivity, by nlinarith⟩)))
      (chV H x (RN a))) (Z0 (a / 2))
    --> this : ∀ (a : ℕ), ZZ (a / 2) * (1 / ‖x - RN a‖ - eH / ‖x - RN a‖ ^ 2) ≤ ZZ (a / 2) * kf 0 0 (nd x (RN a))
    have := sum_rle (n := 4) fun a _ => this a
    --> this : ∑ i ∈ range 4, ZZ (i / 2) * (1 / ‖x - RN i‖ - eH / ‖x - RN i‖ ^ 2) ≤ ∑ i ∈ range 4, ZZ (i / 2) * kf 0 0 (nd x (RN i))
    simp only [vN, sum_range_succ, sum_range_zero, Nat.reduceDiv, List.map, List.sum_cons, List.sum_nil] at this ⊢; linear_combination this
  --> ⊢ (E - Enn) * ∫ (x : Cf 18), ψ x ^ 2 ≤ ((1 - 8 * ∑ A ∈ range 4, ZZ (A / 2) * eH) * ∑ i, ∫ (x : Cf 18), kin i ψ x) + ∫ (x : Cf 18), pot vN wN x * ψ x ^ 2
  · rw [show 1 - 8 * ∑ a ∈ range 4, ZZ (a / 2) * eH = k0 by simp [sum_range_succ, ZZ, k0]; /-> ⊢ 8 * (8 * eH + 8 * eH + eH + eH) = 144 * eH -/ ring]
    --> ⊢ (E - Enn) * ∫ (x : Cf 18), ψ x ^ 2 ≤ (k0 * ∑ i, ∫ (x : Cf 18), kin i ψ x) + …
    exact reduce (n := 16) ⟨d, s⟩ an vN_c cw fun S => le_trans (mul_le_mul_of_nonneg_right (by linarith) (ipPS.pos _)) (energy H S)
end

end HP
end

theorem main : Facts → Claim (-152.18923) :=
  fun H => HP.claim H (by norm_num) H.aE
```
